# The density wave that the substrate induces in a model of a commensurate monolayer of parahydrogen on graphite: bounds proved in Lean

## Problem

I want rigorous lower and upper bounds on the density wave that the substrate induces in a model of a commensurate monolayer of parahydrogen on graphite. That is the mean of cos(b·r) in the ground state, averaged over the molecules and over the three vectors b below. The molecules are bosons, with ħ²/2m = 12.032 K Å². They move in a plane, and interact by the pair potential of Silvera and Goldman (1978). Each also feels the substrate's potential, −2 × 7.7 K × Σ cos(b·r), summed over three shortest reciprocal vectors b, 120° apart, of a triangular lattice of spacing 2.46 Å. There are 2n² of them in a rectangle that is 2.46√3 n Å wide and √3 times as long, in the limit of large n. You may not assume that they form a lattice.

## Result

The exact value is between 0.0103740 and 0.5318230. The bounds differ by 98% of the upper one.

## The claim in Lean 4

```lean
import Mathlib

open MeasureTheory

abbrev Space := EuclideanSpace ℝ (Fin 2)

/-- The energy in kelvin of two molecules that are `r` ångström apart. -/
noncomputable def pair (r : ℝ) : ℝ :=
  let x := r / 0.529177
  let damping := if x < 8.248 then Real.exp (-(8.248 / x - 1) ^ 2) else 1
  315775 * (Real.exp (1.713 - 1.5671 * x - 0.00993 * x ^ 2) -
    damping * (12.14 / x ^ 6 + 215.2 / x ^ 8 - 143.1 / x ^ 9 + 4813.9 / x ^ 10))

noncomputable def wave (s : ℝ) : ℝ := Real.cos (4 * Real.pi / (2.46 * √3) * s)

/-- The mean of cos(b·r) over three reciprocal vectors b of the substrate. -/
noncomputable def pattern (r : Space) : ℝ :=
  (wave (r 0) + wave ((√3 * r 1 - r 0) / 2) + wave ((√3 * r 1 + r 0) / 2)) / 3

/-- The potential energy of particles at `x`. -/
noncomputable def potential {N : ℕ} (x : Fin N → Space) : ℝ :=
  (∑ i, ∑ j ∈ Finset.Iio i, pair ‖x i - x j‖) - 6 * 7.7 * ∑ i, pattern (x i)

/-- The arrangements of `N` particles in a rectangle of `L` by `√3 * L`. -/
def box (N : ℕ) (L : ℝ) : Set (Fin N → Space) :=
  {x | ∀ i, x i 0 ∈ Set.Icc 0 L ∧ x i 1 ∈ Set.Icc 0 (√3 * L)}

/-- `ψ` is a normalised state of `N` bosons in the box. -/
def IsState (N : ℕ) (L : ℝ) (ψ : (Fin N → Space) → ℝ) : Prop :=
  ContDiff ℝ (⊤ : ℕ∞) ψ ∧ Function.support ψ ⊆ box N L ∧
    (∀ i j : Fin N, ∀ x, ψ (x ∘ Equiv.swap i j) = ψ x) ∧
    (∫ x, ψ x ^ 2) = 1

noncomputable def kinetic {N : ℕ} (ψ : (Fin N → Space) → ℝ) : ℝ :=
  12.032 * ∫ x, ∑ i, ∑ k, fderiv ℝ ψ x (Pi.single i (EuclideanSpace.single k 1)) ^ 2

/-- The mean energy of `ψ`, if particles at `x` have the potential energy `V x`. -/
noncomputable def energy {N : ℕ} (V ψ : (Fin N → Space) → ℝ) : ℝ :=
  kinetic ψ + ∫ x, V x * ψ x ^ 2

/-- At every large enough size, the mean of cos(b·r) is at least `bound`
in every state whose energy per particle is close enough to the lowest. -/
def Claim (bound : ℝ) : Prop :=
  ∃ ε : ℝ, 0 < ε ∧ ∀ᶠ n : ℕ in Filter.atTop, ∀ ψ, IsState (2 * n ^ 2) (2.46 * √3 * n) ψ →
    (∀ φ, IsState (2 * n ^ 2) (2.46 * √3 * n) φ →
      energy potential ψ ≤ energy potential φ + ε * n ^ 2) →
    2 * n ^ 2 * bound ≤ ∫ x, (∑ i, pattern (x i)) * ψ x ^ 2
```

## Numerical facts

These assertions were checked in ball arithmetic. The proof assumes them, as the proposition `Facts` about exact real numbers, with their definitions in the namespace `Numerics`. A body of `...` stands for an array in the certificate.

```python
bits = 128

# ---- The pair potential and its derivative. With a <= b, f(a, b) is an upper and f(b, a) a lower bound on [a, b].
def rep(x: Real) -> Real:
    return 315775 * exp(1.713 - 1.5671 * x - 0.00993 * x ** 2)
def yv(x: Real) -> Real:
    return max(8.248 / x - 1, 0)
def dm(x: Real) -> Real:
    return 315775 * exp(-yv(x) ** 2)
def wv(x: Real) -> Real:
    return 16.496 * yv(x) / x ** 2
def bp(x: Real) -> Real:
    return 12.14 / x ** 6 + 215.2 / x ** 8 + 4813.9 / x ** 10
def bq(x: Real) -> Real:
    return 72.84 / x ** 7 + 1721.6 / x ** 9 + 48139 / x ** 11
def at0(a: Real, b: Real) -> Real:
    return dm(b) * (143.1 / a ** 9) - dm(a) * bp(b)
def at1(a: Real, b: Real) -> Real:
    return dm(b) * (wv(a) * (143.1 / a ** 9) + bq(a)) - dm(a) * (wv(b) * bp(b) + 1287.9 / b ** 10)
def V0(a: Real, b: Real, s: Real) -> Real:
    return rep(a / 0.529177) + (s if max(a, b) < 0.05 else at0(a / 0.529177, b / 0.529177))
def V1(a: Real, b: Real, s: Real) -> Real:
    return ((s if max(a, b) < 0.05 else at1(a / 0.529177, b / 0.529177)) - rep(b / 0.529177) * (1.5671 + 0.01986 * (a / 0.529177))) / 0.529177
def gau(s: Real, r: Real) -> Real:
    return exp(-r ** 2 / s)
def omg(r: Real) -> Real:
    return 1 / (10000 + r ** 2) ** 2
s3 = sqrt(3)
Bn = 4 * pi / (2.46 * s3)

# ---- The cutoff that gives small weight to molecules with a very close neighbour, and the packing bound for these weights.
def chi(r: Real) -> Real:
    return 1 - max(1.4 - r, 0) ** 2 / 0.455 + max(0.75 - r, 0) ** 2 / 0.0325 - max(0.7 - r, 0) ** 2 / 0.035
def dchi(a: Real, b: Real) -> Real:
    return 2 * max(0, min((1.4 - a) / 0.455, (b - 0.7) / 0.035))
def pack(s: Real) -> Real:
    return s / 0.2116 / gau(s, 0.46)

# ---- Tools. A complex number is a function of p, which is 0 for its real part and 1 for its imaginary part.
def fl(n: Nat, x: Real) -> Nat:
    def up(f: Nat) -> Nat:
        return 2 * f if x < 2 * f + 1 else 2 * f + 1
    return 0 if n == 0 else up(fl(n - 1, x / 2))
def cm(p: Nat, a: Real, b: Real, c: Real, d: Real) -> Real:
    return a * c - b * d if p == 0 else a * d + b * c
def hyp(a: Real, b: Real) -> Real:
    return sqrt(a * a + b * b)
def cis(p: Nat, x: Real) -> Real:
    return cos(x) if p == 0 else sin(x)
def kk(p: Nat, a: Real, b: Real) -> Real:
    return Bn * (a - b / 2) if p == 0 else Bn * (s3 * b / 2)
# Splines are polynomials on the intervals numbered jj(r), and vanish on the last one.
def jj(r: Real) -> Nat:
    return fl(9, min(20.0000001 * r, 330.5))
def mid(j: Nat) -> Real:
    return (j + 0.5) / 20.0000001
def tc(d: Nat, k: Nat, j: Nat, i: Nat) -> Real:
    return 0 if k <= j else choose(d, i) * (-1) ** i * (k / 20.0000001 - mid(j)) ** (d - i)
def bas(c: Nat, k: Nat, j: Nat, i: Nat) -> Real:
    return tc(6, k, j, i) if c == 0 else k / 20.0000001 * tc(6, k, j, i) - tc(7, k, j, i) if c == 1 else 7 * tc(6, k, j, i) - 6 * (k / 20.0000001) * tc(5, k, j, i) if c == 2 else tc(5, k, j, i)
def pw(k: Nat, i: Nat, x: Real) -> Real:
    return prod(i - l for l in range(k)) * x ** (i - k)
@table(5, 8)
def pwt(k: Nat, i: Nat) -> Real:
    return pw(k, i, 0.025)

# ---- The two certificates: s = 0 for the upper bound, and s = 1 for the lower bound.
def nS() -> Nat: ...
def SN(l: Nat) -> Nat: ...
def SK(l: Nat, n: Nat) -> Nat: ...
def SC(l: Nat, n: Nat) -> Real: ...
def nM() -> Nat: ...
def rk(s: Nat, m: Nat) -> Nat: ...
def hid(s: Nat, m: Nat, k: Nat) -> Nat: ...
def sid(e: Nat) -> Nat: ...
def aid(s: Nat, k: Nat) -> Nat: ...
def nT(s: Nat) -> Nat: ...
def GI(t: Nat, p: Nat) -> Nat: ...
def FC(l: Nat, t: Nat, p: Nat) -> Real: ...
def fid(s: Nat, k: Nat) -> Nat: ...
def par(s: Nat, k: Nat) -> Real: ...
def CO(s: Nat, k: Nat, n: Nat) -> Real: ...
def sz(k: Nat) -> Nat: ...
@table(4 * nS(), 331, 8)
def sc(l: Nat, j: Nat, i: Nat) -> Real:
    return sum(SC(l // 4, n) * bas(l % 4, min(SK(l // 4, n), 330), j, i) for n in range(SN(l // 4)))
@table(4 * nS(), 331, 3)
def sj(l: Nat, j: Nat, k: Nat) -> Real:
    return sum(abs(sc(l, j, i)) * pwt(k, i) for i in range(8))
def sv(l: Nat, j: Nat, x: Real) -> Real:
    return sc(l, j, 0) + x * (sc(l, j, 1) + x * (sc(l, j, 2) + x * (sc(l, j, 3) + x * (sc(l, j, 4) + x * (sc(l, j, 5) + x * (sc(l, j, 6) + x * sc(l, j, 7)))))))
def sw(l: Nat, k: Nat, j: Nat, n: Nat) -> Real:
    return 0 if n == 0 else max(sw(l, k, j, n - 1), sj(l, j + (n - 1), k))
def gi(t: Nat, p: Nat) -> Real:
    return real(GI(t, p)) - 12
@table(nT(2), 2)
def kv(t: Nat, p: Nat) -> Real:
    return kk(p, gi(t, 0), gi(t, 1))
def l1(n: Nat, l: Nat, d: Nat) -> Real:
    return sum(hyp(FC(l, t, 0), FC(l, t, 1)) * hyp(kv(t, 0), kv(t, 1)) ** d for t in range(n))
def qq(s: Nat, a: Real, b: Real) -> Real:
    return 0.0015 * gau(1, a) - omg(b) + sum(abs(CO(s, 0, n)) * (gau(real(2) ** n, a) / real(2) ** n - gau(real(2) ** (n + 1), b) / real(2) ** (n + 1)) for n in range(16))

# ---- The three-body inequality, for triangles with sides a, b and b + t a.
def TA(i: Nat) -> Real: ...
def TT(i: Nat) -> Real: ...
def MU(s: Nat, i: Nat, j: Nat, k: Nat) -> Real: ...
def nA(s: Nat) -> Nat: ...
def che(n: Nat, x: Real, p: Real, q: Real) -> Real:
    return p if n == 0 else che(n - 1, x, q, x * q - p)
def cnt(s: Nat, m: Nat) -> Nat:
    return rk(s, m) if m < nM() else 6
def tid(s: Nat, m: Nat, k: Nat) -> Nat:
    return 4 * hid(s, m, k) + 1 if m < nM() else aid(s, k)
def oth(m: Nat, k: Nat) -> Nat:
    return k if m < nM() else (k + 3) % 6
def tm(m: Nat, x: Real) -> Real:
    return che(m, 2 * x, 1, x) if m < nM() else -1
def sd(v: Nat, a: Real, b: Real, t: Real) -> Real:
    return a if v == 0 else b if v == 1 else b + t * a
def cw(v: Nat, a: Real, b: Real, t: Real) -> Real:
    return a * ((1 - t * t) / 2) / b - t if v == 0 else 1 - a * ((1 - t * t) / 2) / b * a / (b + t * a) if v == 1 else a * ((1 - t * t) / 2) / (b + t * a) + t
def hv(s: Nat, m: Nat, k: Nat, j: Nat, x: Real) -> Real:
    return sv(tid(s, m, k), j, x)
@table(2, nM() + 1, 331)
def cn3(s: Nat, m: Nat, j: Nat) -> Nat:
    return 0 if sum(sj(tid(s, m, k), j, 0) for k in range(cnt(s, m))) == 0 else cnt(s, m)
# Bounds on the derivatives of order k of a product, a composition, an inverse and a Chebyshev polynomial.
def jm(k: Nat, a0: Real, a1: Real, a2: Real, b0: Real, b1: Real, b2: Real) -> Real:
    return a0 * b0 if k == 0 else a1 * b0 + a0 * b1 if k == 1 else a2 * b0 + a1 * b1 + (a1 * b1 + a0 * b2)
def jc(k: Nat, a0: Real, a1: Real, a2: Real, b1: Real, b2: Real) -> Real:
    return a0 if k == 0 else b1 * a1 if k == 1 else b1 * (b1 * a2) + b2 * a1
def jd(k: Nat, a0: Real, a1: Real, a2: Real, b: Real, d: Real) -> Real:
    return jm(k, a0, a1, a2, 1 / b, d / b ** 2, 2 * d ** 2 / b ** 3)
def t1(m: Nat, q: Real) -> Real:
    return m * min(real(m), 1 / sqrt(q)) if 0 < q else real(m) * m
def tj(k: Nat, m: Nat, q: Real) -> Real:
    return 1 if k == 0 else 0 if nM() <= m else t1(m, q) if k == 1 else min((real(m) * m - 1) * m * m / 3, (t1(m, q) + real(m) * m) / q) if 0 < q else (real(m) * m - 1) * m * m / 3
def sd1(v: Nat, a: Real, t: Real, da: Real, db: Real, dt: Real) -> Real:
    return da if v == 0 else db if v == 1 else db + (dt * a + t * da)
def cwj(k: Nat, v: Nat, a: Real, b: Real, c: Real, t0: Real, t: Real, da: Real, db: Real, dt: Real) -> Real:
    @table(3)
    def u(i: Nat) -> Real:
        return jm(i, a, da, 0, (1 - t0 * t0) / 2, t * dt, dt * dt)
    @table(3)
    def w(i: Nat) -> Real:
        return jd(i, u(0), u(1), u(2), b, db)
    def x(i: Nat) -> Real:
        return jm(i, w(0), w(1), w(2), a, da, 0)
    y = t if k == 0 else dt if k == 1 else 0
    dc = sd1(2, a, t, da, db, dt)
    return w(k) + y if v == 0 else (real(1) if k == 0 else 0) + jd(k, x(0), x(1), x(2), c, dc) if v == 1 else jd(k, u(0), u(1), u(2), c, dc) + y
def sn2(v: Nat, a0: Real, b0: Real, t0: Real, a: Real, b: Real, t: Real) -> Real:
    return (1 - t * t) * ((b0 + (b0 + t0 * a0)) ** 2 - a ** 2) / 4 * (1 / b if v == 0 else a0 / b / (b + t * a) if v == 1 else 1 / (b + t * a)) ** 2
def M3(s: Nat, a0: Real, b0: Real, t0: Real, a: Real, b: Real, t: Real, da: Real, db: Real, dt: Real) -> Real:
    @table(3)
    def j(v: Nat) -> Nat:
        return jj(sd(v, a0, b0, t0))
    @table(3)
    def n(v: Nat) -> Nat:
        return jj(sd(v, a, b, t)) + 1 - j(v)
    @table(3)
    def d(v: Nat) -> Real:
        return sd1(v, a, t, da, db, dt)
    @table(3, 3)
    def c(i: Nat, v: Nat) -> Real:
        return cwj(i, v, a, b0, sd(2, a0, b0, t0), t0, t, da, db, dt)
    @table(3)
    def q(v: Nat) -> Real:
        return sn2(v, a0, b0, t0, a, b, t)
    def one(m: Nat) -> Real:
        @table(3, 3, cnt(s, m))
        def h(i: Nat, v: Nat, k: Nat) -> Real:
            return d(v) ** i * sw(tid(s, m, k), i, j(v), n(v))
        def p(i: Nat, v: Nat) -> Real:
            return sum(jm(i, h(0, v, k), h(1, v, k), h(2, v, k), h(0, (v + 1) % 3, oth(m, k)), h(1, (v + 1) % 3, oth(m, k)), h(2, (v + 1) % 3, oth(m, k))) for k in range(cnt(s, m)))
        def u(i: Nat, v: Nat) -> Real:
            return jc(i, tj(0, m, q(v)), tj(1, m, q(v)), tj(2, m, q(v)), c(1, v), c(2, v))
        return sum(jm(2, p(0, v), p(1, v), p(2, v), u(0, v), u(1, v), u(2, v)) for v in range(3))
    return sum(one(m) for m in range(nM() + 1))
def pts(s: Nat, a0: Real, b0: Real, t0: Real, a: Real, b: Real, t: Real, n1: Nat, n2: Nat, n3: Nat, er: Real) -> Nat:
    @table(n1 + 1)
    def ra(i: Nat) -> Real:
        return a0 + i / n1 * (a - a0)
    @table(n1 + 1)
    def ja(i: Nat) -> Nat:
        return jj(ra(i))
    @table(n1 + 1)
    def xa(i: Nat) -> Real:
        return ra(i) - mid(ja(i))
    @table(n1 + 1, nM() + 1, sz(3))
    def ha(i: Nat, m: Nat, k: Nat) -> Real:
        return hv(s, m, k, ja(i), xa(i))
    @table(n2 + 1)
    def rb(i: Nat) -> Real:
        return b0 + i / n2 * (b - b0)
    @table(n2 + 1)
    def jb(i: Nat) -> Nat:
        return jj(rb(i))
    @table(n2 + 1)
    def xb(i: Nat) -> Real:
        return rb(i) - mid(jb(i))
    @table(n2 + 1, nM() + 1, sz(3))
    def hb(i: Nat, m: Nat, k: Nat) -> Real:
        return hv(s, m, k, jb(i), xb(i))
    @table(n3 + 1)
    def rt(i: Nat) -> Real:
        return t0 + i / n3 * (t - t0)
    @table(n1 + 1, n2 + 1, nM() + 1)
    def ab(i: Nat, j: Nat, m: Nat) -> Real:
        return sum(ha(i, m, k) * hb(j, m, oth(m, k)) for k in range(cnt(s, m)))
    def val(i: Nat, j: Nat, u: Real) -> Real:
        c = sd(2, ra(i), rb(j), u)
        l = jj(c)
        x = c - mid(l)
        @table(3)
        def w(v: Nat) -> Real:
            return cw(v, ra(i), rb(j), u)
        def far(m: Nat) -> Real:
            @table(cnt(s, m))
            def h(k: Nat) -> Real:
                return hv(s, m, k, l, x)
            return sum(hb(j, m, k) * h(oth(m, k)) for k in range(cnt(s, m))) * tm(m, w(1)) + sum(h(k) * ha(i, m, oth(m, k)) for k in range(cnt(s, m))) * tm(m, w(2))
        return sum(ab(i, j, m) * tm(m, w(0)) + (0 if m < nM() and cn3(s, m, l) == 0 else far(m)) for m in range(nM() + 1))
    return 1 if all(val(i, j, rt(k)) <= er for i in range(n1 + 1) for j in range(n2 + 1) for k in range(n3 + 1)) else 0
def cell(s: Nat, a0: Real, b0: Real, t0: Real, a: Real, b: Real, t: Real, mu: Real) -> Nat:
    ma = M3(s, a0, b0, t0, a, b, t, 1, 0, 0) * (a - a0) ** 2 / 8
    mb = M3(s, a0, b0, t0, a, b, t, 0, 1, 0) * (b - b0) ** 2 / 8
    mt = M3(s, a0, b0, t0, a, b, t, 0, 0, 1) * (t - t0) ** 2 / 8
    n1 = fl(9, sqrt(3 * ma / mu)) + 1
    n2 = fl(9, sqrt(2 * mb / (mu - ma / n1 / n1))) + 1
    n3 = fl(9, sqrt(mt / (mu - ma / n1 / n1 - mb / n2 / n2))) + 1
    er = 0 - ma / n1 / n1 - mb / n2 / n2 - mt / n3 / n3
    return 1 if 0 < a0 and 0 < b0 and a <= 2 * b0 and 0 <= t0 and t <= 1 and pts(s, a0, b0, t0, a, b, t, n1, n2, n3, er) == 1 else 0
assert TA(0) <= 0.7 and TT(0) <= 0 and 1 <= TT(sz(0) + 1)
assert all(0 <= TA(nA(s) + 1) and sw(4 * hid(s, m, k) + 1, 0, jj(TA(nA(s) + 1)), 331 - jj(TA(nA(s) + 1))) == 0 for s in range(2) for m in range(nM()) for k in range(rk(s, m)))

# ---- Twelve two-body inequalities e = 6 s + kind, each on a four-dimensional grid.
def NG(e: Nat) -> Nat: ...
def NL(s: Nat) -> Nat: ...
def NR(s: Nat) -> Nat: ...
def LN(s: Nat, a: Nat, b: Nat, k: Nat) -> Nat: ...
def PF1(i: Nat, r: Nat) -> Real: ...
def PH(s: Nat, r: Nat, a: Nat, b: Nat, k: Nat) -> Real:
    return PF1(((s * 8 + a) * 8 + b) * 48 + k, r)
def TAU(e: Nat) -> Real: ...
def alf(e: Nat) -> Real:
    return real(1) if e % 6 == 0 else 0
def bet(e: Nat) -> Real:
    return real(1) if e % 6 < 2 else 0
def ome(e: Nat, p: Nat) -> Real:
    return 1 if e % 6 == 2 + p else -1 if e % 6 == 4 + p else 0
def Fk(e: Nat, c: Nat, m: Nat, l: Nat, t: Nat, j: Nat, i: Nat, p: Nat) -> Real:
    h = sc(4 * l + 1, j, i)
    return cm(p, FC(3 * l + 1, t, 0), FC(3 * l + 1, t, 1), ome(e, 0) * h - alf(e) * (sc(4 * l + 2, j, i) + m * sc(4 * l, j, i)), ome(e, 1) * h) if c == 0 else alf(e) * h * (cm(p, FC(3 * l + 1, t, 0), FC(3 * l + 1, t, 1), kv(t, 1), kv(t, 0)) + cm(p, FC(3 * l + 2, t, 0), FC(3 * l + 2, t, 1), -kv(t, 1), kv(t, 0)) - 2 * FC(3 * l, t, p)) if c == 1 else cm(p, FC(3 * l + 2, t, 0), FC(3 * l + 2, t, 1), ome(e, 0) * h - alf(e) * (sc(4 * l + 2, j, i) - m * sc(4 * l, j, i)), -ome(e, 1) * h)
@table(sz(1) // 3, 331, 8)
def zs(l: Nat, j: Nat, i: Nat) -> Nat:
    return 1 if abs(sc(4 * l, j, i)) + abs(sc(4 * l + 1, j, i)) + abs(sc(4 * l + 2, j, i)) == 0 else 0
@table(sz(1) // 3, nT(0))
def zf(l: Nat, t: Nat) -> Nat:
    return 1 if sum(abs(FC(3 * l + c, t, p)) for c in range(3) for p in range(2)) == 0 else 0
def Fg(e: Nat, c: Nat, m: Nat, l: Nat, t: Nat, j: Nat, i: Nat, p: Nat) -> Real:
    return 0 if zs(l, j, i) == 1 or zf(l, t) == 1 else Fk(e, c, m, l, t, j, i, p)
@table(12, 331, nM() + 2, nT(0), 8, 2)
def Fc(e: Nat, j: Nat, m: Nat, t: Nat, i: Nat, p: Nat) -> Real:
    return (bet(e) * sc(sid(12), j, i) * FC(fid(e // 6, 0), t, p) if m == 0 else 0) + ((1 - bet(e) / 2) * sc(sid(e), j, i) if m == 1 and t == 0 and p == 0 else 0) + sum(sum(Fg(e, c, n, hid(e // 6, n, k), t, j, i, p) for k in range(rk(e // 6, n))) if m == n + c else 0 for n in range(nM()) for c in range(3))
@table(12, 331, nM() + 2, nT(0), 5)
def Fj(e: Nat, j: Nat, m: Nat, t: Nat, k: Nat) -> Real:
    return sum(hyp(Fc(e, j, m, t, i, 0), Fc(e, j, m, t, i, 1)) * pwt(k, i) for i in range(8))
@table(12, 331, nM() + 2, nT(0))
def dead(e: Nat, j: Nat, m: Nat, t: Nat) -> Nat:
    return 1 if Fj(e, j, m, t, 0) == 0 else 0
@table(12, 331)
def live(e: Nat, j: Nat) -> Nat:
    return sum(1 - dead(e, j, m, t) for t in range(nT(e // 6)) for m in range(nM() + 2))
@table(12, 331)
def top(e: Nat, j: Nat) -> Nat:
    return 2 if sum(1 - dead(e, j, m + 2, t) for t in range(nT(e // 6)) for m in range(nM())) == 0 else nM() + 2
def Fv(e: Nat, j: Nat, m: Nat, t: Nat, x: Real, p: Nat) -> Real:
    return Fc(e, j, m, t, 0, p) + x * (Fc(e, j, m, t, 1, p) + x * (Fc(e, j, m, t, 2, p) + x * (Fc(e, j, m, t, 3, p) + x * (Fc(e, j, m, t, 4, p) + x * (Fc(e, j, m, t, 5, p) + x * (Fc(e, j, m, t, 6, p) + x * Fc(e, j, m, t, 7, p)))))))
def Bd(e: Nat, j: Nat, m: Nat, t: Nat, w: Real, u: Real, n: Nat, k: Nat, q: Nat) -> Real:
    return Fj(e, j, m, t, k) if n == 0 else w * Bd(e, j, m, t, w, u, n - 1, k, q) + Bd(e, j, m, t, w, u, n - 1, k + 1, q + 1) + q * u * Bd(e, j, m, t, w, u, n - 1, k, q + 1)
@table(12, 331, 3)
def L4(e: Nat, j: Nat, d: Nat) -> Real:
    return 0 if j == 0 else sum(0 if dead(e, j, m, t) == 1 else Bd(e, j, m, t, abs(2 * pi / 2.46 * gi(t, d)) if d < 2 else 0, 20.0000001 / j, 4, 0, (m - 1) + (1 - m)) for t in range(nT(e // 6)) for m in range(nM() + 2))
def M4(e: Nat, j: Nat) -> Real:
    return max(max(L4(e, j, 0), L4(e, j, 1)), L4(e, j, 2)) + bet(e) * L4(e, j, 2)
def Mw(e: Nat, j: Nat, n: Nat) -> Real:
    return 0 if n == 0 else max(Mw(e, j, n - 1), M4(e, j + (n - 1)))
def rmin(e: Nat) -> Real:
    return 0.45 if e % 6 == 1 else 0.7 if e % 6 == 0 else 1.3
def tau(e: Nat, r: Real) -> Real:
    return abs(TAU(e)) * max(1 - r / 40.0001, 0) ** 2
def err(e: Nat, a: Real, b: Real) -> Real:
    return 0.3 * ((2.46 / NG(e)) ** 4 * Mw(e, jj(a - 26 / NG(e)), jj(b + 26 / NG(e)) + 1 - jj(a - 26 / NG(e)))) + tau(e, a)
# The positive definite lattice kernel. The inner loops use fixed-point numbers, whose errors the proof bounds.
def lv(s: Nat, a: Nat, b: Nat, k: Nat) -> Real:
    return LN(s, a, b, k) / 4194304 - 1
@table(2, 17, 17, NL(0), NL(0))
def CC(s: Nat, c: Nat, d: Nat, k: Nat, l: Nat) -> Real:
    return sum(sum(PH(s, r, a, b, k) * PH(s, r, u, v, l) for r in range(NR(s))) if u + 8 == a + c and v + 8 == b + d else 0 for a in range(8) for u in range(8) for b in range(8 if u + 8 == a + c else 0) for v in range(8)) if k < NL(s) and l < NL(s) else 0
def enc(x: Real) -> Nat:
    return fl(34, (x + 64) * 67108864 + 0.3)
@table(2, 17, 17, NL(0), NL(0))
def CN(s: Nat, c: Nat, d: Nat, k: Nat, l: Nat) -> Nat:
    return enc(CC(s, c, d, k, l))
@table(2, 17, 17, NL(0))
def CS(s: Nat, c: Nat, d: Nat, k: Nat) -> Nat:
    return sum(CN(s, c, d, k, l) for l in range(NL(s)))
@table(2, 17, 17)
def CM(s: Nat, c: Nat, d: Nat) -> Real:
    return sum(abs(CC(s, c, d, k, l)) for k in range(NL(s)) for l in range(NL(s)))
@table(2, NG(0), NG(0))
def LS(s: Nat, a: Nat, b: Nat) -> Nat:
    return sum(LN(s, a, b, k) for k in range(NL(s)))
def nd(n: Nat, p: Nat, x: Nat, c: Nat) -> Nat:
    return p + (n + 128) * 18014398509481984 - (4294967296 * x + 4194304 * c)
def pn(s: Nat, c: Nat, d: Nat, a: Nat, b: Nat, k: Nat) -> Nat:
    return nd(NL(s), sum(LN(s, a, b, l) * CN(s, c, d, k, l) for l in range(NL(s))), LS(s, a, b), CS(s, c, d, k)) // 4194304 - 545460846592 if c < 17 and d < 17 else 0
@table(2, 17 * NG(0), 17 * NG(0), NL(0))
def PN(s: Nat, i: Nat, j: Nat, k: Nat) -> Nat:
    return pn(s, i // NG(6 * s), j // NG(6 * s), i % NG(6 * s), j % NG(6 * s), k)
@table(2, 17 * NG(0), 17 * NG(0))
def PS(s: Nat, i: Nat, j: Nat) -> Nat:
    return sum(PN(s, i, j, k) for k in range(NL(s)))
# For speed, the inner loops read two numbers at a time from flat tables.
def two(x: Nat, y: Nat) -> Nat:
    return x % 4294967296 * (y % 4294967296 + 2147483648) + x // 4294967296 * (y // 4294967296 + 2147483648)
def pk2(x: Nat, y: Nat) -> Nat:
    return (x - 2147483648) + 4294967296 * (y - 2147483648)
def okx(x: Nat, a: Nat, b: Nat) -> Nat:
    return 1 if x % 4294967296 == a and x // 4294967296 == b else 0
def oky(x: Nat, a: Nat, b: Nat) -> Nat:
    return 1 if x % 4294967296 + 2147483648 == a and x // 4294967296 + 2147483648 == b else 0
def ad(n: Nat, s: Nat, a: Nat, b: Nat) -> Nat:
    return ((s * n + a) * n + b) * 24
@table(2 * 80 * 80 * 24)
def LP(i: Nat) -> Nat:
    return LN(i // 153600, i // 1920 % 80, i // 24 % 80, 2 * (i % 24)) + 4294967296 * LN(i // 153600, i // 1920 % 80, i // 24 % 80, 2 * (i % 24) + 1)
@table(2 * 1360 * 1360 * 24)
def PQ(i: Nat) -> Nat:
    return pk2(PN(i // 44390400, i // 32640 % 1360, i // 24 % 1360, 2 * (i % 24)), PN(i // 44390400, i // 32640 % 1360, i // 24 % 1360, 2 * (i % 24) + 1))
def qdot(p: Nat, q: Nat, n: Nat) -> Nat:
    return sum(two(LP(p + k), PQ(q + k)) for k in range(n))
@table(2, 17 * NG(0), 17 * NG(0))
def PB(s: Nat, i: Nat, j: Nat) -> Nat:
    return sum((PN(s, i, j, k) - 4294967296) + (4294967296 - PN(s, i, j, k)) for k in range(NL(s)))
def qn(e: Nat, a: Nat, b: Nat, i: Nat, j: Nat) -> Nat:
    s = e // 6
    return nd(NL(s), qdot(ad(80, s, a, b), ad(1360, s, i, j), NL(s) // 2), LS(s, a, b), PS(s, i, j)) if e % 6 == 0 else 2305843009213693952
@table(12, NG(1), NG(1), 2 * nT(0))
def EX(e: Nat, a: Nat, b: Nat, k: Nat) -> Real:
    return cis(k % 2, 2 * pi * (gi(k // 2, 0) * (a / NG(e)) + gi(k // 2, 1) * (b / NG(e))))
def pt(e: Nat, a: Nat, b: Nat, i: Nat, j: Nat, S: Nat, T: Nat, d: Nat) -> Nat:
    return 1 if (e % 6 == 0 and (2305843009213693952 + 4194304 * PB(e // 6, i, j)) // S + T <= d) or qn(e, a, b, i, j) // S + T <= d else 0
def EH(e: Nat, a: Nat, b: Nat, k: Nat) -> Real:
    return EX(e, a, b, 2 * (2 * (k // 2)) + k % 2)
@table(12, NG(1), NG(1), 48)
def XN(e: Nat, a: Nat, b: Nat, k: Nat) -> Nat:
    return fl(24, (EH(e, a, b, k) + 1) * 4194304 + 0.3) if a < NG(e) and k <= nT(e // 6) else 0
@table(12, 25, NG(1), NG(1))
def XS(e: Nat, h: Nat, a: Nat, b: Nat) -> Nat:
    return sum(XN(e, a, b, k) for k in range(2 * h))
@table(12 * 96 * 96 * 24)
def XP(i: Nat) -> Nat:
    return XN(i // 221184, i // 2304 % 96, i // 24 % 96, 2 * (i % 24)) + 4294967296 * XN(i // 221184, i // 2304 % 96, i // 24 % 96, 2 * (i % 24) + 1)
def EZ(e: Nat, i: Nat, j: Nat, t: Nat, p: Nat) -> Real:
    return EX(e, (i + (NG(e) - 2)) % NG(e), (j + (NG(e) - 2)) % NG(e), 2 * t + p)
def cpw(n: Nat, a: Real, b: Real, x: Real, y: Real, p: Nat) -> Real:
    return (a if p == 0 else b) if n == 0 else cpw(n - 1, a * x - b * y, a * y + b * x, x, y, p)
def qmax(e: Nat, i: Nat, j: Nat) -> Real:
    return sum(CM(e // 6, i // NG(e) + c, j // NG(e) + d) for c in range(2) for d in range(2)) if e % 6 == 0 else 0
def fw(i: Nat) -> Real:
    return 4 / 3 if i == 1 else -1 / 6
@table(12, 2, nT(0), 5, 2)
def tap(e: Nat, d: Nat, t: Nat, k: Nat, p: Nat) -> Real:
    return sum(fw(i) * fw(j) * cis(p, 2 * pi * gi(t, d) * ((real(i) - 1) / NG(e))) if j + 2 == k + i else 0 for i in range(3) for j in range(3))
def zz(e: Nat, i: Nat, j: Nat, p: Nat) -> Real:
    return 1.23 * s3 * ((real(i) - 2) / NG(e) - 8) if p == 0 else 1.23 * ((real(i) - 2) / NG(e) - 8) + 2.46 * ((real(j) - 2) / NG(e) - 8)
def rr(e: Nat, i: Nat, j: Nat) -> Real:
    return hyp(zz(e, i, j, 0), zz(e, i, j, 1))
def tile(e: Nat, i0: Nat, j0: Nat) -> Nat:
    @table(36, 36)
    def r(i: Nat, j: Nat) -> Real:
        return rr(e, i0 + i, j0 + j)
    @table(36, 36)
    def jr(i: Nat, j: Nat) -> Nat:
        return jj(r(i, j))
    nt = 0 if sum(live(e, jr(i, j)) for i in range(36) for j in range(36)) == 0 else nT(e // 6)
    w0 = 0 if nt == 0 else 36
    @table(w0, 36)
    def xr(i: Nat, j: Nat) -> Real:
        return r(i, j) - mid(jr(i, j))
    @table(w0, 36, 2)
    def un(i: Nat, j: Nat, p: Nat) -> Real:
        return zz(e, i0 + i, j0 + j, p) / r(i, j)
    @table(w0, 36, nM() + 2, 2)
    def an(i: Nat, j: Nat, m: Nat, p: Nat) -> Real:
        return cpw(m, un(i, j, 0), -un(i, j, 1), un(i, j, 0), un(i, j, 1), p)
    @table(36, 36, nt, 2 if sum(top(e, jr(i, j)) - 2 for i in range(36) for j in range(36)) == 0 else nM() + 2, 2)
    def f(i: Nat, j: Nat, t: Nat, m: Nat, p: Nat) -> Real:
        return 0 if dead(e, jr(i, j), m, t) == 1 else Fv(e, jr(i, j), m, t, xr(i, j), p)
    @table(36, 36, nt, 2, 2)
    def g(i: Nat, j: Nat, t: Nat, o: Nat, p: Nat) -> Real:
        return sum(cm(p, an(i, j, m, 0), an(i, j, m, 1), f(i, j, t, m, 0), f(i, j, t, m, 1)) if m % 2 == o else 0 for m in range(top(e, jr(i, j))))
    @table(36, 36, nt, 2)
    def c0(i: Nat, j: Nat, t: Nat, p: Nat) -> Real:
        return g(i, j, t, 0, p) + g(i, j, t, 1, p) + bet(e) * cm(p, g(i, j, t, 1, 0) - g(i, j, t, 0, 0), g(i, j, t, 1, 1) - g(i, j, t, 0, 1), EZ(e, i0 + i, j0 + j, t, 0), EZ(e, i0 + i, j0 + j, t, 1))
    @table(36, 32, nt, 2)
    def c1(i: Nat, j: Nat, t: Nat, p: Nat) -> Real:
        return sum(cm(p, tap(e, 1, t, k, 0), tap(e, 1, t, k, 1), c0(i, j + k, t, 0), c0(i, j + k, t, 1)) for k in range(5))
    def c2(i: Nat, j: Nat, t: Nat, p: Nat) -> Real:
        return sum(cm(p, tap(e, 0, t, k, 0), tap(e, 0, t, k, 1), c1(i + k, j, t, 0), c1(i + k, j, t, 1)) for k in range(5))
    def node(i: Nat, j: Nat) -> Nat:
        h = nt // 2 + 1
        n = 2 * h
        @table(n)
        def co(k: Nat) -> Real:
            return 0 if nt == 0 else (0 if k // 2 == 0 else c2(i, j, 2 * (k // 2) - 1, k % 2)) + (c2(i, j, 2 * (k // 2), 0) if k % 2 == 0 else -c2(i, j, 2 * (k // 2), 1))
        al = sum(abs(co(k)) for k in range(n))
        th = tau(e, r(i + 2, j + 2) + 18 / NG(e))
        def full(S: Nat) -> Nat:
            w = 2305843009213693953 + (281474976710656 * (al / 4194304 + 0.000002 * S + 0.00008 - th) - 2305843009213693952) / S
            T = fl(62, w + 0.123456789) + 2
            @table(n)
            def cn(k: Nat) -> Nat:
                return enc(co(k) / S)
            cs = sum(cn(k) for k in range(n))
            @table(h)
            def cp(k: Nat) -> Nat:
                return pk2(cn(2 * k), cn(2 * k + 1))
            def xdot(p: Nat) -> Nat:
                return sum(two(XP(p + k), cp(k)) for k in range(h))
            return 1 if al <= 63 * real(S) and w <= T and all(oky(cp(k), cn(2 * k), cn(2 * k + 1)) == 1 for k in range(h)) and all(pt(e, a, b, a + (i0 + i), b + (j0 + j), S, T, nd(n, xdot(ad(96, e, a, b)), XS(e, h, a, b), cs)) == 1 for a in range(NG(e)) for b in range(NG(e))) else 0
        return 1 if al - abs(co(0)) + qmax(e, i0 + i, j0 + j) <= th + co(0) else full(fl(30, al / 31 + 1.5) + 1)
    return 1 if all(r(i + 2, j + 2) < rmin(e) - 18.0001 / NG(e) or node(i, j) == 1 for i in range(32) for j in range(32)) else 0
assert all(NL(s) <= 64 and nT(s) <= 60 and 0 < nT(s) for s in range(2))
assert all(40 <= NG(e) and NG(e) % 2 == 0 and 0.05 <= rmin(e) - 26 / NG(e) and live(e, 330) == 0 for e in range(12))
assert all(LN(s, a, b, k) <= 8388608 for s in range(2) for a in range(NG(6 * s)) for b in range(NG(6 * s)) for k in range(NL(s)))
assert all(sum(abs(CC(s, c, d, k, l)) for l in range(NL(s))) <= 63 for s in range(2) for c in range(17) for d in range(17) for k in range(NL(s)))
assert GI(0, 0) == 12 and GI(0, 1) == 12
assert all(nT(s) % 2 == 1 and all(GI(2 * t + 1, p) + GI(2 * (t + 1), p) == 24 for t in range(nT(s) // 2) for p in range(2)) for s in range(2))
assert all(okx(XP(ad(96, e, a, b) + k), XN(e, a, b, 2 * k), XN(e, a, b, 2 * k + 1)) == 1 for e in range(12) for a in range(NG(e)) for b in range(NG(e)) for k in range(nT(e // 6) // 2 + 1))
assert all(NL(s) % 2 == 0 and all(okx(LP(ad(80, s, a, b) + k), LN(s, a, b, 2 * k), LN(s, a, b, 2 * k + 1)) == 1 for a in range(NG(6 * s)) for b in range(NG(6 * s)) for k in range(NL(s) // 2)) and all(oky(PQ(ad(1360, s, i, j) + k), PN(s, i, j, 2 * k), PN(s, i, j, 2 * k + 1)) == 1 for i in range(17 * NG(6 * s)) for j in range(17 * NG(6 * s)) for k in range(NL(s) // 2)) for s in range(2))

# ---- The one-body inequality: a 3 by 3 matrix of trigonometric polynomials is positive.
def tp(n: Nat, l: Nat, a: Nat, b: Nat, x: Real, y: Real, p: Nat) -> Real:
    return sum(kv(t, 0) ** a * kv(t, 1) ** b * cm(p, FC(l, t, 0), FC(l, t, 1), cos(2 * pi * (gi(t, 0) * x + gi(t, 1) * y) + (a + b) * (pi / 2)), sin(2 * pi * (gi(t, 0) * x + gi(t, 1) * y) + (a + b) * (pi / 2))) for t in range(n))
def k3(j: Nat, p: Nat) -> Real:
    return kk(p, (j + 1) % 2, (j + 1) // 2)
def th3(j: Nat, x: Real, y: Real) -> Real:
    return 2 * pi * ((j + 1) % 2 * x + (j + 1) // 2 * y)
def gp(a: Nat, b: Nat, x: Real, y: Real, p: Nat) -> Real:
    return sum(k3(j, 0) ** a * k3(j, 1) ** b * sin(th3(j, x, y) + (a + b) * (pi / 2)) * (-0.016 / 3 * k3(j, p)) for j in range(3))
@table(2, NG(0) + 2, NG(0) + 2)
def QV(s: Nat, a: Nat, b: Nat) -> Real:
    return tp(nT(2), fid(s, 2), 0, 0, (real(a) - 1) / NG(6 * s), (real(b) - 1) / NG(6 * s), 0)
@table(2)
def QE(s: Nat) -> Real:
    return 0.12 * ((2.46 / NG(6 * s)) ** 4 * l1(nT(2), fid(s, 2), 4))
@table(2, sz(1), 25, 25, 2)
def BV(s: Nat, l: Nat, i: Nat, j: Nat, p: Nat) -> Real:
    return tp(nT(s), l, 0, 0, i / 25, j / 25, p)
def BL(s: Nat, l: Nat, a: Nat, i: Nat, j: Nat, p: Nat) -> Real:
    return BV(s, 3 * l + 1, i, j, p) + BV(s, 3 * l + 2, i, j, p) if a == 0 else cm(p, 0, 1, BV(s, 3 * l + 2, i, j, 0) - BV(s, 3 * l + 1, i, j, 0), BV(s, 3 * l + 2, i, j, 1) - BV(s, 3 * l + 1, i, j, 1)) if a == 1 else BV(s, 3 * l, i, j, p)
def theta(s: Nat) -> Real:
    return s * abs(par(s, 3))
@table(2, 3)
def cst(s: Nat, k: Nat) -> Real:
    return 12.032 * (par(s, 0) + theta(s)) - theta(s) * par(1, 4) - 0.00001 if k == 0 else par(s, 1) - 46.2 * (par(s, 0) + theta(s)) if k == 1 else par(s, 2) - theta(s) * par(1, 5) + 0.00001 + (QE(s) + qq(s, 0, 0)) / 2
@table(2, 3, 3, 25, 25)
def ent(s: Nat, a: Nat, b: Nat, i: Nat, j: Nat) -> Real:
    def f(l: Nat, c: Nat, d: Nat, p: Nat) -> Real:
        return tp(nT(s), fid(s, l), c, d, i / 25, j / 25, p)
    return ((cst(s, 0) if a == b else 0) + 24.064 * f(0, 1 - a, a, b) if a < 2 and b < 2 else 12.032 * (f(0, 2 - a, a, 0) + f(0, 1 - a, a + 1, 1)) + 2 * f(1, 0, 0, a) if a < 2 else 0 if b < 2 else cst(s, 1) * (sum(cos(th3(k, i / 25, j / 25)) for k in range(3)) / 3) + 2887.5 * sum(gp(0, 0, i / 25, j / 25, p) * f(0, 0, 0, p) for p in range(2)) + (f(1, 1, 0, 0) + f(1, 0, 1, 1)) - tp(nT(2), fid(s, 2), 0, 0, i / 25, j / 25, 0) / 2 - cst(s, 2)) - sum(BL(s, hid(s, m, k), a, i, j, p) * BL(s, hid(s, m, k), b, i, j, p) for m in range(nM()) for k in range(rk(s, m)) for p in range(2))
@table(2, 3, 3, 25, 25, 2)
def DF(s: Nat, a: Nat, b: Nat, u: Nat, v: Nat, p: Nat) -> Real:
    return sum(ent(s, a, b, i, j) * cis(p, 2 * pi * ((12 - real(u)) * (i / 25) + (12 - real(v)) * (j / 25))) for i in range(25) for j in range(25)) / 625
@table(2, 3, 3, 2)
def DE(s: Nat, a: Nat, b: Nat, d: Nat) -> Real:
    return sum(hyp(DF(s, a, b, u, v, 0), DF(s, a, b, u, v, 1)) * (2 * pi * (real(u if d == 0 else v) - 12)) ** 2 for v in range(25) for u in range(25))
@table(25, 801, 2)
def CT(u: Nat, i: Nat, p: Nat) -> Real:
    return cis(p, 2 * pi * (real(u) - 12) * (i / 800))
@table(2, 3, 3, 801, 25, 2)
def D1(s: Nat, a: Nat, b: Nat, i: Nat, v: Nat, p: Nat) -> Real:
    return sum(cm(p, DF(s, a, b, u, v, 0), DF(s, a, b, u, v, 1), CT(u, i, 0), CT(u, i, 1)) for u in range(25))
def D2(s: Nat, a: Nat, b: Nat, i: Nat, j: Nat) -> Real:
    return sum(D1(s, a, b, i, v, 0) * CT(v, j, 0) - D1(s, a, b, i, v, 1) * CT(v, j, 1) for v in range(25))
# ---- The mean one-body energy after a random translation and the map x + 0.016 grad(pattern).
def qe(e: Real) -> Real:
    return 1 + e * (-2 + e * (3 + e * (-4 + e * (5 + e * (-6 + e * 15)))))
@table(3, 31, 31, 2)
def KV(c: Nat, i: Nat, j: Nat, p: Nat) -> Real:
    def g(a: Nat, b: Nat, q: Nat) -> Real:
        return gp(a, b, i / 31, j / 31, q)
    d = (1 + g(1, 0, 0)) * (1 + g(0, 1, 1)) - g(1, 0, 1) * g(0, 1, 0)
    def x(a: Nat) -> Real:
        return -0.5 * (g(2 - a, a, 0) * (1 + g(0, 1, 1)) + (1 + g(1, 0, 0)) * g(1 - a, 1 + a, 1) - (g(2 - a, a, 1) * g(0, 1, 0) + g(1, 0, 1) * g(1 - a, 1 + a, 0))) if c == 2 else d if c == a else 0
    return qe(d - 1) * ((1 + g(0, 1, 1)) * x(0) - g(1, 0, 1) * x(1) if p == 0 else (1 + g(1, 0, 0)) * x(1) - g(0, 1, 0) * x(0))
def cosl(t: Real, d: Real) -> Real:
    return cos(t) * (1 - d * d / 2) - sin(t) * d - d * d * (0.00625 + 2.5 * (d * d))
def KM(a: Nat, b: Nat, i: Nat, j: Nat) -> Real:
    return 12.032 * sum(KV(a, i, j, p) * KV(b, i, j, p) for p in range(2)) - (15.4 * sum(cosl(th3(k, i / 31, j / 31), k3(k, 0) * gp(0, 0, i / 31, j / 31, 0) + k3(k, 1) * gp(0, 0, i / 31, j / 31, 1)) for k in range(3)) if a + b == 4 else 0)
assert all(GI(t, p) <= 24 for t in range(nT(2)) for p in range(2))
assert all(6 <= GI(t, p) and GI(t, p) <= 18 for s in range(2) for t in range(nT(s)) for p in range(2))
assert all(sum(lv(s, a, b, k) * sum(lv(s, a, b, l) * CC(s, 8, 8, k, l) for l in range(NL(s))) for k in range(NL(s))) <= sum(fw(i) * sum(fw(j) * QV(s, a + i, b + j) for j in range(3)) for i in range(3)) for s in range(2) for a in range(NG(6 * s)) for b in range(NG(6 * s)))
assert all(psd(3, lambda a, b: D2(s, a, b, i, j) - (sum(DE(s, a, c, d) + DE(s, c, a, d) for c in range(3) for d in range(2)) / 10240000 if a == b else 0)) for s in range(2) for i in range(801) for j in range(801))
assert psd(3, lambda a, b: (0 if a != b else -par(1, 5) if a == 2 else par(1, 4)) - sum(KM(a, b, i, j) for i in range(31) for j in range(31)) / 961)

# ---- Inequalities in the distance alone, on short intervals that cover (0, 1000].
def RG(i: Nat) -> Real: ...
def DM(i: Nat) -> Real: ...
def WI(i: Nat, k: Nat) -> Nat: ...
def GG(k: Nat) -> Real: ...
def GC(k: Nat) -> Real: ...
def rlo(i: Nat) -> Real:
    return 0.999999999 * RG(i)
def rhi(i: Nat) -> Real:
    return 1.000000001 * RG(i + 1)
@table(sz(2) + 1, 5)
def VT(i: Nat, k: Nat) -> Real:
    return V1(rhi(i), rlo(i), -1) if k == 0 else V1(rlo(i), rhi(i), 1) if k == 1 else V0(rhi(i), rhi(i), -1) if k == 2 else V0(rhi(i), rhi(i), 1) if k == 3 else rhi(i) - rlo(i)
def dev(i: Nat, s: Real) -> Real:
    return max(VT(i, 1) - s, s - VT(i, 0))
def vlo(i: Nat) -> Real:
    return VT(i, 2) - dev(i, 0) * VT(i, 4)
def exc(i: Nat, j: Nat) -> Real:
    x = rlo(j) - rhi(i)
    y = rlo(i) - rhi(j)
    return VT(j, 3) - VT(i, 1) * rhi(j) + dev(j, VT(i, 1)) * VT(j, 4) - DM(i) * (min(x, y) if DM(i) < 0 else max(max(x, y), 0)) ** 2
def excw(i: Nat, n: Nat) -> Real:
    return exc(i, WI(i, 0)) if n == 0 else max(excw(i, n - 1), exc(i, WI(i, 0) + n))
@table(4001, 3, 2)
def AD(i: Nat, j: Nat, c: Nat) -> Real:
    return k3(j, 0) * cos(0.0016 * i - 3.1992 + c * (pi / 2)) + k3(j, 1) * sin(0.0016 * i - 3.1992 + c * (pi / 2))
def AV(c: Nat, o: Nat, r: Real, i: Nat) -> Real:
    return (-1) ** o * sum(AD(i, j, c) ** 2 * (1 - cos(r * AD(i, j, 0))) for j in range(3))
def AW(c: Nat, o: Nat, r: Real, n: Nat) -> Real:
    return AV(c, o, r, 0) if n == 0 else max(AW(c, o, r, n - 1), AV(c, o, r, n))
@table(1024, 2, 2)
def AM(b: Nat, c: Nat, o: Nat) -> Real:
    return AW(c, o, 1.2 + 0.005 * b, 4000) + 3 * (0.11 + 0.0216 * (1.2 + 0.005 * b))
def amax(i: Nat, c: Nat, x: Real) -> Real:
    b = fl(10, 200 * (rhi(i) - 1.1975))
    return (-x * AM(b, c, 1) if x < 0 else x * AM(b, c, 0)) if 1.197 + 0.005 * b <= rlo(i) and rhi(i) <= 1.203 + 0.005 * b else max(x, 0) * 27
def reach(i: Nat) -> Real:
    return min(0.14 * rhi(i), 0.095)
@table(sz(2) + 1)
def DL(i: Nat) -> Real:
    def main(c: Real, d: Real) -> Real:
        w = max(DM(i) - min(c, d), max(c, d) - DM(i)) * (0.6 * (0.095 / rlo(i)))
        return excw(i, WI(i, 1)) - (VT(i, 2) - VT(i, 1) * rhi(i) - dev(i, VT(i, 1)) * VT(i, 4)) + (0.016 / 3) ** 2 * (amax(i, 0, DM(i) + w) + amax(i, 1, max(c, d) + w))
    return excw(i, WI(i, 1)) - (VT(i, 2) - VT(i, 1) * rhi(i) - dev(i, VT(i, 1)) * VT(i, 4)) + abs(DM(i)) * reach(i) ** 2 if rlo(i) < 0.25 else main(VT(i, 1) / (2 * rlo(i)), VT(i, 1) / (2 * rhi(i)))
def gsum(s: Nat, k: Nat, r: Real) -> Real:
    return sum(abs(CO(s, k, n)) * gau(real(2) ** (n + 1), r) for n in range(7))
@table(2, 3)
def gpk(s: Nat, k: Nat) -> Real:
    return sum(abs(CO(s, k, n)) * pack(real(2) ** (n + 1)) for n in range(7))
def gz(s: Nat) -> Real:
    return sum(abs(CO(s, 2, n)) * real(2) ** (n + 1) for n in range(7))
def bad(s: Nat, i: Nat) -> Real:
    return qq(s, rlo(i), rhi(i)) + 2 * dchi(rlo(i), rhi(i)) * (gpk(s, 1) + gsum(s, 1, rlo(i))) + (2 * gpk(s, 2) + gz(s)) * (1 - chi(rlo(i)))
@table(sz(2) + 1, 2)
def JI(i: Nat, k: Nat) -> Nat:
    return jj(rlo(i) if k == 0 else rhi(i))
def sm(l: Nat, i: Nat) -> Real:
    return sv(l, JI(i, 1), rhi(i) - mid(JI(i, 1)))
def sr(l: Nat, i: Nat) -> Real:
    return sw(l, 1, JI(i, 0), JI(i, 1) + 1 - JI(i, 0)) * VT(i, 4)
def sa(l: Nat, i: Nat) -> Real:
    return abs(sm(l, i)) + sr(l, i)
def su(e: Nat, i: Nat) -> Real:
    return sm(sid(e), i) + sr(sid(e), i) + err(e, rlo(i), rhi(i))
@table(2, 3)
def GL(s: Nat, d: Nat) -> Real:
    return l1(nT(s), fid(s, 0), d)
@table(4 + 6, 331)
def FL(e: Nat, j: Nat) -> Real:
    return sum(hyp(Fc(e + 2, j, m, t, i, 0) - Fc(e, j, m, t, i, 0), Fc(e + 2, j, m, t, i, 1) - Fc(e, j, m, t, i, 1)) * pwt(0, i) for t in range(nT(e // 6)) for m in range(nM() + 2) for i in range(8))
def FW(e: Nat, j: Nat, n: Nat) -> Real:
    return 0 if n == 0 else max(FW(e, j, n - 1), FL(e, j + (n - 1)))
def fu(e: Nat, i: Nat) -> Real:
    return (FW(e, JI(i, 0), JI(i, 1) + 1 - JI(i, 0)) + abs(sm(sid(e + 2), i) - sm(sid(e), i)) + sr(sid(e), i) + sr(sid(e + 2), i)) / 2 if rlo(i) < 1.3 else max(su(e, i), su(e + 2, i))
def slack(s: Nat, i: Nat, k: Nat) -> Real:
    w = par(s, 0) * vlo(i) - theta(s) * DL(i) - bad(s, i)
    q = gz(s) * gau(1, rlo(i)) - gsum(s, 2, rhi(i))
    z = (dev(i, sm(sid(12), i)) + sr(sid(12), i)) * (2 * GL(s, 0)) + dev(i, 0) * (0.000000001 * rhi(i))
    return w - dev(i, 0) * ((min(par(s, 0) / 2, GL(s, 1)) + 0.000000001) * rhi(i)) - q if k == 0 else w - z - su(6 * s + 1, i) - q if k == 1 else w - z - su(6 * s, i) - 2 * sum(sa(4 * hid(s, m, l) + 1, i) ** 2 for m in range(nM()) for l in range(rk(s, m))) - 4 * sum(1.02 * sa(aid(s, l), i) * pack(2 * real(4) ** l) for l in range(3)) if k == 2 else gsum(s, 1, rhi(i)) ** 2 - fu(6 * s + 2, i) ** 2 - fu(6 * s + 3, i) ** 2
assert RG(0) <= 0 and 1000 <= RG(sz(2) + 1)
assert all(0 <= rlo(i) and (0 < rlo(i) or rhi(i) < 0.05) and (0.45 < rlo(i) or VT(i, 1) <= 0) and (rhi(i) < 0.45 or 0.4 <= rlo(i)) and (rhi(i) < 0.7 or 0.65 <= rlo(i)) for i in range(sz(2) + 1))
assert all(WI(i, 0) + WI(i, 1) <= sz(2) and (1000 < RG(i) or (RG(WI(i, 0)) <= max(0.86 * rlo(i), rlo(i) - 0.095) and rhi(i) + reach(i) <= RG(WI(i, 0) + WI(i, 1) + 1))) for i in range(sz(2) + 1))
assert all(0 <= par(s, 0) and par(s, 0) <= 1 and theta(s) <= 100 and 12.032 <= par(1, 4) and GL(s, 0) <= 1 and GL(s, 1) <= 100 and GL(s, 2) <= 100 for s in range(2))
assert all((0.45 < rlo(i) or 0 <= slack(s, i, 0)) and (rhi(i) < 0.45 or 0 <= slack(s, i, 1)) and (rhi(i) < 0.7 or (0 <= slack(s, i, 2) and 0 <= slack(s, i, 3) and all(sa(aid(s, l + 3), i) <= 1.02 * gau(2 * real(4) ** l, rhi(i)) for l in range(3)))) for s in range(2) for i in range(sz(2) + 1))
assert all(qq(2, rlo(i), rhi(i)) + 0.5 * omg(rlo(i)) <= vlo(i) for i in range(sz(2) + 1))
# A sum of Gaussians lies above the pair potential.
assert all(0 < GG(k) and GG(k) <= GG(0) for k in range(40))
assert 0 <= GC(0) * gau(GG(0), 60) - sum(abs(GC(k + 1)) * gau(GG(k + 1), 60) for k in range(39))
def gmaj(a: Real, d: Real) -> Real:
    return sum(GC(k) * gau(GG(k), a) - abs(GC(k)) * gau(GG(k), a) * (d / GG(k)) ** 2 for k in range(40)) - d * abs(sum(GC(k) * gau(GG(k), a) / GG(k) for k in range(40)))
assert all(60 < rlo(i) or VT(i, 3) + dev(i, 0) * VT(i, 4) <= gmaj(rlo(i), rhi(i) ** 2 - rlo(i) ** 2) for i in range(sz(2) + 1))

# ---- The trial state: a matrix product state on strips of six rows, in a basis of Gaussian orbitals.
def nd1() -> Nat: ...
def nx() -> Nat: ...
def NC(s: Nat) -> Nat: ...
def CP(c: Nat, k: Nat) -> Nat: ...
def CH(c: Nat, o: Nat, a: Nat, b: Nat) -> Real: ...
def UC(a: Nat, p: Nat) -> Real: ...
def AA(k: Nat, r: Nat, a: Nat, l: Nat) -> Real: ...
def RD(k: Nat, r: Nat, s: Nat) -> Real: ...
def RR(p: Nat, q: Nat, o: Nat, a: Nat, b: Nat) -> Real: ...
def io(p: Nat) -> Nat:
    return p % 9 + 17 * (p // 9)
def cen(n: Nat) -> Real:
    return 0.225 * n - 1.8
@table(81, 81)
def di(p: Nat, q: Nat) -> Real:
    return hyp(cen(2 * (q % 9)) - cen(2 * (p % 9)), cen(2 * (q // 9)) - cen(2 * (p // 9)))
def ov(a: Nat, b: Nat, p: Nat, q: Nat) -> Real:
    return UC(a, p) * UC(b, q) * gau(2 / 3, di(p, q)) * (pi / 6)
@table(nd1(), nd1(), 289)
def DD(a: Nat, b: Nat, n: Nat) -> Real:
    return sum(ov(a, b, p, q) if io(p) + io(q) == n else 0 for p in range(81) for q in range(81))
@table(nd1(), nd1())
def SM(a: Nat, b: Nat) -> Real:
    return sum(DD(a, b, n) for n in range(289))
def HM(a: Nat, b: Nat) -> Real:
    return 12.03201 * sum(ov(a, b, p, q) * (6 - 9 * di(p, q) ** 2) for p in range(81) for q in range(81)) - 15.4 * sum(DD(a, b, n) * (exp(-hyp(k3(j, 0), k3(j, 1)) ** 2 * (1 / 6) / 4) * cos(k3(j, 0) * cen(n % 17) + k3(j, 1) * cen(n // 17))) for j in range(3) for n in range(289))
def YM(a: Nat, b: Nat) -> Real:
    return sum(DD(a, b, n) * (exp(6 + 12 * cen(n % 17)) + exp(6 + 12 * cen(n // 17)) + exp(6 - 12 * cen(n % 17)) + exp(6 - 12 * cen(n // 17))) for n in range(289))
@table(6)
def RT(k: Nat) -> Real:
    return sum(RD(k, r, r) for r in range(nx()))
@table(6, nx(), nx())
def rho(k: Nat, r: Nat, s: Nat) -> Real:
    return RD(k, min(r, s), max(r, s)) / RT(k) if r < nx() and s < nx() else 0
@table(6, nx(), nd1(), nx())
def SA(k: Nat, s: Nat, a: Nat, m: Nat) -> Real:
    return sum(SM(a, b) * AA(k, s, b, m) for b in range(nd1()))
@table(NC(0), 2, 6, nx(), nd1(), nx())
def OA(c: Nat, o: Nat, k: Nat, s: Nat, a: Nat, m: Nat) -> Real:
    return sum(CH(c, o, a, b) * AA(k, s, b, m) for b in range(nd1()))
@table(6, nx(), nx())
def DT(k: Nat, l: Nat, m: Nat) -> Real:
    return (real(1) if l == m else 0) - sum(AA(k, r, a, l) * SA(k, r, a, m) for r in range(nx()) for a in range(nd1()))
@table(6)
def DR(k: Nat) -> Real:
    return sum(rho(k, l, m) * DT(k, l, m) for l in range(nx()) for m in range(nx()))
@table(6, nx(), nd1(), nx())
def RS(k: Nat, s: Nat, a: Nat, l: Nat) -> Real:
    return sum(rho(k, l, m) * SA(k, s, a, m) for m in range(nx()))
@table(6, nx(), nx())
def SG(k: Nat, r: Nat, s: Nat) -> Real:
    return (rho((k + 1) % 6, r, s) - sum(AA(k, r, a, l) * RS(k, s, a, l) for a in range(nd1()) for l in range(nx()))) / (SM(0, 0) * DR(k))
@table(6, nx(), nd1(), nx())
def RA(k: Nat, s: Nat, a: Nat, l: Nat) -> Real:
    return sum(rho(k, l, m) * AA(k, s, a, m) for m in range(nx()))
@table(6, nd1(), nd1())
def rdm(k: Nat, a: Nat, b: Nat) -> Real:
    return sum(AA(k, r, a, l) * RA(k, r, b, l) for r in range(nx()) for l in range(nx())) + (DR(k) * sum(SG(k, r, r) for r in range(nx())) if a == 0 and b == 0 else 0)
@table(NC(0), 6, nx(), nd1(), nx())
def Y0(c: Nat, k: Nat, s: Nat, a: Nat, l: Nat) -> Real:
    return sum(rho(k, l, m) * OA(c, 0, k, s, a, m) for m in range(nx()))
@table(NC(0), 6)
def W0(c: Nat, k: Nat) -> Real:
    return CH(c, 0, 0, 0) * sum(rho(k, l, m) * DT(k, l, m) for l in range(nx()) for m in range(nx()))
@table(NC(0), 6, nx(), nx())
def X0(c: Nat, k: Nat, r: Nat, s: Nat) -> Real:
    return sum(AA(k, r, a, l) * Y0(c, k, s, a, l) for a in range(nd1()) for l in range(nx())) + W0(c, k) * SG(k, r, s) if r < nx() and s < nx() else 0
@table(NC(1), 6, nx(), nd1(), nx())
def Y1(c: Nat, k: Nat, s: Nat, a: Nat, l: Nat) -> Real:
    return sum(X0(c, k, l, m) * SA((k + 1) % 6, s, a, m) for m in range(nx()))
@table(NC(1), 6)
def W1(c: Nat, k: Nat) -> Real:
    return SM(0, 0) * sum(X0(c, k, l, m) * DT((k + 1) % 6, l, m) for l in range(nx()) for m in range(nx()))
@table(NC(1), 6, nx(), nx())
def X1(c: Nat, k: Nat, r: Nat, s: Nat) -> Real:
    return sum(AA((k + 1) % 6, r, a, l) * Y1(c, k, s, a, l) for a in range(nd1()) for l in range(nx())) + W1(c, k) * SG((k + 1) % 6, r, s) if r < nx() and s < nx() else 0
# Left out here: 90 repetitive lines, which define Y2, W2, X2, Y3, W3, X3, Y4, W4, X4, Y5, W5, X5 and more.

@table(NC(0))
def LC(c: Nat) -> Nat:
    return 6 * CP(c, 0) + CP(c, 1) - 7
@table(NC(0), 6, nx(), nx())
def XL(c: Nat, k: Nat, r: Nat, s: Nat) -> Real:
    return X0(c, k, r, s) if LC(c) == 0 else X1(c, k, r, s) if LC(c) == 1 else X2(c, k, r, s) if LC(c) == 2 else X3(c, k, r, s) if LC(c) == 3 else X4(c, k, r, s) if LC(c) == 4 else X5(c, k, r, s) if LC(c) == 5 else X6(c, k, r, s) if LC(c) == 6 else X7(c, k, r, s) if LC(c) == 7 else X8(c, k, r, s) if LC(c) == 8 else X9(c, k, r, s) if LC(c) == 9 else X10(c, k, r, s) if LC(c) == 10 else X11(c, k, r, s) if LC(c) == 11 else 0
@table(NC(0), 6, nx(), nd1(), nx())
def YE(c: Nat, k: Nat, s: Nat, a: Nat, l: Nat) -> Real:
    return sum(XL(c, k, l, m) * OA(c, 1, (k + CP(c, 1)) % 6, s, a, m) for m in range(nx()))
@table(NC(0), 6)
def WE(c: Nat, k: Nat) -> Real:
    return CH(c, 1, 0, 0) * sum(XL(c, k, l, m) * DT((k + CP(c, 1)) % 6, l, m) for l in range(nx()) for m in range(nx()))
def XE(c: Nat, k: Nat, r: Nat, s: Nat) -> Real:
    return sum(AA((k + CP(c, 1)) % 6, r, a, l) * YE(c, k, s, a, l) for a in range(nd1()) for l in range(nx())) + WE(c, k) * SG((k + CP(c, 1)) % 6, r, s) if r < nx() and s < nx() else 0
def act(p: Nat, q: Nat) -> Nat:
    return 1 if (0 < p or 6 < q) and p * p + p * q + q * q + 4 < 6 * p + 12 * q else 0
def evR(k: Nat, p: Nat, q: Nat, o: Nat) -> Real:
    return sum(RR(p, q, o, a, b) * rdm(k, a, b) for a in range(nd1()) for b in range(nd1()))
def evC(k: Nat, c: Nat, o: Nat) -> Real:
    return sum(CH(c, o, a, b) * rdm(k, a, b) for a in range(nd1()) for b in range(nd1()))
@table(6, 7, 13)
def EP(k: Nat, p: Nat, q: Nat) -> Real:
    return evR(k, p, q, 0) + evR((k + q) % 6, p, q, 1) + sum((sum(XE(c, k, r, r) for r in range(nx())) if (k + q) // 6 == 1 else evC(k, c, 0) * evC((k + q) % 6, c, 1)) if CP(c, 0) == p and CP(c, 1) == q else 0 for c in range(NC(0))) if act(p, q) == 1 else 0
@table(7, 13, 33, 33)
def WG(p: Nat, q: Nat, i: Nat, j: Nat) -> Real:
    r = hyp(2.46 * s3 * (p + (real(q) - 6) / 2) + 0.225 * i - 3.6, 3.69 * (real(q) - 6) + 0.225 * j - 3.6)
    return sum(GC(k) * (GG(k) / (GG(k) + 1 / 3) * gau(GG(k) + 1 / 3, r)) for k in range(40))
@table(7, 13, nd1(), nd1(), 289)
def WD(p: Nat, q: Nat, c: Nat, d: Nat, n: Nat) -> Real:
    return sum(DD(c, d, m) * WG(p, q, m % 17 + 16 - n % 17, m // 17 + 16 - n // 17) for m in range(289)) if act(p, q) == 1 and c <= d else 0
def res(p: Nat, q: Nat, a: Nat, b: Nat, c: Nat, d: Nat) -> Real:
    return RR(p, q, 0, a, b) * SM(c, d) + SM(a, b) * RR(p, q, 1, c, d) + sum(CH(e, 0, a, b) * CH(e, 1, c, d) if CP(e, 0) == p and CP(e, 1) == q else 0 for e in range(NC(0))) - sum(DD(a, b, n) * WD(p, q, min(c, d), max(c, d), n) for n in range(289))
def EK(k: Nat) -> Real:
    return sum(EP(k, p, q) for p in range(7) for q in range(13))
Eup = sum(sum(HM(a, b) * rdm(k, a, b) for a in range(nd1()) for b in range(nd1())) + EK(k) for k in range(6)) / 6 + 0.00001
assert SM(0, 0) != 0 and psd(nd1(), lambda a, b: SM(a, b)) and 0 < nd1()
assert all(RT(k) != 0 and DR(k) != 0 and psd(nx(), lambda l, m: DT(k, l, m)) and psd(nx(), lambda l, m: SG(k, l, m)) and psd(nx(), lambda l, m: rho(k, l, m)) for k in range(6))
assert all(LC(c) < 12 for c in range(NC(0)))
assert all(act(p, q) != 1 or psd(nd1() * nd1(), lambda i, j: res(p, q, i // nd1(), j // nd1(), i % nd1(), j % nd1())) for p in range(7) for q in range(13))
assert all(EP(k, p, q) <= 0 for k in range(6) for p in range(7) for q in range(13))
assert all(-1000 <= EK(k) and sum(YM(a, b) * rdm(k, a, b) for a in range(nd1()) for b in range(nd1())) <= 10000000000 for k in range(6))
assert sum(abs(GC(k)) for k in range(40)) <= 10000000000
assert show(Eup) < -1

# ---- The two large grids.
assert all(TA(j + 1) < TA(i) or cell(s, TA(i), TA(j), TT(k), TA(i + 1), TA(j + 1), TT(k + 1), MU(s, i, j, k)) == 1 for s in range(2) for i in range(nA(s) + 1) for j in range(nA(s) + 1) for k in range(sz(0) + 1))
assert all((k < 2 and 4 * i + 4 <= NG(6 * s + k)) or tile(6 * s + k, 32 * i, 32 * j) == 1 for s in range(2) for k in range(6) for j in range(NG(6 * s + k) // 2) for i in range(NG(6 * s + k) // 2))

# ---- The bounds.
assert par(0, 1) < 0 and 0 < par(1, 1) and show((par(1, 2) - par(1, 0) * Eup) / par(1, 1)) < show((par(0, 2) - par(0, 0) * Eup) / par(0, 1))
assert par(0, 1) * 0.5318230 + 0.000001 <= par(0, 2) - par(0, 0) * Eup
assert par(1, 1) * 0.0103740 + 0.000001 <= par(1, 2) - par(1, 0) * Eup
```

The certificate's arrays, by value or by size: nS = 257; SN: 257; SK: 257 × 114; SC: 257 × 114; nM = 8; rk = [[16, 16, 16, 16, 16, 16, 16, 16], [13, 14, 13, 14, 13, 13, 12, 12]]; hid: 2 × 9 × 17; sid = [931, 935, 939, 943, 947, 951, 955, 959, 963, 967, 971, 975, 979]; aid: 3 × 17; nT = [43, 7, 187]; GI: 187 × 2; FC: 702 × 187 × 2; fid = [[696, 697, 698], [699, 700, 701]]; par: 2 × 6; sz = [13, 696, 73156, 17]; TA: 61; TT: 15; MU: 2 × 60 × 60 × 14; nA = [59, 59]; NG = [80, 96, 40, 40, 40, 40, 56, 72, 40, 40, 40, 40]; NL = [48, 24]; NR = [190, 66]; LN: 2 × 80 × 80 × 48; PF1: 6144 × 190; TAU = [0.0004489979514737443, 0.0002, 0.0003, 0.0003, 0.0003, 0.0003, 0.00052, 0.0005, 0.0016, 0.0005, 0.0016, 0.0005]; RG: 73158; GG: 40; GC: 40; DM: 73157; WI: 73157 × 2; CO: 3 × 3 × 16; nd1 = 15; nx = 50; NC = [32, 20, 19, 19, 18, 11, 4, 3, 3, 3, 2, 1]; CP: 32 × 2; CH: 32 × 2 × 15 × 15; UC: 15 × 81; AA: 6 × 50 × 15 × 50; RD: 6 × 50 × 50; RR: 7 × 13 × 2 × 15 × 15.

The calls to `show` printed:

```text
[-36.38967497274552176225416 +/- 9.50e-22]
[0.5318229106452985546861737 +/- 4.78e-24]
[0.01037401550657349904060451 +/- 2.96e-25]
```

## Proof

Comments that start with `-->` or `/->` are Lean's own output: what is new in the first goal and its hypotheses before the next tactic, apart from very long entries. In them, … is a subterm that hasn't changed since that goal or hypothesis was last shown.

```lean
-- Left out here: 7 repetitive declarations (FactsT, FactsG, FactsO, …, dot).
noncomputable section
namespace Z
open Finset MeasureTheory ComplexConjugate
open Complex (I normSq)
open Function (update)
open scoped ContDiff Real
variable {N : ℕ} {F : Type} [NormedAddCommGroup F] [NormedSpace ℝ F]
lemma dot_le (a b : ℂ) : |dot a b| ≤ ‖a‖ * ‖b‖ := by
  simpa [dot] using Complex.abs_re_le_norm (a * conj b)
lemma nsq (a : ℂ) : ‖a‖ ^ 2 = a.re ^ 2 + a.im ^ 2 := by
  rw [Complex.sq_norm, Complex.normSq_apply]; ring
@[fun_prop] lemma cd_re {n} : ContDiff ℝ n Complex.re := Complex.reCLM.contDiff
@[fun_prop] lemma cd_im {n} : ContDiff ℝ n Complex.im := Complex.imCLM.contDiff
@[fun_prop] lemma cd_of {n} : ContDiff ℝ n Complex.ofReal := Complex.ofRealCLM.contDiff
@[fun_prop] lemma cd_conj {n} : ContDiff ℝ n (fun z : ℂ => conj z) := Complex.conjCLE.contDiff
def dr (f : ℂ → F) (v x : ℂ) : F := fderiv ℝ f x v
def gd (f : ℂ → ℝ) (x : ℂ) : ℂ := dr f 1 x + dr f I x * I
@[simp] lemma gd_re (f x) : (gd f x).re = dr f 1 x := by simp [gd]
@[simp] lemma gd_im (f x) : (gd f x).im = dr f I x := by simp [gd]
def dv (f : ℂ → ℂ) (x : ℂ) : ℝ := (dr f 1 x).re + (dr f I x).im
lemma hd_line (x v : ℂ) (s : ℝ) : HasDerivAt (fun t : ℝ => x + t * v) v s := by
  simpa using ((hasDerivAt_id s).ofReal_comp.mul_const v).const_add x
lemma hd {f : ℂ → F} {x} (h : DifferentiableAt ℝ f x) (v : ℂ) :
    HasDerivAt (fun t : ℝ => f (x + t * v)) (dr f v x) 0 :=
  h.hasFDerivAt.comp_hasDerivAt_of_eq 0 (hd_line x v 0) (by simp)
lemma dr_eq {f : ℂ → F} {x v d} (h : DifferentiableAt ℝ f x)
    (k : HasDerivAt (fun t : ℝ => f (x + t * v)) d 0) : dr f v x = d := (hd h v).unique k
lemma hre {f : ℝ → ℂ} {d t} (h : HasDerivAt f d t) : HasDerivAt (fun t => (f t).re) d.re t :=
  Complex.reCLM.hasFDerivAt.comp_hasDerivAt t h
lemma him {f : ℝ → ℂ} {d t} (h : HasDerivAt f d t) : HasDerivAt (fun t => (f t).im) d.im t :=
  Complex.imCLM.hasFDerivAt.comp_hasDerivAt t h
lemma da {E : Type} [NormedAddCommGroup E] [NormedSpace ℝ E] {f : E → F} (h : ContDiff ℝ ∞ f) (x) :
    DifferentiableAt ℝ f x := h.differentiable (by simp) x
lemma cd_dr {f : ℂ → F} (h : ContDiff ℝ ∞ f) (v) : ContDiff ℝ ∞ (dr f v) :=
  (h.fderiv_right (by simp)).clm_apply contDiff_const
lemma dr_lin (f : ℂ → F) (v x) : dr f v x = v.re • dr f 1 x + v.im • dr f I x := by
  simp only [dr, ← map_smul, ← map_add]; congr 1; /-> ⊢ v = v.re • 1 + v.im • I -/ simp
lemma gd_mul {f g : ℂ → ℝ} {x} (hf : DifferentiableAt ℝ f x) (hg : DifferentiableAt ℝ g x) :
    gd (fun z => f z * g z) x = gd f x * g x + f x * gd g x := by
  have := fun v => dr_eq (hf.fun_mul hg) ((hd hf v).mul (hd hg v))
  --> this : ∀ (v : ℂ), dr (fun i => f i * g i) v x = dr f v x * g (x + ↑0 * v) + f (x + ↑0 * v) * dr g v x
  apply Complex.ext <;> simp [this]
lemma cd_up {n} (X : Cfg N) (i) : ContDiff ℝ n (update X i) := contDiff_update n X i
lemma dr_up {ψ : Cfg N → F} {X} (h : DifferentiableAt ℝ ψ X) (i v) :
    dr (fun z => ψ (update X i z)) v (X i) = fderiv ℝ ψ X (Pi.single i v) := by
  have h1 : HasFDerivAt ψ (fderiv ℝ ψ X) (update X i (X i)) := by simpa using h.hasFDerivAt
  have := (h1.comp (X i) (hasFDerivAt_update X (X i))).fderiv
  --> this : fderiv ℝ (ψ ∘ update X i) (X i) = fderiv ℝ ψ X ∘SL ContinuousLinearMap.pi (Pi.single i (ContinuousLinearMap.id ℝ ℂ))
  refine (congrArg (· v) this).trans ?_
  --> ⊢ (fderiv ℝ ψ X ∘SL ContinuousLinearMap.pi (Pi.single i (ContinuousLinearMap.id ℝ ℂ))) v = (fderiv ℝ ψ X) (Pi.single i v)
  simp only [ContinuousLinearMap.comp_apply]; congr 1; ext j
  --> j : Fin N
  --> ⊢ (ContinuousLinearMap.pi (Pi.single i (ContinuousLinearMap.id ℝ ℂ))) v j = Pi.single i v j
  by_cases e : j = i
  --> e : j = i
  · subst e; /-> h1 : HasFDerivAt ψ (fderiv ℝ ψ X) (update X j (X j));  this : fderiv ℝ (ψ ∘ update X j) (X j) = fderiv ℝ ψ X ∘SL ContinuousLinearMap.pi (Pi.single j (ContinuousLinearMap.id ℝ ℂ))  ⊢ (ContinuousLinearMap.pi (Pi.single j (ContinuousLinearMap.id ℝ ℂ))) v j = Pi.single j v j -/ simp
  --> e : ¬j = i
  · simp [e]
lemma cont_up {ψ : Cfg N → F} (h : ContDiff ℝ 1 ψ) (i v) :
    Continuous fun X : Cfg N => dr (fun z => ψ (update X i z)) v (X i) := by
  simp only [dr_up (h.differentiable one_ne_zero _)]
  --> ⊢ Continuous fun X => (fderiv ℝ ψ X) (Pi.single i v)
  exact (h.continuous_fderiv one_ne_zero).clm_apply continuous_const
def gr (ψ : Cfg N → ℝ) (X : Cfg N) (i : Fin N) : ℂ := gd (fun z => ψ (update X i z)) (X i)
lemma cont_gr {ψ : Cfg N → ℝ} (h : ContDiff ℝ ∞ ψ) (i) : Continuous fun X => gr ψ X i :=
  (Complex.continuous_ofReal.comp (cont_up (h.of_le (by simp)) i 1)).add
    ((Complex.continuous_ofReal.comp (cont_up (h.of_le (by simp)) i I)).mul continuous_const)
def S2 (f : Fin N → Fin N → ℝ) : ℝ := ∑ i, ∑ j ∈ univ.erase i, f i j
lemma S2_eq (f : Fin N → Fin N → ℝ) : S2 f = ∑ i, ∑ j, f i j - ∑ i, f i i := by simp [S2]
lemma S2_swap (f : Fin N → Fin N → ℝ) : S2 (fun i j => f j i) = S2 f := by
  rw [S2_eq, S2_eq, sum_comm]
lemma S2_add (f g : Fin N → Fin N → ℝ) : S2 (fun i j => f i j + g i j) = S2 f + S2 g := by
  simp only [S2, sum_add_distrib]
lemma S2_sub (f g : Fin N → Fin N → ℝ) : S2 (fun i j => f i j - g i j) = S2 f - S2 g := by
  simp only [S2, sum_sub_distrib]
lemma S2_mul (c : ℝ) (f : Fin N → Fin N → ℝ) : S2 (fun i j => c * f i j) = c * S2 f := by
  simp only [S2, mul_sum]
lemma S2_le {f g : Fin N → Fin N → ℝ} (h : ∀ i j, j ≠ i → f i j ≤ g i j) : S2 f ≤ S2 g :=
  sum_le_sum fun i _ => sum_le_sum fun j hj => h i j (ne_of_mem_erase hj)
lemma S2_le2 {f g : Fin N → Fin N → ℝ} (h : ∀ i j, j ≠ i → f i j + f j i ≤ g i j + g j i) : S2 f ≤ S2 g := by
  have := S2_le h
  --> this : (S2 fun i j => f i j + f j i) ≤ S2 fun i j => g i j + g j i
  rw [S2_add, S2_add, S2_swap f, S2_swap g] at this; /-> this : S2 f + S2 f ≤ S2 g + S2 g -/ linarith
/-- A local observable: a one-body form in (position, gradient, value), and a pair potential. -/
abbrev Ob := (ℂ × ℂ × ℝ → ℝ) × (ℂ × ℂ → ℝ)
def Ok (O : Ob) : Prop := Continuous O.1 ∧ Continuous O.2
lemma Ok.add {O P} (h : Ok O) (k : Ok P) : Ok (O + P) := ⟨h.1.add k.1, h.2.add k.2⟩
lemma Ok.smul {O} (h : Ok O) (c : ℝ) : Ok (c • O) := ⟨h.1.const_smul c, h.2.const_smul c⟩
def den (O : Ob) (X w : Cfg N) (u : ℝ) : ℝ :=
  ∑ i, O.1 (X i, w i, u) + S2 (fun i j => O.2 (X i, X j)) / 2 * u ^ 2
/-- The expectation, as an integral over the closed support. -/
def Ev (ψ : Cfg N → ℝ) (O : Ob) : ℝ := ∫ X in tsupport ψ, den O X (gr ψ X) (ψ X)
structure Nice (ψ : Cfg N → ℝ) : Prop where
  cd : ContDiff ℝ ∞ ψ
  cs : HasCompactSupport ψ
  one : ∫ X, ψ X ^ 2 = 1
variable {ψ : Cfg N → ℝ} {O P : Ob}
lemma Nice.int (h : Nice ψ) (k : Ok O) : IntegrableOn (fun X => den O X (gr ψ X) (ψ X)) (tsupport ψ) := by
  refine (Continuous.continuousOn ?_).integrableOn_compact h.cs
  --> ⊢ Continuous fun X => den O X (gr ψ X) (ψ X)
  obtain ⟨A, W⟩ := O
  --> A : ℂ × ℂ × ℝ → ℝ;  W : ℂ × ℂ → ℝ;  k : Ok (A, W)  ⊢ Continuous fun X => den (A, W) X (gr ψ X) (ψ X)
  have a : Continuous A := k.1
  have b : Continuous W := k.2
  have := cont_gr h.cd; have := h.cd.continuous
  --> this✝ : ∀ (i : Fin N), Continuous fun X => gr ψ X i;  this : Continuous ψ
  simp only [den, S2]; /-> ⊢ Continuous fun X => ∑ x, A (X x, gr ψ X x, ψ X) + (∑ x, ∑ x_1 ∈ univ.erase x, W (X x, X x_1)) / 2 * ψ X ^ 2 -/ fun_prop
lemma Nice.add (h : Nice ψ) (k : Ok O) (l : Ok P) : Ev ψ (O + P) = Ev ψ O + Ev ψ P := by
  unfold Ev; rw [← integral_add (h.int k) (h.int l)]; congr 1; ext X
  --> X : Cfg N  ⊢ den (O + P) X (gr ψ X) (ψ X) = den O X (gr ψ X) (ψ X) + den P X (gr ψ X) (ψ X)
  simp [den, S2_add, sum_add_distrib]; /-> ⊢ ∑ x, O.1 (X x, gr ψ X x, ψ X) + ∑ x, P.1 (X x, gr ψ X x, ψ X) + ((S2 fun i j => O.2 (X i, X j)) + S2 fun i j => P.2 (X i, X j)) / 2 * ψ X ^ 2 = ∑ x, O.1 (X x, gr ψ X x, ψ X) + (S2 fun i j => O.2 (X i, X j)) / 2 * ψ X ^ 2 + (∑ x, P.1 (X x, gr ψ X x, ψ X) + (S2 fun i j => P.2 (X i, X j)) / 2 * ψ X ^ 2) -/ ring
lemma Ev_smul (c : ℝ) : Ev ψ (c • O) = c * Ev ψ O := by
  unfold Ev; rw [← integral_const_mul]; congr 1; ext X
  --> X : Cfg N  ⊢ den (c • O) X (gr ψ X) (ψ X) = c * den O X (gr ψ X) (ψ X)
  simp [den, S2_mul, ← mul_sum]; /-> ⊢ c * ∑ i, O.1 (X i, gr ψ X i, ψ X) + (c * S2 fun i j => O.2 (X i, X j)) / 2 * ψ X ^ 2 = c * (∑ i, O.1 (X i, gr ψ X i, ψ X) + (S2 fun i j => O.2 (X i, X j)) / 2 * ψ X ^ 2) -/ ring
lemma den_le (e : O ≤ P) (X w : Cfg N) (u) : den O X w u ≤ den P X w u := by
  unfold den; gcongr; exact e.1 _; /-> ⊢ (S2 fun i j => O.2 (X i, X j)) ≤ S2 fun i j => P.2 (X i, X j) -/ exact S2_le fun _ _ _ => e.2 _
lemma Nice.le (h : Nice ψ) (k : Ok O) (l : Ok P) (e : O ≤ P) : Ev ψ O ≤ Ev ψ P :=
  integral_mono (h.int k) (h.int l) fun _ => den_le e _ _ _
lemma gr_out (h : ContDiff ℝ ∞ ψ) {X} (k : X ∉ tsupport ψ) (i) : gr ψ X i = 0 := by
  simp [gr, gd, dr_up (da h X), fderiv_of_notMem_tsupport ℝ k]
lemma Ev_eq (h : ContDiff ℝ ∞ ψ) (k : ∀ x, O.1 (x, 0, 0) = 0) : Ev ψ O = ∫ X, den O X (gr ψ X) (ψ X) :=
  setIntegral_eq_integral_of_forall_compl_eq_zero fun X e => by
    --> ⊢ den O X (gr ψ X) (ψ X) = 0
    simp [den, gr_out h e, image_eq_zero_of_notMem_tsupport e, k]
def BB : ℝ := 4 * π / (2.46 * √3)
def pat (z : ℂ) : ℝ := (wave z.re + wave ((√3 * z.im - z.re) / 2) + wave ((√3 * z.im + z.re) / 2)) / 3
@[fun_prop] lemma cd_pat {n} : ContDiff ℝ n pat := by unfold pat wave; /-> ⊢ ContDiff ℝ n fun z => (Real.cos (4 * π / (2.46 * √3) * z.re) + Real.cos (4 * π / (2.46 * √3) * ((√3 * z.im - z.re) / 2)) + Real.cos (4 * π / (2.46 * √3) * ((√3 * z.im + z.re) / 2))) / 3 -/ fun_prop
@[fun_prop] lemma cont_pat : Continuous pat := (cd_pat (n := 0)).continuous
lemma pat_le (z) : -1 ≤ pat z ∧ pat z ≤ 1 := by
  have a (s) : -1 ≤ wave s := Real.neg_one_le_cos _
  have b (s) : wave s ≤ 1 := Real.cos_le_one _
  unfold pat; constructor
  --> ⊢ -1 ≤ (wave z.re + wave ((√3 * z.im - z.re) / 2) + wave ((√3 * z.im + z.re) / 2)) / 3
  · grw [← a, ← a, ← a]; /-> ⊢ -1 ≤ (-1 + -1 + -1) / 3 -/ norm_num
  --> ⊢ (wave z.re + wave ((√3 * z.im - z.re) / 2) + wave ((√3 * z.im + z.re) / 2)) / 3 ≤ 1
  · grw [b, b, b]; /-> ⊢ (1 + 1 + 1) / 3 ≤ 1 -/ norm_num
def om (r : ℝ) : ℝ := 1 / (10000 + r ^ 2) ^ 2
@[fun_prop] lemma cont_om : Continuous om := by unfold om; /-> ⊢ Continuous fun r => 1 / (10000 + r ^ 2) ^ 2 -/ fun_prop (disch := intros; /-> x✝ : ℝ  ⊢ (10000 + x✝ ^ 2) ^ 2 ≠ 0 -/ positivity)
def HO : Ob := (fun p => 12.032 * ‖p.2.1‖ ^ 2 - 46.2 * pat p.1 * p.2.2 ^ 2, fun p => pair ‖p.2 - p.1‖)
def NO : Ob := (fun p => ‖p.2.1‖ ^ 2 + p.2.2 ^ 2, fun p => om ‖p.2 - p.1‖)
def UO : Ob := (fun p => p.2.2 ^ 2, 0)
def PO : Ob := (fun p => pat p.1 * p.2.2 ^ 2, 0)
lemma okN : Ok NO := by constructor <;> simp only [NO] <;> fun_prop
lemma okU : Ok UO := by constructor <;> simp only [UO] <;> fun_prop
lemma okP : Ok PO := by constructor <;> simp only [PO] <;> fun_prop
lemma Nice.U (h : Nice ψ) : Ev ψ UO = N := by
  rw [Ev_eq h.cd (by simp [UO])]; /-> ⊢ ∫ (X : Cfg N), den UO X (gr ψ X) (ψ X) = ↑N -/ simp [den, UO, S2, integral_const_mul, h.one]
def Pos (O : Ob) : Prop := ∀ N (ψ : Cfg N → ℝ), Nice ψ → 0 ≤ Ev ψ O
lemma ibp (h : Nice ψ) {f : Cfg N → ℝ} (k : ContDiff ℝ 1 f) (i v) : ∃ g : Cfg N → ℝ, Continuous g ∧
    (∫ X in tsupport ψ, g X = 0) ∧ ∀ X, g X = dr (fun z => f (update X i z)) v (X i) * ψ X ^ 2 +
      2 * ψ X * dr (fun z => ψ (update X i z)) v (X i) * f X := by
  have c1 : ContDiff ℝ 1 ψ := h.cd.of_le (by simp)
  have c := c1.continuous
  --> c : Continuous ψ
  refine ⟨_, (((cont_up k i v).mul (c.pow 2)).add (((continuous_const.mul c).mul (cont_up c1 i v)).mul k.continuous)), ?_, fun _ => rfl⟩
  --> ⊢ ∫ (X : Cfg N) in tsupport ψ, ((fun X => …) * ψ ^ 2 + ((fun x => 2) * ψ * fun X => …) * f) X = 0
  rw [setIntegral_eq_integral_of_forall_compl_eq_zero fun X e => by simp [image_eq_zero_of_notMem_tsupport e]]
  --> ⊢ ∫ (x : Cfg N), … x = 0
  have s : HasCompactSupport (fun X => ψ X * ψ X) := h.cs.mul_left
  have cf {f : Cfg N → ℝ} (k : ContDiff ℝ 1 f) : Continuous fun X => fderiv ℝ f X (Pi.single i v) :=
    (k.continuous_fderiv one_ne_zero).clm_apply continuous_const
  have i1 := ((cf k).fun_mul (c.fun_mul c)).integrable_of_hasCompactSupport (μ := volume) s.mul_left
  --> i1 : Integrable (fun i_1 => (fderiv ℝ f i_1) (Pi.single i v) * (ψ i_1 * ψ i_1)) volume
  have i2 := (k.continuous.fun_mul (cf (c1.mul c1))).integrable_of_hasCompactSupport (μ := volume) (s.fderiv_apply ℝ _).mul_left
  --> i2 : Integrable (fun i_1 => f i_1 * (fderiv ℝ (fun x => ψ x * ψ x) i_1) (Pi.single i v)) volume
  have := integral_mul_fderiv_eq_neg_fderiv_mul_of_integrable i1 i2
    ((k.continuous.mul (c.mul c)).integrable_of_hasCompactSupport s.mul_left)
    (fun x _ => k.differentiable one_ne_zero x) (fun x _ => (c1.mul c1).differentiable one_ne_zero x)
  --> this : ∫ (x : Cfg N), f x * (fderiv ℝ (fun x => ψ x * ψ x) x) (Pi.single i v) = -∫ (x : Cfg N), (fderiv ℝ f x) (Pi.single i v) * (ψ x * ψ x)
  rw [eq_neg_iff_add_eq_zero, ← integral_add i2 i1] at this
  --> this : ∫ (a : Cfg N), f a * (fderiv ℝ (fun x => ψ x * ψ x) a) (Pi.single i v) + (fderiv ℝ f a) (Pi.single i v) * (ψ a * ψ a) = 0
  rw [← this]; congr 1; ext X
  --> X : Cfg N
  --> ⊢ … X = f X * (fderiv ℝ (fun x => ψ x * ψ x) X) (Pi.single i v) + (fderiv ℝ f X) (Pi.single i v) * (ψ X * ψ X)
  simp [dr_up (da h.cd X), dr_up (k.differentiable one_ne_zero X), fderiv_fun_mul (da h.cd X) (da h.cd X)]; /-> ⊢ (fderiv ℝ f X) (Pi.single i v) * ψ X ^ 2 + 2 * ψ X * (fderiv ℝ ψ X) (Pi.single i v) * f X = f X * (ψ X * (fderiv ℝ ψ X) (Pi.single i v) + ψ X * (fderiv ℝ ψ X) (Pi.single i v)) + … -/ ring
lemma dr_re {f : ℂ → ℂ} {x} (h : DifferentiableAt ℝ f x) (v) : dr (fun z => (f z).re) v x = (dr f v x).re :=
  dr_eq ((da cd_re _).comp x h) (hre (hd h v))
lemma dr_im {f : ℂ → ℂ} {x} (h : DifferentiableAt ℝ f x) (v) : dr (fun z => (f z).im) v x = (dr f v x).im :=
  dr_eq ((da cd_im _).comp x h) (him (hd h v))
lemma pos_field (h : Nice ψ) (k : Ok O) (G : Fin N → Cfg N → ℂ) (c : ∀ i, ContDiff ℝ 1 (G i))
    (e : ∀ X w u, 0 ≤ den O X w u + ∑ i, (2 * u * dot (w i) (G i X) + dv (fun z => G i (update X i z)) (X i) * u ^ 2)) :
    0 ≤ Ev ψ O := by
  choose a a1 a2 a3 using fun i => ibp h (f := fun X => (G i X).re) (cd_re.comp (c i)) i 1
  --> a : Fin N → Cfg N → ℝ;  a1 : ∀ (i : Fin N), Continuous (a i)
  --> a2 : ∀ (i : Fin N), ∫ (X : Cfg N) in tsupport ψ, a i X = 0
  --> a3 : ∀ (i : Fin N) (X : Cfg N), a i X = dr (fun z => (G i (update X i z)).re) 1 (X i) * ψ X ^ 2 + 2 * ψ X * dr (fun z => ψ (update X i z)) 1 (X i) * (G i X).re
  choose b b1 b2 b3 using fun i => ibp h (f := fun X => (G i X).im) (cd_im.comp (c i)) i I
  --> b : Fin N → Cfg N → ℝ;  b1 : ∀ (i : Fin N), Continuous (b i)
  --> b2 : ∀ (i : Fin N), ∫ (X : Cfg N) in tsupport ψ, b i X = 0
  --> b3 : ∀ (i : Fin N) (X : Cfg N), b i X = dr (fun z => (G i (update X i z)).im) I (X i) * ψ X ^ 2 + 2 * ψ X * dr (fun z => ψ (update X i z)) I (X i) * (G i X).im
  have J {f : Cfg N → ℝ} (c : Continuous f) : IntegrableOn f (tsupport ψ) := c.continuousOn.integrableOn_compact h.cs
  have : 0 ≤ ∫ X in tsupport ψ, den O X (gr ψ X) (ψ X) + ∑ i, (a i X + b i X) := integral_nonneg fun X => by
    --> X : Cfg N  ⊢ 0 X ≤ den O X (gr ψ X) (ψ X) + ∑ i, (a i X + b i X)
    refine (e X (gr ψ X) (ψ X)).trans_eq ?_
    --> ⊢ den O X (gr ψ X) (ψ X) + ∑ i, (2 * ψ X * dot (gr ψ X i) (G i X) + dv (fun z => G i (update X i z)) (X i) * ψ X ^ 2) = …
    congr 1; refine sum_congr rfl fun i _ => ?_
    --> i : Fin N;  x✝ : i ∈ univ
    --> ⊢ 2 * ψ X * dot (gr ψ X i) (G i X) + dv (fun z => G i (update X i z)) (X i) * ψ X ^ 2 = a i X + b i X
    have d : DifferentiableAt ℝ (fun z => G i (update X i z)) (X i) := ((c i).comp (cd_up X i)).differentiable one_ne_zero _
    simp only [a3, b3, dr_re d, dr_im d, dv, dot, gr, gd_re, gd_im]; ring
  rw [integral_add (h.int k) (J (by fun_prop)), integral_finsetSum _ fun i _ => J (by fun_prop)] at this
  --> this : 0 ≤ (∫ (a : Cfg N) in tsupport ψ, den O a (gr ψ a) (ψ a)) + ∑ i, ∫ (a_1 : Cfg N) in tsupport ψ, a i a_1 + b i a_1
  simpa [integral_add (J (a1 _)) (J (b1 _)), a2, b2, Ev] using this

def gs (s r : ℝ) : ℝ := Real.exp (-r ^ 2 / s)
lemma gs_pos (s r) : 0 < gs s r := Real.exp_pos _
lemma gs_int {s} (h : 0 < s) (c : ℂ) : ∫ z : ℂ, gs s ‖z - c‖ = π * s := by
  rw [integral_sub_right_eq_self (fun z : ℂ => gs s ‖z‖)]
  --> ⊢ ∫ (x : ℂ), gs s ‖x‖ ∂volume = π * s
  simpa [gs, div_eq_inv_mul, mul_comm s] using GaussianFourier.integral_rexp_neg_mul_sq_norm (V := ℂ) (inv_pos.2 h)
lemma gs_ig {s} (h : 0 < s) (c : ℂ) : Integrable fun z : ℂ => gs s ‖z - c‖ :=
  .of_integral_ne_zero (by rw [gs_int h]; /-> ⊢ π * s ≠ 0 -/ positivity)
lemma gs_mul {s t} (h : 0 < s) (k : 0 < t) (a b z : ℂ) : gs s ‖z - a‖ * gs t ‖z - b‖ =
    gs (s + t) ‖b - a‖ * gs (s * t / (s + t)) ‖z - ((t / (s + t)) • a + (s / (s + t)) • b)‖ := by
  simp only [gs, ← Real.exp_add, nsq, Complex.sub_re, Complex.sub_im, Complex.add_re, Complex.add_im, Complex.smul_re, Complex.smul_im, smul_eq_mul]
  --> ⊢ rexp (-((z.re - a.re) ^ 2 + (z.im - a.im) ^ 2) / s + -((z.re - b.re) ^ 2 + (z.im - b.im) ^ 2) / t) = rexp (-((b.re - a.re) ^ 2 + (b.im - a.im) ^ 2) / (s + t) + -((z.re - (t / (s + t) * a.re + s / (s + t) * b.re)) ^ 2 + (z.im - (t / (s + t) * a.im + s / (s + t) * b.im)) ^ 2) / (s * t / (s + t)))
  congr 1; field_simp; /-> ⊢ (-(… * t) + -(s * …)) * (s + t) = -(s * t * …) + -((z.re * (s + t) - (a.re * t + s * b.re)) ^ 2 + (z.im * (s + t) - (a.im * t + s * b.im)) ^ 2) -/ ring
lemma gs_conv {s t} (h : 0 < s) (k : 0 < t) (a b : ℂ) : ∫ z, gs s ‖z - a‖ * gs t ‖z - b‖ =
    gs (s + t) ‖b - a‖ * (π * (s * t / (s + t))) := by
  simp only [gs_mul h k a b]; /-> ⊢ ∫ (z : ℂ), gs (s + t) ‖b - a‖ * gs (s * t / (s + t)) ‖z - ((t / (s + t)) • a + (s / (s + t)) • b)‖ = … -/ rw [integral_const_mul, gs_int (by positivity)]
lemma gs_ig2 {s t} (h : 0 < s) (k : 0 < t) (a b : ℂ) : Integrable fun z => gs s ‖z - a‖ * gs t ‖z - b‖ :=
  .of_integral_ne_zero (by rw [gs_conv h k, gs]; /-> ⊢ rexp (-‖b - a‖ ^ 2 / (s + t)) * (π * (s * t / (s + t))) ≠ 0 -/ positivity)
/-- `f` is integrable with integral `a`. -/
structure HI {α : Type} [MeasureSpace α] (f : α → ℝ) (a : ℝ) : Prop where
  i : Integrable f
  e : ∫ x, f x = a
section
variable {α : Type} [MeasureSpace α] {f g : α → ℝ} {a b : ℝ}
lemma HI.add (h : HI f a) (k : HI g b) : HI (fun x => f x + g x) (a + b) := ⟨h.1.add k.1, by rw [integral_add h.1 k.1, h.2, k.2]⟩
lemma HI.mul (h : HI f a) (c : ℝ) : HI (fun x => c * f x) (c * a) := ⟨h.1.const_mul c, by rw [integral_const_mul, h.2]⟩
lemma HI.sum {ι} (s : Finset ι) {f : ι → α → ℝ} {a : ι → ℝ} (h : ∀ i ∈ s, HI (f i) (a i)) : HI (fun x => ∑ i ∈ s, f i x) (∑ i ∈ s, a i) :=
  ⟨integrable_finsetSum _ fun i e => (h i e).1, by rw [integral_finsetSum _ fun i e => (h i e).1]; exact sum_congr rfl fun i e => (h i e).2⟩
lemma HI.cg (h : HI f a) (k : ∀ x, g x = f x) (e : b = a) : HI g b := by rwa [funext k, e]
lemma HI.le (h : HI f a) (k : HI g b) (e : ∀ x, f x ≤ g x) : a ≤ b := h.2 ▸ k.2 ▸ integral_mono h.1 k.1 e
lemma HI.nn (h : HI f a) (e : ∀ x, 0 ≤ f x) : 0 ≤ a := h.2 ▸ integral_nonneg e
end
def PD (q : ℝ → ℝ) : Prop := ∀ N (X : Cfg N) (m : Fin N → ℝ), (∀ i, 0 ≤ m i) → 0 ≤ ∑ i, ∑ j, m i * m j * q ‖X j - X i‖
lemma PD.add {p q} (h : PD p) (k : PD q) : PD fun r => p r + q r := fun N X m e => by
  --> ⊢ 0 ≤ ∑ i, ∑ j, m i * m j * (fun r => p r + q r) ‖X j - X i‖
  simpa only [mul_add, sum_add_distrib] using add_nonneg (h N X m e) (k N X m e)
lemma PD.mul {p} {c : ℝ} (h : PD p) (k : 0 ≤ c) : PD fun r => c * p r := fun N X m e => by
  --> ⊢ 0 ≤ ∑ i, ∑ j, m i * m j * (fun r => c * p r) ‖X j - X i‖
  simpa only [mul_sum, mul_left_comm c] using mul_nonneg k (h N X m e)
lemma PD.mono {p q} (h : PD p) (k : ∀ r, p r ≤ q r) : PD q := fun N X m e =>
  (h N X m e).trans (by gcongr; exact mul_nonneg (e _) (e _); /-> i : Fin N;  a✝¹ : i ∈ univ;  j : Fin N;  a✝ : j ∈ univ  ⊢ p ‖X j - X i‖ ≤ q ‖X j - X i‖ -/ exact k _)
lemma PD.sum (n) {p : ℕ → ℝ → ℝ} (h : ∀ i < n, PD (p i)) : PD fun r => ∑ i ∈ range n, p i r := by
  induction n with
  --> h : ∀ i < 0, PD (p i)  ⊢ PD fun r => ∑ i ∈ range 0, p i r
  | zero => simp [PD]
  --> ih : (∀ i < n, PD (p i)) → PD fun r => ∑ i ∈ range n, p i r;  h : ∀ i < n + 1, PD (p i)
  --> ⊢ PD fun r => ∑ i ∈ range (n + 1), p i r
  | succ n ih => simpa only [sum_range_succ] using (ih fun i e => h i (by omega)).add (h n (by omega))
lemma gs_cos {s} (h : 0 < s) (k c : ℂ) : HI (fun z => gs s ‖z - c‖ * Real.cos (dot k z)) (π * s * Real.exp (-‖k‖ ^ 2 * s / 4) * Real.cos (dot k c)) := by
  have p : 0 < ((s⁻¹ : ℝ) : ℂ).re := by simpa only [Complex.ofReal_re] using inv_pos.2 h
  have a := GaussianFourier.integral_cexp_neg_mul_sq_norm_add p I k
  --> a : ∫ (v : ℂ), Complex.exp (-↑s⁻¹ * ↑‖v‖ ^ 2 + I * ↑(inner ℝ k v)) = (↑π / ↑s⁻¹) ^ (↑(Module.finrank ℝ ℂ) / 2) * Complex.exp (I ^ 2 * ↑‖k‖ ^ 2 / (4 * ↑s⁻¹))
  have b := ((GaussianFourier.integrable_cexp_neg_mul_sq_norm_add p I k).comp_sub_right c).mul_const (Complex.exp (dot k c * I))
  --> b : Integrable (fun x => Complex.exp (-↑s⁻¹ * ↑‖x - c‖ ^ 2 + I * ↑(inner ℝ k (x - c))) * Complex.exp (↑(dot k c) * I)) volume
  refine HI.cg ⟨b.re, integral_re b⟩ (fun z => ?_) ?_
  --> z : ℂ
  --> ⊢ gs s ‖z - c‖ * Real.cos (dot k z) = RCLike.re (Complex.exp (-↑s⁻¹ * ↑‖z - c‖ ^ 2 + I * ↑(inner ℝ k (z - c))) * Complex.exp (↑(dot k c) * I))
  · rw [← Complex.exp_add, ← Complex.ofReal_pow]
    --> ⊢ gs s ‖z - c‖ * Real.cos (dot k z) = RCLike.re (Complex.exp (-↑s⁻¹ * ↑(‖z - c‖ ^ 2) + I * ↑(inner ℝ k (z - c)) + ↑(dot k c) * I))
    simp [-Complex.ofReal_pow, -Complex.ofReal_inv, Complex.exp_re, gs, dot]; /-> ⊢ rexp (-‖z - c‖ ^ 2 / s) * Real.cos (k.re * z.re + k.im * z.im) = rexp (-(s⁻¹ * ‖z - c‖ ^ 2)) * Real.cos ((z.re - c.re) * k.re + (z.im - c.im) * k.im + (k.re * c.re + k.im * c.im)) -/ ring_nf
  --> ⊢ π * s * rexp (-‖k‖ ^ 2 * s / 4) * Real.cos (dot k c) = RCLike.re (∫ (x : ℂ), Complex.exp (-↑s⁻¹ * ↑‖x - c‖ ^ 2 + I * ↑(inner ℝ k (x - c))) * Complex.exp (↑(dot k c) * I))
  · rw [← integral_sub_right_eq_self _ c] at a
    --> a : ∫ (x : ℂ), Complex.exp (-↑s⁻¹ * ↑‖x - c‖ ^ 2 + I * ↑(inner ℝ k (x - c))) ∂volume = …
    rw [integral_mul_const, a, ← Complex.exp_ofReal_mul_I_re, ← Complex.re_ofReal_mul, RCLike.re_to_complex]
    --> ⊢ (↑(π * s * rexp (-‖k‖ ^ 2 * s / 4)) * Complex.exp (↑(dot k c) * I)).re = ((↑π / ↑s⁻¹) ^ (↑(Module.finrank ℝ ℂ) / 2) * Complex.exp (I ^ 2 * ↑‖k‖ ^ 2 / (4 * ↑s⁻¹)) * Complex.exp (↑(dot k c) * I)).re
    congr 2; simp; left; congr 1; /-> ⊢ -(↑‖k‖ ^ 2 * ↑s) / 4 = -↑‖k‖ ^ 2 / (4 * (↑s)⁻¹) -/ field_simp
lemma pd_diff {s t} (h : 0 < s) (k : s ≤ t) : PD fun r => gs s r / s - gs t r / t := by
  intro N X m _
  --> N : ℕ;  X : Cfg N;  m : Fin N → ℝ;  a✝ : ∀ (i : Fin N), 0 ≤ m i
  --> ⊢ 0 ≤ ∑ i, ∑ j, m i * m j * (fun r => gs s r / s - gs t r / t) ‖X j - X i‖
  have t0 := h.trans_le k
  --> t0 : 0 < t
  have a {s} (h : 0 < s) (x : ℂ) : HI (fun z => gs (4 / s) ‖z‖ * Real.cos (dot x z) / (4 * π)) (gs s ‖x‖ / s) := by
    refine ((gs_cos (s := 4 / s) (by positivity) x 0).mul (1 / (4 * π))).cg (fun z => by rw [sub_zero]; ring) ?_
    --> ⊢ gs s ‖x‖ / s = 1 / (4 * π) * (π * (4 / s) * rexp (-‖x‖ ^ 2 * (4 / s) / 4) * Real.cos (dot x 0))
    simp [dot, gs]; /-> ⊢ rexp (-‖x‖ ^ 2 / s) / s = π⁻¹ * 4⁻¹ * (π * (4 / s) * rexp (-(‖x‖ ^ 2 * (4 / s)) / 4)) -/ field_simp
  have := HI.sum univ fun i _ => HI.sum univ fun j _ => ((a h (X j - X i)).add ((a t0 (X j - X i)).mul (-1))).mul (m i * m j)
  --> this : HI (fun x => ∑ i, ∑ i_1, m i * m i_1 * (gs (4 / s) ‖x‖ * Real.cos (dot (X i_1 - X i) x) / (4 * π) + -1 * (gs (4 / t) ‖x‖ * Real.cos (dot (X i_1 - X i) x) / (4 * π)))) (∑ i, ∑ i_1, m i * m i_1 * (gs s ‖X i_1 - X i‖ / s + -1 * (gs t ‖X i_1 - X i‖ / t)))
  refine (this.nn fun z => ?_).trans_eq (by simp [sub_eq_add_neg])
  --> z : ℂ
  --> ⊢ 0 ≤ ∑ i, ∑ i_1, m i * m i_1 * (gs (4 / s) ‖z‖ * Real.cos (dot (X i_1 - X i) z) / (4 * π) + -1 * (gs (4 / t) ‖z‖ * Real.cos (dot (X i_1 - X i) z) / (4 * π)))
  have e : 0 ≤ gs (4 / s) ‖z‖ - gs (4 / t) ‖z‖ := by simp only [sub_nonneg, gs, neg_div]; /-> ⊢ rexp (-(‖z‖ ^ 2 / (4 / t))) ≤ rexp (-(‖z‖ ^ 2 / (4 / s))) -/ gcongr
  have d (x y) : dot (x - y) z = dot x z - dot y z := by simp [dot]; /-> ⊢ (x.re - y.re) * z.re + (x.im - y.im) * z.im = x.re * z.re + x.im * z.im - (y.re * z.re + y.im * z.im) -/ ring
  refine le_of_le_of_eq (b := ((∑ i, m i * Real.cos (dot (X i) z)) ^ 2 + (∑ i, m i * Real.sin (dot (X i) z)) ^ 2) * ((gs (4 / s) ‖z‖ - gs (4 / t) ‖z‖) / (4 * π))) (by positivity) ?_
  --> ⊢ ((∑ i, m i * Real.cos (dot (X i) z)) ^ 2 + (∑ i, m i * Real.sin (dot (X i) z)) ^ 2) * ((gs (4 / s) ‖z‖ - gs (4 / t) ‖z‖) / (4 * π)) = …
  simp only [sq, sum_mul_sum, ← sum_add_distrib]; simp only [sum_mul, d, Real.cos_sub]
  congr! 2; /-> x✝¹ : Fin N;  a✝¹ : x✝¹ ∈ univ;  x✝ : Fin N;  a✝ : x✝ ∈ univ  ⊢ (long) -/ ring
lemma pd_om : PD fun r => 0.0015 * gs 1 r - om r := by
  intro N X m e
  --> N : ℕ;  X : Cfg N;  m : Fin N → ℝ;  e : ∀ (i : Fin N), 0 ≤ m i
  --> ⊢ 0 ≤ ∑ i, ∑ j, m i * m j * (fun r => 15e-4 * gs 1 r - om r) ‖X j - X i‖
  choose n n1 n2 using fun p : Fin N × Fin N => exists_nat_pow_near (x := 1 + ‖X p.2 - X p.1‖ ^ 2 / 10000) (le_add_of_nonneg_right (by positivity)) one_lt_two
  --> n : Fin N × Fin N → ℕ;  n1 : ∀ (p : Fin N × Fin N), 2 ^ n p ≤ 1 + ‖X p.2 - X p.1‖ ^ 2 / 10000
  --> n2 : ∀ (p : Fin N × Fin N), 1 + ‖X p.2 - X p.1‖ ^ 2 / 10000 < 2 ^ (n p + 1)
  have p (k : ℕ) : (1 : ℝ) ≤ 2 ^ k := one_le_pow₀ (by norm_num)
  refine (PD.sum (univ.sup n + 1) (fun k _ => (pd_diff (t := 10000 * 2 ^ k) one_pos (by linarith [p k])).mul (c := 0.00075 * (1 / 2) ^ k) (by positivity)) N X m e).trans ?_
  --> ⊢ ∑ i, ∑ j, m i * m j * (fun r => ∑ i ∈ range (univ.sup n + 1), 75e-5 * (1 / 2) ^ i * (gs 1 r / 1 - gs (10000 * 2 ^ i) r / (10000 * 2 ^ i))) ‖X j - X i‖ ≤ …
  gcongr with i _ j _; /-> i : Fin N;  a✝¹ : i ∈ univ;  j : Fin N;  a✝ : j ∈ univ  ⊢ 0 ≤ m i * m j -/ exact mul_nonneg (e _) (e _)
  --> i : Fin N;  a✝¹ : i ∈ univ;  j : Fin N;  a✝ : j ∈ univ
  --> ⊢ (fun r => ∑ i ∈ range (univ.sup n + 1), 75e-5 * (1 / 2) ^ i * (gs 1 r / 1 - gs (10000 * 2 ^ i) r / (10000 * 2 ^ i))) ‖X j - X i‖ ≤ (fun r => 15e-4 * gs 1 r - om r) ‖X j - X i‖
  simp only [mul_sub, sum_sub_distrib, ← sum_mul, ← mul_sum, div_one]
  --> ⊢ (75e-5 * ∑ i ∈ range (univ.sup n + 1), (1 / 2) ^ i) * gs 1 ‖X j - X i‖ - ∑ x ∈ range (univ.sup n + 1), 75e-5 * (1 / 2) ^ x * (gs (10000 * 2 ^ x) ‖X j - X i‖ / (10000 * 2 ^ x)) ≤ 15e-4 * gs 1 ‖X j - X i‖ - om ‖X j - X i‖
  have := le_sup (f := n) (mem_univ (i, j))
  --> this : n (i, j) ≤ univ.sup n
  specialize n1 (i, j); specialize n2 (i, j); dsimp only at n1 n2
  --> n2 : 1 + ‖X j - X i‖ ^ 2 / 10000 < 2 ^ (n (i, j) + 1)
  --> n1 : 2 ^ n (i, j) ≤ 1 + ‖X j - X i‖ ^ 2 / 10000
  generalize n (i, j) = k at *; generalize ‖X j - X i‖ = r at *
  --> k : ℕ;  this : k ≤ univ.sup n;  r : ℝ;  n2 : 1 + r ^ 2 / 10000 < 2 ^ (k + 1)
  --> n1 : 2 ^ k ≤ 1 + r ^ 2 / 10000
  --> ⊢ … * gs 1 r - ∑ x ∈ range (univ.sup n + 1), 75e-5 * (1 / 2) ^ x * (gs (10000 * 2 ^ x) r / (10000 * 2 ^ x)) ≤ 15e-4 * gs 1 r - om r
  apply sub_le_sub
  --> ⊢ (75e-5 * ∑ i ∈ range (univ.sup n + 1), (1 / 2) ^ i) * gs 1 r ≤ 15e-4 * gs 1 r
  · nlinarith [sum_geometric_two_le (univ.sup n + 1), gs_pos 1 r]
  --> ⊢ om r ≤ ∑ x ∈ range (univ.sup n + 1), 75e-5 * (1 / 2) ^ x * (gs (10000 * 2 ^ x) r / (10000 * 2 ^ x))
  refine le_trans ?_ (single_le_sum (fun _ _ => by unfold gs; positivity) (mem_range_succ_iff.2 this))
  --> ⊢ om r ≤ 75e-5 * (1 / 2) ^ k * (gs (10000 * 2 ^ k) r / (10000 * 2 ^ k))
  have g : 1 / 7.5 ≤ gs (10000 * 2 ^ k) r := by
    trans Real.exp (-1 + -1)
    --> ⊢ 1 / 7.5 ≤ rexp (-1 + -1)
    · rw [Real.exp_add]; /-> ⊢ 1 / 7.5 ≤ rexp (-1) * rexp (-1) -/ nlinarith [Real.exp_neg_one_gt_d9]
    --> ⊢ rexp (-1 + -1) ≤ gs (10000 * 2 ^ k) r
    · rw [gs, Real.exp_le_exp, le_div_iff₀ (by positivity)]; rw [pow_succ 2] at n2; /-> n2 : 1 + r ^ 2 / 10000 < 2 ^ k * 2  ⊢ (-1 + -1) * (10000 * 2 ^ k) ≤ -r ^ 2 -/ linarith
  grw [← g]; trans 1 / (10000 * 2 ^ k) ^ 2
  --> ⊢ om r ≤ 1 / (10000 * 2 ^ k) ^ 2
  · unfold om; gcongr; /-> ⊢ 10000 * 2 ^ k ≤ 10000 + r ^ 2 -/ linarith
  --> ⊢ 1 / (10000 * 2 ^ k) ^ 2 ≤ 75e-5 * (1 / 2) ^ k * (1 / 7.5 / (10000 * 2 ^ k))
  · rw [one_div_pow]; field_simp; /-> ⊢ 7.5 ≤ 10000 * 75e-5 -/ norm_num
end Z
end

/-! ## The energy of a state moved by a diffeomorphism -/
set_option autoImplicit false
set_option maxHeartbeats 1000000
noncomputable section
namespace Z
open Finset MeasureTheory ComplexConjugate
open Complex (I normSq)
open Function (update)
open scoped ContDiff Real
variable {N : ℕ}
structure St (K : Set ℂ) (ψ : Cfg N → ℝ) : Prop extends Nice ψ where
  sp : ∀ X, ψ X ≠ 0 → ∀ i, X i ∈ K
  sy : ∀ i j X, ψ (X ∘ Equiv.swap i j) = ψ X
structure Sm (g : ℂ → ℂ) (δ : ℝ) : Prop where
  cd : ContDiff ℝ ∞ g
  d1 : ∀ x v, ‖dr g v x‖ ≤ δ * ‖v‖
  d2 : ∀ x v w, ‖v‖ = 1 → ‖w‖ = 1 → ‖dr (dr g v) w x‖ ≤ 2 * δ
def jac (g : ℂ → ℂ) (x : ℂ) : ℝ := (1 + (dr g 1 x).re) * (1 + (dr g I x).im) - (dr g 1 x).im * (dr g I x).re
def adj (a b ξ : ℂ) : ℂ := ((1 + b.im) * ξ.re - a.im * ξ.im : ℝ) + ((1 + a.re) * ξ.im - b.re * ξ.re : ℝ) * I
def yy (g : ℂ → ℂ) (x w : ℂ) (u : ℝ) : ℂ := (jac g x)⁻¹ • adj (dr g 1 x) (dr g I x) (w - (u / (2 * jac g x)) • gd (jac g) x)
def FO (g : ℂ → ℂ) : Ob := (fun p => 12.032 * ‖yy g p.1 p.2.1 p.2.2‖ ^ 2 - 46.2 * pat (p.1 + g p.1) * p.2.2 ^ 2,
  fun p => pair ‖p.2 + g p.2 - (p.1 + g p.1)‖)
variable {g : ℂ → ℂ} {δ : ℝ}
lemma Sm.a (h : Sm g δ) (x) : ‖dr g 1 x‖ ≤ δ := by simpa using h.d1 x 1
lemma Sm.b (h : Sm g δ) (x) : ‖dr g I x‖ ≤ δ := by simpa using h.d1 x I
lemma Sm.nn (h : Sm g δ) : 0 ≤ δ := (norm_nonneg _).trans (h.a 0)
lemma cross {a b : ℂ} {ε : ℝ} (h : ‖a‖ ≤ δ) (k : ‖b‖ ≤ ε) : |a.re * b.im - a.im * b.re| ≤ δ * ε := by
  refine le_trans ?_ (mul_le_mul h k (norm_nonneg _) ((norm_nonneg _).trans h))
  --> ⊢ |a.re * b.im - a.im * b.re| ≤ ‖a‖ * ‖b‖
  simpa [sub_eq_add_neg] using Complex.abs_im_le_norm (conj a * b)
lemma Sm.jb (h : Sm g δ) (k : δ ≤ 0.25) (x) : |jac g x - 1| ≤ 3 * δ := by
  have a := abs_le.1 ((Complex.abs_re_le_norm _).trans (h.a x))
  --> a : -δ ≤ (dr g 1 x).re ∧ (dr g 1 x).re ≤ δ
  have b := abs_le.1 ((Complex.abs_im_le_norm _).trans (h.b x))
  --> b : -δ ≤ (dr g I x).im ∧ (dr g I x).im ≤ δ
  have c := abs_le.1 (cross (h.a x) (h.b x))
  --> c : -(δ * δ) ≤ (dr g 1 x).re * (dr g I x).im - (dr g 1 x).im * (dr g I x).re ∧ (dr g 1 x).re * (dr g I x).im - (dr g 1 x).im * (dr g I x).re ≤ δ * δ
  have := h.nn
  --> this : 0 ≤ δ
  rw [abs_le, jac]; /-> ⊢ -(3 * δ) ≤ (1 + (dr g 1 x).re) * (1 + (dr g I x).im) - (dr g 1 x).im * (dr g I x).re - 1 ∧ (1 + (dr g 1 x).re) * (1 + (dr g I x).im) - (dr g 1 x).im * (dr g I x).re - 1 ≤ 3 * δ -/ constructor <;> nlinarith
lemma Sm.jp (h : Sm g δ) (k : δ ≤ 0.25) (x) : 0 < jac g x := by linarith [abs_le.1 (h.jb k x)]
lemma lip {F : Type} [NormedAddCommGroup F] [NormedSpace ℝ F] {g : ℂ → F} (h : ContDiff ℝ ∞ g) (k : ∀ x v, ‖dr g v x‖ ≤ δ * ‖v‖) (x y) : ‖g y - g x‖ ≤ δ * ‖y - x‖ :=
  convex_univ.norm_image_sub_le_of_norm_fderiv_le (fun x _ => da h x)
    (fun x _ => ContinuousLinearMap.opNorm_le_bound _ (by simpa using (norm_nonneg _).trans (k 0 1)) (k x)) trivial trivial
lemma det_jac (g x) : (ContinuousLinearMap.id ℝ ℂ + fderiv ℝ g x).det = jac g x := by
  rw [ContinuousLinearMap.det, ← LinearMap.det_toMatrix Complex.basisOneI, Matrix.det_fin_two]
  --> ⊢ (LinearMap.toMatrix Complex.basisOneI Complex.basisOneI) (↑…) 0 0 * (LinearMap.toMatrix Complex.basisOneI Complex.basisOneI) (↑(ContinuousLinearMap.id ℝ ℂ + fderiv ℝ g x)) 1 1 - (LinearMap.toMatrix Complex.basisOneI Complex.basisOneI) (↑(ContinuousLinearMap.id ℝ ℂ + fderiv ℝ g x)) 0 1 * (LinearMap.toMatrix Complex.basisOneI Complex.basisOneI) (↑(ContinuousLinearMap.id ℝ ℂ + fderiv ℝ g x)) 1 0 = jac g x
  simp [LinearMap.toMatrix_apply, jac, dr]; /-> ⊢ ((fderiv ℝ g x) I).re * ((fderiv ℝ g x) 1).im = ((fderiv ℝ g x) 1).im * ((fderiv ℝ g x) I).re -/ ring
lemma Sm.inv (h : Sm g δ) (k : δ ≤ 0.25) : ∃ e : ℂ ≃ₜ ℂ, (∀ x, e x = x + g x) ∧ ContDiff ℝ ∞ e.symm := by
  have a : ApproximatesLinearOn (fun x => x + g x) (ContinuousLinearEquiv.refl ℝ ℂ : ℂ →L[ℝ] ℂ) Set.univ (1 / 4) := by
    intro x _ y _
    --> x : ℂ;  a✝¹ : x ∈ Set.univ;  y : ℂ;  a✝ : y ∈ Set.univ
    --> ⊢ ‖(fun x => x + g x) x - (fun x => x + g x) y - ↑(ContinuousLinearEquiv.refl ℝ ℂ) (x - y)‖ ≤ ↑(1 / 4) * ‖x - y‖
    refine le_trans (le_of_eq ?_) ((lip h.cd h.d1 y x).trans ?_)
    --> ⊢ ‖(fun x => x + g x) x - (fun x => x + g x) y - ↑(ContinuousLinearEquiv.refl ℝ ℂ) (x - y)‖ = ‖g x - g y‖
    · congr 1; simp; /-> ⊢ x + g x - (y + g y) - (x - y) = g x - g y -/ ring
    --> ⊢ δ * ‖x - y‖ ≤ ↑(1 / 4) * ‖x - y‖
    · gcongr; push_cast; /-> ⊢ δ ≤ 1 / 4 -/ linarith
  refine ⟨a.toHomeomorph _ (Or.inr (by simp; norm_num)), fun _ => rfl, ?_⟩
  --> ⊢ ContDiff ℝ ∞ ⇑(ApproximatesLinearOn.toHomeomorph (fun x => x + g x) a ⋯).symm
  exact Homeomorph.contDiff_symm _ (f₀' := fun x => (ContinuousLinearMap.id ℝ ℂ + fderiv ℝ g x).toContinuousLinearEquivOfDetNeZero (by rw [det_jac]; /-> x : ℂ  ⊢ jac g x ≠ 0 -/ exact (h.jp k x).ne'))
    (fun x => by rw [ContinuousLinearMap.coe_toContinuousLinearEquivOfDetNeZero]; exact (hasFDerivAt_id x).add (da h.cd x).hasFDerivAt) (contDiff_id.add h.cd)
lemma Sm.cov (h : Sm g δ) (k : δ ≤ 0.25) (f : Cfg N → ℝ) :
    ∫ X, f X = ∫ X : Cfg N, (∏ i, jac g (X i)) * f (fun i => X i + g (X i)) := by
  obtain ⟨e, he, -⟩ := h.inv k
  --> e : ℂ ≃ₜ ℂ;  he : ∀ (x : ℂ), e x = x + g x
  have b : Function.Bijective fun (X : Cfg N) i => X i + g (X i) := by
    simp only [← he]; /-> ⊢ Function.Bijective fun X i => e (X i) -/ exact (Homeomorph.piCongrRight fun _ : Fin N => e).bijective
  have := integral_image_eq_integral_abs_det_fderiv_smul volume .univ
    (f' := fun X : Cfg N => .pi fun i => (ContinuousLinearMap.id ℝ ℂ + fderiv ℝ g (X i)).comp (.proj i))
    (fun X _ => HasFDerivAt.hasFDerivWithinAt (hasFDerivAt_pi.2 fun i =>
      HasFDerivAt.comp (g := fun x => x + g x) X ((hasFDerivAt_id _).add (da h.cd _).hasFDerivAt) (hasFDerivAt_apply i X))) b.1.injOn f
  --> this : ∫ (x : Cfg N) in (fun x i => ((fun x => x + g x) ∘ fun X => X i) x) '' Set.univ, f x = ∫ (x : Cfg N) in Set.univ, |(ContinuousLinearMap.pi fun i => (ContinuousLinearMap.id ℝ ℂ + fderiv ℝ g (x i)) ∘SL ContinuousLinearMap.proj i).det| • f fun i => ((fun x => x + g x) ∘ fun X => X i) x
  erw [Set.image_univ, b.2.range_eq] at this
  --> this : ∫ (x : Cfg N) in Set.univ, f x = …
  simpa only [Measure.restrict_univ, ContinuousLinearMap.det_pi, det_jac, abs_prod, abs_of_pos (h.jp k _), smul_eq_mul, Function.comp_def] using this
lemma cd_jac (h : ContDiff ℝ ∞ g) : ContDiff ℝ ∞ (jac g) := by
  have := cd_dr h; unfold jac; /-> this : ∀ (v : ℂ), ContDiff ℝ ∞ (dr g v)  ⊢ ContDiff ℝ ∞ fun x => (1 + (dr g 1 x).re) * (1 + (dr g I x).im) - (dr g 1 x).im * (dr g I x).re -/ fun_prop
macro "cs" loc:(Lean.Parser.Tactic.location)? : tactic => `(tactic| simp only [Complex.add_re, Complex.add_im, Complex.sub_re, Complex.sub_im, Complex.smul_re, Complex.smul_im, smul_eq_mul, Complex.mul_re, Complex.mul_im, Complex.ofReal_re, Complex.ofReal_im, Complex.I_re, Complex.I_im, Complex.one_re, Complex.one_im, Complex.neg_re, Complex.neg_im, Complex.conj_re, Complex.conj_im, Complex.zero_re, Complex.zero_im, Complex.re_ofNat, Complex.im_ofNat, mul_zero, zero_mul, mul_one, one_mul, sub_zero, add_zero, zero_add, gd_re, gd_im, dot, nsq] $[$loc]?)
lemma flow1 (h : Sm g δ) (k : δ ≤ 0.25) {f p : ℂ → ℝ} (hf : ContDiff ℝ ∞ f) (hp : ContDiff ℝ ∞ p) (c : ℝ)
    (e : ∀ z, f z = p (z + g z) * (√(jac g z) * c)) (x) :
    yy g x (gd f x) (f x) = (√(jac g x) * c) • gd p (x + g x) := by
  have j := h.jp k x
  --> j : 0 < jac g x
  have d (v) := dr_eq (da hf x) (v := v) ((((da hp (x + g x)).hasFDerivAt.comp_hasDerivAt_of_eq 0 ((hd_line x v 0).add (hd (da h.cd x) v)) (by simp)).mul
    (((hd (da (cd_jac h.cd) x) v).sqrt (by simpa using j.ne')).mul_const c)).congr_of_eventuallyEq (.of_forall fun t => e _))
  --> d : ∀ (v : ℂ), dr f v x = (fderiv ℝ p (x + g x)) (v + dr g v x) * (√(jac g (x + ↑0 * v)) * c) + (p ∘ ((fun t => x + ↑t * v) + fun t => g (x + ↑t * v))) 0 * (dr (jac g) v x / (2 * √(jac g (x + ↑0 * v))) * c)
  have l (v y) : fderiv ℝ p y v = _ := dr_lin p v y
  --> l : ∀ (v y : ℂ), (fderiv ℝ p y) v = v.re • dr p 1 y + v.im • dr p I y
  simp only [l, Function.comp_apply, Pi.add_apply, Complex.ofReal_zero, zero_mul, add_zero] at d
  --> d : ∀ (v : ℂ), dr f v x = ((v + dr g v x).re • dr p 1 (x + g x) + (v + dr g v x).im • dr p I (x + g x)) * (√(jac g x) * c) + p (x + g x) * (dr (jac g) v x / (2 * √(jac g x)) * c)
  have s := Real.sq_sqrt j.le
  --> s : √(jac g x) ^ 2 = jac g x
  have s0 := Real.sqrt_pos.2 j
  --> s0 : 0 < √(jac g x)
  have q (v) : dr f v x - f x / (2 * jac g x) * dr (jac g) v x = dot (v + dr g v x) (gd p (x + g x)) * (√(jac g x) * c) := by
    rw [d, e]; generalize √(jac g x) = t at *; rw [← s]; cs; field_simp; /-> t : ℝ;  d : ∀ (v : ℂ), dr f v x = … * (t * c) + p (x + g x) * (dr (jac g) v x / (2 * t) * c);  s : t ^ 2 = jac g x;  s0 : 0 < t  ⊢ c * (((v.re + (dr g v x).re) * dr p 1 (x + g x) + (v.im + (dr g v x).im) * dr p I (x + g x)) * t ^ 2 * 2 + p (x + g x) * dr (jac g) v x - p (x + g x) * dr (jac g) v x) = ((v.re + (dr g v x).re) * dr p 1 (x + g x) + (v.im + (dr g v x).im) * dr p I (x + g x)) * t ^ 2 * c * 2 -/ ring
  rw [yy, inv_smul_eq_iff₀ j.ne', adj]
  --> ⊢ ↑((1 + (dr g I x).im) * (gd f x - (f x / (2 * jac g x)) • gd (jac g) x).re - (dr g 1 x).im * (gd f x - (f x / (2 * jac g x)) • gd (jac g) x).im) + ↑((1 + (dr g 1 x).re) * (gd f x - (f x / (2 * jac g x)) • gd (jac g) x).im - (dr g I x).re * (gd f x - (f x / (2 * jac g x)) • gd (jac g) x).re) * I = jac g x • (√(jac g x) * c) • gd p (x + g x)
  apply Complex.ext <;> cs <;> rw [q, q] <;> generalize √(jac g x) = t <;> rw [jac] <;> cs <;> ring
theorem flow (h : Sm g δ) (k : δ ≤ 0.25) {K K'} {ψ : Cfg N → ℝ} (s : St K ψ) (m : ∀ x ∈ K, x + g x ∈ K') :
    ∃ φ : Cfg N → ℝ, St K' φ ∧ Ev φ HO = Ev ψ (FO g) := by
  obtain ⟨e, he, c⟩ := h.inv k
  --> e : ℂ ≃ₜ ℂ;  he : ∀ (x : ℂ), e x = x + g x;  c : ContDiff ℝ ∞ ⇑e.symm
  have j := h.jp k
  --> j : ∀ (x : ℂ), 0 < jac g x
  have cj := (cd_jac h.cd).sqrt fun x => (j x).ne'
  --> cj : ContDiff ℝ ∞ fun y => √(jac g y)
  have p (X : Cfg N) : 0 < ∏ i, √(jac g (X i)) := prod_pos fun i _ => Real.sqrt_pos.2 (j _)
  have p2 (X : Cfg N) : ∏ i, jac g (X i) = (∏ i, √(jac g (X i))) ^ 2 := by simp only [← prod_pow, Real.sq_sqrt (j _).le]
  let φ : Cfg N → ℝ := fun Y => ψ (fun i => e.symm (Y i)) / ∏ i, √(jac g (e.symm (Y i)))
  have ci (i) : ContDiff ℝ ∞ fun Y : Cfg N => e.symm (Y i) := c.comp (contDiff_apply _ _ i)
  have cφ : ContDiff ℝ ∞ φ := (s.cd.comp (contDiff_pi.2 ci)).div (contDiff_prod fun i _ => cj.comp (ci i)) fun _ => (p _).ne'
  have v (X : Cfg N) : ψ X = φ (fun i => X i + g (X i)) * ∏ i, √(jac g (X i)) := by
    simp only [φ, ← he, e.symm_apply_apply, div_mul_cancel₀ _ (p X).ne']
  refine ⟨φ, ⟨⟨cφ, ?_, ?_⟩, fun Y y i => ?_, fun i l Y => ?_⟩, ?_⟩
  --> ⊢ HasCompactSupport φ
  · exact (s.cs.comp_homeomorph (.piCongrRight fun _ => e.symm)).mono fun Y y => (div_ne_zero_iff.1 y).1
  --> ⊢ ∫ (X : Cfg N), φ X ^ 2 = 1
  · rw [h.cov k, ← s.one]; congr 1; ext X; rw [v, p2]; /-> X : Cfg N  ⊢ (∏ i, √(jac g (X i))) ^ 2 * (φ fun i => X i + g (X i)) ^ 2 = ((φ fun i => X i + g (X i)) * ∏ i, √(jac g (X i))) ^ 2 -/ ring
  --> Y : Cfg N;  y : φ Y ≠ 0;  i : Fin N  ⊢ Y i ∈ K'
  · simpa [← he] using m _ (s.sp _ (div_ne_zero_iff.1 y).1 i)
  --> i l : Fin N;  Y : Fin N → ℂ  ⊢ φ (Y ∘ ⇑(Equiv.swap i l)) = φ Y
  · exact congrArg₂ (· / ·) (s.sy i l fun i => e.symm (Y i)) (Equiv.prod_comp _ fun i => √(jac g (e.symm (Y i))))
  --> ⊢ Ev φ HO = Ev ψ (FO g)
  clear_value φ
  rw [Ev_eq cφ (by simp [HO]), Ev_eq s.cd (by simp [FO, yy, adj]), h.cov k]; congr 1; ext X
  --> X : Cfg N
  --> ⊢ (∏ i, jac g (X i)) * den HO (fun i => X i + g (X i)) (gr φ fun i => X i + g (X i)) (φ fun i => X i + g (X i)) = den (FO g) X (gr ψ X) (ψ X)
  have w (i) : yy g (X i) (gr ψ X i) (ψ X) = (∏ i, √(jac g (X i))) • gr φ (fun i => X i + g (X i)) i := by
    have := flow1 h k (s.cd.comp (cd_up X i)) (cφ.comp (cd_up (fun i => X i + g (X i)) i)) (∏ l ∈ univ.erase i, √(jac g (X l))) (fun z => by
      --> z : ℂ
      --> ⊢ (ψ ∘ update X i) z = (φ ∘ update (fun i => X i + g (X i)) i) (z + g z) * (√(jac g z) * ∏ l ∈ univ.erase i, √(jac g (X l)))
      simp only [Function.comp_apply, v, ← mul_prod_erase _ _ (mem_univ i)]
      --> ⊢ (φ fun i_1 => update X i z i_1 + g (update X i z i_1)) * (√(jac g (update X i z i)) * ∏ i_1 ∈ univ.erase i, √(jac g (update X i z i_1))) = φ (update (fun i => X i + g (X i)) i (z + g z)) * …
      congr 2
      --> ⊢ (fun i_1 => update X i z i_1 + g (update X i z i_1)) = update (fun i => X i + g (X i)) i (z + g z)
      · ext l; /-> l : Fin N  ⊢ update X i z l + g (update X i z l) = update (fun i => X i + g (X i)) i (z + g z) l -/ exact Function.apply_update (fun _ x => x + g x) X i z l
      --> ⊢ √(jac g (update X i z i)) = √(jac g z)
      · simp
      --> ⊢ ∏ i_1 ∈ univ.erase i, √(jac g (update X i z i_1)) = ∏ l ∈ univ.erase i, √(jac g (X l))
      · exact prod_congr rfl fun l e => by simp [ne_of_mem_erase e]) (X i)
    --> this : yy g (X i) (gd (ψ ∘ update X i) (X i)) ((ψ ∘ update X i) (X i)) = (√(jac g (X i)) * ∏ l ∈ univ.erase i, √(jac g (X l))) • gd (φ ∘ update (fun i => X i + g (X i)) i) (X i + g (X i))
    simpa only [Function.comp_def, Function.update_eq_self, ← mul_prod_erase _ _ (mem_univ i), gr] using this
  simp only [den, HO, FO, w, norm_smul, mul_pow, Real.norm_eq_abs, sq_abs, p2, mul_add, mul_sum]
  rw [v]; congr 1
  --> ⊢ ∑ i, (∏ i, √(jac g (X i))) ^ 2 * (12.032 * ‖gr φ (fun i => X i + g (X i)) i‖ ^ 2 - 46.2 * pat (X i + g (X i)) * (φ fun i => X i + g (X i)) ^ 2) = ∑ i, (12.032 * ((∏ i, √(jac g (X i))) ^ 2 * ‖gr φ (fun i => X i + g (X i)) i‖ ^ 2) - 46.2 * pat (X i + g (X i)) * ((φ fun i => X i + g (X i)) * ∏ i, √(jac g (X i))) ^ 2)
  · congr! 1; /-> x✝ : Fin N;  a✝ : x✝ ∈ univ  ⊢ (∏ i, √(jac g (X i))) ^ 2 * (12.032 * ‖gr φ (fun i => X i + g (X i)) x✝‖ ^ 2 - 46.2 * pat (X x✝ + g (X x✝)) * (φ fun i => X i + g (X i)) ^ 2) = 12.032 * ((∏ i, √(jac g (X i))) ^ 2 * ‖gr φ (fun i => X i + g (X i)) x✝‖ ^ 2) - 46.2 * pat (X x✝ + g (X x✝)) * … -/ ring
  --> ⊢ (∏ i, √(jac g (X i))) ^ 2 * ((S2 fun i j => pair ‖X j + g (X j) - (X i + g (X i))‖) / 2 * (φ fun i => X i + g (X i)) ^ 2) = (S2 fun i j => pair ‖X j + g (X j) - (X i + g (X i))‖) / 2 * ((φ fun i => X i + g (X i)) * ∏ i, √(jac g (X i))) ^ 2
  · ring

def VK (g : ℂ → ℂ) (x w : ℂ) (u : ℝ) : ℝ := 2 * dot w (dr g w x) + u * dot w (gd (dv g) x)
lemma Sm.grads (h : Sm g δ) (x) : ‖gd (dv g) x‖ ≤ 8 * δ ∧ ‖gd (jac g) x - gd (dv g) x‖ ≤ 8 * δ ^ 2 := by
  have c := cd_dr h.cd
  --> c : ∀ (v : ℂ), ContDiff ℝ ∞ (dr g v)
  have q (v) (n : ‖v‖ = 1) : |dr (dv g) v x| ≤ 4 * δ ∧ |dr (jac g) v x - dr (dv g) v x| ≤ 4 * δ ^ 2 := by
    have a := hd (da (c 1) x) v
    --> a : HasDerivAt (fun t => dr g 1 (x + ↑t * v)) (dr (dr g 1) v x) 0
    have b := hd (da (c I) x) v
    --> b : HasDerivAt (fun t => dr g I (x + ↑t * v)) (dr (dr g I) v x) 0
    rw [dr_eq (f := dv g) (da (by unfold dv; fun_prop) x) ((hre a).add (him b)),
      dr_eq (da (cd_jac h.cd) x) ((((hre a).const_add 1).mul ((him b).const_add 1)).sub ((him a).mul (hre b)))]
    --> ⊢ |(dr (dr g 1) v x).re + (dr (dr g I) v x).im| ≤ 4 * δ ∧ |(dr (dr g 1) v x).re * (1 + (dr g I (x + ↑0 * v)).im) + (1 + (dr g 1 (x + ↑0 * v)).re) * (dr (dr g I) v x).im - ((dr (dr g 1) v x).im * (dr g I (x + ↑0 * v)).re + (dr g 1 (x + ↑0 * v)).im * (dr (dr g I) v x).re) - ((dr (dr g 1) v x).re + (dr (dr g I) v x).im)| ≤ 4 * δ ^ 2
    simp only [Complex.ofReal_zero, zero_mul, add_zero, abs_le]
    have a := h.d2 x 1 v (by simp) n
    --> a : ‖dr (dr g 1) v x‖ ≤ 2 * δ  ⊢ (long)
    have b := h.d2 x I v (by simp) n
    --> b : ‖dr (dr g I) v x‖ ≤ 2 * δ  ⊢ (long)
    refine ⟨⟨?_, ?_⟩, ?_, ?_⟩ <;> linarith [abs_le.1 (cross a (h.b x)), abs_le.1 (cross (h.a x) b), abs_le.1 ((Complex.abs_re_le_norm _).trans a), abs_le.1 ((Complex.abs_im_le_norm _).trans b)]
  constructor <;> refine (Complex.norm_le_abs_re_add_abs_im _).trans ?_ <;> cs <;> linarith [q 1 (by simp), q I (by simp)]
lemma Sm.kin (h : Sm g δ) (k : δ ≤ 0.25) (x w u) : ‖yy g x w u‖ ^ 2 ≤ 150 * (‖w‖ ^ 2 + u ^ 2) ∧
    ‖yy g x w u‖ ^ 2 ≤ ‖w‖ ^ 2 - VK g x w u + 3000 * δ ^ 2 * (‖w‖ ^ 2 + u ^ 2) := by
  have j := h.jp k x
  --> j : 0 < jac g x
  have jb := h.jb k x
  --> jb : |jac g x - 1| ≤ 3 * δ
  have j4 : 1 / 4 ≤ jac g x := by linarith [abs_le.1 jb]
  have d0 := h.nn
  --> d0 : 0 ≤ δ
  obtain ⟨n1, n2⟩ := h.grads x
  --> n1 : ‖gd (dv g) x‖ ≤ 8 * δ;  n2 : ‖gd (jac g) x - gd (dv g) x‖ ≤ 8 * δ ^ 2
  let A (y : ℂ) : ℂ := ⟨dot (dr g 1 x) y, dot (dr g I x) y⟩
  have hA (y) : ‖A y‖ ≤ 2 * δ * ‖y‖ := by
    refine (Complex.norm_le_abs_re_add_abs_im _).trans ?_
    --> ⊢ |(A y).re| + |(A y).im| ≤ 2 * δ * ‖y‖
    dsimp only [A]; grw [dot_le, dot_le, h.a, h.b]; /-> ⊢ δ * ‖y‖ + δ * ‖y‖ ≤ 2 * δ * ‖y‖ -/ linarith
  set n := gd (dv g) x with hn
  set r := (1 / (2 * jac g x)) • (gd (jac g) x - n - (jac g x - 1) • n) with er
  have hr : ‖r‖ ≤ 64 * δ ^ 2 := by
    rw [er, norm_smul, Real.norm_of_nonneg (by positivity)]
    --> ⊢ 1 / (2 * jac g x) * ‖gd (jac g) x - n - (jac g x - 1) • n‖ ≤ 64 * δ ^ 2
    grw [norm_sub_le, norm_smul, n2, n1, Real.norm_eq_abs, jb, ← j4]; /-> ⊢ 1 / (2 * (1 / 4)) * (8 * δ ^ 2 + 3 * δ * (8 * δ)) ≤ 64 * δ ^ 2 -/ linarith
  have e : yy g x w u - w = -(A (yy g x w u) + (u / 2) • n + u • r) := by
    simp only [A, yy, adj, er]
    apply Complex.ext <;> cs <;> field_simp <;> generalize dr (jac g) = t <;> rw [jac] <;> ring
  rw [VK, ← hn]; clear_value n r; generalize yy g x w u = y at *
  --> y : ℂ;  e : y - w = -(A y + (u / 2) • n + u • r)
  --> ⊢ ‖y‖ ^ 2 ≤ 150 * (‖w‖ ^ 2 + u ^ 2) ∧ ‖y‖ ^ 2 ≤ ‖w‖ ^ 2 - (2 * dot w (dr g w x) + u * dot w n) + 3000 * δ ^ 2 * (‖w‖ ^ 2 + u ^ 2)
  obtain ⟨m, m1, m2, m3⟩ : ∃ m, ‖w‖ ≤ m ∧ |u| ≤ m ∧ m ^ 2 = ‖w‖ ^ 2 + u ^ 2 :=
    ⟨√_, Real.le_sqrt_of_sq_le (by nlinarith only), Real.abs_le_sqrt (by nlinarith only), Real.sq_sqrt (by positivity)⟩
  have m0 := (abs_nonneg _).trans m2
  --> m0 : 0 ≤ m
  have b : ‖y - w‖ ≤ 2 * δ * ‖y‖ + 20 * δ * m := by
    rw [e, norm_neg]; grw [norm_add₃_le, hA, norm_smul, norm_smul, n1, hr, norm_div, Real.norm_eq_abs, m2]
    --> ⊢ 2 * δ * ‖y‖ + m / ‖2‖ * (8 * δ) + m * (64 * δ ^ 2) ≤ 2 * δ * ‖y‖ + 20 * δ * m
    norm_num; /-> ⊢ 2 * δ * ‖y‖ + m / 2 * (8 * δ) + m * (64 * δ ^ 2) ≤ 2 * δ * ‖y‖ + 20 * δ * m -/ nlinarith only [mul_nonneg d0 m0, k]
  have y5 : ‖y‖ ≤ 12 * m := by grw [k] at b; /-> b : ‖y - w‖ ≤ 2 * 0.25 * ‖y‖ + 20 * 0.25 * m -/ linarith [norm_sub_norm_le y w]
  have b : ‖y - w‖ ≤ 44 * δ * m := by grw [b, y5]; /-> ⊢ 2 * δ * (12 * m) + 20 * δ * m ≤ 44 * δ * m -/ linarith
  rw [← m3]; refine ⟨by grw [y5]; nlinarith only, ?_⟩
  --> ⊢ ‖y‖ ^ 2 ≤ ‖w‖ ^ 2 - (2 * dot w (dr g w x) + u * dot w n) + 3000 * δ ^ 2 * m ^ 2
  have i : ‖y‖ ^ 2 = ‖w‖ ^ 2 - (2 * dot w (dr g w x) + u * dot w n) + ‖y - w‖ ^ 2 - 2 * dot w (A (y - w) + u • r) := by
    have := congrArg (dot w) e
    --> this : dot w (y - w) = dot w (-(A y + (u / 2) • n + u • r))
    rw [dr_lin g w]; simp only [A] at this ⊢; cs at this ⊢; linear_combination 2 * this
  have := dot_le w (A (y - w) + u • r)
  --> this : |dot w (A (y - w) + u • r)| ≤ ‖w‖ * ‖A (y - w) + u • r‖
  grw [m1, norm_add_le, hA, b, norm_smul, hr, Real.norm_eq_abs, m2] at this
  --> this : |dot w (A (y - w) + u • r)| ≤ m * (2 * δ * (44 * δ * m) + m * (64 * δ ^ 2))
  grw [i, b]; /-> ⊢ … + (44 * δ * m) ^ 2 - 2 * dot w (A (y - w) + u • r) ≤ ‖w‖ ^ 2 - (2 * dot w (dr g w x) + u * dot w n) + 3000 * δ ^ 2 * m ^ 2 -/ nlinarith only [abs_le.1 this, sq_nonneg (δ * m)]
end Z
end

/-! ## Enclosures of the pair potential -/
set_option autoImplicit false
set_option maxHeartbeats 1000000
noncomputable section
namespace Z
open Finset MeasureTheory ComplexConjugate
open Complex (I normSq)
open Function (update)
open scoped ContDiff Real
open Numerics
lemma hd_pos (n : ℕ) (x : ℝ) : HasDerivAt (fun x : ℝ => max x 0 ^ (n + 2)) ((n + 2) * max x 0 ^ (n + 1)) x := …  -- left out, as it's proved elsewhere
lemma pair_eq {r} (h : 0 ≤ r) : pair r = rep (r / 0.529177) + at0 (r / 0.529177) (r / 0.529177) := by
  have p : 0 ≤ r / 0.529177 := by positivity
  unfold pair; generalize r / 0.529177 = x at *
  --> x : ℝ;  p : 0 ≤ x
  --> ⊢ (have x := x; have damping := if x < 8.248 then rexp (-(8.248 / x - 1) ^ 2) else 1; 315775 * (rexp (1.713 - 1.5671 * x - 993e-5 * x ^ 2) - damping * (12.14 / x ^ 6 + 215.2 / x ^ 8 - 143.1 / x ^ 9 + 4813.9 / x ^ 10))) = rep x + at0 x x
  simp only [rep, at0, dm, bp, yv]
  --> ⊢ 315775 * (… - (if x < 8.248 then rexp (-(8.248 / x - 1) ^ 2) else 1) * …) = 315775 * rexp (1.713 - 1.5671 * x - 993e-5 * x ^ 2) + (315775 * rexp (-max (8.248 / x - 1) 0 ^ 2) * (143.1 / x ^ 9) - 315775 * rexp (-max (8.248 / x - 1) 0 ^ 2) * (12.14 / x ^ 6 + 215.2 / x ^ 8 + 4813.9 / x ^ 10))
  rcases p.eq_or_lt with rfl | p
  --> p : 0 ≤ 0
  --> ⊢ 315775 * (rexp (1.713 - 1.5671 * 0 - 993e-5 * 0 ^ 2) - (if 0 < 8.248 then rexp (-(8.248 / 0 - 1) ^ 2) else 1) * (12.14 / 0 ^ 6 + 215.2 / 0 ^ 8 - 143.1 / 0 ^ 9 + 4813.9 / 0 ^ 10)) = 315775 * rexp (1.713 - 1.5671 * 0 - 993e-5 * 0 ^ 2) + (315775 * rexp (-max (8.248 / 0 - 1) 0 ^ 2) * (143.1 / 0 ^ 9) - 315775 * rexp (-max (8.248 / 0 - 1) 0 ^ 2) * (12.14 / 0 ^ 6 + 215.2 / 0 ^ 8 + 4813.9 / 0 ^ 10))
  · simp
  --> p : 0 < x
  split_ifs with k
  --> k : x < 8.248  ⊢ 315775 * (… - rexp (-(8.248 / x - 1) ^ 2) * …) = …
  · rw [max_eq_left (sub_nonneg.2 ((one_le_div p).2 k.le))]; /-> ⊢ … = … + (315775 * rexp (-(8.248 / x - 1) ^ 2) * (143.1 / x ^ 9) - 315775 * rexp (-(8.248 / x - 1) ^ 2) * …) -/ ring
  --> k : ¬x < 8.248  ⊢ 315775 * (… - 1 * …) = …
  · rw [max_eq_right (sub_nonpos.2 ((div_le_one p).2 (not_lt.1 k)))]; simp; /-> ⊢ 315775 * (… - …) = … + (315775 * (143.1 / x ^ 9) - 315775 * …) -/ ring
def v1 (r : ℝ) : ℝ := (at1 (r / 0.529177) (r / 0.529177) - rep (r / 0.529177) * (1.5671 + 0.01986 * (r / 0.529177))) / 0.529177
lemma hd_pair {r} (h : 0 < r) : HasDerivAt pair (v1 r) r := by
  have (x : ℝ) (p : 0 < x) : HasDerivAt (fun x => rep x + at0 x x) (at1 x x - rep x * (1.5671 + 0.01986 * x)) x := by
    have i := hasDerivAt_id' x
    --> i : HasDerivAt (fun x => x) 1 x
    have q (c : ℝ) (n : ℕ) := (hasDerivAt_const x c).fun_div (hasDerivAt_pow n x) (by positivity)
    --> q : ∀ (c : ℝ) (n : ℕ), HasDerivAt (fun y => c / y ^ n) ((0 * x ^ n - c * (↑n * x ^ (n - 1))) / (x ^ n) ^ 2) x
    have d : HasDerivAt dm (dm x * wv x) x := by
      refine (((hd_pos 0 _).comp x (((hasDerivAt_const x 8.248).fun_div i p.ne').sub_const 1)).fun_neg.exp.const_mul 315775).congr_deriv ?_
      --> ⊢ 315775 * (rexp (-((fun x => max x 0 ^ (0 + 2)) ∘ fun x => 8.248 / x - 1) x) * -((↑0 + 2) * max (8.248 / x - 1) 0 ^ (0 + 1) * ((0 * x - 8.248 * 1) / x ^ 2))) = dm x * wv x
      simp [dm, wv, yv]; /-> ⊢ -(315775 * (rexp (-max (8.248 / x - 1) 0 ^ 2) * (2 * max (8.248 / x - 1) 0 * (-8.248 / x ^ 2)))) = 315775 * rexp (-max (8.248 / x - 1) 0 ^ 2) * (16.496 * max (8.248 / x - 1) 0 / x ^ 2) -/ ring
    refine (((((i.const_mul 1.5671).const_sub 1.713).fun_sub ((hasDerivAt_pow 2 x).const_mul 0.00993)).exp.const_mul 315775).fun_add
      ((d.fun_mul (q 143.1 9)).fun_sub (d.fun_mul (((q 12.14 6).fun_add (q 215.2 8)).fun_add (q 4813.9 10))))).congr_deriv ?_
    simp only [at1, rep, bp, bq]; generalize Real.exp _ = e; norm_num; field_simp; /-> e : ℝ  ⊢ (long) -/ ring
  refine (((this _ (by positivity)).comp r ((hasDerivAt_id' r).div_const 0.529177)).congr_of_eventuallyEq ?_).congr_deriv (by rw [v1]; /-> ⊢ (at1 (r / 0.529177) (r / 0.529177) - rep (r / 0.529177) * (1.5671 + 1986e-5 * (r / 0.529177))) * (1 / 0.529177) = (at1 (r / 0.529177) (r / 0.529177) - rep (r / 0.529177) * (1.5671 + 1986e-5 * (r / 0.529177))) / 0.529177 -/ ring)
  --> ⊢ pair =ᶠ[nhds r] (fun x => rep x + at0 x x) ∘ fun x => x / 0.529177
  filter_upwards [lt_mem_nhds h] with z h; /-> z : ℝ;  h : 0 < z  ⊢ pair z = ((fun x => rep x + at0 x x) ∘ fun x => x / 0.529177) z -/ exact pair_eq h.le
lemma yv_nn (x) : 0 ≤ yv x := le_max_right _ _
lemma dm_nn (x) : 0 ≤ dm x := by unfold dm; /-> ⊢ 0 ≤ 315775 * rexp (-yv x ^ 2) -/ positivity
lemma rep_nn (x) : 0 ≤ rep x := by unfold rep; /-> ⊢ 0 ≤ 315775 * rexp (1.713 - 1.5671 * x - 993e-5 * x ^ 2) -/ positivity
lemma wv_nn (x) : 0 ≤ wv x := by unfold wv yv; /-> ⊢ 0 ≤ 16.496 * max (8.248 / x - 1) 0 / x ^ 2 -/ positivity
lemma exp_le {x y : ℝ} (n : ℕ) (h : 0 < y) (k : x ≤ -y) : Real.exp x ≤ n.factorial / y ^ n := by
  grw [k, Real.exp_neg, ← Real.pow_div_factorial_le_exp _ h.le n, inv_div]
lemma at_small {x} (p : 0 < x) (h : x ≤ 0.1) : |at0 x x| ≤ x ∧ |at1 x x| ≤ x := by
  have u : 10 ≤ x⁻¹ := by grw [h]; /-> ⊢ 10 ≤ 0.1⁻¹ -/ norm_num
  have y : 8 / x ≤ yv x := le_max_of_le_left (by simp only [div_eq_mul_inv]; /-> ⊢ 8 * x⁻¹ ≤ 8.248 * x⁻¹ - 1 -/ linarith)
  have y2 : yv x ≤ 9 / x := by apply max_le <;> simp only [div_eq_mul_inv] <;> linarith
  have d : dm x ≤ x ^ 16 / 20000 := by
    grw [dm, exp_le 8 (y := (8 / x) ^ 2) (by positivity) (by gcongr)]; field_simp; /-> ⊢ 315775 * ↑(Nat.factorial 8) * 20000 ≤ 8 ^ 16 -/ norm_num [Nat.factorial]
  have := dm_nn x; have := yv_nn x
  --> this✝ : 0 ≤ dm x;  this : 0 ≤ yv x
  unfold at0 at1 wv bp bq
  --> ⊢ |dm x * (143.1 / x ^ 9) - dm x * (12.14 / x ^ 6 + 215.2 / x ^ 8 + 4813.9 / x ^ 10)| ≤ x ∧ |dm x * (16.496 * yv x / x ^ 2 * (143.1 / x ^ 9) + (72.84 / x ^ 7 + 1721.6 / x ^ 9 + 48139 / x ^ 11)) - dm x * (16.496 * yv x / x ^ 2 * (12.14 / x ^ 6 + 215.2 / x ^ 8 + 4813.9 / x ^ 10) + 1287.9 / x ^ 10)| ≤ x
  constructor <;> refine abs_sub_le_of_nonneg_of_le (by positivity) ?_ (by positivity) ?_ <;> grw [d] <;> (try grw [y2]) <;> field_simp <;> (repeat grw [h]) <;> norm_num
lemma v_mono {a b} (p : 0 < a) (h : a ≤ b) : dm a ≤ dm b ∧ wv b ≤ wv a := by
  have : yv b ≤ yv a := by unfold yv; /-> ⊢ max (8.248 / b - 1) 0 ≤ max (8.248 / a - 1) 0 -/ gcongr
  have := yv_nn a; have := yv_nn b
  --> this✝ : 0 ≤ yv a;  this : 0 ≤ yv b
  unfold dm wv; /-> ⊢ 315775 * rexp (-yv a ^ 2) ≤ 315775 * rexp (-yv b ^ 2) ∧ 16.496 * yv b / b ^ 2 ≤ 16.496 * yv a / a ^ 2 -/ constructor <;> gcongr
lemma at_mono {a b c d} (p : 0 < c) (q : 0 < b) (h : c ≤ a) (k : b ≤ d) : at0 a b ≤ at0 c d ∧ at1 a b ≤ at1 c d := by
  obtain ⟨_, _⟩ := v_mono p h; obtain ⟨_, _⟩ := v_mono q k
  --> left✝¹ : dm c ≤ dm a;  right✝¹ : wv a ≤ wv c;  left✝ : dm b ≤ dm d;  right✝ : wv d ≤ wv b
  have := p.trans_le h; have := q.trans_le k
  --> this✝ : 0 < a;  this : 0 < d
  have := dm_nn a; have := dm_nn d; have := wv_nn a; have := wv_nn b; have := wv_nn c; have := wv_nn d
  --> this✝⁴ : 0 ≤ dm a;  this✝³ : 0 ≤ dm d;  this✝² : 0 ≤ wv a;  this✝¹ : 0 ≤ wv b;  this✝ : 0 ≤ wv c
  --> this : 0 ≤ wv d
  unfold at0 at1 bp bq; constructor <;> gcongr
lemma rep_mono {a b} (p : 0 ≤ a) (h : a ≤ b) : rep (b / 0.529177) ≤ rep (a / 0.529177) := by unfold rep; /-> ⊢ 315775 * rexp (1.713 - 1.5671 * (b / 0.529177) - 993e-5 * (b / 0.529177) ^ 2) ≤ 315775 * rexp (1.713 - 1.5671 * (a / 0.529177) - 993e-5 * (a / 0.529177) ^ 2) -/ gcongr
/-- `[a, b]` is an interval on which the enclosures are valid. -/
def Iv (a b : ℝ) : Prop := 0 ≤ a ∧ (0 < a ∨ b < 0.05)
lemma encl {a b r} (i : Iv a b) (p : 0 < r) (h : a ≤ r) (k : r ≤ b) :
    V0 b a (-1) ≤ pair r ∧ pair r ≤ V0 a b 1 ∧ V1 b a (-1) ≤ v1 r ∧ v1 r ≤ V1 a b 1 := by
  obtain ⟨a0, i⟩ := i
  --> a0 : 0 ≤ a;  i : 0 < a ∨ b < 5e-2
  have := rep_mono a0 h; have := rep_mono p.le k
  --> this✝ : rep (r / 0.529177) ≤ rep (a / 0.529177);  this : rep (b / 0.529177) ≤ rep (r / 0.529177)
  have := rep_nn (a / 0.529177); have := rep_nn (r / 0.529177)
  --> this✝ : 0 ≤ rep (a / 0.529177);  this : 0 ≤ rep (r / 0.529177)
  simp only [V0, V1, v1, pair_eq p.le, max_eq_left (h.trans k), max_eq_right (h.trans k)]
  split_ifs with e
  --> e : b < 5e-2  ⊢ (long)
  · have x : r / 0.529177 ≤ 0.1 := by grw [k, e]; /-> ⊢ 5e-2 / 0.529177 ≤ 0.1 -/ norm_num
    obtain ⟨c, d⟩ := at_small (by positivity) x
    --> c : |at0 (r / 0.529177) (r / 0.529177)| ≤ r / 0.529177
    --> d : |at1 (r / 0.529177) (r / 0.529177)| ≤ r / 0.529177  ⊢ (long)
    refine ⟨?_, ?_, ?_, ?_⟩ <;> gcongr <;> linarith only [abs_le.1 (c.trans x), abs_le.1 (d.trans x)]
  --> e : ¬b < 5e-2  ⊢ (long)
  · have := i.resolve_right e
    --> this : 0 < a  ⊢ (long)
    obtain ⟨_, _⟩ := @at_mono (r / 0.529177) (r / 0.529177) (a / 0.529177) (b / 0.529177) (by positivity) (by positivity) (by gcongr) (by gcongr)
    --> left✝ : at0 (r / 0.529177) (r / 0.529177) ≤ at0 (a / 0.529177) (b / 0.529177)
    --> right✝ : at1 (r / 0.529177) (r / 0.529177) ≤ at1 (a / 0.529177) (b / 0.529177)  ⊢ (long)
    obtain ⟨_, _⟩ := @at_mono (b / 0.529177) (a / 0.529177) (r / 0.529177) (r / 0.529177) (by positivity) (by positivity) (by gcongr) (by gcongr)
    --> left✝ : at0 (b / 0.529177) (a / 0.529177) ≤ at0 (r / 0.529177) (r / 0.529177)
    --> right✝ : at1 (b / 0.529177) (a / 0.529177) ≤ at1 (r / 0.529177) (r / 0.529177)  ⊢ (long)
    refine ⟨?_, ?_, ?_, ?_⟩ <;> gcongr
lemma cont_pair0 : ContinuousOn pair (Set.Ici 0) := by
  intro r h
  --> r : ℝ;  h : r ∈ Set.Ici 0  ⊢ ContinuousWithinAt pair (Set.Ici 0) r
  rcases (Set.mem_Ici.1 h).eq_or_lt with rfl | p
  swap; /-> p : 0 < r -/ exact (hd_pair p).continuousAt.continuousWithinAt
  --> h : 0 ∈ Set.Ici 0  ⊢ ContinuousWithinAt pair (Set.Ici 0) 0
  refine ContinuousWithinAt.congr (ContinuousWithinAt.fun_add (by unfold rep; fun_prop) ?_) (fun _ => pair_eq) (pair_eq h)
  --> ⊢ ContinuousWithinAt (fun x => at0 (x / 0.529177) (x / 0.529177)) (Set.Ici 0) 0
  rw [← continuousWithinAt_Ioi_iff_Ici, ContinuousWithinAt, show at0 (0 / 0.529177) (0 / 0.529177) = 0 by simp [at0, bp]]
  --> ⊢ Filter.Tendsto (fun x => at0 (x / 0.529177) (x / 0.529177)) (nhdsWithin 0 (Set.Ioi 0)) (nhds 0)
  refine squeeze_zero_norm' (a := fun r => r / 0.529177) ?_ ((Continuous.tendsto' (by fun_prop) _ _ (by simp)).mono_left nhdsWithin_le_nhds)
  --> ⊢ ∀ᶠ (n : ℝ) in nhdsWithin 0 (Set.Ioi 0), ‖at0 (n / 0.529177) (n / 0.529177)‖ ≤ n / 0.529177
  filter_upwards [Ioc_mem_nhdsGT (show (0 : ℝ) < 0.05 by norm_num)] with r ⟨a, b⟩
  --> a : 0 < r;  b : r ≤ 5e-2  ⊢ ‖at0 (r / 0.529177) (r / 0.529177)‖ ≤ r / 0.529177
  exact (at_small (by positivity) (by grw [b]; norm_num)).1
@[fun_prop] lemma cont_pair {α : Type} [TopologicalSpace α] {f : α → ℂ} (h : Continuous f) : Continuous fun x => pair ‖f x‖ :=
  cont_pair0.comp_continuous h.norm fun _ => norm_nonneg _
lemma okH : Ok HO := ⟨by simp only [HO]; fun_prop, cont_pair (by fun_prop)⟩
lemma far {r} (h : 6.9 ≤ r) : -100000 ≤ pair r * r ^ 6 ∧ pair r * r ^ 6 ≤ -10000 ∧ |v1 r| * r ^ 7 ≤ 1000000 := by
  rw [pair_eq (by linarith), v1]
  --> ⊢ -100000 ≤ (rep (r / 0.529177) + at0 (r / 0.529177) (r / 0.529177)) * r ^ 6 ∧ (rep (r / 0.529177) + at0 (r / 0.529177) (r / 0.529177)) * r ^ 6 ≤ -10000 ∧ |(at1 (r / 0.529177) (r / 0.529177) - rep (r / 0.529177) * (1.5671 + 1986e-5 * (r / 0.529177))) / 0.529177| * r ^ 7 ≤ 1000000
  obtain ⟨u, rfl⟩ : ∃ u, r = 0.529177 * u⁻¹ := ⟨(r / 0.529177)⁻¹, by rw [inv_inv]; /-> ⊢ r = 0.529177 * (r / 0.529177) -/ ring⟩
  have x : 13 ≤ u⁻¹ := by linarith
  have p : 0 < u := inv_pos.1 (by linarith)
  have k : u ≤ 13⁻¹ := le_inv_of_le_inv₀ (by norm_num) x
  have y : yv u⁻¹ = 0 := max_eq_right (by rw [div_inv_eq_mul]; /-> ⊢ 8.248 * u - 1 ≤ 0 -/ linarith)
  have e : rep u⁻¹ ≤ 260000000000000 * u ^ 14 := by
    grw [rep, exp_le 14 (y := 1.4 * u⁻¹) (by positivity) (by nlinarith only [x])]; field_simp; /-> ⊢ 315775 * ↑(Nat.factorial 14) ≤ 1.4 ^ 14 * 260000000000000 -/ norm_num [Nat.factorial]
  have n := rep_nn u⁻¹
  --> n : 0 ≤ rep u⁻¹  ⊢ (long)
  rw [mul_div_cancel_left₀ _ (by norm_num)]
  --> ⊢ -100000 ≤ (rep u⁻¹ + at0 u⁻¹ u⁻¹) * (0.529177 * u⁻¹) ^ 6 ∧ (rep u⁻¹ + at0 u⁻¹ u⁻¹) * (0.529177 * u⁻¹) ^ 6 ≤ -10000 ∧ |(at1 u⁻¹ u⁻¹ - rep u⁻¹ * (1.5671 + 1986e-5 * u⁻¹)) / 0.529177| * (0.529177 * u⁻¹) ^ 7 ≤ 1000000
  simp only [at0, at1, dm, wv, y, bp, bq, inv_pow, div_inv_eq_mul]
  generalize rep u⁻¹ = R at *
  --> R : ℝ;  e : R ≤ 260000000000000 * u ^ 14;  n : 0 ≤ R  ⊢ (long)
  have q (n : ℕ) : 0 ≤ u ^ n ∧ u ^ n ≤ 13⁻¹ ^ n := ⟨by positivity, by gcongr⟩
  norm_num
  refine ⟨?_, ?_, ?_⟩
  --> ⊢ -100000 ≤ (R + (315775 * (1431 / 10 * u ^ 9) - 315775 * (607 / 50 * u ^ 6 + 1076 / 5 * u ^ 8 + 48139 / 10 * u ^ 10))) * (529177 / 1000000 * u⁻¹) ^ 6
  · grw [← n]; rw [zero_add]; field_simp; /-> ⊢ -(100000 * 10 * 50 * 5 * 1000000 ^ 6) ≤ 315775 * (1431 * u ^ 3 * 50 * 5 - (10 * (607 * 5 + u ^ 2 * 50 * 1076) + u ^ 4 * 50 * 5 * 48139)) * 529177 ^ 6 -/ linarith [q 2, q 3, q 4]
  --> ⊢ (R + (315775 * (1431 / 10 * u ^ 9) - 315775 * (607 / 50 * u ^ 6 + 1076 / 5 * u ^ 8 + 48139 / 10 * u ^ 10))) * (529177 / 1000000 * u⁻¹) ^ 6 ≤ -10000
  · grw [e]; field_simp; /-> ⊢ (260000000000000 * u ^ 8 * 10 * 50 * 5 + 315775 * (u ^ 3 * 1431 * 50 * 5 - (10 * (607 * 5 + u ^ 2 * 50 * 1076) + u ^ 4 * 50 * 5 * 48139))) * 529177 ^ 6 ≤ -(10 * 50 * 5 * 1000000 ^ 6 * 10000) -/ linarith [q 2, q 3, q 4, q 8]
  --> ⊢ |(315775 * (1821 / 25 * u ^ 7 + 8608 / 5 * u ^ 9 + 48139 * u ^ 11) - 315775 * (12879 / 10 * u ^ 10) - R * (15671 / 10000 + 993 / 50000 * u⁻¹)) / (529177 / 1000000)| * (529177 / 1000000 * u⁻¹) ^ 7 ≤ 1000000
  · grw [abs_div, abs_sub, abs_sub]; simp (disch := positivity) only [abs_of_nonneg]
    --> ⊢ (… + 315775 * (12879 / 10 * u ^ 10) + …) / (529177 / 1000000) * (529177 / 1000000 * u⁻¹) ^ 7 ≤ 1000000
    grw [e]; field_simp; (repeat grw [k]); /-> ⊢ (315775 * ((1821 * 5 + 25 * 13⁻¹ ^ 2 * 8608 + 25 * 13⁻¹ ^ 4 * 5 * 48139) * 10 + 25 * 13⁻¹ ^ 3 * 5 * 12879) * 10000 * 50000 + 25 * 13⁻¹ ^ 6 * 5 * 10 * 260000000000000 * (13⁻¹ * 15671 * 50000 + 10000 * 993)) * 529177 ^ 6 ≤ 25 * 5 * 10 * 10000 * 50000 * 1000000 ^ 7 -/ norm_num
lemma om_pos (r) : 0 < om r := by unfold om; /-> ⊢ 0 < 1 / (10000 + r ^ 2) ^ 2 -/ positivity
lemma om_far {r : ℝ} (h : 1000 ≤ r) : 0.98 / r ^ 4 ≤ om r := by
  have : 1000 ^ 2 ≤ r ^ 2 := by gcongr
  rw [om, div_le_div_iff₀ (by positivity) (by positivity)]; /-> ⊢ 0.98 * (10000 + r ^ 2) ^ 2 ≤ 1 * r ^ 4 -/ nlinarith only [this]
lemma far0 {r : ℝ} (h : 1000 ≤ r) : |pair r| * r ≤ 110 * om r := by
  obtain ⟨a, b, -⟩ := far (r := r) (by linarith)
  --> a : -100000 ≤ pair r * r ^ 6;  b : pair r * r ^ 6 ≤ -10000
  have p : 0 < r := by linarith
  grw [← om_far h]; apply le_of_mul_le_mul_right _ (pow_pos p 5); field_simp
  --> ⊢ |pair r| * r ^ 5 ≤ 110 * 0.98
  rcases abs_choice (pair r) with e | e <;> rw [e] <;> norm_num <;> nlinarith
lemma far1 {r s : ℝ} (h : 1000 ≤ r) (k : |s - r| ≤ 1) : |v1 s| ≤ 0.002 * om r := by
  have e : 0.999 * r ≤ s := by linarith [abs_le.1 k]
  have p : 0 < r := by linarith
  have := (far (r := s) (by linarith)).2.2
  --> this : |v1 s| * s ^ 7 ≤ 1000000
  grw [← e] at this; grw [← om_far h, (le_div_iff₀ (by positivity)).2 this]; field_simp; grw [← h]; /-> this : |v1 s| * (0.999 * r) ^ 7 ≤ 1000000  ⊢ 1000000 ≤ 0.999 ^ 7 * 1000 ^ 3 * 2e-3 * 0.98 -/ norm_num
lemma pair_om : ∃ C, 0 ≤ C ∧ ∀ r, 0 ≤ r → |pair r| * (1 + r) ≤ C * om r := by
  obtain ⟨C, h⟩ := (isCompact_Icc (a := 0) (b := (1000 : ℝ))).exists_bound_of_continuousOn (f := fun r => |pair r| * (1 + r) / om r)
    (((cont_pair0.mono Set.Icc_subset_Ici_self).abs.mul (by fun_prop)).div (by fun_prop) fun r _ => (om_pos r).ne')
  --> C : ℝ;  h : ∀ x ∈ Set.Icc 0 1000, ‖|pair x| * (1 + x) / om x‖ ≤ C
  refine ⟨max C 220, by positivity, fun r p => ?_⟩
  --> r : ℝ;  p : 0 ≤ r  ⊢ |pair r| * (1 + r) ≤ max C 220 * om r
  have := om_pos r
  --> this : 0 < om r
  rcases le_total r 1000 with k | k
  --> k : r ≤ 1000
  · exact (div_le_iff₀ this).1 (le_max_of_le_left ((le_abs_self _).trans (h r ⟨p, k⟩)))
  --> k : 1000 ≤ r
  · grw [← le_max_right]; /-> ⊢ |pair r| * (1 + r) ≤ 220 * om r -/ nlinarith [far0 k, abs_nonneg (pair r)]
lemma off_diag {f g : ℂ × ℂ → ℝ} (h : Continuous f) (k : Continuous g) (e : ∀ x y, 0 < ‖y - x‖ → f (x, y) ≤ g (x, y)) : f ≤ g := fun p =>
  le_on_closure (s := {p.1}ᶜ) (f := fun y => f (p.1, y)) (g := fun y => g (p.1, y)) (fun y n => e _ _ (norm_pos_iff.2 (sub_ne_zero.2 n))) (by fun_prop) (by fun_prop) (x := p.2) (by simp)
end Z
end

/-! ## A slightly larger box barely lowers the energy -/
set_option autoImplicit false
set_option maxHeartbeats 1000000
noncomputable section
namespace Z
open Finset MeasureTheory ComplexConjugate
open Complex (I normSq)
open Function (update)
open scoped ContDiff Real
variable {N : ℕ} {f g : ℂ → ℂ} {δ ε : ℝ}
lemma okF' {α : Type} [TopologicalSpace α] (h : Sm g δ) (k : δ ≤ 0.25) {x w : α → ℂ} {u : α → ℝ} (_ : Continuous x) (_ : Continuous w) (_ : Continuous u) :
    Continuous fun p => yy g (x p) (w p) (u p) := by
  have := (cd_jac h.cd).continuous
  --> this : Continuous (jac g)
  have := fun v => (cd_dr h.cd v).continuous
  --> this : ∀ (v : ℂ), Continuous (dr g v)
  have := fun v => (cd_dr (cd_jac h.cd) v).continuous
  --> this : ∀ (v : ℂ), Continuous (dr (jac g) v)
  have j := fun x => (h.jp k x).ne'
  --> j : ∀ (x : ℂ), jac g x ≠ 0
  unfold yy adj gd; fun_prop (disch := simp [j])
lemma okF (h : Sm g δ) (k : δ ≤ 0.25) : Ok (FO g) := by
  have := h.cd.continuous
  --> this : Continuous g
  exact ⟨(continuous_const.mul ((okF' h k (by fun_prop) (by fun_prop) (by fun_prop)).norm.pow 2)).sub (by fun_prop), cont_pair (by fun_prop)⟩
lemma dr_add (h : ContDiff ℝ ∞ f) (k : ContDiff ℝ ∞ g) (v) : dr (fun z => f z + g z) v = fun z => dr f v z + dr g v z :=
  funext fun x => dr_eq (da (h.add k) x) ((hd (da h x) v).add (hd (da k x) v))
lemma Sm.add (h : Sm f δ) (k : Sm g ε) : Sm (fun z => f z + g z) (δ + ε) := by
  refine ⟨h.cd.add k.cd, fun x v => ?_, fun x v w a b => ?_⟩
  --> x v : ℂ  ⊢ ‖dr (fun z => f z + g z) v x‖ ≤ (δ + ε) * ‖v‖
  · rw [dr_add h.cd k.cd, add_mul]; /-> ⊢ ‖(fun z => dr f v z + dr g v z) x‖ ≤ δ * ‖v‖ + ε * ‖v‖ -/ exact norm_add_le_of_le (h.d1 _ _) (k.d1 _ _)
  --> x v w : ℂ;  a : ‖v‖ = 1;  b : ‖w‖ = 1  ⊢ ‖dr (dr (fun z => f z + g z) v) w x‖ ≤ 2 * (δ + ε)
  · rw [dr_add h.cd k.cd, dr_add (cd_dr h.cd v) (cd_dr k.cd v), mul_add]; /-> ⊢ ‖(fun z => dr (dr f v) w z + dr (dr g v) w z) x‖ ≤ 2 * δ + 2 * ε -/ exact norm_add_le_of_le (h.d2 _ _ _ a b) (k.d2 _ _ _ a b)
@[fun_prop] lemma cd_dot {n} (k) : ContDiff ℝ n (dot k) := by unfold dot; /-> ⊢ ContDiff ℝ n fun b => k.re * b.re + k.im * b.im -/ fun_prop
lemma hd_dot (k x v : ℂ) (s) : HasDerivAt (fun t : ℝ => dot k (x + t * v)) (dot k v) s :=
  ((hre (hd_line x v s)).const_mul _).add ((him (hd_line x v s)).const_mul _)
lemma dr_ridge {f : ℝ → ℝ} (h : ContDiff ℝ ∞ f) (k c v : ℂ) (l s : ℝ) :
    dr (fun z => f (dot k z / l - s) • c) v = fun z => deriv f (dot k z / l - s) • ((dot k v / l) • c) := by
  ext x; refine dr_eq (da (by fun_prop) x) ((((da h _).hasDerivAt.comp 0 (((hd_dot k x v 0).div_const l).sub_const s)).smul_const c).congr_deriv ?_)
  --> x : ℂ
  --> ⊢ (deriv f (dot k (x + ↑0 * v) / l - s) * (dot k v / l)) • c = deriv f (dot k x / l - s) • (dot k v / l) • c
  simp [mul_assoc]
def sig (x : ℝ) : ℝ := 1 - 2 * Real.smoothTransition x
lemma sig_l {x} (h : x ≤ 0) : sig x = 1 := by simp [sig, h]
lemma sig_r {x} (h : 1 ≤ x) : sig x = -1 := by norm_num [sig, Real.smoothTransition.one_of_one_le h]
lemma sig_sm : ∃ C, 1 ≤ C ∧ ∀ (k c : ℂ) (l s : ℝ), ‖k‖ = 1 → 1 ≤ l → 8 * C * ‖c‖ ≤ l → Sm (fun z => sig (dot k z / l - s) • c) 0.125 := by
  have c0 : ContDiff ℝ ∞ sig := contDiff_const.sub (contDiff_const.mul Real.smoothTransition.contDiff)
  have c1 := (contDiff_infty_iff_deriv.1 c0).2
  --> c1 : ContDiff ℝ ∞ (deriv sig)
  have s : HasCompactSupport (deriv sig) := .intro (isCompact_Icc (a := 0) (b := 1)) fun x h => by
    --> x : ℝ;  h : x ∉ Set.Icc 0 1  ⊢ deriv sig x = 0
    rcases not_and_or.1 h with h | h
    --> h : ¬0 ≤ x
    · exact (Filter.EventuallyEq.deriv_eq ((gt_mem_nhds (not_le.1 h)).mono fun _ h => sig_l h.le)).trans (deriv_const _ _)
    --> h : ¬x ≤ 1
    · exact (Filter.EventuallyEq.deriv_eq ((lt_mem_nhds (not_le.1 h)).mono fun _ h => sig_r h.le)).trans (deriv_const _ _)
  obtain ⟨A, a⟩ := s.exists_bound_of_continuous c1.continuous
  --> A : ℝ;  a : ∀ (x : ℝ), ‖deriv sig x‖ ≤ A
  obtain ⟨B, b⟩ := s.deriv.exists_bound_of_continuous (c1.continuous_deriv (by simp))
  --> B : ℝ;  b : ∀ (x : ℝ), ‖deriv (deriv sig) x‖ ≤ B
  obtain ⟨C, h1, h2, h3⟩ : ∃ C, 1 ≤ C ∧ A ≤ C ∧ B ≤ C := ⟨1 ⊔ A ⊔ B, by simp⟩
  refine ⟨C, h1, fun k c l s hk hl e => ⟨by fun_prop, fun x v => ?_, fun x v w hv hw => ?_⟩⟩
  --> k c : ℂ;  l s : ℝ;  hk : ‖k‖ = 1;  hl : 1 ≤ l;  e : 8 * C * ‖c‖ ≤ l;  x v : ℂ
  --> ⊢ ‖dr (fun z => sig (dot k z / l - s) • c) v x‖ ≤ 0.125 * ‖v‖
  all_goals
    have l0 : 0 < l := by linarith
    have d (v) : ‖dot k v / l‖ ≤ ‖v‖ / l := by grw [Real.norm_eq_abs, abs_div, dot_le, hk, abs_of_pos l0, one_mul]
    simp only [dr_ridge c0, dr_ridge c1, norm_smul]
  --> l0 : 0 < l;  d : ∀ (v : ℂ), ‖dot k v / l‖ ≤ ‖v‖ / l
  --> ⊢ ‖deriv sig (dot k x / l - s)‖ * (‖dot k v / l‖ * ‖c‖) ≤ 0.125 * ‖v‖
  · grw [a, h2, d]; field_simp; /-> ⊢ C * ‖v‖ * ‖c‖ ≤ ‖v‖ * l * 0.125 -/ nlinarith [norm_nonneg v]
  --> w : ℂ;  hv : ‖v‖ = 1;  hw : ‖w‖ = 1;  l0 : 0 < l;  d : ∀ (v : ℂ), ‖dot k v / l‖ ≤ ‖v‖ / l
  --> ⊢ ‖deriv (deriv sig) (dot k x / l - s)‖ * (‖dot k w / l‖ * (‖dot k v / l‖ * ‖c‖)) ≤ 2 * 0.125
  · grw [b, h3, d, d, hv, hw]; field_simp; /-> ⊢ C * ‖c‖ ≤ l ^ 2 * 2 * 0.125 -/ nlinarith
def Bx (n : ℕ) (m : ℝ) : Set ℂ := {z | z.re ∈ Set.Icc (-m) (2.46 * √3 * n + m) ∧ z.im ∈ Set.Icc (-m) (√3 * (2.46 * √3 * n) + m)}
lemma s3sq : √3 ^ 2 = 3 := Real.sq_sqrt (by norm_num)
lemma s3b : 1.732 ≤ √3 ∧ √3 ≤ 1.7321 := by constructor <;> nlinarith [s3sq, Real.sqrt_nonneg 3]
lemma pat_per (z : ℂ) (a b : ℤ) : pat (z + ((2.46 * √3 * a : ℝ) + (2.46 * b : ℝ) * I)) = pat z := by
  have w (s t) (k : ℤ) (h : s = t + 1.23 * √3 * k) : wave s = wave t := by
    rw [h, wave, wave, ← Real.cos_add_int_mul_two_pi (_ * t) k]; congr 1; field_simp; /-> ⊢ 4 * (t + √3 * 1.23 * ↑k) = 4 * t + 2.46 * √3 * ↑k * 2 -/ ring
  unfold pat; cs; congr 2; congr 1
  --> ⊢ wave (z.re + 2.46 * √3 * ↑a) = wave z.re
  exacts [w _ _ (2 * a) (by push_cast; ring), w _ _ (b - a) (by push_cast; ring), w _ _ (b + a) (by push_cast; /-> ⊢ (√3 * (z.im + 2.46 * ↑b) + (z.re + 2.46 * √3 * ↑a)) / 2 = (√3 * z.im + z.re) / 2 + 1.23 * √3 * (↑b + ↑a) -/ ring)]
lemma count2 (K : ℕ) (f : ℕ → ℝ) (a b r M c : ℝ) (hr : 0 ≤ r) (hM : 0 ≤ M) (h : ∀ s, f s ≤ c + M)
    (k : ∀ s : ℕ, r < |a - (s + 1)| → r < |b - (s + 1)| → f s ≤ c) : ∑ s ∈ range K, f s ≤ K * c + (4 * r + 2) * M := by
  have q (a : ℝ) : ∑ s ∈ range K, (if r < |a - (s + 1)| then 0 else 1) ≤ min (2 * r + 1) (max 0 (K + 1 + r - a)) := by
    induction K with
    --> ⊢ (∑ s ∈ range 0, if r < |a - (↑s + 1)| then 0 else 1) ≤ min (2 * r + 1) (max 0 (↑0 + 1 + r - a))
    | zero => simp; /-> ⊢ 0 ≤ 2 * r + 1 -/ linarith
    --> n : ℕ
    --> ih : (∑ s ∈ range n, if r < |a - (↑s + 1)| then 0 else 1) ≤ min (2 * r + 1) (max 0 (↑n + 1 + r - a))
    --> ⊢ (∑ s ∈ range (n + 1), if r < |a - (↑s + 1)| then 0 else 1) ≤ min (2 * r + 1) (max 0 (↑(n + 1) + 1 + r - a))
    | succ n ih => grw [sum_range_succ, ih]; clear ih h k; push_cast; /-> ⊢ (min (2 * r + 1) (max 0 (↑n + 1 + r - a)) + if r < |a - (↑n + 1)| then 0 else 1) ≤ min (2 * r + 1) (max 0 (↑n + 1 + 1 + r - a)) -/ grind
  trans ∑ s ∈ range K, (c + ((if r < |a - (s + 1)| then 0 else 1) + (if r < |b - (s + 1)| then 0 else 1)) * M)
  --> ⊢ ∑ s ∈ range K, f s ≤ ∑ s ∈ range K, (c + ((if r < |a - (↑s + 1)| then 0 else 1) + if r < |b - (↑s + 1)| then 0 else 1) * M)
  · gcongr with s; split_ifs with x y; linarith [k s x y]; /-> s : ℕ;  a✝ : s ∈ range K;  x : r < |a - (↑s + 1)|;  y : ¬r < |b - (↑s + 1)|  ⊢ f s ≤ c + (0 + 1) * M -/ all_goals linarith [h s]
  --> ⊢ ∑ s ∈ range K, (c + ((if r < |a - (↑s + 1)| then 0 else 1) + if r < |b - (↑s + 1)| then 0 else 1) * M) ≤ ↑K * c + (4 * r + 2) * M
  · grw [sum_add_distrib, ← sum_mul, sum_add_distrib, q, q, min_le_left, min_le_left]; simp; /-> ⊢ (2 * r + 1 + (2 * r + 1)) * M ≤ (4 * r + 2) * M -/ linarith
lemma sig_box {x L P l s m : ℝ} (h : x ∈ Set.Icc (-m) (L + m)) (a : m ≤ P) (p : 0 < P) (b : P ≤ l) (c : 1 ≤ s) (d : (s + 2) * l ≤ L) :
    x + sig (x / l - s) * P ∈ Set.Icc (-0) (L + 0) := by
  have l0 := p.trans_le b
  --> l0 : 0 < l
  obtain ⟨y, rfl⟩ : ∃ y, x = y * l := ⟨x / l, by field_simp⟩
  --> ⊢ y * l + sig (y * l / l - s) * P ∈ Set.Icc (-0) (L + 0)
  rw [mul_div_cancel_right₀ _ l0.ne']
  --> ⊢ y * l + sig (y - s) * P ∈ Set.Icc (-0) (L + 0)
  obtain ⟨h1, h2⟩ := h
  --> h1 : -m ≤ y * l;  h2 : y * l ≤ L + m
  have : -1 ≤ sig (y - s) ∧ sig (y - s) ≤ 1 := by
    unfold sig; /-> ⊢ -1 ≤ 1 - 2 * (y - s).smoothTransition ∧ 1 - 2 * (y - s).smoothTransition ≤ 1 -/ constructor <;> linarith [Real.smoothTransition.nonneg (y - s), Real.smoothTransition.le_one (y - s)]
  constructor
  --> ⊢ -0 ≤ y * l + sig (y - s) * P
  · rcases le_total (y - s) 0 with e | e
    --> e : y - s ≤ 0
    rw [sig_l e]; linarith; /-> e : 0 ≤ y - s -/ nlinarith
  --> ⊢ y * l + sig (y - s) * P ≤ L + 0
  · rcases le_total 1 (y - s) with e | e
    --> e : 1 ≤ y - s
    rw [sig_r e]; linarith; /-> e : y - s ≤ 1 -/ nlinarith
lemma sig_const (a : ℝ) : ∃ k : ℤ, ∀ b, 1 + |b - a| < |a| → sig b = k := by
  rcases le_total a 0 with h | h
  --> h : a ≤ 0
  exacts [⟨1, fun b e => by rw [sig_l (by grind)]; simp⟩, ⟨-1, fun b e => by rw [sig_r (by grind)]; /-> h : 0 ≤ a;  b : ℝ;  e : 1 + |b - a| < |a|  ⊢ -1 = ↑(-1) -/ simp⟩]
lemma slabs : ∃ C c : ℝ, 0 < c ∧ ∀ k : ℕ, 1 ≤ k → ∃ g : ℕ → ℂ → ℂ, (∀ s, Sm (g s) 0.25) ∧
    (∀ s n : ℕ, (s + 3) * c * k ≤ n → ∀ x ∈ Bx n (2 * k), x + g s x ∈ Bx n 0) ∧
    ∀ K : ℕ, ∑ s ∈ range K, FO (g s) ≤ (K : ℝ) • HO + C • NO := by
  obtain ⟨c, c1, hc⟩ := sig_sm
  --> c : ℝ;  c1 : 1 ≤ c
  --> hc : ∀ (k c_1 : ℂ) (l s : ℝ), ‖k‖ = 1 → 1 ≤ l → 8 * c * ‖c_1‖ ≤ l → Sm (fun z => sig (dot k z / l - s) • c_1) 0.125
  obtain ⟨C, C0, hC⟩ := pair_om
  --> C : ℝ;  C0 : 0 ≤ C;  hC : ∀ (r : ℝ), 0 ≤ r → |pair r| * (1 + r) ≤ C * om r
  refine ⟨300 * C + 12000, 40 * c, by positivity, fun k k1 => ?_⟩
  --> k : ℕ;  k1 : 1 ≤ k
  --> ⊢ ∃ g, (∀ (s : ℕ), Sm (g s) 0.25) ∧ (∀ (s n : ℕ), (↑s + 3) * (40 * c) * ↑k ≤ ↑n → …) ∧ ∀ (K : ℕ), ∑ s ∈ range K, FO (g s) ≤ ↑K • HO + (300 * C + 12000) • NO
  replace k1 : (1 : ℝ) ≤ k := mod_cast k1
  obtain ⟨l, hl⟩ : ∃ l, l = 40 * c * k := ⟨_, rfl⟩
  have lk : 40 * k ≤ l := by nlinarith
  have l1 : 1 ≤ l := by linarith
  let g (s : ℕ) (z : ℂ) : ℂ := sig (dot 1 z / l - (s + 1)) • ((2.46 * √3 * k : ℝ) : ℂ) + sig (dot I z / l - (s + 1)) • ((2.46 * k : ℝ) * I)
  have sm (s) : Sm (g s) 0.25 := by
    rw [show (0.25 : ℝ) = 0.125 + 0.125 by norm_num]
    --> ⊢ Sm (g s) (0.125 + 0.125)
    refine (hc _ _ _ _ (by simp) l1 ?_).add (hc _ _ _ _ (by simp) l1 ?_)
    --> ⊢ 8 * c * ‖↑(2.46 * √3 * ↑k)‖ ≤ l
    · grw [Complex.norm_of_nonneg (by positivity), s3b.2]; /-> ⊢ 8 * c * (2.46 * 1.7321 * ↑k) ≤ l -/ linarith
    --> ⊢ 8 * c * ‖↑(2.46 * ↑k) * I‖ ≤ l
    · rw [norm_mul, Complex.norm_of_nonneg (by positivity), Complex.norm_I]; /-> ⊢ 8 * c * (2.46 * ↑k * 1) ≤ l -/ linarith
  have loc (s : ℕ) (x : ℂ) : pat (x + g s x) = pat x ∧ (∀ y, 1 + ‖y - x‖ < |dot 1 x / l - (s + 1)| → 1 + ‖y - x‖ < |dot I x / l - (s + 1)| → g s y = g s x) ∨ ¬(1 < |dot 1 x / l - (s + 1)| ∧ 1 < |dot I x / l - (s + 1)|) := by
    refine or_not_of_imp ?_
    --> ⊢ 1 < |dot 1 x / l - (↑s + 1)| ∧ 1 < |dot I x / l - (↑s + 1)| → pat (x + g s x) = pat x ∧ …
    rintro ⟨p, q⟩
    --> p : 1 < |dot 1 x / l - (↑s + 1)|;  q : 1 < |dot I x / l - (↑s + 1)|
    obtain ⟨a, ha⟩ := sig_const (dot 1 x / l - (s + 1))
    --> a : ℤ;  ha : ∀ (b : ℝ), 1 + |b - (dot 1 x / l - (↑s + 1))| < |dot 1 x / l - (↑s + 1)| → sig b = ↑a
    obtain ⟨b, hb⟩ := sig_const (dot I x / l - (s + 1))
    --> b : ℤ
    --> hb : ∀ (b_1 : ℝ), 1 + |b_1 - (dot I x / l - (↑s + 1))| < |dot I x / l - (↑s + 1)| → sig b_1 = ↑b
    have d (v y : ℂ) (h : ‖v‖ = 1) : |dot v y / l - (s + 1) - (dot v x / l - (s + 1))| ≤ ‖y - x‖ := by
      rw [show dot v y / l - (s + 1) - (dot v x / l - (s + 1)) = dot v (y - x) / l by cs; /-> ⊢ (v.re * y.re + v.im * y.im) / l - (↑s + 1) - ((v.re * x.re + v.im * x.im) / l - (↑s + 1)) = (v.re * (y.re - x.re) + v.im * (y.im - x.im)) / l -/ ring]
      --> ⊢ |dot v (y - x) / l| ≤ ‖y - x‖
      grw [abs_div, dot_le, h, abs_of_pos (by linarith), ← l1]; /-> ⊢ 1 * ‖y - x‖ / 1 ≤ ‖y - x‖ -/ simp
    have a1 := ha (dot 1 x / l - (s + 1)) (by simpa using p)
    --> a1 : sig (dot 1 x / l - (↑s + 1)) = ↑a
    have b1 := hb (dot I x / l - (s + 1)) (by simpa using q)
    --> b1 : sig (dot I x / l - (↑s + 1)) = ↑b
    simp only [g, a1, b1]
    --> ⊢ pat (x + (↑a • ↑(2.46 * √3 * ↑k) + ↑b • (↑(2.46 * ↑k) * I))) = pat x ∧ ∀ (y : ℂ), … → … → sig (dot 1 y / l - (↑s + 1)) • ↑(2.46 * √3 * ↑k) + sig (dot I y / l - (↑s + 1)) • (↑(2.46 * ↑k) * I) = ↑a • ↑(2.46 * √3 * ↑k) + ↑b • (↑(2.46 * ↑k) * I)
    refine ⟨?_, fun y p q => by rw [ha _ (by grw [d _ _ (by simp)]; exact p), hb _ (by grw [d _ _ (by simp)]; /-> y : ℂ;  p : 1 + ‖y - x‖ < |dot 1 x / l - (↑s + 1)|;  q : 1 + ‖y - x‖ < |dot I x / l - (↑s + 1)|  ⊢ 1 + ‖y - x‖ < |dot I x / l - (↑s + 1)| -/ exact q)]⟩
    --> ⊢ pat (x + (↑a • ↑(2.46 * √3 * ↑k) + ↑b • (↑(2.46 * ↑k) * I))) = pat x
    rw [← pat_per x (a * k) (b * k)]; congr 2; simp; /-> ⊢ ↑a * (2.46 * ↑√3 * ↑k) + ↑b * (2.46 * ↑k * I) = 2.46 * ↑√3 * (↑a * ↑k) + 2.46 * (↑b * ↑k) * I -/ ring
  refine ⟨g, sm, fun s n e x h => ?_, fun K => ⟨fun ⟨x, w, u⟩ => ?_, fun ⟨x, y⟩ => ?_⟩⟩
  --> s n : ℕ;  e : (↑s + 3) * (40 * c) * ↑k ≤ ↑n;  x : ℂ;  h : x ∈ Bx n (2 * ↑k)  ⊢ x + g s x ∈ Bx n 0
  · have n0 : (0 : ℝ) ≤ n := by positivity
    have a := sig_box (P := 2.46 * √3 * k) (l := l) (s := s + 1) h.1 (by grw [← s3b.1]; linarith) (by positivity) (by grw [s3b.2]; linarith) (by simp) (by grw [← s3b.1, hl]; /-> ⊢ (↑s + 1 + 2) * (40 * c * ↑k) ≤ 2.46 * 1.732 * ↑n -/ linarith)
    --> a : x.re + sig (x.re / l - (↑s + 1)) * (2.46 * √3 * ↑k) ∈ Set.Icc (-0) (2.46 * √3 * ↑n + 0)
    have b := sig_box (P := 2.46 * k) (l := l) (s := s + 1) h.2 (by linarith) (by positivity) (by linarith) (by simp) (by grw [← s3b.1, hl]; (try grw [← s3b.1]); /-> ⊢ (↑s + 1 + 2) * (40 * c * ↑k) ≤ 1.732 * (2.46 * 1.732 * ↑n) -/ linarith)
    --> b : x.im + sig (x.im / l - (↑s + 1)) * (2.46 * ↑k) ∈ Set.Icc (-0) (√3 * (2.46 * √3 * ↑n) + 0)
    simpa [Bx, g, dot] using And.intro a b
  --> K : ℕ;  x✝ : ℂ × ℂ × ℝ;  x w : ℂ;  u : ℝ
  --> ⊢ (∑ s ∈ range K, FO (g s)).1 (x, w, u) ≤ (↑K • HO + (300 * C + 12000) • NO).1 (x, w, u)
  · simp only [Prod.fst_sum, Finset.sum_apply]
    --> ⊢ ∑ c ∈ range K, (FO (g c)).1 (x, w, u) ≤ (↑K • HO + (300 * C + 12000) • NO).1 (x, w, u)
    have n : 0 ≤ ‖w‖ ^ 2 + u ^ 2 := by positivity
    refine (count2 K _ (dot 1 x / l) (dot I x / l) 1 (2000 * (‖w‖ ^ 2 + u ^ 2)) (HO.1 (x, w, u)) zero_le_one (by positivity) (fun s => ?_) fun s p q => ?_).trans ?_
    --> s : ℕ  ⊢ (FO (g s)).1 (x, w, u) ≤ HO.1 (x, w, u) + 2000 * (‖w‖ ^ 2 + u ^ 2)
    · simp only [FO, HO]; /-> ⊢ 12.032 * ‖yy (g s) x w u‖ ^ 2 - 46.2 * pat (x + g s x) * u ^ 2 ≤ 12.032 * ‖w‖ ^ 2 - 46.2 * pat x * u ^ 2 + 2000 * (‖w‖ ^ 2 + u ^ 2) -/ nlinarith only [((sm s).kin le_rfl x w u).1, pat_le x, pat_le (x + g s x), sq_nonneg u, sq_nonneg ‖w‖]
    --> s : ℕ;  p : 1 < |dot 1 x / l - (↑s + 1)|;  q : 1 < |dot I x / l - (↑s + 1)|
    --> ⊢ (FO (g s)).1 (x, w, u) ≤ HO.1 (x, w, u)
    · obtain ⟨a, b⟩ := (loc s x).resolve_right (not_not.2 ⟨p, q⟩)
      --> a : pat (x + g s x) = pat x
      --> b : ∀ (y : ℂ), 1 + ‖y - x‖ < |dot 1 x / l - (↑s + 1)| → 1 + ‖y - x‖ < |dot I x / l - (↑s + 1)| → g s y = g s x
      have t : Filter.Tendsto (fun y => 1 + ‖y - x‖) (nhds x) (nhds 1) := Continuous.tendsto' (by fun_prop) _ _ (by simp)
      have e : g s =ᶠ[nhds x] fun _ => g s x := by filter_upwards [t.eventually_lt_const p, t.eventually_lt_const q] using b
      --> e : g s =ᶠ[nhds x] fun x_1 => g s x
      have e1 : ∀ᶠ y in nhds x, fderiv ℝ (g s) y = 0 := (e.fderiv (𝕜 := ℝ)).mono fun y h => by simpa using h
      have e2 : jac (g s) =ᶠ[nhds x] fun _ => 1 := e1.mono fun y h => by simp [jac, dr, h]
      --> e2 : jac (g s) =ᶠ[nhds x] fun x => 1
      simp [FO, HO, a, yy, e2.self_of_nhds, gd, dr, e2.fderiv_eq, e1.self_of_nhds, adj]
    --> ⊢ ↑K * HO.1 (x, w, u) + (4 * 1 + 2) * (2000 * (‖w‖ ^ 2 + u ^ 2)) ≤ …
    · simp [NO]; /-> ⊢ (4 + 2) * (2000 * (‖w‖ ^ 2 + u ^ 2)) ≤ (300 * C + 12000) * (‖w‖ ^ 2 + u ^ 2) -/ nlinarith only [n, C0]
  --> K : ℕ;  x✝ : ℂ × ℂ;  x y : ℂ
  --> ⊢ (∑ s ∈ range K, FO (g s)).2 (x, y) ≤ (↑K • HO + (300 * C + 12000) • NO).2 (x, y)
  · simp only [Prod.snd_sum, Finset.sum_apply]
    --> ⊢ ∑ c ∈ range K, (FO (g c)).2 (x, y) ≤ (↑K • HO + (300 * C + 12000) • NO).2 (x, y)
    have o := om_pos ‖y - x‖
    --> o : 0 < om ‖y - x‖
    have r0 := norm_nonneg (y - x)
    --> r0 : 0 ≤ ‖y - x‖
    refine (count2 K _ (dot 1 x / l) (dot I x / l) (1 + ‖y - x‖) (33 * C * om ‖y - x‖ / (1 + ‖y - x‖)) (HO.2 (x, y)) (by positivity) (by positivity) (fun s => ?_) fun s p q => ?_).trans ?_
    --> s : ℕ  ⊢ (FO (g s)).2 (x, y) ≤ HO.2 (x, y) + 33 * C * om ‖y - x‖ / (1 + ‖y - x‖)
    · simp only [FO, HO]
      --> ⊢ pair ‖y + g s y - (x + g s x)‖ ≤ pair ‖y - x‖ + 33 * C * om ‖y - x‖ / (1 + ‖y - x‖)
      have a : ‖y - x‖ ≤ 2 * ‖y + g s y - (x + g s x)‖ := by
        have := norm_sub_le (y + g s y - (x + g s x)) (g s y - g s x)
        --> this : ‖y + g s y - (x + g s x) - (g s y - g s x)‖ ≤ ‖y + g s y - (x + g s x)‖ + ‖g s y - g s x‖
        rw [show y + g s y - (x + g s x) - (g s y - g s x) = y - x by ring] at this
        --> this : ‖y - x‖ ≤ ‖y + g s y - (x + g s x)‖ + ‖g s y - g s x‖
        linarith [lip (sm s).cd (sm s).d1 x y]
      generalize ‖y + g s y - (x + g s x)‖ = t at *; generalize ‖y - x‖ = r at *
      --> t r : ℝ;  o : 0 < om r;  r0 : 0 ≤ r;  a : r ≤ 2 * t  ⊢ pair t ≤ pair r + 33 * C * om r / (1 + r)
      have b : om t ≤ 16 * om r := by unfold om; grw [a]; field_simp; /-> ⊢ (10000 + t ^ 2 * 2 ^ 2) ^ 2 ≤ (10000 + t ^ 2) ^ 2 * 16 -/ nlinarith only [sq_nonneg t]
      have d := hC t (by linarith); grw [b] at d
      --> d : |pair t| * (1 + t) ≤ C * (16 * om r)
      rw [← sub_le_iff_le_add', le_div_iff₀ (by positivity)]
      --> ⊢ (pair t - pair r) * (1 + r) ≤ 33 * C * om r
      grw [le_abs_self (pair t - _), abs_sub]; /-> ⊢ (|pair t| + |pair r|) * (1 + r) ≤ 33 * C * om r -/ nlinarith only [d, hC r r0, abs_nonneg (pair t), a]
    --> s : ℕ;  p : 1 + ‖y - x‖ < |dot 1 x / l - (↑s + 1)|;  q : 1 + ‖y - x‖ < |dot I x / l - (↑s + 1)|
    --> ⊢ (FO (g s)).2 (x, y) ≤ HO.2 (x, y)
    · simp [FO, HO, ((loc s x).resolve_right (not_not.2 ⟨by linarith, by linarith⟩)).2 y p q]
    --> ⊢ ↑K * HO.2 (x, y) + (4 * (1 + ‖y - x‖) + 2) * (33 * C * om ‖y - x‖ / (1 + ‖y - x‖)) ≤ …
    · simp [NO]; field_simp; /-> ⊢ (4 * (1 + ‖y - x‖) + 2) * 33 * C ≤ (1 + ‖y - x‖) * (C * 300 + 12000) -/ nlinarith only [r0, C0]
lemma Nice.sum {ψ : Cfg N → ℝ} (h : Nice ψ) {O : ℕ → Ob} (k : ∀ s, Ok (O s)) (K) :
    Ok (∑ s ∈ range K, O s) ∧ Ev ψ (∑ s ∈ range K, O s) = ∑ s ∈ range K, Ev ψ (O s) := by
  induction K with
  --> ⊢ Ok (∑ s ∈ range 0, O s) ∧ Ev ψ (∑ s ∈ range 0, O s) = ∑ s ∈ range 0, Ev ψ (O s)
  | zero => exact ⟨⟨continuous_const, continuous_const⟩, by simp [Ev, den, S2]⟩
  --> n : ℕ;  ih : Ok (∑ s ∈ range n, O s) ∧ Ev ψ (∑ s ∈ range n, O s) = ∑ s ∈ range n, Ev ψ (O s)
  --> ⊢ Ok (∑ s ∈ range (n + 1), O s) ∧ Ev ψ (∑ s ∈ range (n + 1), O s) = ∑ s ∈ range (n + 1), Ev ψ (O s)
  | succ n ih => simp only [sum_range_succ, h.add ih.1 (k n), ih.2, ih.1.add (k n), and_self]
def Stable : Prop := ∃ C : ℝ, Pos (HO + C • UO + (-0.5 : ℝ) • NO)
lemma Stable.bd (h : Stable) : ∃ C : ℝ, 0 < C ∧ ∀ N (ψ : Cfg N → ℝ), Nice ψ → Ev ψ HO ≤ 0 → Ev ψ NO ≤ C * N := by
  obtain ⟨C, h⟩ := h
  --> C : ℝ;  h : Pos (HO + C • UO + -0.5 • NO)
  refine ⟨2 * |C| + 1, by positivity, fun N ψ n e => ?_⟩
  --> N : ℕ;  ψ : Cfg N → ℝ;  n : Nice ψ;  e : Ev ψ HO ≤ 0  ⊢ Ev ψ NO ≤ (2 * |C| + 1) * ↑N
  have := h N ψ n
  --> this : 0 ≤ Ev ψ (HO + C • UO + -0.5 • NO)
  rw [n.add (okH.add (okU.smul _)) (okN.smul _), n.add okH (okU.smul _), Ev_smul, Ev_smul, n.U] at this
  --> this : 0 ≤ Ev ψ HO + C * ↑N + -0.5 * Ev ψ NO
  nlinarith [le_abs_self C, N.cast_nonneg (α := ℝ)]
lemma EvN (ψ : Cfg N → ℝ) : 0 ≤ Ev ψ NO := by simp only [Ev, den, NO, S2, om]; /-> ⊢ 0 ≤ ∫ (X : Cfg N) in tsupport ψ, ∑ i, (‖gr ψ X i‖ ^ 2 + ψ X ^ 2) + (∑ i, ∑ j ∈ univ.erase i, 1 / (10000 + ‖X j - X i‖ ^ 2) ^ 2) / 2 * ψ X ^ 2 -/ positivity
theorem enlarge (h : Stable) (e : 0 < ε) : ∃ c : ℕ, ∀ N n k : ℕ, 1 ≤ k → c * k ≤ n → ∀ ψ : Cfg N → ℝ,
    St (Bx n (2 * k)) ψ → Ev ψ HO ≤ 0 → ∃ φ : Cfg N → ℝ, St (Bx n 0) φ ∧ Ev φ HO ≤ Ev ψ HO + ε * N := by
  obtain ⟨A, A0, a⟩ := h.bd
  --> A : ℝ;  A0 : 0 < A;  a : ∀ (N : ℕ) (ψ : Cfg N → ℝ), Nice ψ → Ev ψ HO ≤ 0 → Ev ψ NO ≤ A * ↑N
  obtain ⟨C, c, c0, h⟩ := slabs
  --> C c : ℝ;  c0 : 0 < c
  --> h : ∀ (k : ℕ), 1 ≤ k → ∃ g, (∀ (s : ℕ), Sm (g s) 0.25) ∧ (∀ (s n : ℕ), (↑s + 3) * c * ↑k ≤ ↑n → ∀ x ∈ Bx n (2 * ↑k), x + g s x ∈ Bx n 0) ∧ ∀ (K : ℕ), ∑ s ∈ range K, FO (g s) ≤ ↑K • HO + C • NO
  obtain ⟨K, hK⟩ := exists_nat_gt (|C| * A / ε)
  --> K : ℕ;  hK : |C| * A / ε < ↑K
  have K0 : (0 : ℝ) < K := lt_of_le_of_lt (by positivity) hK
  obtain ⟨d, hd⟩ := exists_nat_ge ((K + 3) * c)
  --> d : ℕ;  hd : (↑K + 3) * c ≤ ↑d
  refine ⟨d, fun N n k k1 kn ψ s p => ?_⟩
  --> N n k : ℕ;  k1 : 1 ≤ k;  kn : d * k ≤ n;  ψ : Cfg N → ℝ;  s : St (Bx n (2 * ↑k)) ψ;  p : Ev ψ HO ≤ 0
  obtain ⟨g, g1, g2, g3⟩ := h k k1
  --> g : ℕ → ℂ → ℂ;  g1 : ∀ (s : ℕ), Sm (g s) 0.25
  --> g2 : ∀ (s n : ℕ), (↑s + 3) * c * ↑k ≤ ↑n → ∀ x ∈ Bx n (2 * ↑k), x + g s x ∈ Bx n 0
  --> g3 : ∀ (K : ℕ), ∑ s ∈ range K, FO (g s) ≤ ↑K • HO + C • NO
  obtain ⟨o, q⟩ := s.sum (fun s => okF (g1 s) le_rfl) K
  --> o : Ok (∑ s ∈ range K, FO (g s));  q : Ev ψ (∑ s ∈ range K, FO (g s)) = ∑ s ∈ range K, Ev ψ (FO (g s))
  have := s.le o ((okH.smul _).add (okN.smul _)) (g3 K)
  --> this : Ev ψ (∑ s ∈ range K, FO (g s)) ≤ Ev ψ (↑K • HO + C • NO)
  have n0 := EvN ψ
  --> n0 : 0 ≤ Ev ψ NO
  grw [q, s.add (okH.smul _) (okN.smul _), Ev_smul, Ev_smul, le_abs_self C, a N ψ s.1 p, ← mul_assoc, (div_le_iff₀ e).1 hK.le] at this
  --> this : ∑ s ∈ range K, Ev ψ (FO (g s)) ≤ ↑K * Ev ψ HO + ↑K * ε * ↑N
  obtain ⟨i, i1, i2⟩ := exists_le_of_sum_le (g := fun _ => Ev ψ HO + ε * N) (nonempty_range_iff.2 (mod_cast K0.ne' : K ≠ 0)) (this.trans_eq (by simp; /-> ⊢ ↑K * ε * ↑N = ↑K * (ε * ↑N) -/ ring))
  --> i : ℕ;  i1 : i ∈ range K;  i2 : Ev ψ (FO (g i)) ≤ Ev ψ HO + ε * ↑N
  obtain ⟨φ, f1, f2⟩ := flow (g1 i) le_rfl s (g2 i n (by grw [(mem_range.1 i1).le, hd]; /-> ⊢ ↑d * ↑k ≤ ↑n -/ exact mod_cast kn))
  --> φ : Cfg N → ℝ;  f1 : St (Bx n 0) φ;  f2 : Ev φ HO = Ev ψ (FO (g i))
  exact ⟨φ, f1, f2 ▸ i2⟩
end Z
end

/-! ## From one-, two- and three-body inequalities to an operator inequality -/
set_option autoImplicit false
set_option maxHeartbeats 1000000
noncomputable section
namespace Z
open Finset MeasureTheory ComplexConjugate
open Complex (I normSq)
open Function (update)
open scoped ContDiff Real
open Numerics
variable {N : ℕ}
lemma hd_chi (r) : HasDerivAt chi (dchi r r) r := by
  have h (k c : ℝ) := ((hd_pos 0 _).comp r ((hasDerivAt_id' r).const_sub k)).div_const c
  --> h : ∀ (k c : ℝ), HasDerivAt (fun x => ((fun x => max x 0 ^ (0 + 2)) ∘ fun x => k - x) x / c) ((↑0 + 2) * max (k - r) 0 ^ (0 + 1) * -1 / c) r
  refine ((((h 1.4 0.455).const_sub 1).fun_add (h 0.75 0.0325)).fun_sub (h 0.7 0.035)).congr_deriv ?_
  --> ⊢ -((↑0 + 2) * max (1.4 - r) 0 ^ (0 + 1) * -1 / 0.455) + (↑0 + 2) * max (0.75 - r) 0 ^ (0 + 1) * -1 / 325e-4 - (↑0 + 2) * max (0.7 - r) 0 ^ (0 + 1) * -1 / 35e-3 = dchi r r
  simp only [dchi, zero_add, pow_one, Nat.cast_zero, max_def, min_def]; /-> ⊢ -((2 * if 1.4 - r ≤ 0 then 0 else 1.4 - r) * -1 / 0.455) + (2 * if 0.75 - r ≤ 0 then 0 else 0.75 - r) * -1 / 325e-4 - (2 * if 0.7 - r ≤ 0 then 0 else 0.7 - r) * -1 / 35e-3 = 2 * if 0 ≤ if (1.4 - r) / 0.455 ≤ (r - 0.7) / 35e-3 then (1.4 - r) / 0.455 else (r - 0.7) / 35e-3 then if (1.4 - r) / 0.455 ≤ (r - 0.7) / 35e-3 then (1.4 - r) / 0.455 else (r - 0.7) / 35e-3 else 0 -/ split_ifs <;> norm_num at * <;> linarith
lemma dchi_nn (a b) : 0 ≤ dchi a b := by unfold dchi; /-> ⊢ 0 ≤ 2 * max 0 (min ((1.4 - a) / 0.455) ((b - 0.7) / 35e-3)) -/ positivity
lemma chi_mono : Monotone chi := monotone_of_hasDerivAt_nonneg hd_chi fun _ => dchi_nn _ _
lemma chi0 {r} (h : r ≤ 0.7) : chi r = 0 := by
  rw [chi, max_eq_left, max_eq_left, max_eq_left]; ring; /-> ⊢ 0 ≤ 0.7 - r -/ all_goals linarith
lemma chi_nn (r) : 0 ≤ chi r := (chi0 (min_le_right r _)).ge.trans (chi_mono (min_le_left _ _))
lemma chi_le (r) : chi r ≤ 1 := by
  refine (chi_mono (le_max_left r 2)).trans ?_
  --> ⊢ chi (max r 2) ≤ 1
  have := le_max_right r 2; generalize max r 2 = s at *
  --> s : ℝ;  this : 2 ≤ s  ⊢ chi s ≤ 1
  rw [chi, max_eq_right, max_eq_right, max_eq_right]; norm_num; /-> ⊢ 0.7 - s ≤ 0 -/ all_goals linarith
lemma cd_chi : ContDiff ℝ 1 chi := by
  refine contDiff_one_iff_deriv.2 ⟨fun r => (hd_chi r).differentiableAt, ?_⟩
  --> ⊢ Continuous (deriv chi)
  rw [deriv_eq hd_chi]; unfold dchi; /-> ⊢ Continuous fun x => 2 * max 0 (min ((1.4 - x) / 0.455) ((x - 0.7) / 35e-3)) -/ fun_prop
lemma chi_ev {E : Type} [TopologicalSpace E] {z : E → ℂ} (c : Continuous z) {x} (h : z x = 0) : ∀ᶠ y in nhds x, chi ‖z y‖ = 0 :=
  ((c.norm.tendsto x).eventually_lt_const (by norm_num [h])).mono fun _ h => chi0 h.le
lemma cd_cut {E F : Type} [NormedAddCommGroup E] [NormedSpace ℝ E] [NormedAddCommGroup F] [NormedSpace ℝ F] {z : E → ℂ} {f : E → F}
    (c : ContDiff ℝ 1 z) (h : ∀ x, z x ≠ 0 → ContDiffAt ℝ 1 f x) : ContDiff ℝ 1 fun x => chi ‖z x‖ • f x := by
  refine contDiff_iff_contDiffAt.2 fun x => ?_
  --> x : E  ⊢ ContDiffAt ℝ 1 (fun x => chi ‖z x‖ • f x) x
  by_cases e : z x = 0
  --> e : z x = 0
  · exact (contDiffAt_const (c := (0 : F))).congr_of_eventuallyEq ((chi_ev c.continuous e).mono fun _ h => by simp [h])
  --> e : ¬z x = 0
  · exact (cd_chi.contDiffAt.comp x (c.contDiffAt.norm ℝ e)).smul (h x e)
lemma cd_chin {E : Type} [NormedAddCommGroup E] [NormedSpace ℝ E] {z : E → ℂ} (c : ContDiff ℝ 1 z) : ContDiff ℝ 1 fun x => chi ‖z x‖ := by
  simpa using cd_cut (f := fun _ => (1 : ℝ)) c fun _ _ => contDiffAt_const
lemma hd_norm {f : ℝ → ℂ} {v t} (h : HasDerivAt f v t) (n : f t ≠ 0) : HasDerivAt (fun t => ‖f t‖) (dot (f t) v / ‖f t‖) t := by
  have := h.norm_sq.sqrt (by simpa)
  --> this : HasDerivAt (fun y => √(‖f y‖ ^ 2)) (2 * inner ℝ (f t) v / (2 * √(‖f t‖ ^ 2))) t
  simp only [Real.sqrt_sq (norm_nonneg _)] at this
  --> this : HasDerivAt (fun y => ‖f y‖) (2 * inner ℝ (f t) v / (2 * ‖f t‖)) t
  exact this.congr_deriv (by simp [dot]; /-> ⊢ 2 * (v.re * (f t).re + v.im * (f t).im) / (2 * ‖f t‖) = ((f t).re * v.re + (f t).im * v.im) / ‖f t‖ -/ ring)
lemma gd_chi (y x : ℂ) : ‖gd (fun x => chi ‖y - x‖) x‖ ≤ dchi ‖y - x‖ ‖y - x‖ := by
  by_cases e : y - x = 0
  --> e : y - x = 0
  · have : (fun x => chi ‖y - x‖) =ᶠ[nhds x] fun _ => 0 := chi_ev (z := fun x => y - x) (by fun_prop) e
    --> this : (fun x => chi ‖y - x‖) =ᶠ[nhds x] fun x => 0
    simp [gd, dr, this.fderiv_eq, dchi_nn]
  --> e : ¬y - x = 0
  have d (v) := dr_eq (v := v) ((cd_chin (z := fun x => y - x) (by fun_prop)).differentiable one_ne_zero x)
    ((hd_chi _).comp 0 (hd_norm ((hd_line x v 0).const_sub y) (by simpa using e)))
  --> d : ∀ (v : ℂ), dr (fun x => chi ‖y - x‖) v x = dchi ‖y - (x + ↑0 * v)‖ ‖y - (x + ↑0 * v)‖ * (dot (y - (x + ↑0 * v)) (-v) / ‖y - (x + ↑0 * v)‖)
  simp only [Complex.ofReal_zero, zero_mul, add_zero] at d
  --> d : ∀ (v : ℂ), dr (fun x => chi ‖y - x‖) v x = dchi ‖y - x‖ ‖y - x‖ * (dot (y - x) (-v) / ‖y - x‖)
  rw [show gd (fun x => chi ‖y - x‖) x = (-dchi ‖y - x‖ ‖y - x‖ / ‖y - x‖) • (y - x) by apply Complex.ext <;> simp only [gd_re, gd_im, d] <;> cs <;> ring]
  --> ⊢ ‖(-dchi ‖y - x‖ ‖y - x‖ / ‖y - x‖) • (y - x)‖ ≤ dchi ‖y - x‖ ‖y - x‖
  simp [e, abs_of_nonneg (dchi_nn _ _)]
def mw (X : Cfg N) (s : Finset (Fin N)) (x : ℂ) : ℝ := ∏ k ∈ s, chi ‖X k - x‖
def wt (X : Cfg N) (i : Fin N) : ℝ := mw X (univ.erase i) (X i)
lemma mw_nn (X : Cfg N) (s x) : 0 ≤ mw X s x := prod_nonneg fun _ _ => chi_nn _
lemma mw_le (X : Cfg N) (s x) : mw X s x ≤ 1 := prod_le_one (fun _ _ => chi_nn _) fun _ _ => chi_le _
lemma wt_nn (X : Cfg N) (i) : 0 ≤ wt X i := mw_nn _ _ _
lemma wt_le (X : Cfg N) (i) : wt X i ≤ 1 := mw_le _ _ _
lemma wt_eq (X : Cfg N) {i j} (h : j ≠ i) : wt X j = chi ‖X j - X i‖ * mw X ((univ.erase j).erase i) (X j) := by
  rw [norm_sub_rev]; /-> ⊢ wt X j = chi ‖X i - X j‖ * mw X ((univ.erase j).erase i) (X j) -/ exact (mul_prod_erase (univ.erase j) (fun k => chi ‖X k - X j‖) (by simp [h.symm])).symm
lemma wt_sep (X : Cfg N) {i j} (h : j ≠ i) (k : wt X j ≠ 0) : 0.7 < ‖X j - X i‖ := by
  contrapose! k; /-> k : ‖X j - X i‖ ≤ 0.7  ⊢ wt X j = 0 -/ simp [wt_eq X h, chi0 k]
lemma da_mw (X : Cfg N) (s x) : DifferentiableAt ℝ (mw X s) x :=
  (contDiff_prod fun k _ => cd_chin (z := fun x => X k - x) (by fun_prop)).differentiable one_ne_zero x
lemma da_chi (y x : ℂ) : DifferentiableAt ℝ (fun x => chi ‖y - x‖) x := (cd_chin (by fun_prop)).differentiable one_ne_zero x
lemma gd_mw (X : Cfg N) (s x) : ‖gd (mw X s) x‖ ≤ ∑ k ∈ s, dchi ‖X k - x‖ ‖X k - x‖ := by
  induction s using Finset.induction with
  --> ⊢ ‖gd (mw X ∅) x‖ ≤ ∑ k ∈ ∅, dchi ‖X k - x‖ ‖X k - x‖
  | empty => unfold mw; /-> ⊢ ‖gd (fun x => ∏ k ∈ ∅, chi ‖X k - x‖) x‖ ≤ ∑ k ∈ ∅, dchi ‖X k - x‖ ‖X k - x‖ -/ simp [gd, dr]
  | insert a s n ih =>
    --> a : Fin N;  n : a ∉ s;  ih : ‖gd (mw X s) x‖ ≤ ∑ k ∈ s, dchi ‖X k - x‖ ‖X k - x‖
    --> ⊢ ‖gd (mw X (insert a s)) x‖ ≤ ∑ k ∈ insert a s, dchi ‖X k - x‖ ‖X k - x‖
    rw [show mw X (insert a s) = fun x => chi ‖X a - x‖ * mw X s x from funext fun _ => prod_insert n, gd_mul (da_chi _ _) (da_mw _ _ _), sum_insert n]
    --> ⊢ ‖gd (fun x => chi ‖X a - x‖) x * ↑(mw X s x) + ↑(chi ‖X a - x‖) * gd (mw X s) x‖ ≤ dchi ‖X a - x‖ ‖X a - x‖ + ∑ x_1 ∈ s, dchi ‖X x_1 - x‖ ‖X x_1 - x‖
    grw [norm_add_le, norm_mul, norm_mul, Complex.norm_of_nonneg (mw_nn _ _ _), Complex.norm_of_nonneg (chi_nn _), mw_le, chi_le ‖X a - x‖, ih, gd_chi]; /-> ⊢ dchi ‖X a - x‖ ‖X a - x‖ * 1 + 1 * ∑ k ∈ s, dchi ‖X k - x‖ ‖X k - x‖ ≤ … -/ simp
lemma dv_mul {f : ℂ → ℝ} {g : ℂ → ℂ} {x} (h : DifferentiableAt ℝ f x) (k : DifferentiableAt ℝ g x) :
    f x * dv g x - ‖gd f x‖ * ‖g x‖ ≤ dv (fun z => f z • g z) x := by
  have := fun v => dr_eq (h.fun_smul k) ((hd h v).smul (hd k v))
  --> this : ∀ (v : ℂ), dr (fun i => f i • g i) v x = f (x + ↑0 * v) • dr g v x + dr f v x • g (x + ↑0 * v)
  have e := (abs_le.1 (dot_le (gd f x) (g x))).1
  --> e : -(‖gd f x‖ * ‖g x‖) ≤ dot (gd f x) (g x)
  simp only [dv, this, Complex.ofReal_zero]; cs at e ⊢; /-> e : -(‖gd f x‖ * ‖g x‖) ≤ dr f 1 x * (g x).re + dr f I x * (g x).im  ⊢ f x * ((dr g 1 x).re + (dr g I x).im) - ‖gd f x‖ * ‖g x‖ ≤ f x * (dr g 1 x).re + dr f 1 x * (g x).re + (f x * (dr g I x).im + dr f I x * (g x).im) -/ linarith
lemma dr_sum {ι} (s : Finset ι) {g : ι → ℂ → ℂ} {x} (k : ∀ i, DifferentiableAt ℝ (g i) x) (v) :
    dr (fun z => ∑ i ∈ s, g i z) v x = ∑ i ∈ s, dr (g i) v x :=
  dr_eq (.fun_sum fun i _ => k i) (.fun_sum fun i _ => hd (k i) v)
lemma dr_smul {g : ℂ → ℂ} {x} (k : DifferentiableAt ℝ g x) (c : ℝ) (v) : dr (fun z => c • g z) v x = c • dr g v x :=
  dr_eq (k.const_smul c) ((hd k v).const_smul c)
def Pk (κ : ℝ → ℝ) (C : ℝ) : Prop := (∀ r, 0 ≤ κ r) ∧ ∀ N (X : Cfg N) x, ∑ j, wt X j * κ ‖X j - x‖ ≤ C
lemma Pk.nn {κ C} (h : Pk κ C) : 0 ≤ C := by simpa using h.2 0 0 0
lemma Pk.le {κ C} (h : Pk κ C) (X : Cfg N) (s x) : ∑ j ∈ s, wt X j * κ ‖X j - x‖ ≤ C :=
  (sum_le_univ_sum_of_nonneg fun _ => mul_nonneg (wt_nn _ _) (h.1 _)).trans (h.2 _ _ _)
lemma pk_gs {s} (h : 0 < s) : Pk (gs s) (pack s) := by
  refine ⟨fun _ => (gs_pos _ _).le, fun N X x => ?_⟩
  --> N : ℕ;  X : Cfg N;  x : ℂ  ⊢ ∑ j, wt X j * gs s ‖X j - x‖ ≤ pack s
  have one (z : ℂ) : ∑ j with ‖z - X j‖ < 0.46, wt X j ≤ 1 := by
    set T := univ.filter fun j => ‖z - X j‖ < 0.46
    --> ⊢ ∑ j ∈ T, wt X j ≤ 1
    refine (sum_le_card_nsmul T _ ((1 / 2) ^ (#T - 1)) fun j e => ?_).trans ?_
    --> j : Fin N;  e : j ∈ T  ⊢ wt X j ≤ (1 / 2) ^ (#T - 1)
    · rw [← card_erase_of_mem e, ← prod_const]
      --> ⊢ wt X j ≤ ∏ _x ∈ T.erase j, 1 / 2
      refine (prod_le_prod_of_subset_of_le_one (erase_subset_erase j (subset_univ T)) (fun _ _ => chi_nn _) fun _ _ _ => chi_le _).trans (prod_le_prod (fun _ _ => chi_nn _) fun k f => ?_)
      --> k : Fin N;  f : k ∈ T.erase j  ⊢ chi ‖X k - X j‖ ≤ 1 / 2
      refine (chi_mono (b := 0.92) ?_).trans (by norm_num [chi])
      --> ⊢ ‖X k - X j‖ ≤ 0.92
      linarith [(mem_filter.1 e).2, (mem_filter.1 (mem_of_mem_erase f)).2, norm_sub_le_norm_sub_add_norm_sub (X k) z (X j), norm_sub_rev z (X k)]
    --> ⊢ #T • (1 / 2) ^ (#T - 1) ≤ 1
    · have := Nat.lt_two_pow_self (n := #T - 1)
      --> this : #T - 1 < 2 ^ (#T - 1)
      rw [nsmul_eq_mul, one_div_pow, mul_one_div, div_le_one (by positivity)]; norm_cast; /-> ⊢ #T ≤ 2 ^ (#T - 1) -/ omega
  have ig (y : ℂ) := (gs_ig h x).indicator (measurableSet_ball (x := y) (ε := 0.46))
  --> ig : ∀ (y : ℂ), Integrable ((Metric.ball y 0.46).indicator fun z => gs s ‖z - x‖) volume
  have a := (HI.sum univ fun j _ => (HI.mk (ig (X j)) rfl).mul (wt X j)).le ⟨gs_ig h x, gs_int h x⟩ fun z => by
    --> z : ℂ  ⊢ ∑ i, wt X i * (Metric.ball (X i) 0.46).indicator (fun z => gs s ‖z - x‖) z ≤ gs s ‖z - x‖
    simpa [sum_filter, sum_mul, Set.indicator, dist_eq_norm] using mul_le_mul_of_nonneg_right (one z) (gs_pos s ‖z - x‖).le
  --> a : ∑ i, wt X i * ∫ (x_1 : ℂ), (Metric.ball (X i) 0.46).indicator (fun z => gs s ‖z - x‖) x_1 ≤ π * s
  have b (y : ℂ) := HI.le ⟨(integrableOn_const (C := 2 * gs s 0.46 * gs s ‖y - x‖) (measure_ball_lt_top (x := (0 : ℂ)) (r := 0.46)).ne).integrable_indicator measurableSet_ball, integral_indicator_const _ measurableSet_ball⟩
    (HI.add ⟨(ig y).comp_add_left y, integral_add_left_eq_self _ y⟩ ⟨(ig y).comp_sub_left y, integral_sub_left_eq_self _ _ y⟩) fun u => by
      --> y u : ℂ
      --> ⊢ (Metric.ball 0 0.46).indicator (fun x_1 => 2 * gs s 0.46 * gs s ‖y - x‖) u ≤ (Metric.ball y 0.46).indicator (fun z => gs s ‖z - x‖) (y + u) + (Metric.ball y 0.46).indicator (fun z => gs s ‖z - x‖) (y - u)
      simp only [Set.indicator, mem_ball_iff_norm, sub_zero, add_sub_cancel_left, sub_sub_cancel_left, norm_neg]
      --> ⊢ (if ‖u‖ < 0.46 then 2 * gs s 0.46 * gs s ‖y - x‖ else 0) ≤ (if ‖u‖ < 0.46 then gs s ‖y + u - x‖ else 0) + if ‖u‖ < 0.46 then gs s ‖y - u - x‖ else 0
      split_ifs with e; swap; /-> e : ¬‖u‖ < 0.46  ⊢ 0 ≤ 0 + 0 -/ simp
      --> e : ‖u‖ < 0.46  ⊢ 2 * gs s 0.46 * gs s ‖y - x‖ ≤ gs s ‖y + u - x‖ + gs s ‖y - u - x‖
      trans 2 * gs s ‖u‖ * gs s ‖y - x‖
      --> ⊢ 2 * gs s 0.46 * gs s ‖y - x‖ ≤ 2 * gs s ‖u‖ * gs s ‖y - x‖
      · unfold gs; /-> ⊢ 2 * rexp (-0.46 ^ 2 / s) * rexp (-‖y - x‖ ^ 2 / s) ≤ 2 * rexp (-‖u‖ ^ 2 / s) * rexp (-‖y - x‖ ^ 2 / s) -/ gcongr
      --> ⊢ 2 * gs s ‖u‖ * gs s ‖y - x‖ ≤ gs s ‖y + u - x‖ + gs s ‖y - u - x‖
      rw [mul_assoc]; refine two_mul_le_add_of_sq_le_mul (gs_pos _ _).le (gs_pos _ _).le (le_of_eq ?_)
      --> ⊢ (gs s ‖u‖ * gs s ‖y - x‖) ^ 2 = gs s ‖y + u - x‖ * gs s ‖y - u - x‖
      rw [sq]; simp only [gs, ← Real.exp_add]; cs; congr 1; /-> ⊢ -(u.re ^ 2 + u.im ^ 2) / s + -((y.re - x.re) ^ 2 + (y.im - x.im) ^ 2) / s + (-(u.re ^ 2 + u.im ^ 2) / s + -((y.re - x.re) ^ 2 + (y.im - x.im) ^ 2) / s) = -((y.re + u.re - x.re) ^ 2 + (y.im + u.im - x.im) ^ 2) / s + -((y.re - u.re - x.re) ^ 2 + (y.im - u.im - x.im) ^ 2) / s -/ ring
  --> b : ∀ (y : ℂ), volume.real (Metric.ball 0 0.46) • (2 * gs s 0.46 * gs s ‖y - x‖) ≤ ∫ (x_1 : ℂ), (Metric.ball y 0.46).indicator (fun z => gs s ‖z - x‖) x_1 ∂volume + ∫ (x_1 : ℂ), (Metric.ball y 0.46).indicator (fun z => gs s ‖z - x‖) x_1 ∂volume
  have v : volume.real (Metric.ball (0 : ℂ) 0.46) = 0.2116 * π := by norm_num [Measure.real]
  have g := gs_pos s 0.46
  --> g : 0 < gs s 0.46
  change _ ≤ _ / gs s 0.46
  --> ⊢ ∑ j, wt X j * gs s ‖X j - x‖ ≤ s / 0.2116 / gs s 0.46
  rw [le_div_iff₀ g, le_div_iff₀ (by norm_num)]
  --> ⊢ (∑ j, wt X j * gs s ‖X j - x‖) * gs s 0.46 * 0.2116 ≤ s
  refine le_of_mul_le_mul_left (le_trans ?_ a) Real.pi_pos
  --> ⊢ π * (… * 0.2116) ≤ ∑ i, wt X i * ∫ (x_1 : ℂ), (Metric.ball (X i) 0.46).indicator (fun z => gs s ‖z - x‖) x_1
  simp only [sum_mul, mul_sum]; refine sum_le_sum fun j _ => ?_
  --> j : Fin N;  x✝ : j ∈ univ
  --> ⊢ π * (wt X j * gs s ‖X j - x‖ * gs s 0.46 * 0.2116) ≤ wt X j * ∫ (x_1 : ℂ), (Metric.ball (X j) 0.46).indicator (fun z => gs s ‖z - x‖) x_1
  have := mul_le_mul_of_nonneg_left (b (X j)) (wt_nn X j)
  --> this : wt X j * volume.real (Metric.ball 0 0.46) • (2 * gs s 0.46 * gs s ‖X j - x‖) ≤ wt X j * (∫ (x_1 : ℂ), (Metric.ball (X j) 0.46).indicator (fun z => gs s ‖z - x‖) x_1 ∂volume + ∫ (x_1 : ℂ), (Metric.ball (X j) 0.46).indicator (fun z => gs s ‖z - x‖) x_1 ∂volume)
  rw [v, smul_eq_mul] at this; /-> this : wt X j * (0.2116 * π * (2 * gs s 0.46 * gs s ‖X j - x‖)) ≤ … -/ linarith
lemma pk_sum (n) {c s : ℕ → ℝ} (h : ∀ i < n, 0 ≤ c i) (k : ∀ i, 0 < s i) :
    Pk (fun r => ∑ i ∈ range n, c i * gs (s i) r) (∑ i ∈ range n, c i * pack (s i)) := by
  refine ⟨fun r => sum_nonneg fun i e => mul_nonneg (h i (mem_range.1 e)) (gs_pos _ _).le, fun N X x => ?_⟩
  --> N : ℕ;  X : Cfg N;  x : ℂ
  --> ⊢ ∑ j, wt X j * (fun r => ∑ i ∈ range n, c i * gs (s i) r) ‖X j - x‖ ≤ ∑ i ∈ range n, c i * pack (s i)
  simp only [mul_sum]; rw [sum_comm]; refine sum_le_sum fun i e => ?_
  --> i : ℕ;  e : i ∈ range n  ⊢ ∑ x_1, wt X x_1 * (c i * gs (s i) ‖X x_1 - x‖) ≤ c i * pack (s i)
  simpa only [mul_sum, mul_left_comm (c i)] using mul_le_mul_of_nonneg_left ((pk_gs (k i)).2 N X x) (h i (mem_range.1 e))
lemma field {f : ℂ → ℂ → ℂ} {κ C} (c : ∀ p : ℂ × ℂ, p.2 - p.1 ≠ 0 → ContDiffAt ℝ 1 (fun p : ℂ × ℂ => f p.1 p.2) p)
    (pk : Pk κ C) (b : ∀ x y, 0.7 < ‖y - x‖ → ‖f x y‖ ≤ κ ‖y - x‖) (i : Fin N) :
    ∃ G : Cfg N → ℂ, ContDiff ℝ 1 G ∧ (∀ X, G X = wt X i • ∑ j ∈ univ.erase i, wt X j • f (X i) (X j)) ∧
      ∀ X, ∑ j ∈ univ.erase i, (wt X i * wt X j * dv (f · (X j)) (X i) - dchi ‖X j - X i‖ ‖X j - X i‖ * (C + κ ‖X j - X i‖)) ≤ dv (fun z => G (update X i z)) (X i) := by
  have c2 := cd_cut (z := fun p : ℂ × ℂ => p.2 - p.1) (by fun_prop) c
  --> c2 : ContDiff ℝ 1 fun x => chi ‖x.2 - x.1‖ • f x.1 x.2
  have cm (s j) : ContDiff ℝ 1 fun X : Cfg N => mw X s (X j) := contDiff_prod fun k _ => cd_chin (by fun_prop)
  let F (X : Cfg N) (x : ℂ) := ∑ j ∈ univ.erase i, mw X ((univ.erase j).erase i) (X j) • chi ‖X j - x‖ • f x (X j)
  have e (X) : F X (X i) = ∑ j ∈ univ.erase i, wt X j • f (X i) (X j) := sum_congr rfl fun j h => by
    --> X : Cfg N;  j : Fin N;  h : j ∈ univ.erase i
    --> ⊢ mw X ((univ.erase j).erase i) (X j) • chi ‖X j - X i‖ • f (X i) (X j) = wt X j • f (X i) (X j)
    rw [wt_eq X (ne_of_mem_erase h), smul_smul, mul_comm]
  have cF : ContDiff ℝ 1 fun X => F X (X i) := ContDiff.sum fun j _ => by
    --> j : Fin N;  x✝ : j ∈ univ.erase i
    --> ⊢ ContDiff ℝ 1 fun x => mw x ((univ.erase j).erase i) (x j) • chi ‖x j - x i‖ • f (x i) (x j)
    have := c2.comp (f := fun X : Cfg N => (X i, X j)) (by fun_prop)
    --> this : ContDiff ℝ 1 ((fun x => chi ‖x.2 - x.1‖ • f x.1 x.2) ∘ fun X => (X i, X j))
    simp only [Function.comp_def] at this
    --> this : ContDiff ℝ 1 fun x => chi ‖x j - x i‖ • f (x i) (x j)
    exact (cm ((univ.erase j).erase i) j).fun_smul this
  refine ⟨fun X => wt X i • F X (X i), (cm (univ.erase i) i).fun_smul cF, fun X => by simp only [e], fun X => ?_⟩
  --> X : Cfg N  ⊢ … ≤ dv (fun z => (fun X => wt X i • F X (X i)) (update X i z)) (X i)
  have u (s z x) (h : i ∉ s) : mw (update X i z) s x = mw X s x := prod_congr rfl fun k e => by rw [Function.update_of_ne (ne_of_mem_of_not_mem e h)]
  have u2 (z x) : F (update X i z) x = F X x := sum_congr rfl fun j h => by rw [Function.update_of_ne (ne_of_mem_erase h), u _ _ _ (by simp)]
  have u3 (z) : wt (update X i z) i = mw X (univ.erase i) z := by simp [wt, u]
  simp only [u2, u3, Function.update_self]
  --> ⊢ … ≤ dv (fun z => mw X (univ.erase i) z • F X z) (X i)
  have d (j) : DifferentiableAt ℝ (fun x => chi ‖X j - x‖ • f x (X j)) (X i) := (c2.comp (f := fun x => (x, X j)) (by fun_prop)).differentiable one_ne_zero _
  have n : ‖F X (X i)‖ ≤ C := by
    grw [e, norm_sum_le, ← pk.le X (univ.erase i) (X i)]; refine sum_le_sum fun j h => ?_
    --> j : Fin N;  h : j ∈ univ.erase i  ⊢ ‖wt X j • f (X i) (X j)‖ ≤ wt X j * κ ‖X j - X i‖
    by_cases z : wt X j = 0; /-> z : wt X j = 0 -/ simp [z]
    --> z : ¬wt X j = 0
    have := wt_nn X j
    --> this : 0 ≤ wt X j
    grw [norm_smul, Real.norm_of_nonneg this, b _ _ (wt_sep X (ne_of_mem_erase h) z)]
  have d2 (j) := (d j).fun_const_smul (mw X ((univ.erase j).erase i) (X j))
  --> d2 : ∀ (j : Fin N), DifferentiableAt ℝ (fun i_1 => mw X ((univ.erase j).erase i) (X j) • chi ‖X j - i_1‖ • f i_1 (X j)) (X i)
  have s : dv (F X) (X i) = ∑ j ∈ univ.erase i, mw X ((univ.erase j).erase i) (X j) * dv (fun x => chi ‖X j - x‖ • f x (X j)) (X i) := by
    simp only [dv, F, dr_sum _ d2, dr_smul (d _), Complex.re_sum, Complex.im_sum, ← sum_add_distrib, mul_add]; /-> ⊢ ∑ x ∈ univ.erase i, ((mw X ((univ.erase x).erase i) (X x) • dr (fun x_1 => chi ‖X x - x_1‖ • f x_1 (X x)) 1 (X i)).re + (mw X ((univ.erase x).erase i) (X x) • dr (fun x_1 => chi ‖X x - x_1‖ • f x_1 (X x)) I (X i)).im) = ∑ j ∈ univ.erase i, (mw X ((univ.erase j).erase i) (X j) * (dr … 1 (X i)).re + mw X ((univ.erase j).erase i) (X j) * (dr (fun x => chi ‖X j - x‖ • f x (X j)) I (X i)).im) -/ cs
  have := pk.nn
  --> this : 0 ≤ C
  grw [← dv_mul (g := F X) (da_mw _ _ _) (.fun_sum fun j _ => d2 j), n, gd_mw, s, mul_sum, sum_mul, ← sum_sub_distrib, ← wt]
  --> ⊢ … ≤ ∑ x ∈ univ.erase i, (wt X i * (mw X ((univ.erase x).erase i) (X x) * dv (fun x_1 => chi ‖X x - x_1‖ • f x_1 (X x)) (X i)) - dchi ‖X x - X i‖ ‖X x - X i‖ * C)
  refine sum_le_sum fun j h => ?_
  --> j : Fin N;  h : j ∈ univ.erase i
  --> ⊢ … - … ≤ wt X i * (mw X ((univ.erase j).erase i) (X j) * dv (fun x => chi ‖X j - x‖ • f x (X j)) (X i)) - dchi ‖X j - X i‖ ‖X j - X i‖ * C
  have w0 := wt_nn X i; have m0 := mw_nn X ((univ.erase j).erase i) (X j); have d0 := dchi_nn ‖X j - X i‖ ‖X j - X i‖
  --> w0 : 0 ≤ wt X i;  m0 : 0 ≤ mw X ((univ.erase j).erase i) (X j);  d0 : 0 ≤ dchi ‖X j - X i‖ ‖X j - X i‖
  have k : chi ‖X j - X i‖ * dv (f · (X j)) (X i) - dchi ‖X j - X i‖ ‖X j - X i‖ * κ ‖X j - X i‖ ≤ dv (fun x => chi ‖X j - x‖ • f x (X j)) (X i) ∨ wt X i = 0 := by
    refine or_iff_not_imp_right.2 fun z => ?_
    --> z : ¬wt X i = 0
    --> ⊢ chi ‖X j - X i‖ * dv (fun x => f x (X j)) (X i) - dchi ‖X j - X i‖ ‖X j - X i‖ * κ ‖X j - X i‖ ≤ dv (fun x => chi ‖X j - x‖ • f x (X j)) (X i)
    have r := wt_sep X (ne_of_mem_erase h).symm z; rw [norm_sub_rev] at r
    --> r : 0.7 < ‖X j - X i‖
    grw [← dv_mul (g := (f · (X j))) (da_chi _ _) ((ContDiffAt.comp (f := fun x => (x, X j)) (X i) (c (X i, X j) (norm_pos_iff.1 (by dsimp only; linarith))) (by fun_prop)).differentiableAt one_ne_zero), gd_chi, b _ _ r]
  have k0 := mul_nonneg d0 (pk.1 ‖X j - X i‖)
  --> k0 : 0 ≤ dchi ‖X j - X i‖ ‖X j - X i‖ * κ ‖X j - X i‖
  rcases k with k | k
  --> k : chi ‖X j - X i‖ * dv (fun x => f x (X j)) (X i) - dchi ‖X j - X i‖ ‖X j - X i‖ * κ ‖X j - X i‖ ≤ dv (fun x => chi ‖X j - x‖ • f x (X j)) (X i)
  · grw [← k, wt_eq X (ne_of_mem_erase h)]
    --> ⊢ wt X i * (chi ‖X j - X i‖ * mw X ((univ.erase j).erase i) (X j)) * dv (fun x => f x (X j)) (X i) - … ≤ wt X i * (mw X ((univ.erase j).erase i) (X j) * (chi ‖X j - X i‖ * dv (fun x => f x (X j)) (X i) - dchi ‖X j - X i‖ ‖X j - X i‖ * κ ‖X j - X i‖)) - dchi ‖X j - X i‖ ‖X j - X i‖ * C
    nlinarith only [k0, mul_le_one₀ (wt_le X i) m0 (mw_le _ _ _)]
  --> k : wt X i = 0
  · rw [k]; /-> ⊢ 0 * wt X j * dv (fun x => f x (X j)) (X i) - … ≤ 0 * … - dchi ‖X j - X i‖ ‖X j - X i‖ * C -/ linarith
lemma triples {K : ℂ → ℂ → ℝ} {A : ℝ → ℝ → ℝ} {C : ℝ → ℝ} (sy : ∀ a b, K a b = K b a) (nn : ∀ a, 0 ≤ K a a) (pk : ∀ r, 0.7 < r → Pk (A r) (C r))
    (h : ∀ x y z, 0.7 < ‖y - x‖ → 0.7 < ‖z - x‖ → 0.7 < ‖z - y‖ → let T (a b) := K a b - A ‖a‖ ‖b‖ - A ‖b‖ ‖a‖
      T (y - x) (z - x) + T (x - y) (z - y) + T (x - z) (y - z) ≤ 0) (X : Cfg N) :
    S2 (fun i j => ∑ k ∈ univ.erase i, wt X i * wt X j * wt X k * K (X j - X i) (X k - X i)) ≤
      S2 fun i j => wt X i * wt X j * (K (X j - X i) (X j - X i) + 2 * C ‖X j - X i‖) := by
  let t (i j k) := if j ≠ i then if k ≠ j ∧ k ≠ i then wt X i * wt X j * wt X k * (K (X j - X i) (X k - X i) - 2 * A ‖X j - X i‖ ‖X k - X i‖) else 0 else 0
  have a : ∑ i, ∑ j, ∑ k, ((t i j k + t i k j) + (t j i k + t k i j) + (t j k i + t k j i)) ≤ 0 := by
    refine sum_nonpos fun i _ => sum_nonpos fun j _ => sum_nonpos fun k _ => ?_
    --> i : Fin N;  x✝² : i ∈ univ;  j : Fin N;  x✝¹ : j ∈ univ;  k : Fin N;  x✝ : k ∈ univ
    --> ⊢ t i j k + t i k j + (t j i k + t k i j) + (t j k i + t k j i) ≤ 0
    by_cases a : j = i; /-> a : j = i -/ simp [t, a]
    --> a : ¬j = i
    by_cases b : k = i; /-> b : k = i -/ simp [t, b]
    --> b : ¬k = i
    by_cases c : k = j; /-> c : k = j -/ simp [t, c]
    --> c : ¬k = j
    by_cases d : wt X j = 0; /-> d : wt X j = 0 -/ simp [t, d]
    --> d : ¬wt X j = 0
    by_cases e : wt X k = 0; /-> e : wt X k = 0 -/ simp [t, e]
    --> e : ¬wt X k = 0
    have := mul_nonpos_of_nonneg_of_nonpos (mul_nonneg (mul_nonneg (wt_nn X i) (wt_nn X j)) (wt_nn X k)) (h _ _ _ (wt_sep X a d) (wt_sep X b e) (wt_sep X c e))
    --> this : wt X i * wt X j * wt X k * ((fun a b => K a b - A ‖a‖ ‖b‖ - A ‖b‖ ‖a‖) (X j - X i) (X k - X i) + (fun a b => K a b - A ‖a‖ ‖b‖ - A ‖b‖ ‖a‖) (X i - X j) (X k - X j) + (fun a b => K a b - A ‖a‖ ‖b‖ - A ‖b‖ ‖a‖) (X i - X k) (X j - X k)) ≤ 0
    simp [t, a, b, c, Ne.symm a, Ne.symm b, Ne.symm c]
    rw [sy (X k - X i), sy (X k - X j), sy (X j - X k)]; linarith
  have b (t : Fin N → Fin N → Fin N → ℝ) : ∑ i, ∑ j, ∑ k, t i j k = ∑ i, ∑ j, ∑ k, t j i k ∧ ∑ i, ∑ j, ∑ k, t i j k = ∑ i, ∑ j, ∑ k, t i k j := ⟨sum_comm, sum_congr rfl fun _ _ => sum_comm⟩
  simp only [sum_add_distrib] at a
  --> a : ∑ x, ∑ x_1, ∑ x_2, t x x_1 x_2 + ∑ x, ∑ x_1, ∑ x_2, t x x_2 x_1 + (∑ x, ∑ x_1, ∑ x_2, t x_1 x x_2 + ∑ x, ∑ x_1, ∑ x_2, t x_2 x x_1) + (∑ x, ∑ x_1, ∑ x_2, t x_1 x_2 x + ∑ x, ∑ x_1, ∑ x_2, t x_2 x_1 x) ≤ 0
  have c : S2 (fun i j => ∑ k, t i j k) ≤ 0 := by
    rw [S2_eq, show ∑ i, ∑ k, t i i k = 0 by simp [t]]
    --> ⊢ ∑ i, ∑ j, ∑ k, t i j k - 0 ≤ 0
    linarith [b t, b fun i j k => t j i k, b fun i j k => t i k j, b fun i j k => t k j i]
  rw [← sub_nonpos, ← S2_sub]; refine (S2_le fun i j n => ?_).trans c
  --> i j : Fin N;  n : j ≠ i  ⊢ … - … ≤ ∑ k, t i j k
  by_cases d : wt X j = 0; simp [t, d]
  --> d : ¬wt X j = 0
  have := mul_le_mul_of_nonneg_left ((pk _ (wt_sep X n d)).le X ((univ.erase i).erase j) (X i)) (mul_nonneg (wt_nn X i) (wt_nn X j))
  --> this : wt X i * wt X j * ∑ j_1 ∈ (univ.erase i).erase j, wt X j_1 * A ‖X j - X i‖ ‖X j_1 - X i‖ ≤ wt X i * wt X j * C ‖X j - X i‖
  have e : ∑ k, t i j k = ∑ k ∈ (univ.erase i).erase j, (wt X i * wt X j * wt X k * K (X j - X i) (X k - X i) - 2 * wt X i * wt X j * (wt X k * A ‖X j - X i‖ ‖X k - X i‖)) := by
    simp only [t, if_pos n, ← sum_filter]; /-> ⊢ ∑ a with a ≠ j ∧ a ≠ i, wt X i * wt X j * wt X a * (K (X j - X i) (X a - X i) - 2 * A ‖X j - X i‖ ‖X a - X i‖) = … -/ exact sum_congr (by ext; simp) fun _ _ => by ring
  rw [e, sum_sub_distrib, ← mul_sum, ← add_sum_erase (univ.erase i) _ (a := j) (by simpa)]; /-> ⊢ wt X i * wt X j * wt X j * K (X j - X i) (X j - X i) + ∑ x ∈ (univ.erase i).erase j, wt X i * wt X j * wt X x * K (X j - X i) (X x - X i) - … ≤ ∑ x ∈ (univ.erase i).erase j, wt X i * wt X j * wt X x * K (X j - X i) (X x - X i) - 2 * wt X i * wt X j * ∑ i_1 ∈ (univ.erase i).erase j, wt X i_1 * A ‖X j - X i‖ ‖X i_1 - X i‖ -/ linarith only [this, mul_le_mul_of_nonneg_left (wt_le X j) (mul_nonneg (mul_nonneg (wt_nn X i) (wt_nn X j)) (nn (X j - X i)))]
lemma crowd {q a C Z} (pd : PD q) (pk : Pk a C) (h : ∀ r, -a r ≤ q r) (z : q 0 ≤ Z) (z0 : 0 ≤ Z) (X : Cfg N) :
    0 ≤ S2 fun i j => (1 - wt X i * wt X j) * q ‖X j - X i‖ + (2 * C + Z) * (1 - chi ‖X j - X i‖) := by
  have b (s x) : 1 - mw X s x ≤ ∑ k ∈ s, (1 - chi ‖X k - x‖) := by
    induction s using Finset.induction with
    --> ⊢ 1 - mw X ∅ x ≤ ∑ k ∈ ∅, (1 - chi ‖X k - x‖)
    | empty => simp [mw]
    --> pk : Pk a✝ C;  h : ∀ (r : ℝ), -a✝ r ≤ q r;  a : Fin N;  n : a ∉ s
    --> ih : 1 - mw X s x ≤ ∑ k ∈ s, (1 - chi ‖X k - x‖)
    --> ⊢ 1 - mw X (insert a s) x ≤ ∑ k ∈ insert a s, (1 - chi ‖X k - x‖)
    | insert a s n ih => rw [mw, prod_insert n, sum_insert n, ← mw]; /-> ⊢ 1 - chi ‖X a - x‖ * mw X s x ≤ 1 - chi ‖X a - x‖ + ∑ x_1 ∈ s, (1 - chi ‖X x_1 - x‖) -/ nlinarith [mw_le X s x, chi_le ‖X a - x‖]
  have n (i) := sub_nonneg.2 (wt_le X i)
  --> n : ∀ (i : Fin N), 0 ≤ 1 - wt X i
  refine (pd N X _ n).trans (le_trans ?_ (S2_le2 (f := fun i j => (1 - wt X i) * (1 - wt X j) * q ‖X j - X i‖ - 2 * (1 - wt X i) * (wt X j * a ‖X j - X i‖) + (2 * C + Z) * (1 - chi ‖X j - X i‖)) fun i j _ => ?_))
  --> ⊢ ∑ i, ∑ j, (1 - wt X i) * (1 - wt X j) * q ‖X j - X i‖ ≤ S2 fun i j => (1 - wt X i) * (1 - wt X j) * q ‖X j - X i‖ - 2 * (1 - wt X i) * (wt X j * a ‖X j - X i‖) + (2 * C + Z) * (1 - chi ‖X j - X i‖)
  · refine sum_le_sum fun i _ => ?_
    --> i : Fin N;  x✝ : i ∈ univ  ⊢ … ≤ ∑ j ∈ univ.erase i, (fun i j => …) i j
    have := pk.nn; have := n i
    --> this✝ : 0 ≤ C;  this : 0 ≤ 1 - wt X i
    rw [sum_add_distrib, sum_sub_distrib, ← mul_sum, ← mul_sum, ← add_sum_erase _ _ (mem_univ i), sub_self, norm_zero]
    --> ⊢ (1 - wt X i) * (1 - wt X i) * q 0 + ∑ x ∈ univ.erase i, (1 - wt X i) * (1 - wt X x) * q ‖X x - X i‖ ≤ ∑ x ∈ univ.erase i, (1 - wt X i) * (1 - wt X x) * q ‖X x - X i‖ - 2 * (1 - wt X i) * ∑ i_1 ∈ univ.erase i, wt X i_1 * a ‖X i_1 - X i‖ + (2 * C + Z) * ∑ i_1 ∈ univ.erase i, (1 - chi ‖X i_1 - X i‖)
    grw [← b, pk.le, z, ← wt]; /-> ⊢ (1 - wt X i) * (1 - wt X i) * Z + … ≤ … - 2 * (1 - wt X i) * C + (2 * C + Z) * (1 - wt X i) -/ nlinarith only [mul_nonneg (mul_nonneg this (wt_nn X i)) z0]
  --> i j : Fin N;  x✝ : j ≠ i
  --> ⊢ (1 - wt X i) * (1 - wt X j) * q ‖X j - X i‖ - 2 * (1 - wt X i) * (wt X j * a ‖X j - X i‖) + (2 * C + Z) * (1 - chi ‖X j - X i‖) + ((1 - wt X j) * (1 - wt X i) * q ‖X i - X j‖ - 2 * (1 - wt X j) * (wt X i * a ‖X i - X j‖) + (2 * C + Z) * (1 - chi ‖X i - X j‖)) ≤ … + ((1 - wt X j * wt X i) * q ‖X i - X j‖ + (2 * C + Z) * (1 - chi ‖X i - X j‖))
  · rw [norm_sub_rev (X i)]; /-> ⊢ … + ((1 - wt X j) * (1 - wt X i) * q ‖X j - X i‖ - 2 * (1 - wt X j) * (wt X i * a ‖X j - X i‖) + (2 * C + Z) * (1 - chi ‖X j - X i‖)) ≤ … + ((1 - wt X j * wt X i) * q ‖X j - X i‖ + (2 * C + Z) * (1 - chi ‖X j - X i‖)) -/ nlinarith only [h ‖X j - X i‖, add_nonneg (mul_nonneg (n i) (wt_nn X j)) (mul_nonneg (n j) (wt_nn X i))]
lemma dot_sum {ι} (s : Finset ι) (a) (f : ι → ℂ) : dot a (∑ i ∈ s, f i) = ∑ i ∈ s, dot a (f i) := by
  simp [dot, mul_sum, sum_add_distrib]
lemma dot_smul (a b) (c : ℝ) : dot a (c • b) = c * dot a b := by cs; /-> ⊢ a.re * (c * b.re) + a.im * (c * b.im) = c * (a.re * b.re + a.im * b.im) -/ ring
lemma dot_comm (a b) : dot a b = dot b a := by cs; ring
lemma site (s : Finset (Fin N)) (B : ℂ) (S : Fin N → ℂ) (m : Fin N → ℝ) {c : ℝ} (u : ℝ) (h : 0 ≤ c) (k : c ≤ 1) :
    0 ≤ ‖B‖ ^ 2 + ∑ j ∈ s, (2 * u * (c * (m j * (B * S j).re)) + u ^ 2 * ∑ k ∈ s, c * m j * m k * dot (S j) (S k)) := by
  have := sub_nonneg.2 k
  --> this : 0 ≤ 1 - c
  have (T : ℂ) : 0 ≤ ‖B‖ ^ 2 + dot ((2 * u * c) • conj B + (u ^ 2 * c) • T) T :=
    le_of_le_of_eq (b := (1 - c) * ‖B‖ ^ 2 + c * ‖conj B + u • T‖ ^ 2) (by positivity) (by cs; /-> T : ℂ  ⊢ (1 - c) * (B.re ^ 2 + B.im ^ 2) + c * ((B.re + u * T.re) ^ 2 + (-B.im + u * T.im) ^ 2) = B.re ^ 2 + B.im ^ 2 + ((2 * u * c * B.re + u ^ 2 * c * T.re) * T.re + (2 * u * c * -B.im + u ^ 2 * c * T.im) * T.im) -/ ring)
  refine (this (∑ j ∈ s, m j • S j)).trans_eq ?_
  --> ⊢ ‖B‖ ^ 2 + dot ((2 * u * c) • (starRingEnd ℂ) B + (u ^ 2 * c) • ∑ j ∈ s, m j • S j) (∑ j ∈ s, m j • S j) = …
  rw [dot_sum]; congr! 2 with j
  --> j : Fin N;  a✝ : j ∈ s  ⊢ dot … (m j • S j) = 2 * u * (c * (m j * (B * S j).re)) + …
  simp only [mul_assoc (c * m j), ← mul_sum, ← dot_smul (S j), ← dot_sum, ← smul_sum]; cs; /-> ⊢ (2 * u * c * B.re + u ^ 2 * c * (∑ j ∈ s, m j • S j).re) * (m j * (S j).re) + (2 * u * c * -B.im + u ^ 2 * c * (∑ j ∈ s, m j • S j).im) * (m j * (S j).im) = 2 * u * (c * (m j * (B.re * (S j).re - B.im * (S j).im))) + ((S j).re * (u ^ 2 * (c * m j * (∑ j ∈ s, m j • S j).re)) + (S j).im * (u ^ 2 * (c * m j * (∑ j ∈ s, m j • S j).im))) -/ ring
theorem cert {O : Ob} (ok : Ok O) {ι : Type} (s : Finset ι) (S a b c : ι → ℂ → ℂ) {A : ℂ → ℂ} {f : ℂ → ℂ → ℂ} {Q : ℂ → ℂ → ℝ} {Qd : ℂ → ℝ}
    {κ q q2 att CA : ℝ → ℝ} {Al : ℝ → ℝ → ℝ} {Cf Ca Z : ℝ} (cA : ContDiff ℝ 1 A)
    (ef : ∀ x y, f x y = ∑ ν ∈ s, (b ν x * S ν (y - x) + conj (c ν x * S ν (y - x))))
    (cf : ∀ p : ℂ × ℂ, p.2 - p.1 ≠ 0 → ContDiffAt ℝ 1 (fun p : ℂ × ℂ => f p.1 p.2) p)
    (pf : Pk κ Cf) (bf : ∀ x y, 0.7 < ‖y - x‖ → ‖f x y‖ ≤ κ ‖y - x‖) (pq : PD q) (p2 : PD q2) (pa : Pk att Ca)
    (qa : ∀ r, -att r ≤ q2 r) (z : q2 0 ≤ Z) (z0 : 0 ≤ Z) (pA : ∀ r, 0.7 < r → Pk (Al r) (CA r))
    (hQ : ∀ N (X : Cfg N) (m : Fin N → ℝ), 0 ≤ ∑ i, ∑ j, m i * m j * Q (X i) (X j)) (hd' : ∀ x, Q x x ≤ Qd x) (sQ : ∀ x y, Q x y = Q y x)
    (h1 : ∀ x w (u : ℝ), ∑ ν ∈ s, ‖a ν x * u + b ν x * conj w + c ν x * w‖ ^ 2 + (Qd x + q 0) / 2 * u ^ 2 ≤ O.1 (x, w, u) + 2 * u * dot w (A x) + dv A x * u ^ 2)
    (h3 : ∀ x y z, 0.7 < ‖y - x‖ → 0.7 < ‖z - x‖ → 0.7 < ‖z - y‖ → let T (a b) := ∑ ν ∈ s, dot (S ν a) (S ν b) - Al ‖a‖ ‖b‖ - Al ‖b‖ ‖a‖
      T (y - x) (z - x) + T (x - y) (z - y) + T (x - z) (y - z) ≤ 0)
    (h2 : ∀ x y, let r := ‖y - x‖
      let W := O.2 (x, y) - q r - 2 * dchi r r * (Cf + κ r) - (2 * Ca + Z) * (1 - chi r)
      let L (x y) := dv (f · y) x - 2 * ∑ ν ∈ s, (a ν x * S ν (y - x)).re - ∑ ν ∈ s, dot (S ν (y - x)) (S ν (y - x))
      q2 r ≤ W ∧ (0.7 < r → Q x y + 4 * CA r ≤ W + L x y + L y x)) : Pos O := by
  intro N ψ n
  --> N : ℕ;  ψ : Cfg N → ℝ;  n : Nice ψ  ⊢ 0 ≤ Ev ψ O
  choose G g1 g2 g3 using field (N := N) cf pf bf
  --> G : Fin N → Cfg N → ℂ;  g1 : ∀ (i : Fin N), ContDiff ℝ 1 (G i)
  --> g2 : ∀ (i : Fin N) (X : Cfg N), G i X = wt X i • ∑ j ∈ univ.erase i, wt X j • f (X i) (X j)
  --> g3 : ∀ (i : Fin N) (X : Cfg N), ∑ j ∈ univ.erase i, (wt X i * wt X j * dv (fun x => f x (X j)) (X i) - dchi ‖X j - X i‖ ‖X j - X i‖ * (Cf + κ ‖X j - X i‖)) ≤ dv (fun z => G i (update X i z)) (X i)
  refine pos_field n ok (fun i X => A (X i) + G i X) (fun i => (cA.comp (contDiff_apply _ _ i)).add (g1 i)) fun X w u => ?_
  --> X w : Cfg N;  u : ℝ
  --> ⊢ 0 ≤ den O X w u + ∑ i, (2 * u * dot (w i) (A (X i) + G i X) + dv (fun z => A (update X i z i) + G i (update X i z)) (X i) * u ^ 2)
  have t := triples (K := fun a b => ∑ ν ∈ s, dot (S ν a) (S ν b)) (fun _ _ => by simp only [dot_comm]) (fun _ => sum_nonneg fun _ _ => Complex.normSq_nonneg _) pA h3 X
  --> t : (S2 fun i j => ∑ k ∈ univ.erase i, wt X i * wt X j * wt X k * ∑ ν ∈ s, dot (S ν (X j - X i)) (S ν (X k - X i))) ≤ S2 fun i j => wt X i * wt X j * (∑ ν ∈ s, dot (S ν (X j - X i)) (S ν (X j - X i)) + 2 * CA ‖X j - X i‖)
  let e1 (i j) := ∑ k ∈ univ.erase i, wt X i * wt X j * wt X k * ∑ ν ∈ s, dot (S ν (X j - X i)) (S ν (X k - X i))
  let e2 (i j) := wt X i * wt X j * dv (f · (X j)) (X i) - dchi ‖X j - X i‖ ‖X j - X i‖ * (Cf + κ ‖X j - X i‖)
  let e3 (i j) := wt X i * wt X j * ∑ ν ∈ s, (a ν (X i) * S ν (X j - X i)).re
  let e4 (i j) := wt X i * wt X j * Q (X i) (X j) + q ‖X j - X i‖
  set e5 := fun i j => wt X i * wt X j * (∑ ν ∈ s, dot (S ν (X j - X i)) (S ν (X j - X i)) + 2 * CA ‖X j - X i‖)
  have k1 : 0 ≤ S2 e4 + ∑ i, (Qd (X i) + q 0) := by
    have k : ∑ i, e4 i i ≤ ∑ i, (Qd (X i) + q 0) := sum_le_sum fun i _ => by
      --> i : Fin N;  x✝ : i ∈ univ  ⊢ e4 i i ≤ Qd (X i) + q 0
      have : 0 ≤ Q (X i) (X i) := by simpa using hQ 1 (fun _ => X i) 1
      simp only [e4]; grw [mul_le_one₀ (wt_le X i) (wt_nn X i) (wt_le X i), hd']; /-> ⊢ 1 * Qd (X i) + q ‖X i - X i‖ ≤ Qd (X i) + q 0 -/ simp
    have := pq N X 1 (by simp)
    --> this : 0 ≤ ∑ i, ∑ j, 1 i * 1 j * q ‖X j - X i‖
    grw [← k, S2_eq]; simp only [e4, sub_add_cancel, Pi.one_apply, one_mul] at this ⊢; simp only [sum_add_distrib]; /-> this : 0 ≤ ∑ x, ∑ x_1, q ‖X x_1 - X x‖  ⊢ 0 ≤ ∑ x, ∑ x_1, wt X x * wt X x_1 * Q (X x) (X x_1) + ∑ x, ∑ x_1, q ‖X x_1 - X x‖ -/ linarith [hQ N X (wt X)]
  have k2 := (crowd p2 pa qa z z0 X).trans (S2_le2 (g := fun i j => O.2 (X i, X j) - e4 i j + 2 * e2 i j - 4 * e3 i j - 2 * e5 i j) fun i j n => by
    --> i j : Fin N;  n : j ≠ i
    --> ⊢ (1 - wt X i * wt X j) * q2 ‖X j - X i‖ + (2 * Ca + Z) * (1 - chi ‖X j - X i‖) + ((1 - wt X j * wt X i) * q2 ‖X i - X j‖ + (2 * Ca + Z) * (1 - chi ‖X i - X j‖)) ≤ O.2 (X i, X j) - e4 i j + 2 * e2 i j - 4 * e3 i j - 2 * e5 i j + (O.2 (X j, X i) - e4 j i + 2 * e2 j i - 4 * e3 j i - 2 * e5 j i)
    obtain ⟨a1, a2⟩ := h2 (X i) (X j)
    --> a1 : q2 ‖X j - X i‖ ≤ O.2 (X i, X j) - q ‖X j - X i‖ - 2 * dchi ‖X j - X i‖ ‖X j - X i‖ * (Cf + κ ‖X j - X i‖) - (2 * Ca + Z) * (1 - chi ‖X j - X i‖)
    obtain ⟨b1, b2⟩ := h2 (X j) (X i)
    --> b1 : q2 ‖X i - X j‖ ≤ O.2 (X j, X i) - q ‖X i - X j‖ - 2 * dchi ‖X i - X j‖ ‖X i - X j‖ * (Cf + κ ‖X i - X j‖) - (2 * Ca + Z) * (1 - chi ‖X i - X j‖)
    simp only [e2, e3, e4, e5, norm_sub_rev (X i), sQ (X j)] at a1 a2 b1 b2 ⊢
    --> b1 : q2 ‖X j - X i‖ ≤ O.2 (X j, X i) - q ‖X j - X i‖ - 2 * dchi ‖X j - X i‖ ‖X j - X i‖ * (Cf + κ ‖X j - X i‖) - (2 * Ca + Z) * (1 - chi ‖X j - X i‖)
    --> ⊢ (long)
    by_cases d : wt X j = 0
    --> d : wt X j = 0  ⊢ (long)
    · rw [d]; linarith only [a1, b1]
    --> d : ¬wt X j = 0  ⊢ (long)
    have r := wt_sep X n d
    --> r : 0.7 < ‖X j - X i‖  ⊢ (long)
    linarith only [mul_le_mul_of_nonneg_left (add_le_add (a2 r) (b2 r)) (mul_nonneg (wt_nn X i) (wt_nn X j)),
      mul_le_mul_of_nonneg_left (add_le_add a1 b1) (sub_nonneg.2 (mul_le_one₀ (wt_le X i) (wt_nn X j) (wt_le X j)))])
  --> k2 : 0 ≤ S2 fun i j => O.2 (X i, X j) - e4 i j + 2 * e2 i j - 4 * e3 i j - 2 * e5 i j
  rw [S2_sub, S2_sub, S2_add, S2_sub, S2_mul, S2_mul, S2_mul] at k2
  --> k2 : 0 ≤ (S2 fun i j => O.2 (X i, X j)) - S2 e4 + 2 * S2 e2 - 4 * S2 e3 - 2 * S2 e5
  have k3 (i) : u ^ 2 * (∑ j ∈ univ.erase i, e2 i j - ∑ j ∈ univ.erase i, (e1 i j + 2 * e3 i j) + (Qd (X i) + q 0) / 2) ≤
      O.1 (X i, w i, u) + (2 * u * dot (w i) (A (X i) + G i X) + dv (fun z => A (update X i z i) + G i (update X i z)) (X i) * u ^ 2) := by
    have d1 := cA.differentiable one_ne_zero (X i)
    --> d1 : DifferentiableAt ℝ A (X i)
    have d2 : DifferentiableAt ℝ (fun z => G i (update X i z)) (X i) := ((g1 i).comp (cd_up X i)).differentiable one_ne_zero _
    have d : dv (fun z => A (update X i z i) + G i (update X i z)) (X i) = dv A (X i) + dv (fun z => G i (update X i z)) (X i) := by
      simp [dv, dr, fderiv_fun_add d1 d2]; /-> ⊢ ((fderiv ℝ A (X i)) 1).re + ((fderiv ℝ (fun z => G i (update X i z)) (X i)) 1).re + (((fderiv ℝ A (X i)) I).im + ((fderiv ℝ (fun z => G i (update X i z)) (X i)) I).im) = ((fderiv ℝ A (X i)) 1).re + ((fderiv ℝ A (X i)) I).im + (((fderiv ℝ (fun z => G i (update X i z)) (X i)) 1).re + ((fderiv ℝ (fun z => G i (update X i z)) (X i)) I).im) -/ ring
    have p := sum_nonneg (s := s) fun ν _ => site (univ.erase i) (a ν (X i) * u + b ν (X i) * conj (w i) + c ν (X i) * w i) (fun j => S ν (X j - X i)) (wt X) u (wt_nn X i) (wt_le X i)
    --> p : 0 ≤ ∑ i_1 ∈ s, (‖a i_1 (X i) * ↑u + b i_1 (X i) * (starRingEnd ℂ) (w i) + c i_1 (X i) * w i‖ ^ 2 + ∑ j ∈ univ.erase i, (2 * u * (wt X i * (wt X j * ((a i_1 (X i) * ↑u + b i_1 (X i) * (starRingEnd ℂ) (w i) + c i_1 (X i) * w i) * S i_1 (X j - X i)).re)) + u ^ 2 * ∑ k ∈ univ.erase i, wt X i * wt X j * wt X k * dot (S i_1 (X j - X i)) (S i_1 (X k - X i))))
    have m (x y w) : ∑ ν ∈ s, ((a ν x * u + b ν x * conj w + c ν x * w) * S ν (y - x)).re = dot w (f x y) + u * ∑ ν ∈ s, (a ν x * S ν (y - x)).re := by
      rw [ef, dot_sum, mul_sum, ← sum_add_distrib]; congr! 1; cs; /-> x✝ : ι;  a✝ : x✝ ∈ s  ⊢ (long) -/ ring
    rw [sum_add_distrib, sum_comm, sum_congr (s₁ := univ.erase i) rfl (g := fun j => 2 * u * wt X i * dot (w i) (wt X j • f (X i) (X j)) + u ^ 2 * (e1 i j + 2 * e3 i j)) fun j _ => by
      --> p : 0 ≤ ∑ x ∈ s, ‖a x (X i) * ↑u + b x (X i) * (starRingEnd ℂ) (w i) + c x (X i) * w i‖ ^ 2 + ∑ y ∈ univ.erase i, ∑ x ∈ s, (2 * u * (wt X i * (wt X y * ((a x (X i) * ↑u + b x (X i) * (starRingEnd ℂ) (w i) + c x (X i) * w i) * S x (X y - X i)).re)) + u ^ 2 * ∑ k ∈ univ.erase i, wt X i * wt X y * wt X k * dot (S x (X y - X i)) (S x (X k - X i)))
      --> j : Fin N;  x✝ : j ∈ univ.erase i
      --> ⊢ ∑ x ∈ s, (2 * u * (wt X i * (wt X j * ((a x (X i) * ↑u + b x (X i) * (starRingEnd ℂ) (w i) + c x (X i) * w i) * S x (X j - X i)).re)) + u ^ 2 * ∑ k ∈ univ.erase i, wt X i * wt X j * wt X k * dot (S x (X j - X i)) (S x (X k - X i))) = 2 * u * wt X i * dot (w i) (wt X j • f (X i) (X j)) + u ^ 2 * (e1 i j + 2 * e3 i j)
      rw [sum_add_distrib, ← mul_sum _ _ (u ^ 2), sum_comm]; simp only [← mul_sum, m, e1, e3, dot_smul]; ring] at p
    --> p : 0 ≤ ∑ x ∈ s, ‖a x (X i) * ↑u + b x (X i) * (starRingEnd ℂ) (w i) + c x (X i) * w i‖ ^ 2 + ∑ j ∈ univ.erase i, (2 * u * wt X i * dot (w i) (wt X j • f (X i) (X j)) + u ^ 2 * (e1 i j + 2 * e3 i j))
    rw [sum_add_distrib, ← mul_sum, ← mul_sum, ← dot_sum] at p
    --> p : 0 ≤ … + (2 * u * wt X i * dot (w i) (∑ i_1 ∈ univ.erase i, wt X i_1 • f (X i) (X i_1)) + u ^ 2 * ∑ i_1 ∈ univ.erase i, (e1 i i_1 + 2 * e3 i i_1))
    grw [d, ← g3, g2]
    --> ⊢ … ≤ O.1 (X i, w i, u) + (2 * u * dot (w i) (A (X i) + wt X i • ∑ j ∈ univ.erase i, wt X j • f (X i) (X j)) + (dv A (X i) + ∑ j ∈ univ.erase i, (wt X i * wt X j * dv (fun x => f x (X j)) (X i) - dchi ‖X j - X i‖ ‖X j - X i‖ * (Cf + κ ‖X j - X i‖))) * u ^ 2)
    have da (a b c) : dot a (b + c) = dot a b + dot a c := by cs; /-> ⊢ a.re * (b.re + c.re) + a.im * (b.im + c.im) = a.re * b.re + a.im * b.im + (a.re * c.re + a.im * c.im) -/ ring
    rw [da, dot_smul]; simp only [e2]; linarith only [p, h1 (X i) (w i) u]
  have k4 := sum_le_sum (s := univ) fun i _ => k3 i
  --> k4 : ∑ i, u ^ 2 * (∑ j ∈ univ.erase i, e2 i j - ∑ j ∈ univ.erase i, (e1 i j + 2 * e3 i j) + (Qd (X i) + q 0) / 2) ≤ ∑ i, (O.1 (X i, w i, u) + (2 * u * dot (w i) (A (X i) + G i X) + dv (fun z => A (update X i z i) + G i (update X i z)) (X i) * u ^ 2))
  rw [← mul_sum, sum_add_distrib, sum_sub_distrib, ← sum_div, ← S2, ← S2, S2_add, S2_mul, sum_add_distrib (f := fun i => O.1 _)] at k4
  --> k4 : u ^ 2 * (S2 e2 - (S2 e1 + 2 * S2 e3) + (∑ i, (Qd (X i) + q 0)) / 2) ≤ ∑ x, O.1 (X x, w x, u) + ∑ x, (2 * u * dot (w x) (A (X x) + G x X) + dv (fun z => A (update X x z x) + G x (update X x z)) (X x) * u ^ 2)
  change S2 e1 ≤ _ at t
  --> t : S2 e1 ≤ S2 e5
  unfold den; /-> ⊢ 0 ≤ ∑ i, O.1 (X i, w i, u) + (S2 fun i j => O.2 (X i, X j)) / 2 * u ^ 2 + … -/ nlinarith only [k4, add_nonneg (add_nonneg k1 k2) (mul_nonneg zero_le_two (sub_nonneg.2 t)), sq_nonneg u]
end Z
end

/-! ## Splines -/
set_option autoImplicit false
set_option maxHeartbeats 1000000
noncomputable section
namespace Z
open Finset MeasureTheory ComplexConjugate
open Complex (I normSq)
open Function (update)
open scoped ContDiff Real
open Numerics
lemma fl_le (n) {x : ℝ} (h : 0 ≤ x) : fl n x ≤ x := by
  induction n generalizing x with
  --> ⊢ ↑(fl 0 x) ≤ x
  | zero => rw [fl]; /-> ⊢ ↑(if 0 = 0 then 0 else (fun f => if x < ↑(2 * f + 1) then 2 * f else 2 * f + 1) (fl (0 - 1) (x / 2))) ≤ x -/ simpa
  | succ n ih =>
    --> ih : ∀ {x : ℝ}, 0 ≤ x → ↑(fl n x) ≤ x  ⊢ ↑(fl (n + 1) x) ≤ x
    have := @ih (x / 2) (by positivity)
    --> this : ↑(fl n (x / 2)) ≤ x / 2
    rw [fl]; simp; /-> ⊢ (if x < 2 * ↑(fl n (x / 2)) + 1 then 2 * ↑(fl n (x / 2)) else 2 * ↑(fl n (x / 2)) + 1) ≤ x -/ split_ifs <;> linarith
lemma fl_lt (n) {x : ℝ} (h : x < 2 ^ n) : x < fl n x + 1 := by
  induction n generalizing x with
  --> h : x < 2 ^ 0  ⊢ x < ↑(fl 0 x) + 1
  | zero => rw [fl]; /-> ⊢ x < ↑(if 0 = 0 then 0 else (fun f => if x < ↑(2 * f + 1) then 2 * f else 2 * f + 1) (fl (0 - 1) (x / 2))) + 1 -/ simpa using h
  | succ n ih =>
    --> ih : ∀ {x : ℝ}, x < 2 ^ n → x < ↑(fl n x) + 1;  h : x < 2 ^ (n + 1)  ⊢ x < ↑(fl (n + 1) x) + 1
    have := @ih (x / 2) (by rw [pow_succ] at h; /-> h : x < 2 ^ n * 2  ⊢ x / 2 < 2 ^ n -/ linarith)
    --> this : x / 2 < ↑(fl n (x / 2)) + 1
    rw [fl]; simp; /-> ⊢ x < (if x < 2 * ↑(fl n (x / 2)) + 1 then 2 * ↑(fl n (x / 2)) else 2 * ↑(fl n (x / 2)) + 1) + 1 -/ split_ifs <;> linarith
lemma jj_eq {r : ℝ} (h : 0 ≤ r) : jj r = ⌊min (20.0000001 * r) 330.5⌋₊ :=
  ((Nat.floor_eq_iff (by positivity)).2 ⟨fl_le _ (by positivity), fl_lt _ (by grw [min_le_right]; norm_num)⟩).symm
lemma jj_mono {a b : ℝ} (h : 0 ≤ a) (k : a ≤ b) : jj a ≤ jj b := by rw [jj_eq h, jj_eq (h.trans k)]; /-> ⊢ ⌊min (20.0000001 * a) 330.5⌋₊ ≤ ⌊min (20.0000001 * b) 330.5⌋₊ -/ gcongr
lemma le_jj {r : ℝ} (h : 0 ≤ r) (k : ℕ) : k ≤ jj r ↔ k ≤ 20.0000001 * r ∧ (k : ℝ) ≤ 330.5 := by
  rw [jj_eq h, Nat.le_floor_iff (by positivity), le_min_iff]
lemma jj_le {r : ℝ} (h : 0 ≤ r) : jj r ≤ 330 := by have := le_jj h 331; norm_num at this; /-> this : jj r < 331 -/ omega
lemma jj_far {r : ℝ} (h : 16.5 ≤ r) : jj r = 330 :=
  (jj_le (by linarith)).antisymm ((le_jj (by linarith) _).2 (by norm_num; /-> ⊢ 330 ≤ 200000001 / 10000000 * r -/ linarith))
lemma wmax {f g : ℕ → ℝ} {a b r : ℝ} (h : ∀ n, f n = if n = 0 then 0 else max (f (n - 1)) (g (jj a + (n - 1))))
    (p : 0 ≤ a) (k : a ≤ r) (l : jj r ≤ jj b) : g (jj r) ≤ f (jj b + 1 - jj a) := by
  have m : Monotone f := monotone_nat_of_le_succ fun n => by rw [h (n + 1)]; /-> n : ℕ  ⊢ f n ≤ if n + 1 = 0 then 0 else max (f (n + 1 - 1)) (g (jj a + (n + 1 - 1))) -/ simp
  have := jj_mono p k
  --> this : jj a ≤ jj r
  refine le_trans ?_ (m (a := jj r - jj a + 1) (by omega))
  --> ⊢ g (jj r) ≤ f (jj r - jj a + 1)
  rw [h]; /-> ⊢ g (jj r) ≤ if jj r - jj a + 1 = 0 then 0 else max (f (jj r - jj a + 1 - 1)) (g (jj a + (jj r - jj a + 1 - 1))) -/ simp [this]
def cx (f : ℕ → ℝ) : ℂ := ⟨f 0, f 1⟩
@[simp] lemma cx_re (f) : (cx f).re = f 0 := rfl
@[simp] lemma cx_im (f) : (cx f).im = f 1 := rfl
lemma norm_cx (f) : ‖cx f‖ = hyp (f 0) (f 1) := rfl
section
variable {K : Type} [RCLike K]
/-- The `k`-th derivative of the spline with coefficients `c`. -/
def pv (c : ℕ → ℕ → K) (k : ℕ) (r : ℝ) : K := ∑ i ∈ range 8, pw k i (r - mid (jj r)) • c (jj r) i
structure PP (c : ℕ → ℕ → K) : Prop where
  z : ∀ i, c 330 i = 0
  d : ∀ k < 4, ∀ r, 0 < r → HasDerivAt (pv c k) (pv c (k + 1) r) r
variable {c d : ℕ → ℕ → K}
lemma pv_add (k) : pv (fun j i => c j i + d j i) k = fun r => pv c k r + pv d k r := by ext; /-> x✝ : ℝ  ⊢ pv (fun j i => c j i + d j i) k x✝ = pv c k x✝ + pv d k x✝ -/ simp [pv, sum_add_distrib]
lemma pv_sub (k) : pv (fun j i => c j i - d j i) k = fun r => pv c k r - pv d k r := by ext; /-> x✝ : ℝ  ⊢ pv (fun j i => c j i - d j i) k x✝ = pv c k x✝ - pv d k x✝ -/ simp [pv, smul_sub]
lemma pv_mul (a : K) (k) : pv (fun j i => a * c j i) k = fun r => a * pv c k r := by ext; /-> x✝ : ℝ  ⊢ pv (fun j i => a * c j i) k x✝ = a * pv c k x✝ -/ simp [pv, mul_sum]
lemma pv_sum (s : Finset ℕ) (c : ℕ → ℕ → ℕ → K) (k) : pv (fun j i => ∑ n ∈ s, c n j i) k = fun r => ∑ n ∈ s, pv (c n) k r := by
  ext; simp only [pv, smul_sum]; /-> x✝ : ℝ  ⊢ ∑ x ∈ range 8, ∑ x_1 ∈ s, pw k x (x✝ - mid (jj x✝)) • c x_1 (jj x✝) x = ∑ n ∈ s, ∑ i ∈ range 8, pw k i (x✝ - mid (jj x✝)) • c n (jj x✝) i -/ exact sum_comm
lemma pv_ite (p : Prop) [Decidable p] (k) : pv (fun j i => if p then c j i else 0) k = fun r => if p then pv c k r else 0 := by
  ext; /-> x✝ : ℝ  ⊢ pv (fun j i => if p then c j i else 0) k x✝ = if p then pv c k x✝ else 0 -/ split_ifs <;> simp [pv]
lemma pv_of (c : ℕ → ℕ → ℝ) (k) : pv (fun j i => (c j i : ℂ)) k = fun r => ((pv c k r : ℝ) : ℂ) := by ext; /-> x✝ : ℝ  ⊢ pv (fun j i => ↑(c j i)) k x✝ = ↑(pv c k x✝) -/ simp [pv]
lemma PP.add (h : PP c) (l : PP d) : PP fun j i => c j i + d j i :=
  ⟨by simp [h.z, l.z], fun k e r p => by simp only [pv_add]; /-> ⊢ HasDerivAt (fun r => pv c k r + pv d k r) (pv c (k + 1) r + pv d (k + 1) r) r -/ exact (h.d k e r p).add (l.d k e r p)⟩
lemma PP.sub (h : PP c) (l : PP d) : PP fun j i => c j i - d j i :=
  ⟨by simp [h.z, l.z], fun k e r p => by simp only [pv_sub]; /-> ⊢ HasDerivAt (fun r => pv c k r - pv d k r) (pv c (k + 1) r - pv d (k + 1) r) r -/ exact (h.d k e r p).sub (l.d k e r p)⟩
lemma PP.mul (h : PP c) (a : K) : PP fun j i => a * c j i :=
  ⟨by simp [h.z], fun k e r p => by simp only [pv_mul]; /-> ⊢ HasDerivAt (fun r => a * pv c k r) (a * pv c (k + 1) r) r -/ exact (h.d k e r p).const_mul a⟩
lemma PP.sum {s : Finset ℕ} {c : ℕ → ℕ → ℕ → K} (h : ∀ n, PP (c n)) : PP fun j i => ∑ n ∈ s, c n j i :=
  ⟨by simp [(h _).z], fun k e r p => by simp only [pv_sum]; /-> ⊢ HasDerivAt (fun r => ∑ n ∈ s, pv (c n) k r) (∑ n ∈ s, pv (c n) (k + 1) r) r -/ exact .fun_sum fun n _ => (h n).d k e r p⟩
lemma PP.zero : PP fun _ _ => (0 : K) := ⟨by simp, by unfold pv; /-> ⊢ ∀ k < 4, ∀ (r : ℝ), 0 < r → HasDerivAt (fun r => ∑ i ∈ range 8, pw k i (r - mid (jj r)) • (fun x x_1 => 0) (jj r) i) (∑ i ∈ range 8, pw (k + 1) i (r - mid (jj r)) • (fun x x_1 => 0) (jj r) i) r -/ simp [hasDerivAt_const]⟩
lemma PP.ite {p : Prop} [Decidable p] (h : PP c) (l : PP d) : PP fun j i => if p then c j i else d j i := by split_ifs <;> assumption
lemma PP.of {c : ℕ → ℕ → ℝ} (h : PP c) : PP fun j i => (c j i : ℂ) :=
  ⟨by simp [h.z], fun k e r p => by simp only [pv_of]; /-> ⊢ HasDerivAt (fun r => ↑(pv c k r)) (↑(pv c (k + 1) r)) r -/ exact (h.d k e r p).ofReal_comp⟩
lemma PP.le (h : PP c) (k) {r} (p : 0 ≤ r) : ‖pv c k r‖ ≤ ∑ i ∈ range 8, ‖c (jj r) i‖ * pwt k i := by
  rcases (jj_le p).eq_or_lt with e | e
  --> e : jj r = 330
  · simp [pv, e, h.z]
  --> e : jj r < 330
  have e : (jj r : ℝ) + 1 ≤ 330 := mod_cast e
  have a := ((le_jj p _).1 le_rfl).1
  --> a : ↑(jj r) ≤ 20.0000001 * r
  have b := not_and'.1 (mt (le_jj p (jj r + 1)).2 (by omega)) (by push_cast; /-> ⊢ ↑(jj r) + 1 ≤ 330.5 -/ linarith)
  --> b : ¬↑(jj r + 1) ≤ 20.0000001 * r
  have : |r - mid (jj r)| ≤ 0.025 := by
    rw [abs_le, mid]; norm_num at b ⊢; /-> b : 200000001 / 10000000 * r < ↑(jj r) + 1  ⊢ (↑(jj r) + 1 / 2) / (200000001 / 10000000) ≤ r + 1 / 40 ∧ r ≤ 1 / 40 + (↑(jj r) + 1 / 2) / (200000001 / 10000000) -/ constructor <;> linarith
  refine norm_sum_le_of_le _ fun i _ => ?_
  --> i : ℕ;  x✝ : i ∈ range 8  ⊢ ‖pw k i (r - mid (jj r)) • c (jj r) i‖ ≤ ‖c (jj r) i‖ * pwt k i
  grw [norm_smul, mul_comm, pwt, pw, pw, norm_mul, norm_pow, Real.norm_natCast, Real.norm_eq_abs, this]
end
lemma pv_tc {d k n : ℕ} (d5 : 5 ≤ d) (d7 : d ≤ 7) (h : k ≤ 330) (n4 : n ≤ 4) {r} (p : 0 ≤ r) :
    pv (tc d k) n r = (-1) ^ n * d.descFactorial n * max (k / 20.0000001 - r) 0 ^ (d - n) := by
  have e : k ≤ jj r ↔ k / 20.0000001 - r ≤ 0 := by
    rw [le_jj p, sub_nonpos, div_le_iff₀' (by norm_num), and_iff_left]; grw [h]; /-> ⊢ ↑330 ≤ 330.5 -/ norm_num
  simp only [pv, tc, e]; generalize (k : ℝ) / 20.0000001 = a
  --> a : ℝ
  --> ⊢ (∑ x ∈ range 8, pw n x (r - mid (jj r)) • if a - r ≤ 0 then 0 else ↑(d.choose x) * (-1) ^ x * (a - mid (jj r)) ^ (d - x)) = (-1) ^ n * ↑(d.descFactorial n) * max (a - r) 0 ^ (d - n)
  split_ifs with q
  --> q : a - r ≤ 0
  --> ⊢ ∑ x ∈ range 8, pw n x (r - mid (jj r)) • 0 = (-1) ^ n * ↑(d.descFactorial n) * max (a - r) 0 ^ (d - n)
  · rw [max_eq_right q, zero_pow (by omega)]; /-> ⊢ ∑ x ∈ range 8, pw n x (r - mid (jj r)) • 0 = (-1) ^ n * ↑(d.descFactorial n) * 0 -/ simp
  --> q : ¬a - r ≤ 0
  --> ⊢ ∑ x ∈ range 8, pw n x (r - mid (jj r)) • (↑(d.choose x) * (-1) ^ x * (a - mid (jj r)) ^ (d - x)) = …
  rw [max_eq_left (not_le.1 q).le]; simp only [sum_range_succ, pw, sum_range_zero]
  interval_cases d <;> norm_num only [Nat.choose] <;> interval_cases n <;> norm_num [prod_range_succ] <;> ring
lemma pp_tc (d : ℕ) {k} (h : k ≤ 330) (d5 : 5 ≤ d := by omega) (d7 : d ≤ 7 := by omega) : PP (tc d k) := by
  refine ⟨by simp [tc, h], fun n e r p => ?_⟩
  --> n : ℕ;  e : n < 4;  r : ℝ;  p : 0 < r  ⊢ HasDerivAt (pv (tc d k) n) (pv (tc d k) (n + 1) r) r
  refine HasDerivAt.congr_of_eventuallyEq ?_ ((le_mem_nhds p).mono fun _ => pv_tc d5 d7 h e.le)
  --> ⊢ HasDerivAt (fun x => (-1) ^ n * ↑(d.descFactorial n) * max (↑k / 20.0000001 - x) 0 ^ (d - n)) (pv (tc d k) (n + 1) r) r
  obtain ⟨m, a, b⟩ : ∃ m, d - n = m + 2 ∧ d - (n + 1) = m + 1 := ⟨d - n - 2, by omega⟩
  rw [pv_tc d5 d7 h e p.le, Nat.descFactorial_succ, a, b]
  --> ⊢ HasDerivAt (fun x => (-1) ^ n * ↑(d.descFactorial n) * max (↑k / 20.0000001 - x) 0 ^ (m + 2)) ((-1) ^ n.succ * ↑((m + 2) * d.descFactorial n) * max (↑k / 20.0000001 - r) 0 ^ (m + 1)) r
  exact (((hd_pos m _).comp r ((hasDerivAt_id' r).const_sub _)).const_mul _).congr_deriv (by push_cast [Nat.succ_eq_add_one]; /-> ⊢ (-1) ^ n * ↑(d.descFactorial n) * ((↑m + 2) * … * -1) = (-1) ^ (n + 1) * ((↑m + 2) * ↑(d.descFactorial n)) * max (↑k / 20.0000001 - r) 0 ^ (m + 1) -/ ring)
def spl (l : ℕ) : ℝ → ℝ := pv (sc l) 0
lemma pp_sc (l) : PP (sc l) := PP.sum fun n =>
  have h := min_le_right (SK (l / 4) n) 330
  PP.mul (.ite (pp_tc 6 h) (.ite (((pp_tc 6 h).mul _).sub (pp_tc 7 h)) (.ite (((pp_tc 6 h).mul _).sub ((pp_tc 5 h).mul _)) (pp_tc 5 h)))) _
lemma spl_eq (l r) : spl l r = sv l (jj r) (r - mid (jj r)) := by simp [spl, pv, sv, sum_range_succ, pw]; ring
lemma spl_far (l) {r} (h : 16.5 ≤ r) : spl l r = 0 := by simp [spl, pv, jj_far h, (pp_sc l).z]
lemma le_sw (l k) {a b r : ℝ} (p : 0 ≤ a) (h : a ≤ r) (e : jj r ≤ jj b) : |pv (sc l) k r| ≤ sw l k (jj a) (jj b + 1 - jj a) :=
  ((pp_sc l).le k (p.trans h)).trans (wmax (g := fun j => sj l j k) (fun n => by rw [sw]) p h e)
lemma spl_h (l) {r} (p : 0 < r) : spl (4 * l + 1) r = r * spl (4 * l) r ∧ pv (sc (4 * l + 1)) 1 r = spl (4 * l + 2) r := by
  unfold spl sc bas
  simp [Nat.mul_add_div, pv_sum, pv_mul, pv_sub, mul_sum, -Nat.cast_min]
  constructor <;> refine sum_congr rfl fun n _ => ?_ <;> simp [pv_tc, p.le, -Nat.cast_min] <;> rw [max_def] <;> split_ifs <;> first | ring1 | (left; ring1)
lemma taylor (n : ℕ) {F : ℕ → ℝ → ℝ} {M : ℝ} (h : ∀ t ∈ Set.Icc (0 : ℝ) 1, (∀ k < n, HasDerivAt (F k) (F (k + 1) t) t) ∧ |F n t| ≤ M) :
    ∀ t ∈ Set.Icc (0 : ℝ) 1, |F 0 t - ∑ k ∈ range n, F k 0 * (t ^ k / k.factorial)| ≤ M * (t ^ n / n.factorial) := by
  have d (k : ℕ) (t : ℝ) : HasDerivAt (fun t : ℝ => t ^ (k + 1) / (k + 1).factorial) (t ^ k / k.factorial) t :=
    ((hasDerivAt_pow _ t).div_const _).congr_deriv (by simp [Nat.factorial]; /-> k : ℕ;  t : ℝ  ⊢ (↑k + 1) * t ^ k / ((↑k + 1) * ↑k.factorial) = t ^ k / ↑k.factorial -/ field_simp)
  induction n generalizing F with
  --> h : ∀ t ∈ Set.Icc 0 1, (∀ k < 0, HasDerivAt (F k) (F (k + 1) t) t) ∧ |F 0 t| ≤ M
  --> ⊢ ∀ t ∈ Set.Icc 0 1, |F 0 t - ∑ k ∈ range 0, F k 0 * (t ^ k / ↑k.factorial)| ≤ M * (t ^ 0 / ↑(Nat.factorial 0))
  | zero => simpa using h
  | succ n ih =>
    --> ih : ∀ {F : ℕ → ℝ → ℝ}, (∀ t ∈ Set.Icc 0 1, (∀ k < n, HasDerivAt (F k) (F (k + 1) t) t) ∧ |F n t| ≤ M) → ∀ t ∈ Set.Icc 0 1, |F 0 t - ∑ k ∈ range n, F k 0 * (t ^ k / ↑k.factorial)| ≤ M * (t ^ n / ↑n.factorial)
    --> h : ∀ t ∈ Set.Icc 0 1, (∀ k < n + 1, HasDerivAt (F k) (F (k + 1) t) t) ∧ |F (n + 1) t| ≤ M
    --> ⊢ ∀ t ∈ Set.Icc 0 1, |F 0 t - ∑ k ∈ range (n + 1), F k 0 * (t ^ k / ↑k.factorial)| ≤ M * (t ^ (n + 1) / ↑(n + 1).factorial)
    have e (t) (i) := ((h t i).1 0 (by omega)).fun_sub ((HasDerivAt.fun_sum (u := range n) fun k _ => (d k t).const_mul (F (k + 1) 0)).add_const (F 0 0))
    --> e : ∀ t ∈ Set.Icc 0 1, HasDerivAt (fun i => F 0 i - (∑ i_1 ∈ range n, F (i_1 + 1) 0 * (i ^ (i_1 + 1) / ↑(i_1 + 1).factorial) + F 0 0)) (F (0 + 1) t - ∑ i ∈ range n, F (i + 1) 0 * (t ^ i / ↑i.factorial)) t
    intro t i
    --> t : ℝ;  i : t ∈ Set.Icc 0 1
    simpa [sum_range_succ'] using image_norm_le_of_norm_deriv_right_le_deriv_boundary (HasDerivAt.continuousOn e) (fun t i => (e t ⟨i.1, i.2.le⟩).hasDerivWithinAt) (by simp) (fun t => (d n t).const_mul M)
      (fun t i => ih (F := fun k => F (k + 1)) (fun t i => ⟨fun k e => (h t i).1 _ (by omega), (h t i).2⟩) t ⟨i.1, i.2.le⟩) i
lemma taylor2 (n : ℕ) {F : ℕ → ℝ → ℝ} {M a b x y : ℝ} (h : ∀ t ∈ Set.Icc a b, (∀ k < n, HasDerivAt (F k) (F (k + 1) t) t) ∧ |F n t| ≤ M)
    (i : x ∈ Set.Icc a b) (j : y ∈ Set.Icc a b) : |F 0 y - ∑ k ∈ range n, F k x * (y - x) ^ k / k.factorial| ≤ M * |(y - x) ^ n| / n.factorial := by
  have := taylor n (F := fun k t => F k (x + t * (y - x)) * (y - x) ^ k) (M := M * |(y - x) ^ n|) (fun t e => by
    --> t : ℝ;  e : t ∈ Set.Icc 0 1
    --> ⊢ (∀ k < n, HasDerivAt (fun t => F k (x + t * (y - x)) * (y - x) ^ k) (F (k + 1) (x + t * (y - x)) * (y - x) ^ (k + 1)) t) ∧ |F n (x + t * (y - x)) * (y - x) ^ n| ≤ M * |(y - x) ^ n|
    obtain ⟨p, q⟩ := h (x + t * (y - x)) ((convex_Icc a b).add_smul_sub_mem i j e)
    --> p : ∀ k < n, HasDerivAt (F k) (F (k + 1) (x + t * (y - x))) (x + t * (y - x))
    --> q : |F n (x + t * (y - x))| ≤ M
    exact ⟨fun k e => (((p k e).comp t (((hasDerivAt_id' t).mul_const _).const_add _)).mul_const _).congr_deriv (by ring), by grw [abs_mul, q]⟩) 1 (by simp)
  --> this : |F 0 (x + 1 * (y - x)) * (y - x) ^ 0 - ∑ k ∈ range n, F k (x + 0 * (y - x)) * (y - x) ^ k * (1 ^ k / ↑k.factorial)| ≤ M * |(y - x) ^ n| * (1 ^ n / ↑n.factorial)
  simpa [div_eq_mul_inv] using this
lemma cover (f : ℕ → ℝ) (n) {x} (h : f 0 ≤ x) (k : x ≤ f (n + 1)) : ∃ i < n + 1, f i ≤ x ∧ x ≤ f (i + 1) := by
  induction n with
  | zero => exact ⟨0, by omega, h, k⟩
  | succ n ih =>
    rcases le_total x (f (n + 1)) with e | e
    exacts [(ih e).imp fun i h => ⟨by omega, h.2⟩, ⟨_, by omega, e, k⟩]
lemma of_ite {p : Prop} {_ : Decidable p} (h : (if p then 1 else 0 : ℕ) = 1) : p := by simpa using h
def ang (m : ℤ) (z : ℂ) : ℂ := (z / ‖z‖) ^ m
lemma ang_norm (m) {z} (h : z ≠ 0) : ‖ang m z‖ = 1 := by simp [ang, h]
lemma ang_up (m) {z} (h : z ≠ 0) : ang (m + 1) z = ang m z * (z / ‖z‖) := zpow_add_one₀ (by simpa) _
lemma ang_dn (m) {z} (h : z ≠ 0) : ang (m - 1) z = ang m z * (conj z / ‖z‖) := by
  rw [ang, zpow_sub_one₀ (by simpa), Complex.inv_eq_conj (by simpa)]; /-> ⊢ (z / ↑‖z‖) ^ m * (starRingEnd ℂ) (z / ↑‖z‖) = ang m z * ((starRingEnd ℂ) z / ↑‖z‖) -/ simp [ang]
lemma dot_c (a b) : (dot a b : ℂ) = (a * conj b + conj a * b) / 2 := by apply Complex.ext <;> simp [dot] <;> ring
lemma hd_term {F : ℝ → ℂ} {d} (m : ℤ) {z : ℝ → ℂ} {v t} (hz : HasDerivAt z v t) (n : z t ≠ 0) (h : HasDerivAt F d ‖z t‖) :
    HasDerivAt (fun t => ang m (z t) * F ‖z t‖) (conj v / 2 * ang (m + 1) (z t) * (d - m * F ‖z t‖ / ‖z t‖) + v / 2 * ang (m - 1) (z t) * (d + m * F ‖z t‖ / ‖z t‖)) t := by
  have r := hd_norm hz n
  --> r : HasDerivAt (fun t => ‖z t‖) (dot (z t) v / ‖z t‖) t
  have r0 : (‖z t‖ : ℂ) ≠ 0 := by simpa
  refine (((hasDerivAt_zpow m _ (.inl (div_ne_zero n r0))).comp t (hz.fun_div r.ofReal_comp r0)).mul (h.scomp t r)).congr_deriv ?_
  --> ⊢ ↑m * (z t / ↑‖z t‖) ^ (m - 1) * ((v * ↑‖z t‖ - z t * ↑(dot (z t) v / ‖z t‖)) / ↑‖z t‖ ^ 2) * (F ∘ fun t => ‖z t‖) t + ((fun x => x ^ m) ∘ fun y => z y / ↑‖z y‖) t * (dot (z t) v / ‖z t‖) • d = … + …
  simp only [Function.comp_apply, Complex.real_smul, Complex.ofReal_div, dot_c]
  --> ⊢ ↑m * (z t / ↑‖z t‖) ^ (m - 1) * ((v * ↑‖z t‖ - z t * ((z t * (starRingEnd ℂ) v + (starRingEnd ℂ) (z t) * v) / 2 / ↑‖z t‖)) / ↑‖z t‖ ^ 2) * F ‖z t‖ + (z t / ↑‖z t‖) ^ m * ((z t * (starRingEnd ℂ) v + (starRingEnd ℂ) (z t) * v) / 2 / ↑‖z t‖ * d) = …
  rw [← ang, ← ang, ang_up m n, ang_dn m n, show conj (z t) = (‖z t‖ : ℂ) ^ 2 / z t by rw [← Complex.conj_mul']; /-> ⊢ (starRingEnd ℂ) (z t) = (starRingEnd ℂ) (z t) * z t / z t -/ field_simp]
  --> ⊢ ↑m * (ang m (z t) * (↑‖z t‖ ^ 2 / z t / ↑‖z t‖)) * ((v * ↑‖z t‖ - z t * ((z t * (starRingEnd ℂ) v + ↑‖z t‖ ^ 2 / z t * v) / 2 / ↑‖z t‖)) / ↑‖z t‖ ^ 2) * F ‖z t‖ + ang m (z t) * ((z t * (starRingEnd ℂ) v + ↑‖z t‖ ^ 2 / z t * v) / 2 / ↑‖z t‖ * d) = (starRingEnd ℂ) v / 2 * (ang m (z t) * (z t / ↑‖z t‖)) * (d - ↑m * F ‖z t‖ / ↑‖z t‖) + v / 2 * (ang m (z t) * (↑‖z t‖ ^ 2 / z t / ↑‖z t‖)) * (d + ↑m * F ‖z t‖ / ↑‖z t‖)
  field_simp; /-> ⊢ ang m (z t) * (↑m * (↑‖z t‖ ^ 2 * v * 2 - (z t ^ 2 * (starRingEnd ℂ) v + ↑‖z t‖ ^ 2 * v)) * F ‖z t‖ + ↑‖z t‖ * (z t ^ 2 * (starRingEnd ℂ) v + ↑‖z t‖ ^ 2 * v) * d) = ang m (z t) * (z t ^ 2 * (starRingEnd ℂ) v * (↑‖z t‖ * d - ↑m * F ‖z t‖) + ↑‖z t‖ ^ 2 * v * (↑‖z t‖ * d + ↑m * F ‖z t‖)) -/ ring
end Z
end

/-! ## The three-body inequality -/
set_option autoImplicit false
set_option maxHeartbeats 1000000
noncomputable section
namespace Z
open Finset MeasureTheory ComplexConjugate
open Complex (I normSq)
open Function (update)
open scoped ContDiff Real
open Numerics
def J (f : ℝ → ℝ) (t a0 a1 a2 : ℝ) : Prop :=
  ∃ g d, (∀ᶠ s in nhds t, HasDerivAt f (g s) s) ∧ HasDerivAt g d t ∧ |f t| ≤ a0 ∧ |g t| ≤ a1 ∧ |d| ≤ a2
lemma am {a b c d : ℝ} (h : |a| ≤ c) (k : |b| ≤ d) : |a * b| ≤ c * d := norm_mul_le_of_le (α := ℝ) h k
lemma aa {a b c d : ℝ} (h : |a| ≤ c) (k : |b| ≤ d) : |a + b| ≤ c + d := by grw [abs_add_le, h, k]
section
variable {f g : ℝ → ℝ} {t a0 a1 a2 b0 b1 b2 : ℝ}
lemma J.mono (h : J f t a0 a1 a2) (a : a0 ≤ b0) (b : a1 ≤ b1) (c : a2 ≤ b2) : J f t b0 b1 b2 :=
  let ⟨_, _, p, q, x, y, z⟩ := h; ⟨_, _, p, q, x.trans a, y.trans b, z.trans c⟩
lemma J.add (h : J f t a0 a1 a2) (k : J g t b0 b1 b2) : J (fun s => f s + g s) t (a0 + b0) (a1 + b1) (a2 + b2) :=
  let ⟨_, _, p, q, x, y, z⟩ := h; let ⟨_, _, P, Q, X, Y, Z⟩ := k
  ⟨_, _, (p.and P).mono fun _ h => h.1.add h.2, q.add Q, aa x X, aa y Y, aa z Z⟩
lemma J.sub (h : J f t a0 a1 a2) (k : J g t b0 b1 b2) : J (fun s => f s - g s) t (a0 + b0) (a1 + b1) (a2 + b2) :=
  let ⟨_, _, P, Q, X⟩ := k; h.add (g := -g) ⟨_, _, P.mono fun _ h => h.neg, Q.neg, by simpa using X⟩
lemma J.mul (h : J f t a0 a1 a2) (k : J g t b0 b1 b2) : J (fun s => f s * g s) t (jm 0 a0 a1 a2 b0 b1 b2) (jm 1 a0 a1 a2 b0 b1 b2) (jm 2 a0 a1 a2 b0 b1 b2) :=
  let ⟨_, _, p, q, x, y, z⟩ := h; let ⟨_, _, P, Q, X, Y, Z⟩ := k
  ⟨_, _, (p.and P).mono fun _ h => h.1.mul h.2, (q.mul P.self_of_nhds).add (p.self_of_nhds.mul Q), am x X, aa (am y X) (am x Y), aa (aa (am z X) (am y Y)) (aa (am y Y) (am x Z))⟩
lemma J.const {c} (h : |c| ≤ a0) : J (fun _ => c) t a0 0 0 :=
  ⟨_, _, .of_forall fun s => hasDerivAt_const s c, hasDerivAt_const t _, by simpa⟩
lemma J.var (h : |t| ≤ a0) : J (fun s => s) t a0 1 0 := ⟨_, _, .of_forall hasDerivAt_id', hasDerivAt_const t _, by simpa⟩
lemma J.sum (n) {f : ℕ → ℝ → ℝ} {a b c : ℕ → ℝ} (h : ∀ i, J (f i) t (a i) (b i) (c i)) :
    J (fun s => ∑ i ∈ range n, f i s) t (∑ i ∈ range n, a i) (∑ i ∈ range n, b i) (∑ i ∈ range n, c i) := by
  induction n with
  --> ⊢ J (fun s => ∑ i ∈ range 0, f i s) t (∑ i ∈ range 0, a i) (∑ i ∈ range 0, b i) (∑ i ∈ range 0, c i)
  | zero => exact J.const (c := 0) (by simp)
  --> ih : J (fun s => ∑ i ∈ range n, f i s) t (∑ i ∈ range n, a i) (∑ i ∈ range n, b i) (∑ i ∈ range n, c i)
  --> ⊢ J (fun s => ∑ i ∈ range (n + 1), f i s) t (∑ i ∈ range (n + 1), a i) (∑ i ∈ range (n + 1), b i) (∑ i ∈ range (n + 1), c i)
  | succ n ih => simpa only [sum_range_succ] using ih.add (h n)
lemma J.comp (h : J f t b0 b1 b2) {g1 : ℝ → ℝ} {d} (P : ∀ᶠ s in nhds (f t), HasDerivAt g (g1 s) s) (Q : HasDerivAt g1 d (f t))
    (X : |g (f t)| ≤ a0) (Y : |g1 (f t)| ≤ a1) (Z : |d| ≤ a2) : J (fun s => g (f s)) t (jc 0 a0 a1 a2 b1 b2) (jc 1 a0 a1 a2 b1 b2) (jc 2 a0 a1 a2 b1 b2) :=
  let ⟨_, _, p, q, _, y, z⟩ := h
  ⟨_, _, (p.and (p.self_of_nhds.continuousAt.eventually P)).mono fun s h => h.2.scomp s h.1, q.smul (Q.scomp t p.self_of_nhds), X, am y Y, aa (am y (am y Z)) (am z Y)⟩
lemma J.div (h : J f t a0 a1 a2) (k : J g t b0 b1 0) {b} (p : 0 < b) (e : b ≤ g t) :
    J (fun s => f s / g s) t (jd 0 a0 a1 a2 b b1) (jd 1 a0 a1 a2 b b1) (jd 2 a0 a1 a2 b b1) := by
  have q := p.trans_le e
  --> q : 0 < g t
  refine h.mul (g := fun s => (g s)⁻¹) ((k.comp (a0 := b⁻¹) (a1 := (b ^ 2)⁻¹) (a2 := 2 / b ^ 3) (d := 2 / g t ^ 3) ((lt_mem_nhds q).mono fun _ h => hasDerivAt_inv h.ne')
    (((hasDerivAt_pow 2 _).inv (by positivity)).neg.congr_deriv (by simp; field_simp)) ?_ ?_ ?_).mono ?_ ?_ ?_)
  --> ⊢ |(g t)⁻¹| ≤ b⁻¹
  iterate 3 (try rw [abs_neg]); rw [abs_of_pos (by positivity)]; gcongr
  --> ⊢ jc 0 b⁻¹ (b ^ 2)⁻¹ (2 / b ^ 3) b1 0 ≤ 1 / b
  all_goals apply le_of_eq; simp [jc] <;> ring
lemma J.spl (h : J f t b0 b1 0) (l) {a b} (p : 0 < a) (e : a ≤ f t) (k : f t ≤ b) :
    let h (i) := b1 ^ i * sw l i (jj a) (jj b + 1 - jj a); J (fun s => spl l (f s)) t (h 0) (h 1) (h 2) := by
  have q := p.trans_le e
  --> q : 0 < f t
  have w (i) := le_sw l i p.le e (jj_mono q.le k)
  --> w : ∀ (i : ℕ), |pv (sc l) i (f t)| ≤ sw l i (jj a) (jj b + 1 - jj a)
  refine (h.comp ((lt_mem_nhds q).mono ((pp_sc l).d 0 (by omega))) ((pp_sc l).d 1 (by omega) _ q) (w 0) (w 1) (w 2)).mono ?_ ?_ ?_
  --> ⊢ jc 0 (sw l 0 (jj a) (jj b + 1 - jj a)) (sw l 1 (jj a) (jj b + 1 - jj a)) (sw l 2 (jj a) (jj b + 1 - jj a)) b1 0 ≤ (fun i => …) 0
  all_goals apply le_of_eq; simp [jc] <;> ring
open Polynomial Chebyshev in
lemma che_eq (m : ℕ) (x : ℝ) : che m (2 * x) 1 x = (T ℝ m).eval x := by
  suffices ∀ k : ℤ, che m (2 * x) ((T ℝ k).eval x) ((T ℝ (k + 1)).eval x) = (T ℝ (m + k)).eval x by simpa using this 0
  induction m with
  --> ⊢ ∀ (k : ℤ), che 0 (2 * x) (eval x (T ℝ k)) (eval x (T ℝ (k + 1))) = eval x (T ℝ (↑0 + k))
  | zero => intro k; rw [che]; /-> k : ℤ  ⊢ (if 0 = 0 then eval x (T ℝ k) else che (0 - 1) (2 * x) (eval x (T ℝ (k + 1))) (2 * x * eval x (T ℝ (k + 1)) - eval x (T ℝ k))) = eval x (T ℝ (↑0 + k)) -/ simp
  --> ih : ∀ (k : ℤ), che m (2 * x) (eval x (T ℝ k)) (eval x (T ℝ (k + 1))) = eval x (T ℝ (↑m + k))
  --> ⊢ ∀ (k : ℤ), che (m + 1) (2 * x) (eval x (T ℝ k)) (eval x (T ℝ (k + 1))) = eval x (T ℝ (↑(m + 1) + k))
  | succ m ih => intro k; rw [che]; /-> k : ℤ  ⊢ (if m + 1 = 0 then eval x (T ℝ k) else che (m + 1 - 1) (2 * x) (eval x (T ℝ (k + 1))) (2 * x * eval x (T ℝ (k + 1)) - eval x (T ℝ k))) = eval x (T ℝ (↑(m + 1) + k)) -/ simpa [add_assoc, add_comm 1 k] using ih (k + 1)
open Polynomial Chebyshev in
lemma J.tm (h : J f t b0 b1 b2) (m : ℕ) {q} (p : 0 ≤ q) (e : q ≤ 1 - f t ^ 2) :
    let u (i) := jc i (tj 0 m q) (tj 1 m q) (tj 2 m q) b1 b2; J (fun s => tm m (f s)) t (u 0) (u 1) (u 2) := by
  unfold Numerics.tm; split_ifs with k
  swap; /-> k : ¬m < nM  ⊢ have u := fun i => jc i (tj 0 m q) (tj 1 m q) (tj 2 m q) b1 b2; J (fun s => -1) t (u 0) (u 1) (u 2) -/ simpa [jc, tj, not_lt.1 k] using J.const (t := t) (c := -1) (a0 := 1) (by simp)
  --> k : m < nM  ⊢ have u := …; J (fun s => che m (2 * f s) 1 (f s)) t (u 0) (u 1) (u 2)
  simp only [che_eq]
  --> ⊢ J (fun s => eval (f s) (T ℝ ↑m)) t (jc 0 (tj 0 m q) (tj 1 m q) (tj 2 m q) b1 b2) (jc 1 (tj 0 m q) (tj 1 m q) (tj 2 m q) b1 b2) (jc 2 (tj 0 m q) (tj 1 m q) (tj 2 m q) b1 b2)
  have x1 : |f t| ≤ 1 := (sq_le_one_iff_abs_le_one _).1 (by linarith)
  have e0 := abs_eval_T_real_le_one m x1
  --> e0 : |eval (f t) (T ℝ ↑m)| ≤ 1
  have e1 : |(derivative (T ℝ m)).eval (f t)| ≤ t1 m q := by
    have a := abs_iterate_derivative_T_real_le m 1 x1
    --> a : |eval (f t) ((⇑derivative)^[1] (T ℝ ↑m))| ≤ eval 1 ((⇑derivative)^[1] (T ℝ ↑m))
    simp only [Function.iterate_one, derivative_T_eval_one, sq, Int.cast_natCast] at a
    --> a : |eval (f t) (derivative (T ℝ ↑m))| ≤ ↑m * ↑m
    rw [t1, min_def]; split_ifs with z <;> try exact a
    --> z : 0 < q;  h✝ : ¬↑m ≤ 1 / √q  ⊢ |eval (f t) (derivative (T ℝ ↑m))| ≤ ↑m * (1 / √q)
    have b := Real.abs_sin_le_one (((m - 1 : ℤ) + 1) * Real.arccos (f t))
    --> b : |Real.sin ((↑(↑m - 1) + 1) * Real.arccos (f t))| ≤ 1
    grw [← U_real_cos, Real.cos_arccos (abs_le.1 x1).1 (abs_le.1 x1).2, Real.sin_arccos, abs_mul, ← le_abs_self (√_), ← e] at b
    --> b : |eval (f t) (U ℝ (↑m - 1))| * √q ≤ 1
    grw [T_derivative_eq_U, eval_mul, abs_mul, (le_div_iff₀ (by positivity)).2 b]; /-> ⊢ |eval (f t) ↑↑m| * (1 / √q) ≤ ↑m * (1 / √q) -/ simp
  refine h.comp (.of_forall (T ℝ m).hasDerivAt) (Polynomial.hasDerivAt _ _) e0 (by simpa [tj, k.not_ge] using e1) ?_
  --> ⊢ |eval (f t) (derivative (derivative (T ℝ ↑m)))| ≤ tj 2 m q
  have a := iterate_derivative_T_eval_one (R := ℝ) m 2
  --> a : ↑(∏ l ∈ range 2, (2 * l + 1)) * eval 1 ((⇑derivative)^[2] (T ℝ ↑m)) = ↑(∏ l ∈ range 2, (↑m ^ 2 - ↑l ^ 2))
  have b := abs_iterate_derivative_T_real_le m 2 x1
  --> b : |eval (f t) ((⇑derivative)^[2] (T ℝ ↑m))| ≤ eval 1 ((⇑derivative)^[2] (T ℝ ↑m))
  have c := congrArg (fun p => |p.eval (f t)|) (one_sub_X_sq_mul_derivative_derivative_T_eq_poly_in_T (R := ℝ) m)
  --> c : |eval (f t) ((1 - X ^ 2) * (⇑derivative)^[2] (T ℝ ↑m))| = |eval (f t) (X * derivative (T ℝ ↑m) - ↑↑m ^ 2 * T ℝ ↑m)|
  simp [prod_range_succ] at a b c
  --> a : 3 * eval 1 (derivative (derivative (T ℝ ↑m))) = ↑m ^ 2 * (↑m ^ 2 - 1)
  --> b : |eval (f t) (derivative (derivative (T ℝ ↑m)))| ≤ eval 1 (derivative (derivative (T ℝ ↑m)))
  --> c : |1 - f t ^ 2| * |eval (f t) (derivative (derivative (T ℝ ↑m)))| = |f t * eval (f t) (derivative (T ℝ ↑m)) - ↑m ^ 2 * eval (f t) (T ℝ ↑m)|
  simp [tj, k.not_ge]; split_ifs with z
  swap; /-> z : ¬0 < q  ⊢ |eval (f t) (derivative (derivative (T ℝ ↑m)))| ≤ (↑m * ↑m - 1) * ↑m * ↑m / 3 -/ linarith
  --> z : 0 < q
  --> ⊢ |eval (f t) (derivative (derivative (T ℝ ↑m)))| ≤ min ((↑m * ↑m - 1) * ↑m * ↑m / 3) ((t1 m q + ↑m * ↑m) / q)
  refine le_min (by linarith) ((le_div_iff₀' z).2 ?_)
  --> ⊢ q * |eval (f t) (derivative (derivative (T ℝ ↑m)))| ≤ t1 m q + ↑m * ↑m
  nth_grw 1 [e]; grw [le_abs_self (1 - _), c, abs_sub, abs_mul, abs_mul, x1, e1, e0]; /-> ⊢ 1 * t1 m q + |↑m ^ 2| * 1 ≤ t1 m q + ↑m * ↑m -/ simp [sq]
lemma grid1 {a b M : ℝ} (n : ℕ) (h : ∀ t ∈ Set.Icc a b, ∃ x y, J f t x y M) (i : t ∈ Set.Icc a b) :
    ∃ k < n + 1 + 1, a + (k : ℕ) / (n + 1 : ℕ) * (b - a) ∈ Set.Icc a b ∧ f t ≤ f (a + k / (n + 1 : ℕ) * (b - a)) + M * (b - a) ^ 2 / 8 / (n + 1 : ℕ) / (n + 1 : ℕ) := by
  let x (k : ℕ) := a + k / (n + 1 : ℕ) * (b - a)
  have xn : x (n + 1) = b := by simp only [x]; field_simp; /-> ⊢ a + (b - a) = b -/ ring
  have ab := sub_nonneg.2 (i.1.trans i.2)
  --> ab : 0 ≤ b - a
  have m (k) (e : k ≤ n + 1) : x k ∈ Set.Icc a b := ⟨le_add_of_nonneg_right (by positivity), le_trans (by simp only [x]; gcongr) xn.le⟩
  obtain ⟨k, k1, k2, k3⟩ := cover x n (by simpa [x] using i.1) (i.2.trans xn.ge)
  --> k : ℕ;  k1 : k < n + 1;  k2 : x k ≤ t;  k3 : t ≤ x (k + 1)
  have M0 : 0 ≤ M := let ⟨_, _, _, _, _, _, _, _, z⟩ := h t i; (abs_nonneg _).trans z
  have T (k e) := (abs_le.1 (taylor2 2 (F := fun k => deriv^[k] f) (M := M) (fun t i => by
    --> i✝ : t✝ ∈ Set.Icc a b;  k1 : k✝ < n + 1;  k2 : x k✝ ≤ t✝;  k3 : t✝ ≤ x (k✝ + 1);  e : k ≤ n + 1
    --> ⊢ (∀ k < 2, HasDerivAt (deriv^[k] f) (deriv^[k + 1] f t) t) ∧ |deriv^[2] f t| ≤ M
    obtain ⟨_, _, g, d, p, q, -, -, z⟩ := h t i
    --> g : ℝ → ℝ;  d : ℝ;  p : ∀ᶠ (s : ℝ) in nhds t, HasDerivAt f (g s) s;  q : HasDerivAt g d t
    --> z : |d| ≤ M
    have q := q.congr_of_eventuallyEq (f₁ := deriv f) (p.mono fun _ h => h.deriv)
    --> q : HasDerivAt (deriv f) d t
    refine ⟨fun k e => ?_, by simpa [q.deriv] using z⟩
    --> k1 : k✝¹ < n + 1;  k2 : x k✝¹ ≤ t✝;  k3 : t✝ ≤ x (k✝¹ + 1);  e✝ : k✝ ≤ n + 1;  e : k < 2
    --> ⊢ HasDerivAt (deriv^[k] f) (deriv^[k + 1] f t) t
    interval_cases k; exacts [p.self_of_nhds.differentiableAt.hasDerivAt, q.differentiableAt.hasDerivAt]) i (m k e))).1
  --> T : ∀ k ≤ n + 1, -(M * |(x k - t) ^ 2| / ↑(Nat.factorial 2)) ≤ deriv^[0] f (x k) - ∑ k_1 ∈ range 2, deriv^[k_1] f t * (x k - t) ^ k_1 / ↑k_1.factorial
  have A := T k k1.le; have B := T (k + 1) k1
  --> A : -(M * |(x k - t) ^ 2| / ↑(Nat.factorial 2)) ≤ deriv^[0] f (x k) - ∑ k_1 ∈ range 2, deriv^[k_1] f t * (x k - t) ^ k_1 / ↑k_1.factorial
  --> B : -(M * |(x (k + 1) - t) ^ 2| / ↑(Nat.factorial 2)) ≤ deriv^[0] f (x (k + 1)) - ∑ k_1 ∈ range 2, deriv^[k_1] f t * (x (k + 1) - t) ^ k_1 / ↑k_1.factorial
  simp [sum_range_succ] at A B
  --> A : f t + deriv f t * (x k - t) ≤ f (x k) + M * (x k - t) ^ 2 / 2
  --> B : f t + deriv f t * (x (k + 1) - t) ≤ f (x (k + 1)) + M * (x (k + 1) - t) ^ 2 / 2
  have e : M * (b - a) ^ 2 / 8 / (n + 1 : ℕ) / (n + 1 : ℕ) = M * (x (k + 1) - x k) ^ 2 / 8 := by simp only [x]; push_cast; /-> ⊢ M * (b - a) ^ 2 / 8 / (↑n + 1) / (↑n + 1) = M * (a + (↑k + 1) / (↑n + 1) * (b - a) - (a + ↑k / (↑n + 1) * (b - a))) ^ 2 / 8 -/ ring
  rw [e]; by_contra! c
  --> c : ∀ k_1 < n + 1 + 1, a + ↑k_1 / ↑(n + 1) * (b - a) ∈ Set.Icc a b → f (a + ↑k_1 / ↑(n + 1) * (b - a)) + M * (x (k + 1) - x k) ^ 2 / 8 < f t
  --> ⊢ False
  have C : f (x k) + _ < _ := c k (by omega) (m k k1.le)
  --> C : f (x k) + M * (x (k + 1) - x k) ^ 2 / 8 < f t
  have D : f (x (k + 1)) + _ < _ := c (k + 1) (by omega) (m _ k1)
  --> D : f (x (k + 1)) + M * (x (k + 1) - x k) ^ 2 / 8 < f t
  generalize x k = p at *; generalize x (k + 1) = q at *
  --> p : ℝ;  k2 : p ≤ t;  A : f t + deriv f t * (p - t) ≤ f p + M * (p - t) ^ 2 / 2;  q : ℝ;  k3 : t ≤ q
  --> B : f t + deriv f t * (q - t) ≤ f q + M * (q - t) ^ 2 / 2
  --> e : M * (b - a) ^ 2 / 8 / ↑(n + 1) / ↑(n + 1) = M * (q - p) ^ 2 / 8
  --> c : ∀ k < n + 1 + 1, a + ↑k / ↑(n + 1) * (b - a) ∈ Set.Icc a b → f (a + ↑k / ↑(n + 1) * (b - a)) + M * (q - p) ^ 2 / 8 < f t
  --> C : f p + M * (q - p) ^ 2 / 8 < f t;  D : f q + M * (q - p) ^ 2 / 8 < f t
  rcases k2.eq_or_lt with rfl | k2
  --> i : p ∈ Set.Icc a b
  --> T : ∀ k ≤ n + 1, -(M * |(x k - p) ^ 2| / ↑(Nat.factorial 2)) ≤ deriv^[0] f (x k) - ∑ k_1 ∈ range 2, deriv^[k_1] f p * (x k - p) ^ k_1 / ↑k_1.factorial
  --> k2 : p ≤ p;  A : f p + deriv f p * (p - p) ≤ f p + M * (p - p) ^ 2 / 2;  k3 : p ≤ q
  --> B : f p + deriv f p * (q - p) ≤ f q + M * (q - p) ^ 2 / 2;  c : ∀ k < n + 1 + 1, … → … < f p
  --> C : f p + M * (q - p) ^ 2 / 8 < f p;  D : f q + M * (q - p) ^ 2 / 8 < f p
  · nlinarith only [C, mul_nonneg M0 (sq_nonneg (q - p))]
  --> k2 : p < t
  linarith only [mul_le_mul_of_nonneg_left (add_le_add A C.le) (sub_nonneg.2 k3), mul_lt_mul_of_pos_left (add_lt_add_of_le_of_lt B D) (sub_pos.2 k2),
    mul_nonneg (mul_nonneg M0 (sq_nonneg (q + p - 2 * t))) (sub_nonneg.2 (k2.le.trans k3))]
end
def F3 (s : ℕ) (a b t : ℝ) : ℝ := ∑ m ∈ range (nM + 1), ∑ v ∈ range 3,
    (∑ k ∈ range (cnt s m), spl (tid s m k) (sd v a b t) * spl (tid s m (oth m k)) (sd ((v + 1) % 3) a b t)) * tm m (cw v a b t)
lemma pts_ok {s a0 b0 t0 a b t n1 n2 n3 er} (h : pts s a0 b0 t0 a b t n1 n2 n3 er = 1) (i) (hi : i < n1 + 1) (j) (hj : j < n2 + 1) (k) (hk : k < n3 + 1) :
    F3 s (a0 + i / n1 * (a - a0)) (b0 + j / n2 * (b - b0)) (t0 + k / n3 * (t - t0)) ≤ er := by
  refine le_trans (sum_le_sum fun m _ => le_of_eq ?_) (of_ite h i hi j hj k hk)
  --> m : ℕ;  x✝ : m ∈ range (nM + 1)  ⊢ (long)
  simp only [hv, ← spl_eq]
  generalize a0 + i / n1 * (a - a0) = x, b0 + j / n2 * (b - b0) = y, t0 + k / n3 * (t - t0) = z
  --> x y z : ℝ  ⊢ (long)
  rw [sum_range_succ, sum_range_succ, sum_range_one, add_assoc]; congr 1
  split_ifs with e; swap; /-> e : ¬(m < nM ∧ cn3 s m (jj (sd 2 x y z)) = 0)  ⊢ (long) -/ rfl
  --> e : m < nM ∧ cn3 s m (jj (sd 2 x y z)) = 0
  --> ⊢ (∑ k ∈ range (cnt s m), spl (tid s m k) (sd 1 x y z) * spl (tid s m (oth m k)) (sd ((1 + 1) % 3) x y z)) * tm m (cw 1 x y z) + (∑ k ∈ range (cnt s m), spl (tid s m k) (sd 2 x y z) * spl (tid s m (oth m k)) (sd ((2 + 1) % 3) x y z)) * tm m (cw 2 x y z) = 0
  have z (k) (hk : k ∈ range (cnt s m)) : spl (tid s m k) (sd 2 x y z) = 0 := by
    rw [spl, pv]; refine sum_eq_zero fun i hi => ?_
    --> hi✝ : i✝ < n1 + 1;  hi : i ∈ range 8
    --> ⊢ pw 0 i (sd 2 x y z - mid (jj (sd 2 x y z))) • sc (tid s m k) (jj (sd 2 x y z)) i = 0
    have a := not_not.1 (mt (ite_eq_left_iff.1 e.2) (by rw [mem_range] at hk; /-> hk : k < cnt s m  ⊢ ¬cnt s m = 0 -/ omega))
    --> h : pts s a0 b0 t0 a✝ b t n1 n2 n3 er = 1
    --> a : ∑ k ∈ range (cnt s m), sj (tid s m k) (jj (sd 2 x y z)) 0 = 0
    have b := (sum_eq_zero_iff_of_nonneg fun i _ => by unfold sj pwt pw; positivity).1 a k hk
    --> h : pts s a0 b0 t0 a✝ b✝ t n1 n2 n3 er = 1;  b : sj (tid s m k) (jj (sd 2 x y z)) 0 = 0
    have c := (sum_eq_zero_iff_of_nonneg fun i _ => by unfold pwt pw; positivity).1 b i hi
    --> c : |sc (tid s m k) (jj (sd 2 x y z)) i| * pwt 0 i = 0
    rw [abs_eq_zero.1 ((mul_eq_zero.1 c).resolve_right (by norm_num [pwt, pw])), smul_zero]
  --> ⊢ (∑ k ∈ range (cnt s m), spl (tid s m k) (sd 1 x y z✝) * spl (tid s m (oth m k)) (sd ((1 + 1) % 3) x y z✝)) * tm m (cw 1 x y z✝) + (∑ k ∈ range (cnt s m), spl (tid s m k) (sd 2 x y z✝) * spl (tid s m (oth m k)) (sd ((2 + 1) % 3) x y z✝)) * tm m (cw 2 x y z✝) = 0
  simp +contextual [oth, e.1, z, -mem_range]
section
variable {a0 b0 t0 a b t : ℝ} (s : ℕ)
lemma F3_jet {A B T : ℝ → ℝ} {x da db dt} (pa : 0 < a0) (pb : 0 < b0) (ab : a ≤ 2 * b0) (pt : 0 ≤ t0) (t1 : t ≤ 1)
    (ia : A x ∈ Set.Icc a0 a) (ib : B x ∈ Set.Icc b0 b) (it : T x ∈ Set.Icc t0 t)
    (ja : |A x| ≤ a → J A x a da 0) (jb : |B x| ≤ b → J B x b db 0) (jt : |T x| ≤ t → J T x t dt 0) (z : dt * da = 0 := by simp) :
    ∃ y z, J (fun x => F3 s (A x) (B x) (T x)) x y z (M3 s a0 b0 t0 a b t da db dt) := by
  obtain ⟨a1, a2⟩ := ia; obtain ⟨b1, b2⟩ := ib; obtain ⟨c1, c2⟩ := it
  --> a1 : a0 ≤ A x;  a2 : A x ≤ a;  b1 : b0 ≤ B x;  b2 : B x ≤ b;  c1 : t0 ≤ T x;  c2 : T x ≤ t
  have A0 := pa.trans_le a1; have B0 := pb.trans_le b1; have T0 := pt.trans c1
  --> A0 : 0 < A x;  B0 : 0 < B x;  T0 : 0 ≤ T x
  have := A0.trans_le a2; have := B0.trans_le b2; have tn := T0.trans c2
  --> this✝ : 0 < a;  this : 0 < b;  tn : 0 ≤ t
  specialize ja (by rwa [abs_of_pos A0]); specialize jb (by rwa [abs_of_pos B0]); specialize jt (by rwa [abs_of_nonneg T0])
  --> ja : J A x a da 0;  jb : J B x b db 0;  jt : J T x t dt 0
  have jC : J (fun x => B x + T x * A x) x (b + t * a) (sd1 2 a t da db dt) 0 := (jb.add (jt.mul ja)).mono le_rfl le_rfl (by simp [jm, z])
  have lo (v) : sd v a0 b0 t0 ≤ sd v (A x) (B x) (T x) := by unfold sd; /-> ⊢ (if v = 0 then a0 else if v = 1 then b0 else b0 + t0 * a0) ≤ if v = 0 then A x else if v = 1 then B x else B x + T x * A x -/ split_ifs <;> gcongr
  have hi (v) : sd v (A x) (B x) (T x) ≤ sd v a b t := by unfold sd; /-> ⊢ (if v = 0 then A x else if v = 1 then B x else B x + T x * A x) ≤ if v = 0 then a else if v = 1 then b else b + t * a -/ split_ifs <;> gcongr
  have po (v) : 0 < sd v a0 b0 t0 := by unfold sd; /-> ⊢ 0 < if v = 0 then a0 else if v = 1 then b0 else b0 + t0 * a0 -/ split_ifs <;> positivity
  have js (v) : J (fun x => sd v (A x) (B x) (T x)) x (sd v a b t) (sd1 v a t da db dt) 0 := by
    unfold sd sd1; split_ifs; /-> h✝ : v = 0  ⊢ J (fun x => A x) x a da 0 -/ exacts [ja, jb, jC]
  have T2 : 0 ≤ 1 - T x * T x := by nlinarith only [T0, c2, t1]
  have ju : J (fun x => (1 - T x * T x) / 2) x ((1 - t0 * t0) / 2) (t * dt) (dt * dt) := by
    refine (jt.comp (g := fun s => (1 - s * s) / 2) (g1 := fun s => -s) (a0 := (1 - t0 * t0) / 2) (a1 := t) (a2 := 1) (.of_forall fun s => ((((hasDerivAt_id' s).mul (hasDerivAt_id' s)).const_sub 1).div_const 2).congr_deriv (by ring)) (hasDerivAt_neg _) ?_ (by rwa [abs_neg, abs_of_nonneg T0]) (by simp)).mono le_rfl (mul_comm _ _).le (by simp [jc])
    --> ⊢ |(1 - T x * T x) / 2| ≤ (1 - t0 * t0) / 2
    rw [abs_of_nonneg (by positivity)]; /-> ⊢ (1 - T x * T x) / 2 ≤ (1 - t0 * t0) / 2 -/ gcongr
  have jw (v) : let c (i) := cwj i v a b0 (sd 2 a0 b0 t0) t0 t da db dt; J (fun x => cw v (A x) (B x) (T x)) x (c 0) (c 1) (c 2) := by
    unfold cw cwj; split_ifs
    --> h✝ : v = 0
    --> ⊢ have c := fun i => have u := fun i => jm i a da 0 ((1 - t0 * t0) / 2) (t * dt) (dt * dt); have w := fun i => jd i (u 0) (u 1) (u 2) b0 db; have x := fun i => jm i (w 0) (w 1) (w 2) a da 0; have y := if i = 0 then t else if i = 1 then dt else 0; have dc := sd1 2 a t da db dt; w i + y; J (fun x => A x * ((1 - T x * T x) / 2) / B x - T x) x (c 0) (c 1) (c 2)
    exacts [((ja.mul ju).div jb pb b1).sub jt, (J.const abs_one.le).sub ((((ja.mul ju).div jb pb b1).mul ja).div jC (po 2) (lo 2)), ((ja.mul ju).div jC (po 2) (lo 2)).add jt]
  have t2 : 0 ≤ 1 - t * t := by nlinarith only [tn, t1]
  have h2 : 0 ≤ (b0 + (b0 + t0 * a0)) ^ 2 - a ^ 2 := by rw [sub_nonneg]; gcongr; /-> ⊢ a ≤ b0 + (b0 + t0 * a0) -/ nlinarith only [ab, pt, pa]
  have h3 : 0 ≤ (B x + (B x + T x * A x)) ^ 2 - A x ^ 2 := h2.trans (by gcongr)
  have q0 (v) : 0 ≤ sn2 v a0 b0 t0 a b t := by unfold sn2; /-> ⊢ 0 ≤ (1 - t * t) * ((b0 + (b0 + t0 * a0)) ^ 2 - a ^ 2) / 4 * (if v = 0 then 1 / b else if v = 1 then a0 / b / (b + t * a) else 1 / (b + t * a)) ^ 2 -/ positivity
  have q1 (v) : sn2 v a0 b0 t0 a b t ≤ 1 - cw v (A x) (B x) (T x) ^ 2 := by
    trans sn2 v (A x) (B x) (T x) (A x) (B x) (T x)
    --> ⊢ sn2 v a0 b0 t0 a b t ≤ sn2 v (A x) (B x) (T x) (A x) (B x) (T x)
    · unfold sn2; /-> ⊢ (1 - t * t) * ((b0 + (b0 + t0 * a0)) ^ 2 - a ^ 2) / 4 * (if v = 0 then 1 / b else if v = 1 then a0 / b / (b + t * a) else 1 / (b + t * a)) ^ 2 ≤ (1 - T x * T x) * ((B x + (B x + T x * A x)) ^ 2 - A x ^ 2) / 4 * (if v = 0 then 1 / B x else if v = 1 then A x / B x / (B x + T x * A x) else 1 / (B x + T x * A x)) ^ 2 -/ split_ifs <;> gcongr
    --> ⊢ sn2 v (A x) (B x) (T x) (A x) (B x) (T x) ≤ 1 - cw v (A x) (B x) (T x) ^ 2
    · apply le_of_eq; unfold sn2 cw; /-> ⊢ (1 - T x * T x) * ((B x + (B x + T x * A x)) ^ 2 - A x ^ 2) / 4 * (if v = 0 then 1 / B x else if v = 1 then A x / B x / (B x + T x * A x) else 1 / (B x + T x * A x)) ^ 2 = 1 - (if v = 0 then A x * ((1 - T x * T x) / 2) / B x - T x else if v = 1 then 1 - A x * ((1 - T x * T x) / 2) / B x * A x / (B x + T x * A x) else A x * ((1 - T x * T x) / 2) / (B x + T x * A x) + T x) ^ 2 -/ split_ifs <;> field_simp <;> ring
  simp only [F3, M3]
  exact ⟨_, _, J.sum _ fun m => J.sum _ fun v => (J.sum _ fun k => ((js v).spl _ (po _) (lo _) (hi _)).mul ((js _).spl _ (po _) (lo _) (hi _))).mul ((jw v).tm m (q0 v) (q1 v))⟩
lemma cell_ok {μ x y z} (h : cell s a0 b0 t0 a b t μ = 1) (ia : x ∈ Set.Icc a0 a) (ib : y ∈ Set.Icc b0 b) (it : z ∈ Set.Icc t0 t) : F3 s x y z ≤ 0 := by
  obtain ⟨pa, pb, ab, pt, t1, h⟩ := of_ite h
  --> pa : 0 < a0;  pb : 0 < b0;  ab : a ≤ 2 * b0;  pt : 0 ≤ t0;  t1 : t ≤ 1
  generalize fl 9 (√(3 * _ / _)) = n1 at h
  --> n1 : ℕ
  generalize fl 9 (√(2 * _ / _)) = n2 at h
  --> n2 : ℕ
  generalize fl 9 _ = n3 at h
  --> n3 : ℕ
  --> h : pts s a0 b0 t0 a b t (n1 + 1) (n2 + 1) (n3 + 1) (0 - M3 s a0 b0 t0 a b t 1 0 0 * (a - a0) ^ 2 / 8 / ↑(n1 + 1) / ↑(n1 + 1) - M3 s a0 b0 t0 a b t 0 1 0 * (b - b0) ^ 2 / 8 / ↑(n2 + 1) / ↑(n2 + 1) - M3 s a0 b0 t0 a b t 0 0 1 * (t - t0) ^ 2 / 8 / ↑(n3 + 1) / ↑(n3 + 1)) = 1
  obtain ⟨i, i1, ia, i2⟩ := grid1 n1 (fun x ia => F3_jet s pa pb ab pt t1 (A := fun x => x) (B := fun _ => _) (T := fun _ => _) ia ib it J.var J.const J.const) ia
  --> i : ℕ;  i1 : i < n1 + 1 + 1;  ia : a0 + ↑i / ↑(n1 + 1) * (a - a0) ∈ Set.Icc a0 a
  --> i2 : F3 s x y z ≤ F3 s (a0 + ↑i / ↑(n1 + 1) * (a - a0)) y z + M3 s a0 b0 t0 a b t 1 0 0 * (a - a0) ^ 2 / 8 / ↑(n1 + 1) / ↑(n1 + 1)
  obtain ⟨j, j1, ib, j2⟩ := grid1 n2 (fun x ib => F3_jet s (x := x) pa pb ab pt t1 (B := fun x => x) (A := fun _ => _) (T := fun _ => z) ia ib it (J.const (c := a0 + i / (n1 + 1 : ℕ) * (a - a0))) J.var J.const) ib
  --> j : ℕ;  j1 : j < n2 + 1 + 1;  ib : b0 + ↑j / ↑(n2 + 1) * (b - b0) ∈ Set.Icc b0 b
  --> j2 : F3 s (a0 + ↑i / ↑(n1 + 1) * (a - a0)) y z ≤ F3 s (a0 + ↑i / ↑(n1 + 1) * (a - a0)) (b0 + ↑j / ↑(n2 + 1) * (b - b0)) z + M3 s a0 b0 t0 a b t 0 1 0 * (b - b0) ^ 2 / 8 / ↑(n2 + 1) / ↑(n2 + 1)
  obtain ⟨k, k1, -, k2⟩ := grid1 n3 (fun x it => F3_jet s (x := x) pa pb ab pt t1 (T := fun x => x) (A := fun _ => _) (B := fun _ => _) ia ib it (J.const (c := a0 + i / (n1 + 1 : ℕ) * (a - a0))) (J.const (c := b0 + j / (n2 + 1 : ℕ) * (b - b0))) J.var) it
  --> k : ℕ;  k1 : k < n3 + 1 + 1
  --> k2 : F3 s (a0 + ↑i / ↑(n1 + 1) * (a - a0)) (b0 + ↑j / ↑(n2 + 1) * (b - b0)) z ≤ F3 s (a0 + ↑i / ↑(n1 + 1) * (a - a0)) (b0 + ↑j / ↑(n2 + 1) * (b - b0)) (t0 + ↑k / ↑(n3 + 1) * (t - t0)) + M3 s a0 b0 t0 a b t 0 0 1 * (t - t0) ^ 2 / 8 / ↑(n3 + 1) / ↑(n3 + 1)
  linarith only [pts_ok h i i1 j j1 k k1, i2, j2, k2]
end
def fs (s : ℕ) : Finset (Σ _ : ℕ, ℕ) := (range nM).sigma fun m => range (rk s m)
def SS (s : ℕ) (ν : Σ _ : ℕ, ℕ) (z : ℂ) : ℂ := ang ν.1 z * spl (4 * hid s ν.1 ν.2 + 1) ‖z‖
def Al0 (s : ℕ) (a b : ℝ) : ℝ := ∑ k ∈ range 3, |spl (aid s k) a| * |spl (aid s (k + 3)) b|
def KK (s : ℕ) (a b c : ℝ) : ℝ := ∑ m ∈ range nM, (∑ k ∈ range (rk s m), spl (4 * hid s m k + 1) a * spl (4 * hid s m k + 1) b) * tm m ((a ^ 2 + b ^ 2 - c ^ 2) / (a * b) / 2) - (Al0 s a b + Al0 s b a)
lemma KK_sy (s a b c) : KK s a b c = KK s b a c := by simp only [KK, mul_comm, add_comm]
lemma KK_eq (s) {a b : ℂ} (h : a ≠ 0) (k : b ≠ 0) : ∑ ν ∈ fs s, dot (SS s ν a) (SS s ν b) - (Al0 s ‖a‖ ‖b‖ + Al0 s ‖b‖ ‖a‖) = KK s ‖a‖ ‖b‖ ‖b - a‖ := by
  simp only [KK, fs, sum_sigma, sum_mul]; congr! 3 with m e j
  --> m : ℕ;  e : m ∈ range nM;  j : ℕ;  a✝ : j ∈ range (rk s m)
  --> ⊢ dot (SS s ⟨m, j⟩ a) (SS s ⟨m, j⟩ b) = spl (4 * hid s m j + 1) ‖a‖ * spl (4 * hid s m j + 1) ‖b‖ * tm m ((‖a‖ ^ 2 + ‖b‖ ^ 2 - ‖b - a‖ ^ 2) / (‖a‖ * ‖b‖) / 2)
  have p {a : ℂ} (h : a ≠ 0) : ang m a = Complex.exp ((m * a.arg : ℝ) * I) := by
    push_cast; rw [mul_assoc, Complex.exp_nat_mul, ang, zpow_natCast]; congr 1
    --> ⊢ a / ↑‖a‖ = Complex.exp (↑a.arg * I)
    rw [div_eq_iff (by simpa), mul_comm, Complex.norm_mul_exp_arg_mul_I]
  have q : (‖a‖ ^ 2 + ‖b‖ ^ 2 - ‖b - a‖ ^ 2) / (‖a‖ * ‖b‖) / 2 = Real.cos (a.arg - b.arg) := by
    rw [Real.cos_sub, Complex.cos_arg h, Complex.cos_arg k, Complex.sin_arg, Complex.sin_arg]; cs; /-> ⊢ (a.re ^ 2 + a.im ^ 2 + (b.re ^ 2 + b.im ^ 2) - ((b.re - a.re) ^ 2 + (b.im - a.im) ^ 2)) / (‖a‖ * ‖b‖) / 2 = a.re / ‖a‖ * (b.re / ‖b‖) + a.im / ‖a‖ * (b.im / ‖b‖) -/ ring
  rw [tm, if_pos (mem_range.1 e), che_eq, q, Polynomial.Chebyshev.T_real_cos, mul_sub, Real.cos_sub]
  --> ⊢ dot (SS s ⟨m, j⟩ a) (SS s ⟨m, j⟩ b) = … * (Real.cos (↑↑m * a.arg) * Real.cos (↑↑m * b.arg) + Real.sin (↑↑m * a.arg) * Real.sin (↑↑m * b.arg))
  simp only [SS, p h, p k]; cs; simp only [Complex.exp_ofReal_mul_I_re, Complex.exp_ofReal_mul_I_im, Int.cast_natCast]; /-> ⊢ Real.cos (↑m * a.arg) * spl (4 * hid s m j + 1) ‖a‖ * (Real.cos (↑m * b.arg) * spl (4 * hid s m j + 1) ‖b‖) + Real.sin (↑m * a.arg) * spl (4 * hid s m j + 1) ‖a‖ * (Real.sin (↑m * b.arg) * spl (4 * hid s m j + 1) ‖b‖) = … * (Real.cos (↑m * a.arg) * Real.cos (↑m * b.arg) + Real.sin (↑m * a.arg) * Real.sin (↑m * b.arg)) -/ ring
theorem triple (H : FactsT) {s} (s2 : s < 2) (a b c : ℝ) (pa : 0.7 < a) (pb : 0.7 < b) (pc : 0.7 < c) (ta : a ≤ b + c) (tb : b ≤ a + c) (tc : c ≤ a + b) :
    KK s a b c + KK s a c b + KK s b c a ≤ 0 := by
  wlog o : a ≤ b ∧ b ≤ c generalizing a b c
  --> this : ∀ (a b c : ℝ), 0.7 < a → 0.7 < b → 0.7 < c → a ≤ b + c → b ≤ a + c → c ≤ a + b → a ≤ b ∧ b ≤ c → KK s a b c + KK s a c b + KK s b c a ≤ 0
  --> o : ¬(a ≤ b ∧ b ≤ c)
  · have := this a c b; rename_i w
    --> w : ∀ (a b c : ℝ), 0.7 < a → 0.7 < b → 0.7 < c → a ≤ b + c → b ≤ a + c → c ≤ a + b → a ≤ b ∧ b ≤ c → KK s a b c + KK s a c b + KK s b c a ≤ 0
    --> this : 0.7 < a → 0.7 < c → 0.7 < b → a ≤ c + b → c ≤ a + b → b ≤ a + c → a ≤ c ∧ c ≤ b → KK s a c b + KK s a b c + KK s c b a ≤ 0
    have := w b a c; have := w b c a; have := w c a b; have := w c b a; clear w
    --> this✝² : 0.7 < b → 0.7 < a → 0.7 < c → b ≤ a + c → a ≤ b + c → c ≤ b + a → b ≤ a ∧ a ≤ c → KK s b a c + KK s b c a + KK s a c b ≤ 0
    --> this✝¹ : 0.7 < b → 0.7 < c → 0.7 < a → b ≤ c + a → c ≤ b + a → a ≤ b + c → b ≤ c ∧ c ≤ a → KK s b c a + KK s b a c + KK s c a b ≤ 0
    --> this✝ : 0.7 < c → 0.7 < a → 0.7 < b → c ≤ a + b → a ≤ c + b → b ≤ c + a → c ≤ a ∧ a ≤ b → KK s c a b + KK s c b a + KK s a b c ≤ 0
    --> this : 0.7 < c → 0.7 < b → 0.7 < a → c ≤ b + a → b ≤ c + a → a ≤ c + b → c ≤ b ∧ b ≤ a → KK s c b a + KK s c a b + KK s b a c ≤ 0
    simp only [KK_sy s b a, KK_sy s c a, KK_sy s c b] at *
    --> this✝³ : 0.7 < a → 0.7 < c → 0.7 < b → a ≤ c + b → c ≤ a + b → b ≤ a + c → a ≤ c ∧ c ≤ b → KK s a c b + KK s a b c + KK s b c a ≤ 0
    --> this✝² : 0.7 < b → 0.7 < a → 0.7 < c → b ≤ a + c → a ≤ b + c → c ≤ b + a → b ≤ a ∧ a ≤ c → KK s a b c + KK s b c a + KK s a c b ≤ 0
    --> this✝¹ : 0.7 < b → 0.7 < c → 0.7 < a → b ≤ c + a → c ≤ b + a → a ≤ b + c → b ≤ c ∧ c ≤ a → KK s b c a + KK s a b c + KK s a c b ≤ 0
    --> this✝ : 0.7 < c → 0.7 < a → 0.7 < b → c ≤ a + b → a ≤ c + b → b ≤ c + a → c ≤ a ∧ a ≤ b → KK s a c b + KK s b c a + KK s a b c ≤ 0
    --> this : 0.7 < c → 0.7 < b → 0.7 < a → c ≤ b + a → b ≤ c + a → a ≤ c + b → c ≤ b ∧ b ≤ a → KK s b c a + KK s a c b + KK s a b c ≤ 0
    grind (splits := 100)
  --> o : a ≤ b ∧ b ≤ c
  obtain ⟨⟨h1, h2, h3⟩, h4, h5, -⟩ := H
  --> h1 : TA 0 ≤ 0.7;  h2 : TT 0 ≤ 0;  h3 : 1 ≤ TT (sz 0 + 1)
  --> h4 : ∀ s < 2, ∀ m < nM, ∀ k < rk s m, 0 ≤ TA (nA s + 1) ∧ sw (4 * hid s m k + 1) 0 (jj (TA (nA s + 1))) (331 - jj (TA (nA s + 1))) = 0
  --> h5 : ∀ s < 2, ∀ i < nA s + 1, ∀ j < nA s + 1, ∀ k < sz 0 + 1, TA (j + 1) < TA i ∨ cell s (TA i) (TA j) (TT k) (TA (i + 1)) (TA (j + 1)) (TT (k + 1)) (MU s i j k) = 1
  have a0 : 0 < a := by linarith
  have b0 : 0 < b := by linarith
  have c0 : 0 < c := by linarith
  rcases le_total (TA (nA s + 1)) b with e | e
  --> e : TA (nA s + 1) ≤ b
  · have z (a b c) (e : TA (nA s + 1) ≤ b) (p : 0 < b) : KK s a b c ≤ 0 := by
      rw [KK, sum_eq_zero, sub_nonpos]; unfold Al0; /-> ⊢ 0 ≤ ∑ k ∈ range 3, |spl (aid s k) a| * |spl (aid s (k + 3)) b| + ∑ k ∈ range 3, |spl (aid s k) b| * |spl (aid s (k + 3)) a| -/ positivity
      --> ⊢ ∀ x ∈ range nM, (∑ k ∈ range (rk s x), spl (4 * hid s x k + 1) a * spl (4 * hid s x k + 1) b) * tm x ((a ^ 2 + b ^ 2 - c ^ 2) / (a * b) / 2) = 0
      refine fun m i => mul_eq_zero_of_left (sum_eq_zero fun k j => mul_eq_zero_of_right _ ?_) _
      --> m : ℕ;  i : m ∈ range nM;  k : ℕ;  j : k ∈ range (rk s m)  ⊢ spl (4 * hid s m k + 1) b = 0
      obtain ⟨x, y⟩ := h4 s s2 m (mem_range.1 i) k (mem_range.1 j)
      --> x : 0 ≤ TA (nA s + 1)
      --> y : sw (4 * hid s m k + 1) 0 (jj (TA (nA s + 1))) (331 - jj (TA (nA s + 1))) = 0
      simpa [jj_far le_rfl, y, spl] using le_sw (4 * hid s m k + 1) 0 x e ((jj_le p.le).trans (jj_far le_rfl).ge)
    linarith [z a b c e b0, z a c b (e.trans o.2) c0, z b c a (e.trans o.2) c0]
  --> e : b ≤ TA (nA s + 1)
  obtain ⟨t, rfl⟩ : ∃ t, c = b + t * a := ⟨(c - b) / a, by field_simp; /-> ⊢ c = b + (c - b) -/ ring⟩
  --> ⊢ KK s a b (b + t * a) + KK s a (b + t * a) b + KK s b (b + t * a) a ≤ 0
  have t0 : 0 ≤ t := by nlinarith only [o.2, a0]
  obtain ⟨i, i1, i2⟩ := cover TA (nA s) (h1.trans pa.le) (o.1.trans e)
  --> i : ℕ;  i1 : i < nA s + 1;  i2 : TA i ≤ a ∧ a ≤ TA (i + 1)
  obtain ⟨j, j1, j2⟩ := cover TA (nA s) (h1.trans pb.le) e
  --> j : ℕ;  j1 : j < nA s + 1;  j2 : TA j ≤ b ∧ b ≤ TA (j + 1)
  obtain ⟨k, k1, k2⟩ := cover TT (sz 0) (h2.trans t0) (le_trans (by nlinarith only [tc, a0]) h3)
  --> k : ℕ;  k1 : k < sz 0 + 1;  k2 : TT k ≤ t ∧ t ≤ TT (k + 1)
  refine le_trans ?_ (cell_ok s ((h5 s s2 i i1 j j1 k k1).resolve_left (by linarith)) i2 j2 k2)
  --> ⊢ KK s a b (b + t * a) + KK s a (b + t * a) b + KK s b (b + t * a) a ≤ F3 s a b t
  have z (a b c x) (e : x = (a ^ 2 + b ^ 2 - c ^ 2) / (a * b) / 2) : KK s a b c ≤ ∑ m ∈ range (nM + 1), (∑ k ∈ range (cnt s m), spl (tid s m k) a * spl (tid s m (oth m k)) b) * tm m x := by
    rw [KK, ← e, sum_range_succ]
    --> ⊢ ∑ m ∈ range nM, (∑ k ∈ range (rk s m), spl (4 * hid s m k + 1) a * spl (4 * hid s m k + 1) b) * tm m x - (Al0 s a b + Al0 s b a) ≤ ∑ x_1 ∈ range nM, (∑ k ∈ range (cnt s x_1), spl (tid s x_1 k) a * spl (tid s x_1 (oth x_1 k)) b) * tm x_1 x + (∑ k ∈ range (cnt s nM), spl (tid s nM k) a * spl (tid s nM (oth nM k)) b) * tm nM x
    refine add_le_add (sum_le_sum fun m e => by simp [cnt, tid, oth, mem_range.1 e]) ?_
    --> ⊢ -(Al0 s a b + Al0 s b a) ≤ …
    have n (i j) := neg_le_of_abs_le (abs_mul (-spl (aid s i) a) (spl (aid s j) b)).le
    --> n : ∀ (i j : ℕ), -(|(-spl (aid s i) a)| * |spl (aid s j) b|) ≤ -spl (aid s i) a * spl (aid s j) b
    simp only [abs_neg] at n
    --> n : ∀ (i j : ℕ), -(|spl (aid s i) a| * |spl (aid s j) b|) ≤ -spl (aid s i) a * spl (aid s j) b
    simp [cnt, tid, oth, tm, Al0, sum_range_succ]; linarith only [n 0 3, n 1 4, n 2 5, n 3 0, n 4 1, n 5 2]
  rw [F3, sum_comm, sum_range_succ _ 2, sum_range_succ _ 1, sum_range_one, add_right_comm, KK_sy s a (_ + _)]
  refine add_le_add_three (z _ _ _ _ ?_) (z _ _ _ _ ?_) (z _ _ _ _ ?_) <;> simp [cw] <;> field_simp <;> ring
end Z
end

/-! ## Fourth-order interpolation of the two-body function -/
set_option autoImplicit false
set_option maxHeartbeats 1000000
noncomputable section
namespace Z
open Finset MeasureTheory ComplexConjugate
open Complex (I normSq)
open Function (update)
open scoped ContDiff Real
open Numerics
def lat (a b : ℝ) : ℂ := ⟨1.23 * √3 * a, 1.23 * a + 2.46 * b⟩
lemma lat_add (a b c d) : lat a b + lat c d = lat (a + c) (b + d) := by apply Complex.ext <;> simp [lat] <;> ring
lemma lat_sub (a b c d) : lat a b - lat c d = lat (a - c) (b - d) := by apply Complex.ext <;> simp [lat] <;> ring
lemma lat_mul (t a b : ℝ) : t * lat a b = lat (t * a) (t * b) := by apply Complex.ext <;> simp [lat] <;> ring
lemma lat_sq (a b) : ‖lat a b‖ ^ 2 = 2.46 ^ 2 * (a ^ 2 + a * b + b ^ 2) := by
  simp only [nsq, lat, mul_pow, s3sq]; /-> ⊢ 1.23 ^ 2 * 3 * a ^ 2 + (1.23 * a + 2.46 * b) ^ 2 = 2.46 ^ 2 * (a ^ 2 + a * b + b ^ 2) -/ ring
def kc (a b : ℝ) : ℂ := cx (kk · a b)
lemma dot_lat (p q a b) : dot (kc p q) (lat a b) = 2 * π * (p * a + q * b) := by
  simp [dot, kc, kk, lat, Bn, s3]; field_simp; /-> ⊢ 4 * ((p * 2 - q) * 1.23 * a + q * (1.23 * a + 2.46 * b)) = 2.46 * 2 ^ 2 * (p * a + q * b) -/ ring
def ei (x : ℝ) : ℂ := Complex.exp (x * I)
@[simp] lemma ei_re (x) : (ei x).re = Real.cos x := Complex.exp_ofReal_mul_I_re x
@[simp] lemma ei_im (x) : (ei x).im = Real.sin x := Complex.exp_ofReal_mul_I_im x
@[simp] lemma ei_norm (x) : ‖ei x‖ = 1 := Complex.norm_exp_ofReal_mul_I x
lemma ei_add (x y) : ei (x + y) = ei x * ei y := by simp [ei, add_mul, Complex.exp_add]
lemma ei_per (k : ℤ) {x y} (h : x = y + k * (2 * π)) : ei x = ei y := by apply Complex.ext <;> simp [h]
lemma hd_ei {f : ℝ → ℝ} {d t} (h : HasDerivAt f d t) : HasDerivAt (fun t => ei (f t)) (ei (f t) * (d * I)) t := (h.ofReal_comp.mul_const I).cexp
lemma dot_add (a b c) : dot a (b + c) = dot a b + dot a c := by cs; ring
def kt (t : ℕ) : ℂ := kc (gi t 0) (gi t 1)
def Dn (U : Set ℝ) : ℕ → (ℝ → ℂ) → (ℝ → ℝ) → Prop
  | 0, f, B => ∀ t ∈ U, ‖f t‖ ≤ B t
  | n + 1, f, B => ∃ g, Dn U n g B ∧ ∀ t ∈ U, HasDerivAt f (g t) t
section
variable {U : Set ℝ} {n : ℕ} {f g : ℝ → ℂ} {A B : ℝ → ℝ}
lemma Dn.mono (h : Dn U n f A) (k : ∀ t ∈ U, A t ≤ B t) : Dn U n f B := by
  induction n generalizing f with
  --> h : Dn U 0 f A  ⊢ Dn U 0 f B
  | zero => exact fun t i => (h t i).trans (k t i)
  --> ih : ∀ {f : ℝ → ℂ}, Dn U n f A → Dn U n f B;  h : Dn U (n + 1) f A  ⊢ Dn U (n + 1) f B
  | succ n ih => obtain ⟨g, a, b⟩ := h; /-> g : ℝ → ℂ;  a : Dn U n g A;  b : ∀ t ∈ U, HasDerivAt f (g t) t -/ exact ⟨g, ih a, b⟩
lemma Dn.add (h : Dn U n f A) (k : Dn U n g B) : Dn U n (fun t => f t + g t) fun t => A t + B t := by
  induction n generalizing f g with
  --> h : Dn U 0 f A;  k : Dn U 0 g B  ⊢ Dn U 0 (fun t => f t + g t) fun t => A t + B t
  | zero => exact fun t i => norm_add_le_of_le (h t i) (k t i)
  --> ih : ∀ {f g : ℝ → ℂ}, Dn U n f A → Dn U n g B → Dn U n (fun t => f t + g t) fun t => A t + B t
  --> h : Dn U (n + 1) f A;  k : Dn U (n + 1) g B  ⊢ Dn U (n + 1) (fun t => f t + g t) fun t => A t + B t
  | succ n ih => obtain ⟨_, a, b⟩ := h; obtain ⟨_, c, d⟩ := k; /-> a : Dn U n w✝¹ A;  b : ∀ t ∈ U, HasDerivAt f (w✝¹ t) t;  c : Dn U n w✝ B;  d : ∀ t ∈ U, HasDerivAt g (w✝ t) t -/ exact ⟨_, ih a c, fun t i => (b t i).add (d t i)⟩
lemma Dn.mul (h : Dn U n f A) (c : ℂ) : Dn U n (fun t => c * f t) fun t => ‖c‖ * A t := by
  induction n generalizing f with
  --> h : Dn U 0 f A  ⊢ Dn U 0 (fun t => c * f t) fun t => ‖c‖ * A t
  | zero => exact fun t i => norm_mul_le_of_le le_rfl (h t i)
  --> ih : ∀ {f : ℝ → ℂ}, Dn U n f A → Dn U n (fun t => c * f t) fun t => ‖c‖ * A t;  h : Dn U (n + 1) f A
  --> ⊢ Dn U (n + 1) (fun t => c * f t) fun t => ‖c‖ * A t
  | succ n ih => obtain ⟨g, a, b⟩ := h; exact ⟨_, ih a, fun t i => (b t i).const_mul c⟩
lemma Dn.nn (h : Dn U n f A) {t} (i : t ∈ U) : 0 ≤ A t := by
  induction n generalizing f with
  --> h : Dn U 0 f A
  | zero => exact (norm_nonneg _).trans (h t i)
  --> ih : ∀ {f : ℝ → ℂ}, Dn U n f A → 0 ≤ A t;  h : Dn U (n + 1) f A
  | succ n ih => obtain ⟨g, a, b⟩ := h; exact ih a
lemma Dn.zero : Dn U n (fun _ => 0) fun _ => 0 := by
  induction n with
  --> ⊢ Dn U 0 (fun x => 0) fun x => 0
  | zero => simp [Dn]
  --> ih : Dn U n (fun x => 0) fun x => 0  ⊢ Dn U (n + 1) (fun x => 0) fun x => 0
  | succ n ih => exact ⟨_, ih, fun t _ => hasDerivAt_const _ _⟩
lemma Dn.sum (k) {f : ℕ → ℝ → ℂ} {A : ℕ → ℝ → ℝ} (h : ∀ i, Dn U n (f i) (A i)) : Dn U n (fun t => ∑ i ∈ range k, f i t) fun t => ∑ i ∈ range k, A i t := by
  induction k with
  --> ⊢ Dn U n (fun t => ∑ i ∈ range 0, f i t) fun t => ∑ i ∈ range 0, A i t
  | zero => exact Dn.zero
  --> ih : Dn U n (fun t => ∑ i ∈ range k, f i t) fun t => ∑ i ∈ range k, A i t
  --> ⊢ Dn U n (fun t => ∑ i ∈ range (k + 1), f i t) fun t => ∑ i ∈ range (k + 1), A i t
  | succ k ih => simpa only [sum_range_succ] using ih.add (h k)
end
def bsp (i : ℕ) (t : ℝ) : ℝ := (if i = 0 then (1 - t) ^ 3 else if i = 1 then 1 + 3 * (1 - t) + 3 * t * (1 - t) ^ 2 else if i = 2 then 1 + 3 * t + 3 * t ^ 2 * (1 - t) else t ^ 3) / 6
def Bs (x : ℝ) (f : ℤ → ℝ) : ℝ := ∑ i ∈ range 4, bsp i (Int.fract x) * f (⌊x⌋ + (i - 1))
def Fi (n : ℤ) (f : ℤ → ℝ) : ℝ := ∑ i ∈ range 3, fw i * f (n + (i - 1))
lemma Fi_Bs (n x) (f : ℤ → ℤ → ℝ) : Fi n (fun a => Bs x fun b => f a b) = Bs x fun b => Fi n fun a => f a b := by
  simp only [Fi, Bs, mul_sum, mul_left_comm (fw _)]; /-> ⊢ ∑ x_1 ∈ range 3, ∑ x_2 ∈ range 4, bsp x_2 (Int.fract x) * (fw x_1 * f (n + (↑x_1 - 1)) (⌊x⌋ + (↑x_2 - 1))) = ∑ x_1 ∈ range 4, ∑ i ∈ range 3, bsp x_1 (Int.fract x) * (fw i * f (n + (↑i - 1)) (⌊x⌋ + (↑x_1 - 1))) -/ exact sum_comm
lemma Fi_Fi (n x) (f : ℤ → ℤ → ℝ) : Fi n (fun a => Fi x fun b => f a b) = Fi x fun b => Fi n fun a => f a b := by
  simp only [Fi, mul_sum]; rw [sum_comm]; /-> ⊢ ∑ y ∈ range 3, ∑ x_1 ∈ range 3, fw x_1 * (fw y * f (n + (↑x_1 - 1)) (x + (↑y - 1))) = ∑ x_1 ∈ range 3, ∑ i ∈ range 3, fw x_1 * (fw i * f (n + (↑i - 1)) (x + (↑x_1 - 1))) -/ simp only [mul_left_comm]
lemma Bs_le {x c : ℝ} {f g : ℤ → ℝ} (h : ∀ n : ℤ, |n - x| ≤ 2 → f n ≤ g n + c) : Bs x f ≤ Bs x g + c := by
  have a := Int.fract_nonneg x; have b := sub_pos.2 (Int.fract_lt_one x)
  --> a : 0 ≤ Int.fract x;  b : 0 < 1 - Int.fract x
  trans Bs x fun n => g n + c
  --> ⊢ Bs x f ≤ Bs x fun n => g n + c
  · refine sum_le_sum fun i e => mul_le_mul_of_nonneg_left (h _ ?_) (by unfold bsp; generalize 1 - Int.fract x = y at b; generalize Int.fract x = z at a; /-> i : ℕ;  e : i ∈ range 4;  y : ℝ;  b : 0 < y;  z : ℝ;  a : 0 ≤ z  ⊢ 0 ≤ (if i = 0 then y ^ 3 else if i = 1 then 1 + 3 * y + 3 * z * y ^ 2 else if i = 2 then 1 + 3 * z + 3 * z ^ 2 * y else z ^ 3) / 6 -/ split_ifs <;> positivity)
    --> i : ℕ;  e : i ∈ range 4  ⊢ |↑(⌊x⌋ + (↑i - 1)) - x| ≤ 2
    have : (i : ℝ) ≤ 3 := mod_cast mem_range_succ_iff.1 e
    rw [abs_le]; push_cast; /-> ⊢ -2 ≤ ↑⌊x⌋ + (↑i - 1) - x ∧ ↑⌊x⌋ + (↑i - 1) - x ≤ 2 -/ constructor <;> linarith [Int.floor_add_fract x, i.cast_nonneg (α := ℝ)]
  --> ⊢ (Bs x fun n => g n + c) ≤ Bs x g + c
  · apply le_of_eq; simp [Bs, sum_range_succ, bsp]; ring
def qw (i : ℕ) (t : ℝ) : ℝ := ∑ a ∈ range 4, ∑ b ∈ range 3, if a + b = i then bsp a t * fw b else 0
lemma qw_le {t : ℝ} (a : 0 ≤ t) (b : 0 ≤ 1 - t) : ∑ i ∈ range 3, |qw i t| ≤ 0.64 + 0.45 * (1 - 2 * t) ∧
    ∑ i ∈ range 3, |qw i t| * (i - 2 - t) ^ 4 ≤ 0.588 - 0.8 * t * (1 - t) * (1 - 2 * t) := by
  have p (i j : ℕ) : 0 ≤ t ^ i * (1 - t) ^ j := by positivity
  simp [qw, sum_range_succ, bsp, fw, -abs_mul, -abs_div]
  rw [abs_of_nonpos (by linarith [p 0 3]), abs_eq_max_neg, abs_of_nonneg (by linarith [p 0 3, p 1 2, p 2 1, p 3 0]), max_def]
  split_ifs <;> constructor <;> linarith only [p 0 16, p 1 15, p 2 14, p 3 13, p 4 12, p 5 11, p 6 10, p 7 9, p 8 8, p 9 7, p 10 6, p 11 5, p 12 4, p 13 3, p 14 2, p 15 1, p 16 0]
lemma quasi {x ε M : ℝ} (f : ℝ → ℂ) {g : ℤ → ℝ} (d : Dn {t | |t - x| ≤ 3} 4 f fun _ => M) (h : ∀ n : ℤ, |n - x| ≤ 3 → |g n - (f n).re| ≤ ε) :
    |Bs x (fun n => Fi n g) - (f x).re| ≤ 1.28 * ε + 0.049 * M := by
  obtain ⟨f1, ⟨f2, ⟨f3, ⟨f4, d4, d3⟩, d2⟩, d1⟩, d0⟩ := d
  --> f1 : ℝ → ℂ;  d0 : ∀ t ∈ {t | |t - x| ≤ 3}, HasDerivAt f (f1 t) t;  f2 : ℝ → ℂ
  --> d1 : ∀ t ∈ {t | |t - x| ≤ 3}, HasDerivAt f1 (f2 t) t;  f3 : ℝ → ℂ
  --> d2 : ∀ t ∈ {t | |t - x| ≤ 3}, HasDerivAt f2 (f3 t) t;  f4 : ℝ → ℂ
  --> d4 : Dn {t | |t - x| ≤ 3} 0 f4 fun x => M;  d3 : ∀ t ∈ {t | |t - x| ≤ 3}, HasDerivAt f3 (f4 t) t
  have a := Int.fract_nonneg x; have b := (sub_pos.2 (Int.fract_lt_one x)).le
  --> a : 0 ≤ Int.fract x;  b : 0 ≤ 1 - Int.fract x
  have e := Int.floor_add_fract x
  --> e : ↑⌊x⌋ + Int.fract x = x
  unfold Bs; generalize Int.fract x = t at *; generalize ⌊x⌋ = n at *
  --> t : ℝ;  a : 0 ≤ t;  b : 0 ≤ 1 - t;  n : ℤ;  e : ↑n + t = x
  --> ⊢ |∑ i ∈ range 4, bsp i t * (fun n => Fi n g) (n + (↑i - 1)) - (f x).re| ≤ 1.28 * ε + 49e-3 * M
  have m (i) (e : i ∈ range 6) : |(n + (i - 2) : ℤ) - x| ≤ 3 := by
    have : (i : ℝ) ≤ 5 := mod_cast mem_range_succ_iff.1 e
    rw [abs_le]; push_cast; /-> ⊢ -3 ≤ ↑n + (↑i - 2) - x ∧ ↑n + (↑i - 2) - x ≤ 3 -/ constructor <;> linarith [i.cast_nonneg (α := ℝ)]
  have M0 : 0 ≤ M := (norm_nonneg _).trans (d4 x (by simp))
  have e0 := (abs_nonneg _).trans (h _ (m 0 (by simp)))
  --> e0 : 0 ≤ ε
  let F (k : ℕ) (t : ℝ) := ([f, f1, f2, f3].getD k f4 t).re
  have T (i) (j : i ∈ range 6) : |g (n + (i - 2)) - ∑ k ∈ range 4, F k x * (i - 2 - t) ^ k / k.factorial| ≤ ε + M * (i - 2 - t) ^ 4 / 24 := by
    have := taylor2 4 (F := F) (M := M) (a := x - 3) (b := x + 3) (x := x) (y := (n + (i - 2) : ℤ)) (fun t i => by
      --> a : 0 ≤ t✝;  b : 0 ≤ 1 - t✝;  e : ↑n + t✝ = x;  j : i✝ ∈ range 6;  i : t ∈ Set.Icc (x - 3) (x + 3)
      --> ⊢ (∀ k < 4, HasDerivAt (F k) (F (k + 1) t) t) ∧ |F 4 t| ≤ M
      have i : |t - x| ≤ 3 := abs_le.2 ⟨by linarith [i.1], by linarith [i.2]⟩
      refine ⟨fun k e => ?_, (Complex.abs_re_le_norm _).trans (d4 t i)⟩
      --> k : ℕ;  e : k < 4  ⊢ HasDerivAt (F k) (F (k + 1) t) t
      interval_cases k; exacts [hre (d0 t i), hre (d1 t i), hre (d2 t i), hre (d3 t i)]) (by simp) (by constructor <;> linarith [abs_le.1 (m i j)])
    --> this : |F 0 ↑(n + (↑i - 2)) - ∑ k ∈ range 4, F k x * (↑(n + (↑i - 2)) - x) ^ k / ↑k.factorial| ≤ M * |(↑(n + (↑i - 2)) - x) ^ 4| / ↑(Nat.factorial 4)
    rw [show (n + (i - 2) : ℤ) - x = i - 2 - t by push_cast; linarith, abs_of_nonneg (a := _ ^ 4) (by positivity)] at this
    --> this : |F 0 ↑(n + (↑i - 2)) - ∑ k ∈ range 4, F k x * (↑i - 2 - t) ^ k / ↑k.factorial| ≤ M * (↑i - 2 - t) ^ 4 / ↑(Nat.factorial 4)
    exact (abs_sub_le _ _ _).trans (add_le_add (h _ (m i j)) this)
  trans |∑ i ∈ range 6, qw i t * (g (n + (i - 2)) - ∑ k ∈ range 4, F k x * (i - 2 - t) ^ k / k.factorial)|
  --> ⊢ … ≤ |∑ i ∈ range 6, qw i t * (g (n + (↑i - 2)) - ∑ k ∈ range 4, F k x * (↑i - 2 - t) ^ k / ↑k.factorial)|
  · apply le_of_eq; congr 1; simp [sum_range_succ, Fi, qw, bsp, fw, F, add_assoc]; ring
  --> ⊢ |∑ i ∈ range 6, qw i t * (g (n + (↑i - 2)) - ∑ k ∈ range 4, F k x * (↑i - 2 - t) ^ k / ↑k.factorial)| ≤ 1.28 * ε + 49e-3 * M
  refine (norm_sum_le_of_le (E := ℝ) _ fun i j => norm_mul_le_of_le (α := ℝ) le_rfl (T i j)).trans ?_
  --> ⊢ ∑ b ∈ range 6, ‖qw b t‖ * (ε + M * (↑b - 2 - t) ^ 4 / 24) ≤ 1.28 * ε + 49e-3 * M
  obtain ⟨p, q⟩ := qw_le a b
  --> p : ∑ i ∈ range 3, |qw i t| ≤ 0.64 + 0.45 * (1 - 2 * t)
  --> q : ∑ i ∈ range 3, |qw i t| * (↑i - 2 - t) ^ 4 ≤ 0.588 - 0.8 * t * (1 - t) * (1 - 2 * t)
  obtain ⟨r, s⟩ := qw_le b (by linarith)
  --> r : ∑ i ∈ range 3, |qw i (1 - t)| ≤ 0.64 + 0.45 * (1 - 2 * (1 - t))
  --> s : ∑ i ∈ range 3, |qw i (1 - t)| * (↑i - 2 - (1 - t)) ^ 4 ≤ 0.588 - 0.8 * (1 - t) * (1 - (1 - t)) * (1 - 2 * (1 - t))
  have : qw 3 t = qw 2 (1 - t) ∧ qw 4 t = qw 1 (1 - t) ∧ qw 5 t = qw 0 (1 - t) := by
    refine ⟨?_, ?_, ?_⟩ <;> simp [qw, sum_range_succ, bsp, fw] <;> ring
  simp only [sum_range_succ, sum_range_zero, this, Real.norm_eq_abs] at p q r s ⊢; push_cast at q s ⊢
  --> p : 0 + |qw 0 t| + |qw 1 t| + |qw 2 t| ≤ 0.64 + 0.45 * (1 - 2 * t)
  --> r : 0 + |qw 0 (1 - t)| + |qw 1 (1 - t)| + |qw 2 (1 - t)| ≤ 0.64 + 0.45 * (1 - 2 * (1 - t))
  --> q : 0 + |qw 0 t| * (0 - 2 - t) ^ 4 + |qw 1 t| * (1 - 2 - t) ^ 4 + |qw 2 t| * (2 - 2 - t) ^ 4 ≤ …
  --> s : 0 + |qw 0 (1 - t)| * (0 - 2 - (1 - t)) ^ 4 + |qw 1 (1 - t)| * (1 - 2 - (1 - t)) ^ 4 + |qw 2 (1 - t)| * (2 - 2 - (1 - t)) ^ 4 ≤ …
  --> ⊢ 0 + |qw 0 t| * (ε + M * (0 - 2 - t) ^ 4 / 24) + |qw 1 t| * (ε + M * (1 - 2 - t) ^ 4 / 24) + |qw 2 t| * (ε + M * (2 - 2 - t) ^ 4 / 24) + |qw 2 (1 - t)| * (ε + M * (3 - 2 - t) ^ 4 / 24) + |qw 1 (1 - t)| * (ε + M * (4 - 2 - t) ^ 4 / 24) + |qw 0 (1 - t)| * (ε + M * (5 - 2 - t) ^ 4 / 24) ≤ 1.28 * ε + 49e-3 * M
  linarith only [mul_le_mul_of_nonneg_left (add_le_add p r) e0, mul_le_mul_of_nonneg_left (add_le_add q s) M0]
def FF (e m t j i : ℕ) : ℂ := cx (Fc e j m t i)
def FK (e c m : ℕ) (k a b d h0 h1 h2 : ℂ) : ℂ :=
  if c = 0 then b * (cx (ome e) * h1 - alf e * (h2 + m * h0)) else if c = 1 then (alf e * (b * I * conj k + d * I * k - 2 * a)) * h1
  else d * (conj (cx (ome e)) * h1 - alf e * (h2 - m * h0))
lemma Fg_eq (e c m l t j i p) (hp : p < 2) : Fg e c m l t j i p = Fk e c m l t j i p := by
  refine ite_eq_right_iff.2 ?_
  --> ⊢ zs l j i = 1 ∨ zf l t = 1 → 0 = Fk e c m l t j i p
  rintro (h | h) <;> have a := of_ite h
  --> h : zs l j i = 1;  a : |sc (4 * l) j i| + |sc (4 * l + 1) j i| + |sc (4 * l + 2) j i| = 0
  · obtain ⟨x, y, z⟩ : sc (4 * l) j i = 0 ∧ sc (4 * l + 1) j i = 0 ∧ sc (4 * l + 2) j i = 0 := by grind
    simp [Fk, cm, x, y, z]
  --> h : zf l t = 1;  a : ∑ c ∈ range 3, ∑ p ∈ range 2, |FC (3 * l + c) t p| = 0
  · have z (c) (hc : c < 3) (p) (hp : p < 2) : FC (3 * l + c) t p = 0 :=
      abs_eq_zero.1 ((sum_eq_zero_iff_of_nonneg fun _ _ => abs_nonneg _).1 ((sum_eq_zero_iff_of_nonneg fun _ _ => by positivity).1 a c (mem_range.2 hc)) p (mem_range.2 hp))
    have y := z 0 (by omega); rw [add_zero] at y
    --> y : ∀ p < 2, FC (3 * l) t p = 0
    interval_cases p <;> simp [Fk, cm, z, y]
lemma FF_eq (e m t) : FF e m t = fun j i => (if m = 0 then bet e * cx (FC (fid (e / 6) 0) t) * sc (sid 12) j i else 0) +
    (if m = 1 ∧ t = 0 then (1 - bet e / 2 : ℝ) * (sc (sid e) j i : ℂ) else 0) + ∑ n ∈ range nM, ∑ c ∈ range 3, if m = n + c then ∑ k ∈ range (rk (e / 6) n),
      let l := hid (e / 6) n k; FK e c n (kt t) (cx (FC (3 * l) t)) (cx (FC (3 * l + 1) t)) (cx (FC (3 * l + 2) t)) (sc (4 * l) j i) (sc (4 * l + 1) j i) (sc (4 * l + 2) j i) else 0 := by
  ext j i
  --> j i : ℕ  ⊢ FF e m t j i = …
  have a (f g : ℕ → ℝ) : cx (fun p => f p + g p) = cx f + cx g := rfl
  have b (n) (f : ℕ → ℕ → ℝ) : cx (fun p => ∑ i ∈ range n, f i p) = ∑ i ∈ range n, cx (f i) := by apply Complex.ext <;> simp
  have c (q) [Decidable q] (f : ℕ → ℝ) : cx (fun p => if q then f p else 0) = if q then cx f else 0 := by split_ifs <;> rfl
  unfold FF Fc; simp only [a, b, c]; congr! 2
  --> ⊢ (if m = 0 then cx fun p => bet e * sc (sid 12) j i * FC (fid (e / 6) 0) t p else 0) = if m = 0 then … else 0
  · congr 1; /-> ⊢ (cx fun p => bet e * sc (sid 12) j i * FC (fid (e / 6) 0) t p) = ↑(bet e) * cx (FC (fid (e / 6) 0) t) * ↑(sc (sid 12) j i) -/ apply Complex.ext <;> simp <;> ring
  --> ⊢ (cx fun p => if m = 1 ∧ t = 0 ∧ p = 0 then (1 - bet e / 2) * sc (sid e) j i else 0) = …
  · simp only [← and_assoc]; /-> ⊢ (cx fun p => if (m = 1 ∧ t = 0) ∧ p = 0 then (1 - bet e / 2) * sc (sid e) j i else 0) = … -/ by_cases h : m = 1 ∧ t = 0 <;> apply Complex.ext <;> simp [h]
  --> a✝ : x✝ ∈ range nM  ⊢ (long)
  · congr! 3; rw [cx, Fg_eq _ _ _ _ _ _ _ 0 (by omega), Fg_eq _ _ _ _ _ _ _ 1 (by omega)]; unfold Fk FK; /-> a✝³ : x✝² ∈ range nM;  a✝² : x✝¹ ∈ range 3;  a✝¹ : m = x✝² + x✝¹;  a✝ : x✝ ∈ range (rk (e / 6) x✝²)  ⊢ (long) -/ split_ifs <;> apply Complex.ext <;> simp [cm, kt, kc, kv, -mul_eq_mul_left_iff] <;> ring
lemma pp_FF (e m t) : PP (FF e m t) := by
  rw [FF_eq]; have h (l) := (pp_sc l).of
  --> h : ∀ (l : ℕ), PP fun j i => ↑(sc l j i)  ⊢ (long)
  exact ((((h _).mul _).ite .zero).add (((h _).mul _).ite .zero)).add (.sum fun n => .sum fun c => .ite (.sum fun k =>
    .ite ((((h _).mul _).sub (((h _).add ((h _).mul _)).mul _)).mul _) (.ite ((h _).mul _) ((((h _).mul _).sub (((h _).sub ((h _).mul _)).mul _)).mul _))) .zero)
lemma dead_zero {e m t r} (p : 0 ≤ r) (h : dead e (jj r) m t = 1) : pv (FF e m t) 0 r = 0 :=
  norm_le_zero_iff.1 (((pp_FF e m t).le 0 p).trans_eq (of_ite h))
lemma dn_term (e μ τ : ℕ) {U : Set ℝ} {z : ℝ → ℂ} {v : ℂ} {θ : ℝ → ℝ} {κ w : ℝ} (hz : ∀ t, HasDerivAt z v t) (hθ : ∀ t, HasDerivAt θ κ t)
    (hw : |κ| = ‖v‖ * w) (hU : ∀ t ∈ U, 0.05 ≤ ‖z t‖) (n k p q : ℕ) (m : ℤ) (h : p ≤ q ∧ m.natAbs ≤ q ∧ n + k ≤ 4) :
    Dn U n (fun t => ei (θ t) * (ang m (z t) * (pv (FF e μ τ) k ‖z t‖ / (‖z t‖ : ℂ) ^ p)))
      fun t => ‖v‖ ^ n * (20.0000001 / jj ‖z t‖) ^ p * Bd e (jj ‖z t‖) μ τ w (20.0000001 / jj ‖z t‖) n k q := by
  induction n generalizing k p q m with
  | zero =>
    --> h : p ≤ q ∧ m.natAbs ≤ q ∧ 0 + k ≤ 4
    --> ⊢ Dn U 0 … fun t => ‖v‖ ^ 0 * (20.0000001 / ↑(jj ‖z t‖)) ^ p * Bd e (jj ‖z t‖) μ τ w (20.0000001 / ↑(jj ‖z t‖)) 0 k q
    intro t i; have := hU t i
    --> t : ℝ;  i : t ∈ U;  this : 5e-2 ≤ ‖z t‖  ⊢ ‖… t‖ ≤ (fun t => …) t
    have a : 0 < jj ‖z t‖ := (le_jj (norm_nonneg _) 1).2 (by norm_num; /-> ⊢ 1 ≤ 200000001 / 10000000 * ‖z t‖ -/ linarith)
    have b : ‖z t‖⁻¹ ≤ 20.0000001 / jj ‖z t‖ := by
      rw [← one_div, div_le_div_iff₀ (by linarith) (by positivity), one_mul]; /-> ⊢ ↑(jj ‖z t‖) ≤ 20.0000001 * ‖z t‖ -/ exact ((le_jj (norm_nonneg _) _).1 le_rfl).1
    dsimp only; rw [Bd]; simp [ang_norm m (z := z t) (norm_pos_iff.1 (by linarith))]
    --> ⊢ ‖pv (FF e μ τ) k ‖z t‖‖ / ‖z t‖ ^ p ≤ (20.0000001 / ↑(jj ‖z t‖)) ^ p * Fj e (jj ‖z t‖) μ τ k
    rw [div_eq_inv_mul, ← inv_pow]; gcongr; /-> ⊢ ‖pv (FF e μ τ) k ‖z t‖‖ ≤ Fj e (jj ‖z t‖) μ τ k -/ exact (pp_FF e μ τ).le k (norm_nonneg _)
  | succ n ih =>
    --> ih : ∀ (k p q : ℕ) (m : ℤ), p ≤ q ∧ m.natAbs ≤ q ∧ n + k ≤ 4 → Dn U n (fun t => ei (θ t) * (ang m (z t) * (pv (FF e μ τ) k ‖z t‖ / ↑‖z t‖ ^ p))) fun t => ‖v‖ ^ n * (20.0000001 / ↑(jj ‖z t‖)) ^ p * Bd e (jj ‖z t‖) μ τ w (20.0000001 / ↑(jj ‖z t‖)) n k q
    --> h : p ≤ q ∧ m.natAbs ≤ q ∧ n + 1 + k ≤ 4
    --> ⊢ Dn U (n + 1) … fun t => ‖v‖ ^ (n + 1) * (20.0000001 / ↑(jj ‖z t‖)) ^ p * Bd e (jj ‖z t‖) μ τ w (20.0000001 / ↑(jj ‖z t‖)) (n + 1) k q
    have B := ih k (p + 1) (q + 1) (m + 1) (by omega)
    --> B : Dn U n (fun t => ei (θ t) * (ang (m + 1) (z t) * (pv (FF e μ τ) k ‖z t‖ / ↑‖z t‖ ^ (p + 1)))) fun t => ‖v‖ ^ n * (20.0000001 / ↑(jj ‖z t‖)) ^ (p + 1) * Bd e (jj ‖z t‖) μ τ w (20.0000001 / ↑(jj ‖z t‖)) n k (q + 1)
    refine ⟨_, (((ih k p q m (by omega)).mul (κ * I)).add ((((ih (k + 1) p (q + 1) (m + 1) (by omega)).add (B.mul (-m - p : ℤ))).mul (conj v / 2)).add
      (((ih (k + 1) p (q + 1) (m - 1) (by omega)).add ((ih k (p + 1) (q + 1) (m - 1) (by omega)).mul (m - p : ℤ))).mul (v / 2)))).mono fun t i => ?_, fun t i => ?_⟩
    --> t : ℝ;  i : t ∈ U  ⊢ (long)
    · have : ‖((-m - p : ℤ) : ℂ)‖ + ‖((m - p : ℤ) : ℂ)‖ ≤ 2 * q := by
        simp only [Complex.norm_intCast]; norm_cast; simp only [Int.abs_eq_natAbs]; /-> ⊢ ↑(-m - ↑p).natAbs + ↑(m - ↑p).natAbs ≤ ↑(2 * q) -/ omega
      have := mul_le_mul_of_nonneg_left this (mul_nonneg (norm_nonneg v) (B.nn i))
      --> this : ‖v‖ * (‖v‖ ^ n * (20.0000001 / ↑(jj ‖z t‖)) ^ (p + 1) * Bd e (jj ‖z t‖) μ τ w (20.0000001 / ↑(jj ‖z t‖)) n k (q + 1)) * (‖↑(-m - ↑p)‖ + ‖↑(m - ↑p)‖) ≤ ‖v‖ * (‖v‖ ^ n * (20.0000001 / ↑(jj ‖z t‖)) ^ (p + 1) * Bd e (jj ‖z t‖) μ τ w (20.0000001 / ↑(jj ‖z t‖)) n k (q + 1)) * (2 * ↑q)
      --> ⊢ (long)
      conv_rhs => rw [Bd]
      simp [hw, pow_succ] at this ⊢; /-> this : ‖v‖ * (‖v‖ ^ n * ((20.0000001 / ↑(jj ‖z t‖)) ^ p * (20.0000001 / ↑(jj ‖z t‖))) * …) * (‖-↑m - ↑p‖ + ‖↑m - ↑p‖) ≤ ‖v‖ * (‖v‖ ^ n * ((20.0000001 / ↑(jj ‖z t‖)) ^ p * (20.0000001 / ↑(jj ‖z t‖))) * …) * (2 * ↑q)  ⊢ (long) -/ linarith only [this]
    --> t : ℝ;  i : t ∈ U  ⊢ (long)
    · have n : z t ≠ 0 := norm_pos_iff.1 (by linarith [hU t i])
      have r : (‖z t‖ : ℂ) ≠ 0 := by simpa
      refine ((hd_ei (hθ t)).fun_mul (hd_term m (hz t) n (((pp_FF e μ τ).d k (by omega) _ (by positivity)).fun_div (hasDerivAt_pow p _).comp_ofReal (pow_ne_zero _ r)))).congr_deriv ?_
      rw [show p * (‖z t‖ : ℂ) ^ (p - 1) = p * ‖z t‖ ^ p / ‖z t‖ by cases p <;> simp; field_simp; ring]
      push_cast; field_simp; ring
def Lam (e : ℕ) (x y : ℂ) : ℂ := ∑ t ∈ range (nT (e / 6)), ∑ m ∈ range (nM + 2), ei (dot (kt t) x) * (ang (m - 1) (y - x) * pv (FF e m t) 0 ‖y - x‖)
def PF (e : ℕ) (x y : ℂ) : ℂ := Lam e x y + bet e * Lam e y x
def la (e : ℕ) (a b : ℝ) : ℂ := lat (a / NG e) (b / NG e)
def dir (e d : ℕ) : ℂ := la e (if d = 0 then 1 else 0) (if d = 1 then 1 else 0)
lemma dn_Lam (e d d' : ℕ) (h : d < 2 ∧ d' = 2 ∨ d = 2 ∧ d' < 2) {U : Set ℝ} {x y : ℝ → ℂ} (hx : ∀ t, HasDerivAt x (dir e d) t) (hy : ∀ t, HasDerivAt y (dir e d') t)
    (hU : ∀ t ∈ U, 0.05 ≤ ‖y t - x t‖) : Dn U 4 (fun t => Lam e (x t) (y t)) fun t => (2.46 / NG e) ^ 4 * L4 e (jj ‖y t - x t‖) d := by
  have d3 : d < 3 := by omega
  have d4 : d' < 3 := by omega
  have v : ‖dir e d' - dir e d‖ = 2.46 / NG e := by
    rw [← sq_eq_sq₀ (by positivity) (by positivity)]; simp only [dir, la, lat_sub, lat_sq]
    --> ⊢ 2.46 ^ 2 * (((if d' = 0 then 1 else 0) / ↑(NG e) - (if d = 0 then 1 else 0) / ↑(NG e)) ^ 2 + ((if d' = 0 then 1 else 0) / ↑(NG e) - (if d = 0 then 1 else 0) / ↑(NG e)) * ((if d' = 1 then 1 else 0) / ↑(NG e) - (if d = 1 then 1 else 0) / ↑(NG e)) + ((if d' = 1 then 1 else 0) / ↑(NG e) - (if d = 1 then 1 else 0) / ↑(NG e)) ^ 2) = (2.46 / ↑(NG e)) ^ 2
    interval_cases d <;> interval_cases d' <;> simp at h ⊢ <;> ring
  refine (Dn.sum (nT (e / 6)) fun τ => Dn.sum (nM + 2) (A := fun m t => (2.46 / NG e) ^ 4 * if dead e (jj ‖y t - x t‖) m τ = 1 then 0 else
    Bd e (jj ‖y t - x t‖) m τ (if d < 2 then |2 * π / 2.46 * gi τ d| else 0) (20.0000001 / jj ‖y t - x t‖) 4 0 ((m - 1) + (1 - m))) fun m => ?_).mono fun t i => ?_
  --> τ m : ℕ
  --> ⊢ Dn U 4 (fun t => ei (dot (kt τ) (x t)) * (ang (↑m - 1) (y t - x t) * pv (FF e m τ) 0 ‖y t - x t‖)) fun t => (2.46 / ↑(NG e)) ^ 4 * if dead e (jj ‖y t - x t‖) m τ = 1 then 0 else Bd e (jj ‖y t - x t‖) m τ (if d < 2 then |2 * π / 2.46 * gi τ d| else 0) (20.0000001 / ↑(jj ‖y t - x t‖)) 4 0 (m - 1 + (1 - m))
  · have := dn_term e m τ (w := if d < 2 then |2 * π / 2.46 * gi τ d| else 0) (θ := fun t => dot (kt τ) (x t)) (κ := dot (kt τ) (dir e d)) (fun t => (hy t).fun_sub (hx t)) (fun t => ((hre (hx t)).const_mul _).add ((him (hx t)).const_mul _)) (by
      --> ⊢ |dot (kt τ) (dir e d)| = ‖dir e d' - dir e d‖ * if d < 2 then |2 * π / 2.46 * gi τ d| else 0
      rw [v, kt, dir, la, dot_lat]; interval_cases d <;> norm_num [abs_div] <;> ring) hU 4 0 0 ((m - 1) + (1 - m)) (m - 1) (by omega)
    --> this : Dn U 4 (fun t => ei (dot (kt τ) (x t)) * (ang (↑m - 1) (y t - x t) * (pv (FF e m τ) 0 ‖y t - x t‖ / ↑‖y t - x t‖ ^ 0))) fun t => ‖dir e d' - dir e d‖ ^ 4 * (20.0000001 / ↑(jj ‖y t - x t‖)) ^ 0 * Bd e (jj ‖y t - x t‖) m τ (if d < 2 then |2 * π / 2.46 * gi τ d| else 0) (20.0000001 / ↑(jj ‖y t - x t‖)) 4 0 (m - 1 + (1 - m))
    simp only [pow_zero, div_one, mul_one, v] at this
    --> this : Dn U 4 (fun t => ei (dot (kt τ) (x t)) * (ang (↑m - 1) (y t - x t) * pv (FF e m τ) 0 ‖y t - x t‖)) fun t => (2.46 / ↑(NG e)) ^ 4 * …
    refine this.mono fun t i => ?_
    --> t : ℝ;  i : t ∈ U
    --> ⊢ (2.46 / ↑(NG e)) ^ 4 * … ≤ (2.46 / ↑(NG e)) ^ 4 * if dead e (jj ‖y t - x t‖) m τ = 1 then 0 else Bd e (jj ‖y t - x t‖) m τ (if d < 2 then |2 * π / 2.46 * gi τ d| else 0) (20.0000001 / ↑(jj ‖y t - x t‖)) 4 0 (m - 1 + (1 - m))
    generalize jj _ = j
    --> j : ℕ
    --> ⊢ (2.46 / ↑(NG e)) ^ 4 * Bd e j m τ … (20.0000001 / ↑j) 4 0 (m - 1 + (1 - m)) ≤ (2.46 / ↑(NG e)) ^ 4 * if dead e j m τ = 1 then 0 else Bd e j m τ … (20.0000001 / ↑j) 4 0 (m - 1 + (1 - m))
    by_cases k : dead e j m τ = 1; swap; /-> k : ¬dead e j m τ = 1 -/ rw [if_neg k]
    --> k : dead e j m τ = 1
    have z (k') : Fj e j m τ k' = 0 := sum_eq_zero fun i l => by
      --> k' i : ℕ;  l : i ∈ range 8  ⊢ hyp (Fc e j m τ i 0) (Fc e j m τ i 1) * pwt k' i = 0
      have := (sum_eq_zero_iff_of_nonneg fun i _ => by unfold hyp pwt pw; positivity).1 (of_ite k) i l
      --> this : hyp (Fc e j m τ i 0) (Fc e j m τ i 1) * pwt 0 i = 0
      rw [(mul_eq_zero.1 this).resolve_right (by norm_num [pwt, pw]), zero_mul]
    have this (w u n) : ∀ k q, Bd e j m τ w u n k q = 0 := by
      induction n with
      --> ⊢ ∀ (k q : ℕ), Bd e j m τ w u 0 k q = 0
      | zero => intro k q; rw [Bd]; /-> k q : ℕ  ⊢ (if 0 = 0 then Fj e j m τ k else w * Bd e j m τ w u (0 - 1) k q + Bd e j m τ w u (0 - 1) (k + 1) (q + 1) + ↑q * u * Bd e j m τ w u (0 - 1) k (q + 1)) = 0 -/ simp [z]
      --> ih : ∀ (k q : ℕ), Bd e j m τ w u n k q = 0  ⊢ ∀ (k q : ℕ), Bd e j m τ w u (n + 1) k q = 0
      | succ n ih => intro k q; rw [Bd]; /-> k q : ℕ  ⊢ (if n + 1 = 0 then Fj e j m τ k else w * Bd e j m τ w u (n + 1 - 1) k q + Bd e j m τ w u (n + 1 - 1) (k + 1) (q + 1) + ↑q * u * Bd e j m τ w u (n + 1 - 1) k (q + 1)) = 0 -/ simp [ih]
    simp [this]
  --> t : ℝ;  i : t ∈ U
  --> ⊢ (∑ i ∈ range (nT (e / 6)), ∑ i_1 ∈ range (nM + 2), (2.46 / ↑(NG e)) ^ 4 * if dead e (jj ‖y t - x t‖) i_1 i = 1 then 0 else Bd e (jj ‖y t - x t‖) i_1 i (if d < 2 then |2 * π / 2.46 * gi i d| else 0) (20.0000001 / ↑(jj ‖y t - x t‖)) 4 0 (i_1 - 1 + (1 - i_1))) ≤ …
  · have a : 0 < jj ‖y t - x t‖ := (le_jj (norm_nonneg _) 1).2 (by norm_num; /-> ⊢ 1 ≤ 200000001 / 10000000 * ‖y t - x t‖ -/ linarith [hU t i])
    simp only [L4, if_neg a.ne', mul_sum, le_refl]
def R4 (e : ℕ) (a c b d : ℝ) : ℝ := ‖la e c d - la e a b‖
lemma R4_le (e) {a b c d A B C D k : ℝ} (ha : |a - A| ≤ k) (hc : |c - C| ≤ k) (hb : |b - B| ≤ k) (hd : |d - D| ≤ k) {K : ℝ} (hK : 8.6 * k ≤ K) :
    |R4 e a c b d - R4 e A C B D| ≤ K / NG e := by
  have k0 := (abs_nonneg _).trans ha
  --> k0 : 0 ≤ k
  grw [← hK]; refine (abs_norm_sub_norm_le _ _).trans (le_of_sq_le_sq ?_ (by positivity))
  --> ⊢ ‖la e c d - la e a b - (la e C D - la e A B)‖ ^ 2 ≤ (8.6 * k / ↑(NG e)) ^ 2
  have p : ((c - C) - (a - A)) ^ 2 ≤ (k + k) ^ 2 := by grw [← sq_abs, abs_sub, ha, hc]
  have q : ((d - D) - (b - B)) ^ 2 ≤ (k + k) ^ 2 := by grw [← sq_abs, abs_sub, hb, hd]
  simp only [la, lat_sub, lat_sq, div_eq_mul_inv]
  --> ⊢ 2.46 ^ 2 * ((c * (↑(NG e))⁻¹ - a * (↑(NG e))⁻¹ - (C * (↑(NG e))⁻¹ - A * (↑(NG e))⁻¹)) ^ 2 + (c * (↑(NG e))⁻¹ - a * (↑(NG e))⁻¹ - (C * (↑(NG e))⁻¹ - A * (↑(NG e))⁻¹)) * (d * (↑(NG e))⁻¹ - b * (↑(NG e))⁻¹ - (D * (↑(NG e))⁻¹ - B * (↑(NG e))⁻¹)) + (d * (↑(NG e))⁻¹ - b * (↑(NG e))⁻¹ - (D * (↑(NG e))⁻¹ - B * (↑(NG e))⁻¹)) ^ 2) ≤ (8.6 * k * (↑(NG e))⁻¹) ^ 2
  linarith only [mul_le_mul_of_nonneg_left (add_le_add p q) (sq_nonneg (NG e : ℝ)⁻¹), sq_nonneg ((c - C - (a - A) - (d - D - (b - B))) * (NG e : ℝ)⁻¹), sq_nonneg (k * (NG e : ℝ)⁻¹)]
def N4 (e : ℕ) (a c b d : ℤ) : ℝ := Fi a fun a => Fi c fun c => Fi b fun b => Fi d fun d => (PF e (la e a b) (la e c d)).re
def B4 (A C B D : ℝ) (f : ℤ → ℤ → ℤ → ℤ → ℝ) : ℝ := Bs A fun a => Bs C fun c => Bs B fun b => Bs D fun d => f a c b d
lemma interp (e) {A B C D lo hi : ℝ} (h : 0.05 ≤ R4 e A C B D - 26 / NG e) (l0 : 0 ≤ lo - 26 / NG e) (l1 : lo ≤ R4 e A C B D) (l2 : R4 e A C B D ≤ hi) :
    B4 A C B D (N4 e) + tau e lo ≤ (PF e (la e A B) (la e C D)).re + err e lo hi := by
  rw [err]; set M := (2.46 / NG e : ℝ) ^ 4 * _
  --> ⊢ B4 A C B D (N4 e) + tau e lo ≤ (PF e (la e A B) (la e C D)).re + (0.3 * M + tau e lo)
  have k (d d' : ℕ) (o : d < 2 ∧ d' = 2 ∨ d = 2 ∧ d' < 2) {U : Set ℝ} {x y : ℝ → ℂ} (hx : ∀ t, HasDerivAt x (dir e d) t) (hy : ∀ t, HasDerivAt y (dir e d') t)
      (hU : ∀ t ∈ U, |‖y t - x t‖ - R4 e A C B D| ≤ 26 / NG e) : Dn U 4 (fun t => PF e (x t) (y t)) fun _ => M := by
    have u (t) (i : t ∈ U) : 0.05 ≤ ‖y t - x t‖ := by linarith [abs_le.1 (hU t i)]
    refine ((dn_Lam e d d' o hx hy u).add ((dn_Lam e d' d (by omega) hy hx (by simpa only [norm_sub_rev] using u)).mul (bet e))).mono fun t i => ?_
    --> t : ℝ;  i : t ∈ U
    --> ⊢ (2.46 / ↑(NG e)) ^ 4 * L4 e (jj ‖y t - x t‖) d + ‖↑(bet e)‖ * ((2.46 / ↑(NG e)) ^ 4 * L4 e (jj ‖x t - y t‖) d') ≤ M
    have := abs_le.1 (hU t i)
    --> this : -(26 / ↑(NG e)) ≤ ‖y t - x t‖ - R4 e A C B D ∧ ‖y t - x t‖ - R4 e A C B D ≤ 26 / ↑(NG e)
    simp only [M]
    --> ⊢ … ≤ (2.46 / ↑(NG e)) ^ 4 * Mw e (jj (lo - 26 / ↑(NG e))) (jj (hi + 26 / ↑(NG e)) + 1 - jj (lo - 26 / ↑(NG e)))
    grw [← wmax (f := Mw e _) (g := M4 e) (r := ‖y t - x t‖) (b := hi + 26 / NG e) (fun n => by rw [Mw]) l0 (by linarith) (jj_mono (norm_nonneg _) (by linarith))]
    --> ⊢ … ≤ (2.46 / ↑(NG e)) ^ 4 * M4 e (jj ‖y t - x t‖)
    rw [norm_sub_rev (x t), mul_left_comm, ← mul_add, M4, bet]; gcongr _ * ?_
    --> ⊢ L4 e (jj ‖y t - x t‖) d + ‖↑(if e % 6 < 2 then 1 else 0)‖ * L4 e (jj ‖y t - x t‖) d' ≤ max (max (L4 e (jj ‖y t - x t‖) 0) (L4 e (jj ‖y t - x t‖) 1)) (L4 e (jj ‖y t - x t‖) 2) + (if e % 6 < 2 then 1 else 0) * L4 e (jj ‖y t - x t‖) 2
    obtain ⟨o, rfl⟩ | ⟨rfl, o⟩ := o <;> [interval_cases d; interval_cases d'] <;> split_ifs <;> simp [add_comm (L4 _ _ 2)]
  --> k : ∀ (d d' : ℕ), d < 2 ∧ d' = 2 ∨ d = 2 ∧ d' < 2 → ∀ {U : Set ℝ} {x y : ℝ → ℂ}, (∀ (t : ℝ), HasDerivAt x (dir e d) t) → (∀ (t : ℝ), HasDerivAt y (dir e d') t) → (∀ t ∈ U, |‖y t - x t‖ - R4 e A C B D| ≤ 26 / ↑(NG e)) → Dn U 4 (fun t => PF e (x t) (y t)) fun x => M
  have h0 (b t : ℝ) : HasDerivAt (fun t => la e t b) (dir e 0) t := by
    simpa [dir, la, lat_mul, lat_add, div_eq_mul_inv] using hd_line (la e 0 b) (dir e 0) t
  have h1 (a t : ℝ) : HasDerivAt (fun t => la e a t) (dir e 1) t := by
    simpa [dir, la, lat_mul, lat_add, div_eq_mul_inv] using hd_line (la e a 0) (dir e 1) t
  have h2 (a b t : ℝ) : HasDerivAt (fun _ => la e a b) (dir e 2) t := (hasDerivAt_const _ _).congr_deriv (by apply Complex.ext <;> simp [dir, la, lat])
  --> h2 : ∀ (a b t : ℝ), HasDerivAt (fun x => la e a b) (dir e 2) t
  have z (x : ℝ) : |x - x| ≤ 3 := by simp
  have n : (8.6 : ℝ) * 3 ≤ 26 := by norm_num
  have := quasi (x := A) (fun a => PF e (la e a B) (la e C D)) (k 0 2 (by omega) (h0 _) (h2 _ _) fun _ a => R4_le e a (z _) (z _) (z _) n) fun a ha =>
    quasi (x := C) (fun c => PF e (la e a B) (la e c D)) (k 2 0 (by omega) (h2 _ _) (h0 _) fun _ c => R4_le e ha c (z _) (z _) n) fun c hc =>
    quasi (x := B) (fun b => PF e (la e a b) (la e c D)) (k 1 2 (by omega) (h1 _) (h2 _ _) fun _ b => R4_le e ha hc b (z _) n) fun b hb =>
    quasi (x := D) (ε := 0) (g := fun d => (PF e (la e a b) (la e c d)).re) (fun d => PF e (la e a b) (la e c d)) (k 2 1 (by omega) (h2 _ _) (h1 _) fun _ d => R4_le e ha hc hb d n) (by simp)
  --> this : |(Bs A fun n => Fi n fun a => Bs C fun n => Fi n fun c => Bs B fun n => Fi n fun b => Bs D fun n => Fi n fun d => (PF e (la e ↑a ↑b) (la e ↑c ↑d)).re) - (PF e (la e A B) (la e C D)).re| ≤ 1.28 * (1.28 * (1.28 * (1.28 * 0 + 49e-3 * M) + 49e-3 * M) + 49e-3 * M) + 49e-3 * M
  simp only [Fi_Bs] at this
  --> this : |(Bs A fun n => Bs C fun b => Bs B fun b_1 => Bs D fun b_2 => Fi n fun a => Fi b fun a_1 => Fi b_1 fun a_2 => Fi b_2 fun d => (PF e (la e ↑a ↑a_2) (la e ↑a_1 ↑d)).re) - (PF e (la e A B) (la e C D)).re| ≤ …
  simp only [B4, N4]; /-> ⊢ (Bs A fun a => Bs C fun c => Bs B fun b => Bs D fun d => Fi a fun a => Fi c fun c => Fi b fun b => Fi d fun d => (PF e (la e ↑a ↑b) (la e ↑c ↑d)).re) + tau e lo ≤ … -/ linarith only [abs_le.1 this]
end Z
end

/-! ## The two-body inequality from its grid -/
set_option autoImplicit false
set_option maxHeartbeats 1000000
noncomputable section
namespace Z
open Finset MeasureTheory ComplexConjugate
open Complex (I normSq)
open Function (update)
open scoped ContDiff Real
open Numerics
def KP {α : Type} (K : α → α → ℝ) : Prop := (∀ x y, K x y = K y x) ∧
  ∀ (ι : Type) (s : Finset ι) (X : ι → α) (m : ι → ℝ), 0 ≤ ∑ i ∈ s, ∑ j ∈ s, m i * m j * K (X i) (X j)
lemma KP.lin {α β : Type} {K : α → α → ℝ} (h : KP K) (n) (f : β → ℕ → ℝ) (g : β → ℕ → α) :
    KP fun x y => ∑ i ∈ range n, f x i * ∑ j ∈ range n, f y j * K (g x i) (g y j) := by
  refine ⟨fun x y => ?_, fun ι s X m => (h.2 _ (s ×ˢ range n) (fun p => g (X p.1) p.2) fun p => m p.1 * f (X p.1) p.2).trans_eq ?_⟩
  --> x y : β
  --> ⊢ (fun x y => …) x y = (fun x y => ∑ i ∈ range n, f x i * ∑ j ∈ range n, f y j * K (g x i) (g y j)) y x
  · simp only [mul_sum]; rw [sum_comm]; congr! 2; rw [h.1]; /-> a✝¹ : x✝¹ ∈ range n;  a✝ : x✝ ∈ range n  ⊢ f x x✝ * (f y x✝¹ * K (g y x✝¹) (g x x✝)) = f y x✝¹ * (f x x✝ * K (g y x✝¹) (g x x✝)) -/ ring
  --> ι : Type;  s : Finset ι;  X : ι → β;  m : ι → ℝ
  --> ⊢ ∑ i ∈ s ×ˢ range n, ∑ j ∈ s ×ˢ range n, m i.1 * f (X i.1) i.2 * (m j.1 * f (X j.1) j.2) * K (g (X i.1) i.2) (g (X j.1) j.2) = ∑ i ∈ s, ∑ j ∈ s, m i * m j * (fun x y => …) (X i) (X j)
  · simp only [sum_product, mul_sum]; congr! 1; rw [sum_comm]; congr! 3; /-> x✝³ : ι;  a✝³ : x✝³ ∈ s;  x✝² : ι;  a✝² : x✝² ∈ s;  a✝¹ : x✝¹ ∈ range n;  a✝ : x✝ ∈ range n  ⊢ m x✝³ * f (X x✝³) x✝¹ * (m x✝² * f (X x✝²) x✝) * K (g (X x✝³) x✝¹) (g (X x✝²) x✝) = m x✝³ * m x✝² * (f (X x✝³) x✝¹ * (f (X x✝²) x✝ * K (g (X x✝³) x✝¹) (g (X x✝²) x✝))) -/ ring
lemma KP.delta {α β : Type} [DecidableEq β] (g : α → β) (n) (f : α → ℕ → ℝ) : KP fun x y => if g x = g y then ∑ r ∈ range n, f x r * f y r else 0 := by
  refine ⟨fun x y => by simp only [eq_comm, mul_comm], fun ι s X m => ?_⟩
  --> ι : Type;  s : Finset ι;  X : ι → α;  m : ι → ℝ
  --> ⊢ 0 ≤ ∑ i ∈ s, ∑ j ∈ s, m i * m j * (fun x y => …) (X i) (X j)
  refine le_of_le_of_eq (b := ∑ p ∈ s.image (fun i => g (X i)) ×ˢ range n, (∑ i ∈ s, if g (X i) = p.1 then m i * f (X i) p.2 else 0) ^ 2) (by positivity) ?_
  --> ⊢ ∑ p ∈ image (fun i => g (X i)) s ×ˢ range n, (∑ i ∈ s, if g (X i) = p.1 then m i * f (X i) p.2 else 0) ^ 2 = …
  simp only [sq, sum_mul_sum]; rw [sum_comm]; congr! 1; rw [sum_comm]; congr! 1 with j e
  --> x✝ : ι;  a✝ : x✝ ∈ s;  j : ι;  e : j ∈ s
  --> ⊢ (∑ x ∈ …, (if g (X x✝) = x.1 then m x✝ * f (X x✝) x.2 else 0) * if g (X j) = x.1 then m j * f (X j) x.2 else 0) = m x✝ * m j * if g (X x✝) = g (X j) then ∑ r ∈ range n, f (X x✝) r * f (X j) r else 0
  have := mem_image_of_mem (fun i => g (X i)) e
  --> this : g (X j) ∈ image (fun i => g (X i)) s
  simp only [sum_product_right, mul_ite, mul_zero, sum_ite_eq, if_pos this]
  --> ⊢ ∑ x ∈ range n, (if g (X x✝) = g (X j) then m x✝ * f (X x✝) x else 0) * (m j * f (X j) x) = if g (X x✝) = g (X j) then m x✝ * m j * … else 0
  split_ifs <;> simp [mul_sum, mul_mul_mul_comm]
def CI (s : ℕ) (A C B D : ℤ) (k l : ℕ) : ℝ := ∑ a ∈ range 8, ∑ u ∈ range 8, ∑ b ∈ range 8, ∑ v ∈ range 8,
  if A - a = C - u ∧ B - b = D - v then ∑ r ∈ range (NR s), PH s r a b k * PH s r u v l else 0
def lz (s : ℕ) (a b : ℤ) : ℕ → ℝ := lv s (a % NG (6 * s)).toNat (b % NG (6 * s)).toNat
def Qn (s : ℕ) (a c b d : ℤ) : ℝ := ∑ k ∈ range (NL s), lz s a b k * ∑ l ∈ range (NL s), lz s c d l *
  CI s (a / NG (6 * s)) (c / NG (6 * s)) (b / NG (6 * s)) (d / NG (6 * s)) k l
lemma kp_Qn (s) : KP fun x y : ℤ × ℤ => Qn s x.1 y.1 x.2 y.2 := by
  have := (((KP.delta (fun x : (((ℤ × ℤ) × ℕ) × ℕ) × ℕ => (x.1.1.1.1 / NG (6 * s) - x.1.2, x.1.1.1.2 / NG (6 * s) - x.2)) (NR s) fun x r => PH s r x.1.2 x.2 x.1.1.2).lin 8 (fun _ _ => 1) Prod.mk).lin 8 (fun _ _ => 1) Prod.mk).lin (NL s) (fun x : ℤ × ℤ => lz s x.1 x.2) Prod.mk
  simpa only [Qn, CI, one_mul, Prod.mk.injEq] using this
def xi1 (e : ℕ) (x : ℂ) : ℝ := x.re / (1.23 * √3) * NG e
def xi2 (e : ℕ) (x : ℂ) : ℝ := (x.im - x.re / √3) / 2.46 * NG e
lemma la_xi {e} (h : 0 < NG e) (x) : la e (xi1 e x) (xi2 e x) = x := by
  apply Complex.ext <;> simp only [la, lat, xi1, xi2] <;> field_simp; /-> ⊢ x.re + (√3 * x.im - x.re) = √3 * x.im -/ ring
def QQ (e : ℕ) (x y : ℂ) : ℝ := B4 (xi1 e x) (xi1 e y) (xi2 e x) (xi2 e y) fun a c b d => if e % 6 = 0 then Qn (e / 6) a c b d else 0
lemma kp_QQ (s) : KP (QQ (6 * s)) := by
  unfold QQ; simp only [Nat.mul_mod_right, if_true]
  --> ⊢ KP fun x y => B4 (xi1 (6 * s) x) (xi1 (6 * s) y) (xi2 (6 * s) x) (xi2 (6 * s) y) fun a c b d => Qn (6 * s / 6) a c b d
  exact ((kp_Qn _).lin 4 (fun (x : ℤ × ℝ) i => bsp i (Int.fract x.2)) fun x i => (x.1, ⌊x.2⌋ + (i - 1))).lin 4 (fun x i => bsp i (Int.fract (xi1 _ x))) fun x i => (⌊xi1 _ x⌋ + (i - 1), xi2 _ x)
lemma Qn_eq {s a b : ℕ} (ha : a < NG (6 * s)) (hb : b < NG (6 * s)) (A B : ℤ) (i j : ℕ) :
    Qn s (a + A * NG (6 * s)) (i + (A - 8) * NG (6 * s)) (b + B * NG (6 * s)) (j + (B - 8) * NG (6 * s)) =
    ∑ k ∈ range (NL s), lv s a b k * ∑ l ∈ range (NL s), lv s (i % NG (6 * s)) (j % NG (6 * s)) l * CC s (i / NG (6 * s)) (j / NG (6 * s)) k l := by
  simp only [Qn, lz, Int.add_mul_emod_self_right, Int.add_mul_ediv_right _ _ (show (NG (6 * s) : ℤ) ≠ 0 by omega), ← Int.natCast_mod, ← Int.natCast_div, Int.toNat_natCast, Nat.mod_eq_of_lt ha, Nat.mod_eq_of_lt hb, Nat.div_eq_of_lt ha, Nat.div_eq_of_lt hb]
  --> ⊢ ∑ x ∈ range (NL s), lv s a b x * ∑ x_1 ∈ range (NL s), lv s (i % NG (6 * s)) (j % NG (6 * s)) x_1 * CI s (↑0 + A) (↑(i / NG (6 * s)) + (A - 8)) (↑0 + B) (↑(j / NG (6 * s)) + (B - 8)) x x_1 = …
  congr! 4 with k hk l hl
  --> k : ℕ;  hk : k ∈ range (NL s);  l : ℕ;  hl : l ∈ range (NL s)
  --> ⊢ CI s (↑0 + A) (↑(i / NG (6 * s)) + (A - 8)) (↑0 + B) (↑(j / NG (6 * s)) + (B - 8)) k l = …
  generalize i / _ = c; generalize j / _ = d
  --> c d : ℕ  ⊢ CI s (↑0 + A) (↑c + (A - 8)) (↑0 + B) (↑d + (B - 8)) k l = CC s c d k l
  rw [CC, if_pos ⟨mem_range.1 hk, mem_range.1 hl⟩, CI]
  --> ⊢ (∑ a ∈ range 8, ∑ u ∈ range 8, ∑ b ∈ range 8, ∑ v ∈ range 8, if ↑0 + A - ↑a = ↑c + (A - 8) - ↑u ∧ ↑0 + B - ↑b = ↑d + (B - 8) - ↑v then ∑ r ∈ range (NR s), PH s r a b k * PH s r u v l else 0) = ∑ a ∈ range 8, ∑ u ∈ range 8, ∑ b ∈ range (if u + 8 = a + c then 8 else 0), ∑ v ∈ range 8, if u + 8 = a + c ∧ v + 8 = b + d then ∑ r ∈ range (NR s), PH s r a b k * PH s r u v l else 0
  refine sum_congr rfl fun a _ => sum_congr rfl fun u _ => ?_
  --> ha : a✝ < NG (6 * s);  x✝¹ : a ∈ range 8;  u : ℕ;  x✝ : u ∈ range 8  ⊢ (∑ b ∈ range 8, …) = …
  split_ifs
  --> h✝ : u + 8 = a + c
  --> ⊢ … = ∑ x ∈ range 8, ∑ v ∈ range 8, if u + 8 = a + c ∧ v + 8 = x + d then ∑ r ∈ range (NR s), PH s r a x k * PH s r u v l else 0
  · congr! 3; /-> ha : a✝² < NG (6 * s);  a✝¹ : x✝¹ ∈ range 8;  a✝ : x✝ ∈ range 8  ⊢ ↑0 + A - ↑a = ↑c + (A - 8) - ↑u ∧ ↑0 + B - ↑x✝¹ = ↑d + (B - 8) - ↑x✝ ↔ u + 8 = a + c ∧ x✝ + 8 = x✝¹ + d -/ omega
  --> h✝ : ¬u + 8 = a + c
  --> ⊢ … = ∑ x ∈ range 0, ∑ v ∈ range 8, if u + 8 = a + c ∧ v + 8 = x + d then ∑ r ∈ range (NR s), PH s r a x k * PH s r u v l else 0
  · exact sum_eq_zero fun _ _ => sum_eq_zero fun _ _ => if_neg (by omega)
lemma abs_sum_le {n} {f g : ℕ → ℝ} (h : ∀ i < n, |f i| ≤ g i) : |∑ i ∈ range n, f i| ≤ ∑ i ∈ range n, g i :=
  norm_sum_le_of_le (E := ℝ) _ fun i e => h i (mem_range.1 e)
lemma ndot {n : ℕ} (hn : n ≤ 120) {X C : ℕ → ℕ} {x c : ℕ → ℝ} {ex ec : ℝ} (e1 : ec ≤ 1) (hX : ∀ k < n, X k ≤ 8388608) (hc : ∀ k < n, |c k| ≤ 63)
    (ax : ∀ k < n, |X k / 4194304 - 1 - x k| ≤ ex) (ac : ∀ k < n, |C k / 67108864 - 64 - c k| ≤ ec) :
    |nd n (∑ k ∈ range n, X k * C k) (∑ k ∈ range n, X k) (∑ k ∈ range n, C k) / 281474976710656 - 8192 - ∑ k ∈ range n, x k * c k| ≤ ex * ∑ k ∈ range n, |c k| + n * ec := by
  have x1 (k) (e : k < n) : |(X k : ℝ) / 4194304 - 1| ≤ 1 := by
    rw [abs_le]; constructor; simp; positivity; grw [hX k e]; /-> ⊢ ↑8388608 / 4194304 - 1 ≤ 1 -/ norm_num
  have b := abs_sum_le (f := fun k => (X k / 4194304 - 1) * (C k / 67108864 - 64)) (g := fun _ => 64) fun k (e : k < n) => by
    --> k : ℕ;  e : k < n  ⊢ |(↑(X k) / 4194304 - 1) * (↑(C k) / 67108864 - 64)| ≤ 64
    grw [abs_mul, x1 k e]; /-> ⊢ 1 * |↑(C k) / 67108864 - 64| ≤ 64 -/ linarith [hc k e, ac k e, abs_sub_abs_le_abs_sub ((C k : ℝ) / 67108864 - 64) (c k)]
  --> b : |∑ i ∈ range n, (↑(X i) / 4194304 - 1) * (↑(C i) / 67108864 - 64)| ≤ ∑ i ∈ range n, 64
  have d := abs_sum_le (f := fun k => (X k / 4194304 - 1) * (C k / 67108864 - 64) - x k * c k) (g := fun k => ex * |c k| + 1 * ec) fun k (e : k < n) => by
    --> k : ℕ;  e : k < n
    --> ⊢ |(↑(X k) / 4194304 - 1) * (↑(C k) / 67108864 - 64) - x k * c k| ≤ ex * |c k| + 1 * ec
    grw [← ax k e, ← ac k e]; grw [← mul_le_mul_of_nonneg_right (x1 k e) (abs_nonneg _), ← abs_mul, ← abs_mul, ← abs_add_le]; apply le_of_eq; congr 1; /-> ⊢ … = (↑(X k) / 4194304 - 1 - x k) * c k + (↑(X k) / 4194304 - 1) * (↑(C k) / 67108864 - 64 - c k) -/ ring
  --> d : |∑ i ∈ range n, ((↑(X i) / 4194304 - 1) * (↑(C i) / 67108864 - 64) - x i * c i)| ≤ ∑ i ∈ range n, (ex * |c i| + 1 * ec)
  have q : ∑ k ∈ range n, ((X k : ℝ) / 4194304 - 1) * (C k / 67108864 - 64) = ((∑ k ∈ range n, X k * C k + (n + 128) * 18014398509481984 : ℕ) - (4294967296 * ∑ k ∈ range n, X k + 4194304 * ∑ k ∈ range n, C k : ℕ)) / 281474976710656 - 8192 := by
    clear * -; induction n with
    --> ⊢ ∑ k ∈ range 0, … = (↑(∑ k ∈ range 0, X k * C k + (0 + 128) * 18014398509481984) - ↑(4294967296 * ∑ k ∈ range 0, X k + 4194304 * ∑ k ∈ range 0, C k)) / 281474976710656 - 8192
    | zero => norm_num
    --> ih : ∑ k ∈ range n, (↑(X k) / 4194304 - 1) * (↑(C k) / 67108864 - 64) = (↑(∑ k ∈ range n, X k * C k + (n + 128) * 18014398509481984) - ↑(4294967296 * ∑ k ∈ range n, X k + 4194304 * ∑ k ∈ range n, C k)) / 281474976710656 - 8192
    --> ⊢ ∑ k ∈ range (n + 1), … = (↑(∑ k ∈ range (n + 1), X k * C k + (n + 1 + 128) * 18014398509481984) - ↑(4294967296 * ∑ k ∈ range (n + 1), X k + 4194304 * ∑ k ∈ range (n + 1), C k)) / 281474976710656 - 8192
    | succ n ih => simp only [sum_range_succ, ih]; push_cast; ring
  simp only [sum_sub_distrib, sum_add_distrib, ← mul_sum, q, sum_const, card_range, nsmul_eq_mul, one_mul] at b d
  --> b : |(↑(∑ k ∈ range n, X k * C k + (n + 128) * 18014398509481984) - ↑(4294967296 * ∑ k ∈ range n, X k + 4194304 * ∑ k ∈ range n, C k)) / 281474976710656 - 8192| ≤ ↑n * 64
  --> d : |(↑(∑ k ∈ range n, X k * C k + (n + 128) * 18014398509481984) - ↑(4294967296 * ∑ k ∈ range n, X k + 4194304 * ∑ k ∈ range n, C k)) / 281474976710656 - 8192 - ∑ x_1 ∈ range n, x x_1 * c x_1| ≤ ex * ∑ i ∈ range n, |c i| + ↑n * ec
  rwa [nd, Nat.cast_sub]
  --> ⊢ 4294967296 * ∑ k ∈ range n, X k + 4194304 * ∑ k ∈ range n, C k ≤ ∑ k ∈ range n, X k * C k + (n + 128) * 18014398509481984
  have : (n : ℝ) ≤ 120 := mod_cast hn
  rw [← Nat.cast_le (α := ℝ)]; /-> ⊢ ↑(4294967296 * ∑ k ∈ range n, X k + 4194304 * ∑ k ∈ range n, C k) ≤ ↑(∑ k ∈ range n, X k * C k + (n + 128) * 18014398509481984) -/ linarith only [abs_le.1 b, this]
lemma enc_ok {x} (h : |x| ≤ 63) : |enc x / 67108864 - 64 - x| ≤ 1 / 67108864 := by
  rw [abs_le] at *
  --> h : -63 ≤ x ∧ x ≤ 63
  --> ⊢ -(1 / 67108864) ≤ ↑(enc x) / 67108864 - 64 - x ∧ ↑(enc x) / 67108864 - 64 - x ≤ 1 / 67108864
  have a : enc x ≤ (_ : ℝ) := fl_le _ (by linarith)
  --> a : ↑(enc x) ≤ (x + 64) * 67108864 + 0.3
  have b : (_ : ℝ) < enc x + 1 := fl_lt _ (by linarith)
  --> b : (x + 64) * 67108864 + 0.3 < ↑(enc x) + 1
  constructor <;> linarith
lemma ndiv (a : ℕ) {b : ℕ} (h : 0 < b) : ((a / b : ℕ) : ℝ) * b ≤ a ∧ (a : ℝ) < (a / b : ℕ) * b + b :=
  mod_cast ⟨Nat.div_mul_le_self a b, Nat.lt_div_mul_add h⟩
lemma le_abs_sum (f : ℕ → ℝ) {k n} (h : k < n) : |f k| ≤ ∑ k ∈ range n, |f k| := single_le_sum (fun i _ => abs_nonneg (f i)) (mem_range.2 h)
lemma sum_two {R : Type} [AddCommMonoid R] (n) (f : ℕ → R) : ∑ k ∈ range (2 * n), f k = ∑ t ∈ range n, (f (2 * t) + f (2 * t + 1)) := by
  induction n with
  | zero => rfl
  | succ n ih => simp only [Nat.mul_succ, sum_range_succ, ih, add_assoc]
lemma two_eq {n} {X Y x y : ℕ → ℕ} (h : ∀ k < n, okx (X k) (x (2 * k)) (x (2 * k + 1)) = 1) (l : ∀ k < n, oky (Y k) (y (2 * k)) (y (2 * k + 1)) = 1) :
    ∑ k ∈ range n, two (X k) (Y k) = ∑ k ∈ range (2 * n), x k * y k := by
  rw [sum_two]; congr! 1 with k e
  --> k : ℕ;  e : k ∈ range n  ⊢ two (X k) (Y k) = x (2 * k) * y (2 * k) + x (2 * k + 1) * y (2 * k + 1)
  have a := of_ite (h k (mem_range.1 e)); have b := of_ite (l k (mem_range.1 e))
  --> a : X k % 4294967296 = x (2 * k) ∧ X k / 4294967296 = x (2 * k + 1)
  --> b : Y k % 4294967296 + 2147483648 = y (2 * k) ∧ Y k / 4294967296 + 2147483648 = y (2 * k + 1)
  rw [two, a.1, a.2, b.1, b.2]
lemma qn_ok (H : FactsG) {e a b : ℕ} (he : e < 12) (ha : a < NG e) (hb : b < NG e) (A B : ℤ) {i j : ℕ} (hi : i < 16 * NG e) (hj : j < 16 * NG e) :
    let q := if e % 6 = 0 then Qn (e / 6) (a + A * NG e) ((a + i : ℕ) + (A - 8) * NG e) (b + B * NG e) ((b + j : ℕ) + (B - 8) * NG e) else 0
    q ≤ qmax e i j ∧ q ≤ qn e a b (a + i) (b + j) / 281474976710656 - 8192 + 0.00008 := by
  simp only [qmax, qn]; split_ifs with h; swap; /-> h : ¬e % 6 = 0  ⊢ 0 ≤ 0 ∧ 0 ≤ ↑2305843009213693952 / 281474976710656 - 8192 + 8e-5 -/ norm_num
  --> h : e % 6 = 0
  --> ⊢ … ≤ ∑ c ∈ range 2, ∑ d ∈ range 2, CM (e / 6) (i / NG e + c) (j / NG e + d) ∧ Qn (e / 6) (↑a + A * ↑(NG e)) (↑(a + i) + (A - 8) * ↑(NG e)) (↑b + B * ↑(NG e)) (↑(b + j) + (B - 8) * ↑(NG e)) ≤ ↑(nd (NL (e / 6)) (qdot (ad 80 (e / 6) a b) (ad 1360 (e / 6) (a + i) (b + j)) (NL (e / 6) / 2)) (LS (e / 6) a b) (PS (e / 6) (a + i) (b + j))) / 281474976710656 - 8192 + 8e-5
  obtain ⟨s, rfl⟩ := Nat.dvd_of_mod_eq_zero h
  --> s : ℕ;  he : 6 * s < 12;  ha : a < NG (6 * s);  hb : b < NG (6 * s);  hi : i < 16 * NG (6 * s)
  --> hj : j < 16 * NG (6 * s);  h : 6 * s % 6 = 0  ⊢ (long)
  have s2 : s < 2 := by omega
  rw [show 6 * s / 6 = s by omega, Qn_eq ha hb]
  obtain ⟨p0, p1, p2⟩ := H.2.2.2.2.2.2.2.2.1 s s2
  --> p0 : NL s % 2 = 0
  --> p1 : ∀ a < NG (6 * s), ∀ b < NG (6 * s), ∀ k < NL s / 2, okx (LP (ad 80 s a b + k)) (LN s a b (2 * k)) (LN s a b (2 * k + 1)) = 1
  --> p2 : ∀ i < 17 * NG (6 * s), ∀ j < 17 * NG (6 * s), ∀ k < NL s / 2, oky (PQ (ad 1360 s i j + k)) (PN s i j (2 * k)) (PN s i j (2 * k + 1)) = 1
  --> ⊢ (long)
  rw [qdot, two_eq (p1 a ha b hb) (p2 (a + i) (by omega) (b + j) (by omega)), show 2 * (NL s / 2) = NL s by omega]
  clear p0 p1 p2
  obtain ⟨h1, -, h2, h3, -⟩ := H
  --> h1 : ∀ s < 2, NL s ≤ 64 ∧ nT s ≤ 60 ∧ 0 < nT s
  --> h2 : ∀ s < 2, ∀ a < NG (6 * s), ∀ b < NG (6 * s), ∀ k < NL s, LN s a b k ≤ 8388608
  --> h3 : ∀ s < 2, ∀ c < 17, ∀ d < 17, ∀ k < NL s, ∑ l ∈ range (NL s), |CC s c d k l| ≤ 63  ⊢ (long)
  replace h1 := (h1 s s2).1; specialize h2 s s2; specialize h3 s s2
  --> h2 : ∀ a < NG (6 * s), ∀ b < NG (6 * s), ∀ k < NL s, LN s a b k ≤ 8388608
  --> h3 : ∀ c < 17, ∀ d < 17, ∀ k < NL s, ∑ l ∈ range (NL s), |CC s c d k l| ≤ 63;  h1 : NL s ≤ 64
  --> ⊢ (long)
  have l1 (a) (ha : a < NG (6 * s)) (b) (hb : b < NG (6 * s)) (k) (hk : k < NL s) : |lv s a b k| ≤ 1 := by
    rw [lv, abs_le]; constructor; simp; positivity; grw [h2 a ha b hb k hk]; norm_num
  have N0 : 0 < NG (6 * s) := by omega
  have md (x) := Nat.mod_lt x N0
  --> md : ∀ (x : ℕ), x % NG (6 * s) < NG (6 * s)  ⊢ (long)
  have p (k) : |∑ l ∈ range (NL s), lv s ((a + i) % NG (6 * s)) ((b + j) % NG (6 * s)) l * CC s ((a + i) / NG (6 * s)) ((b + j) / NG (6 * s)) k l| ≤ ∑ l ∈ range (NL s), |CC s ((a + i) / NG (6 * s)) ((b + j) / NG (6 * s)) k l| :=
    abs_sum_le fun l e => by grw [abs_mul, l1 _ (md _) _ (md _) l e, one_mul]
  constructor
  --> ⊢ ∑ k ∈ range (NL s), lv s a b k * ∑ l ∈ range (NL s), lv s ((a + i) % NG (6 * s)) ((b + j) % NG (6 * s)) l * CC s ((a + i) / NG (6 * s)) ((b + j) / NG (6 * s)) k l ≤ ∑ c ∈ range 2, ∑ d ∈ range 2, CM s (i / NG (6 * s) + c) (j / NG (6 * s) + d)
  · trans CM s ((a + i) / NG (6 * s)) ((b + j) / NG (6 * s))
    --> ⊢ … ≤ CM s ((a + i) / NG (6 * s)) ((b + j) / NG (6 * s))
    · exact le_of_abs_le (abs_sum_le fun k e => by grw [abs_mul, l1 a ha b hb k e, p, one_mul])
    --> ⊢ CM s ((a + i) / NG (6 * s)) ((b + j) / NG (6 * s)) ≤ …
    have d {a} (h : a < NG (6 * s)) (i) : ∃ c ∈ range 2, (a + i) / NG (6 * s) = i / NG (6 * s) + c := by
      rw [Nat.add_div N0, Nat.div_eq_of_lt h]; /-> ⊢ ∃ c ∈ range 2, (0 + i / NG (6 * s) + if NG (6 * s) ≤ a % NG (6 * s) + i % NG (6 * s) then 1 else 0) = i / NG (6 * s) + c -/ split_ifs <;> simp
    obtain ⟨c, c1, c2⟩ := d ha i; obtain ⟨d, d1, d2⟩ := d hb j
    --> c : ℕ;  c1 : c ∈ range 2;  c2 : (a + i) / NG (6 * s) = i / NG (6 * s) + c;  d : ℕ;  d1 : d ∈ range 2
    --> d2 : (b + j) / NG (6 * s) = j / NG (6 * s) + d
    rw [c2, d2]
    --> ⊢ … ≤ ∑ c ∈ range 2, ∑ d ∈ range 2, CM s (i / NG (6 * s) + c) (j / NG (6 * s) + d)
    exact le_trans (single_le_sum (f := fun d => CM s (i / NG (6 * s) + c) (j / NG (6 * s) + d)) (fun _ _ => by unfold CM; positivity) d1) (single_le_sum (f := fun c => ∑ d ∈ range 2, CM s (i / NG (6 * s) + c) (j / NG (6 * s) + d)) (fun _ _ => by unfold CM; positivity) c1)
  --> ⊢ ∑ k ∈ range (NL s), lv s a b k * ∑ l ∈ range (NL s), lv s ((a + i) % NG (6 * s)) ((b + j) % NG (6 * s)) l * CC s ((a + i) / NG (6 * s)) ((b + j) / NG (6 * s)) k l ≤ ↑(nd (NL s) (∑ k ∈ range (NL s), LN s a b k * PN s (a + i) (b + j) k) (LS s a b) (PS s (a + i) (b + j))) / 281474976710656 - 8192 + 8e-5
  have ci : (a + i) / NG (6 * s) < 17 := Nat.div_lt_of_lt_mul (by omega)
  have cj : (b + j) / NG (6 * s) < 17 := Nat.div_lt_of_lt_mul (by omega)
  specialize h3 _ ci _ cj
  --> h3 : ∀ k < NL s, ∑ l ∈ range (NL s), |CC s ((a + i) / NG (6 * s)) ((b + j) / NG (6 * s)) k l| ≤ 63
  have n : (NL s : ℝ) ≤ 64 := mod_cast h1
  have := ndot (by omega) (C := PN s (a + i) (b + j)) (x := lv s a b) (ex := 0) (ec := 65 / 67108864) (by norm_num) (h2 a ha b hb) (fun k e => (p k).trans (h3 k e)) (by simp [lv]) fun k e => by
    --> k : ℕ;  e : k < NL s  ⊢ |↑(PN s (a + i) (b + j) k) / 67108864 - 64 - …| ≤ 65 / 67108864
    have c (l) (f : l < NL s) := (le_abs_sum _ f).trans (h3 k e)
    --> c : ∀ l < NL s, |CC s ((a + i) / NG (6 * s)) ((b + j) / NG (6 * s)) k l| ≤ 63
    have := ndot (by omega) (x := lv s ((a + i) % NG (6 * s)) ((b + j) % NG (6 * s))) (ex := 0) (by norm_num) (h2 _ (md (a + i)) _ (md (b + j))) c (by simp [lv]) fun l f => enc_ok (c l f)
    have q := (p k).trans (h3 k e)
    --> q : |∑ l ∈ range (NL s), lv s ((a + i) % NG (6 * s)) ((b + j) % NG (6 * s)) l * CC s ((a + i) / NG (6 * s)) ((b + j) / NG (6 * s)) k l| ≤ 63
    rw [PN, pn, if_pos ⟨ci, cj⟩]; simp only [LS, CS, CN]
    --> ⊢ |↑(nd (NL s) (∑ l ∈ range (NL s), LN s ((a + i) % NG (6 * s)) ((b + j) % NG (6 * s)) l * enc (CC s ((a + i) / NG (6 * s)) ((b + j) / NG (6 * s)) k l)) (∑ k ∈ range (NL s), LN s ((a + i) % NG (6 * s)) ((b + j) % NG (6 * s)) k) (∑ l ∈ range (NL s), enc (CC s ((a + i) / NG (6 * s)) ((b + j) / NG (6 * s)) k l)) / 4194304 - 545460846592) / 67108864 - 64 - …| ≤ 65 / 67108864
    generalize nd _ _ _ _ = D at *
    --> D : ℕ
    --> this : |↑D / 281474976710656 - 8192 - ∑ k_1 ∈ range (NL s), lv s ((a + i) % NG (6 * s)) ((b + j) % NG (6 * s)) k_1 * CC s ((a + i) / NG (6 * s)) ((b + j) / NG (6 * s)) k k_1| ≤ 0 * ∑ k_1 ∈ range (NL s), |CC s ((a + i) / NG (6 * s)) ((b + j) / NG (6 * s)) k k_1| + ↑(NL s) * (1 / 67108864)
    --> ⊢ |↑(D / 4194304 - 545460846592) / 67108864 - 64 - …| ≤ 65 / 67108864
    have d := ndiv D (b := 4194304) (by omega); push_cast at d
    --> d : ↑(D / 4194304) * 4194304 ≤ ↑D ∧ ↑D < ↑(D / 4194304) * 4194304 + 4194304
    rw [abs_le] at this q ⊢
    --> q : -63 ≤ … ∧ ∑ l ∈ range (NL s), lv s ((a + i) % NG (6 * s)) ((b + j) % NG (6 * s)) l * CC s ((a + i) / NG (6 * s)) ((b + j) / NG (6 * s)) k l ≤ 63
    --> ⊢ -(65 / 67108864) ≤ … ∧ ↑(D / 4194304 - 545460846592) / 67108864 - 64 - ∑ l ∈ range (NL s), lv s ((a + i) % NG (6 * s)) ((b + j) % NG (6 * s)) l * CC s ((a + i) / NG (6 * s)) ((b + j) / NG (6 * s)) k l ≤ 65 / 67108864
    rw [Nat.cast_sub (by rw [← Nat.cast_le (α := ℝ)]; push_cast; /-> ⊢ 545460846592 ≤ ↑(D / 4194304) -/ linarith only [this, q, d, n])]
    --> ⊢ -(65 / 67108864) ≤ (↑(D / 4194304) - ↑545460846592) / 67108864 - 64 - … ∧ (↑(D / 4194304) - ↑545460846592) / 67108864 - 64 - … ≤ 65 / 67108864
    push_cast; /-> ⊢ -(65 / 67108864) ≤ (↑(D / 4194304) - 545460846592) / 67108864 - 64 - … ∧ (↑(D / 4194304) - 545460846592) / 67108864 - 64 - … ≤ 65 / 67108864 -/ constructor <;> linarith only [this, q, d, n]
  rw [LS, PS]; /-> ⊢ … ≤ ↑(nd (NL s) … (∑ k ∈ range (NL s), LN s a b k) (∑ k ∈ range (NL s), PN s (a + i) (b + j) k)) / 281474976710656 - 8192 + 8e-5 -/ linarith only [abs_le.1 this, n]
lemma full_ok {e a b S T Q n : ℕ} {co : ℕ → ℝ} {th : ℝ} (ha : a < NG e) (hn : nT (e / 6) ≤ 60) (hm : 2 * n ≤ nT (e / 6) + 1) (S0 : 0 < S) (h1 : ∑ k ∈ range (2 * n), |co k| ≤ 63 * S)
    (h2 : 2305843009213693953 + (281474976710656 * ((∑ k ∈ range (2 * n), |co k|) / 4194304 + 0.000002 * S + 0.00008 - th) - 2305843009213693952) / S ≤ T)
    (h3 : Q / S + T ≤ nd (2 * n) (∑ k ∈ range (2 * n), XN e a b k * enc (co k / S)) (XS e n a b) (∑ k ∈ range (2 * n), enc (co k / S))) :
    Q / 281474976710656 - 8192 + 0.00008 ≤ ∑ k ∈ range (2 * n), EH e a b k * co k + th := by
  have S1 : (0 : ℝ) < S := by positivity
  have c (k) (h : k < 2 * n) : |co k / S| ≤ 63 := by grw [abs_div, le_abs_sum co h, h1]; /-> ⊢ 63 * ↑S / |↑S| ≤ 63 -/ simp [S0.ne']
  have x (k) (h : k < 2 * n) : XN e a b k ≤ 8388608 ∧ |XN e a b k / 4194304 - 1 - EH e a b k| ≤ 1 / 4194304 := by
    have : |EH e a b k| ≤ 1 := by unfold EH EX cis; split_ifs; /-> h✝ : (2 * (2 * (k / 2)) + k % 2) % 2 = 0  ⊢ |Real.cos (2 * π * (gi ((2 * (2 * (k / 2)) + k % 2) / 2) 0 * (↑a / ↑(NG e)) + gi ((2 * (2 * (k / 2)) + k % 2) / 2) 1 * (↑b / ↑(NG e))))| ≤ 1 -/ exacts [Real.abs_cos_le_one _, Real.abs_sin_le_one _]
    rw [XN, if_pos ⟨ha, by omega⟩]; generalize EH e a b k = x at *; rw [abs_le] at this ⊢
    --> x : ℝ;  this : -1 ≤ x ∧ x ≤ 1
    --> ⊢ fl 24 ((x + 1) * 4194304 + 0.3) ≤ 8388608 ∧ -(1 / 4194304) ≤ ↑(fl 24 ((x + 1) * 4194304 + 0.3)) / 4194304 - 1 - x ∧ ↑(fl 24 ((x + 1) * 4194304 + 0.3)) / 4194304 - 1 - x ≤ 1 / 4194304
    have a := @fl_le 24 ((x + 1) * 4194304 + 0.3) (by linarith only [this])
    --> ha : a✝ < NG e
    --> h3 : Q / S + T ≤ nd (2 * n) (∑ k ∈ range (2 * n), XN e a✝ b k * enc (co k / ↑S)) (XS e n a✝ b) …
    --> a : ↑(fl 24 ((x + 1) * 4194304 + 0.3)) ≤ (x + 1) * 4194304 + 0.3
    have b := @fl_lt 24 ((x + 1) * 4194304 + 0.3) (by linarith only [this])
    --> h3 : Q / S + T ≤ nd (2 * n) (∑ k ∈ range (2 * n), XN e a✝ b✝ k * enc (co k / ↑S)) (XS e n a✝ b✝) …
    --> b : (x + 1) * 4194304 + 0.3 < ↑(fl 24 ((x + 1) * 4194304 + 0.3)) + 1
    rw [← Nat.lt_succ_iff, ← Nat.cast_lt (α := ℝ)]; push_cast; /-> ⊢ ↑(fl 24 ((x + 1) * 4194304 + 0.3)) < 8388609 ∧ … -/ refine ⟨?_, ?_, ?_⟩ <;> linarith only [a, b, this]
  have := le_of_abs_le (ndot (by omega) (by norm_num) (fun k h => (x k h).1) c (fun k h => (x k h).2) fun k h => enc_ok (c k h))
  --> this : ↑(nd (2 * n) (∑ k ∈ range (2 * n), XN e a b k * enc (co k / ↑S)) (∑ k ∈ range (2 * n), XN e a b k) (∑ k ∈ range (2 * n), enc (co k / ↑S))) / 281474976710656 - 8192 - ∑ k ∈ range (2 * n), EH e a b k * (co k / ↑S) ≤ 1 / 4194304 * ∑ k ∈ range (2 * n), |co k / ↑S| + ↑(2 * n) * (1 / 67108864)
  rw [XS] at h3; generalize nd _ _ _ _ = D at *
  --> D : ℕ;  h3 : Q / S + T ≤ D;  this : ↑D / 281474976710656 - 8192 - … ≤ …
  simp only [abs_div, Nat.abs_cast, ← mul_div_assoc, ← sum_div] at this
  --> this : ↑D / 281474976710656 - 8192 - (∑ i ∈ range (2 * n), EH e a b i * co i) / ↑S ≤ (1 / 4194304 * ∑ i ∈ range (2 * n), |co i|) / ↑S + ↑(2 * n) * 1 / 67108864
  grw [← h3, Nat.cast_add, ← h2, show ((2 * n : ℕ) : ℝ) ≤ 120 by norm_cast; omega] at this
  --> this : (↑(Q / S) + (2305843009213693953 + (281474976710656 * ((∑ k ∈ range (2 * n), |co k|) / 4194304 + 2e-6 * ↑S + 8e-5 - th) - 2305843009213693952) / ↑S)) / 281474976710656 - 8192 - … ≤ … + 120 * 1 / 67108864
  have d := (ndiv Q S0).2
  --> d : ↑Q < ↑(Q / S) * ↑S + ↑S
  generalize ∑ k ∈ _, |co k| = A at *; generalize ∑ k ∈ _, EH e a b k * co k = B at *
  --> A : ℝ;  h1 : A ≤ 63 * ↑S
  --> h2 : 2305843009213693953 + (281474976710656 * (A / 4194304 + 2e-6 * ↑S + 8e-5 - th) - 2305843009213693952) / ↑S ≤ ↑T
  --> B : ℝ
  --> this : (↑(Q / S) + (2305843009213693953 + (281474976710656 * (A / 4194304 + 2e-6 * ↑S + 8e-5 - th) - 2305843009213693952) / ↑S)) / 281474976710656 - 8192 - B / ↑S ≤ 1 / 4194304 * A / ↑S + 120 * 1 / 67108864
  --> ⊢ ↑Q / 281474976710656 - 8192 + 8e-5 ≤ B + th
  field_simp at this; /-> this : (↑(Q / S) * 4194304 * ↑S + (2305843009213693953 * 4194304 * ↑S + (281474976710656 * (A + 4194304 * 2e-6 * ↑S + 4194304 * 8e-5 - 4194304 * th) - 4194304 * 2305843009213693952)) - 281474976710656 * 4194304 * ↑S * 8192 - 281474976710656 * 4194304 * B) * 67108864 ≤ 281474976710656 * (A * 67108864 + 4194304 * ↑S * 120) -/ linarith only [this, d, S1]
def Cz (e t : ℕ) (z : ℂ) : ℂ := ∑ m ∈ range (nM + 2), ang (m - 1) z * pv (FF e m t) 0 ‖z‖ * (1 - bet e * (-1) ^ m * ei (dot (kt t) z))
lemma PF_eq (e x z) : PF e x (x + z) = ∑ t ∈ range (nT (e / 6)), ei (dot (kt t) x) * Cz e t z := by
  have this (m : ℕ) : ang (m - 1) (-z) = -(-1) ^ m * ang (m - 1) z := by
    rw [ang, norm_neg, neg_div, ← neg_one_mul, mul_zpow, zpow_sub_one₀ (by simp), ang]; /-> ⊢ (-1) ^ ↑m * (-1)⁻¹ * (z / ↑‖z‖) ^ (↑m - 1) = -(-1) ^ m * (z / ↑‖z‖) ^ (↑m - 1) -/ simp
  simp only [PF, Lam, Cz, mul_sum, ← sum_add_distrib, add_sub_cancel_left, sub_add_cancel_left, norm_neg, this, dot_add, ei_add]
  --> ⊢ ∑ x_1 ∈ range (nT (e / 6)), ∑ x_2 ∈ range (nM + 2), (ei (dot (kt x_1) x) * (ang (↑x_2 - 1) z * pv (FF e x_2 x_1) 0 ‖z‖) + ↑(bet e) * (ei (dot (kt x_1) x) * ei (dot (kt x_1) z) * (-(-1) ^ x_2 * ang (↑x_2 - 1) z * pv (FF e x_2 x_1) 0 ‖z‖))) = ∑ t ∈ range (nT (e / 6)), ∑ i ∈ range (nM + 2), ei (dot (kt t) x) * (ang (↑i - 1) z * pv (FF e i t) 0 ‖z‖ * (1 - ↑(bet e) * (-1) ^ i * ei (dot (kt t) z)))
  congr! 2; /-> a✝¹ : x✝¹ ∈ range (nT (e / 6));  a✝ : x✝ ∈ range (nM + 2)  ⊢ ei (dot (kt x✝¹) x) * (ang (↑x✝ - 1) z * pv (FF e x✝ x✝¹) 0 ‖z‖) + ↑(bet e) * (ei (dot (kt x✝¹) x) * ei (dot (kt x✝¹) z) * (-(-1) ^ x✝ * ang (↑x✝ - 1) z * pv (FF e x✝ x✝¹) 0 ‖z‖)) = ei (dot (kt x✝¹) x) * (ang (↑x✝ - 1) z * pv (FF e x✝ x✝¹) 0 ‖z‖ * (1 - ↑(bet e) * (-1) ^ x✝ * ei (dot (kt x✝¹) z))) -/ ring
def ZZ (e i j : ℕ) : ℂ := lat ((i - 2) / NG e - 8) ((j - 2) / NG e - 8)
def C2 (e t i j : ℕ) : ℂ := ∑ k ∈ range 5, cx (tap e 0 t k) * ∑ l ∈ range 5, cx (tap e 1 t l) * Cz e t (ZZ e (i + k) (j + l))
lemma taps (e d n) {a c : ℤ} {f : ℤ → ℤ → ℝ} {E : ℕ → ℂ} {G : ℕ → ℕ → ℂ} (h : ∀ p q k : ℕ, (k : ℝ) = q + 2 - p →
    f (a + (p - 1)) (c + (q - 1)) = (∑ t ∈ range n, E t * ei (2 * π * gi t d * ((p - 1) / NG e)) * G t k).re) :
    (Fi a fun a => Fi c fun c => f a c) = (∑ t ∈ range n, E t * ∑ k ∈ range 5, cx (tap e d t k) * G t k).re := by
  trans (∑ t ∈ range n, ∑ p ∈ range 3, fw p * ∑ q ∈ range 3, fw q * (E t * ei (2 * π * gi t d * ((p - 1) / NG e)) * G t (q + 2 - p))).re
  --> ⊢ (Fi a fun a => Fi c fun c => f a c) = (∑ t ∈ range n, ∑ p ∈ range 3, ↑(fw p) * ∑ q ∈ range 3, ↑(fw q) * (E t * ei (2 * π * gi t d * ((↑p - 1) / ↑(NG e))) * G t (q + 2 - p))).re
  · rw [sum_comm, Complex.re_sum, Fi]; congr! 1 with p hp
    --> p : ℕ;  hp : p ∈ range 3
    --> ⊢ (fw p * Fi c fun c => f (a + (↑p - 1)) c) = (∑ x ∈ range n, ↑(fw p) * ∑ q ∈ range 3, ↑(fw q) * (E x * ei (2 * π * gi x d * ((↑p - 1) / ↑(NG e))) * G x (q + 2 - p))).re
    rw [← mul_sum, Complex.re_ofReal_mul, sum_comm, Complex.re_sum, Fi]; congr! 2 with q
    --> q : ℕ;  a✝ : q ∈ range 3  ⊢ fw q * f (a + (↑p - 1)) (c + (↑q - 1)) = (∑ x ∈ range n, …).re
    rw [← mul_sum, Complex.re_ofReal_mul, h]; rw [Nat.cast_sub (by simp at hp; omega)]; /-> ⊢ ↑(q + 2) - ↑p = ↑q + 2 - ↑p -/ simp
  --> ⊢ (∑ t ∈ range n, ∑ p ∈ range 3, ↑(fw p) * ∑ q ∈ range 3, ↑(fw q) * (E t * ei (2 * π * gi t d * ((↑p - 1) / ↑(NG e))) * G t (q + 2 - p))).re = …
  congr! 2 with t
  --> t : ℕ;  a✝ : t ∈ range n
  --> ⊢ ∑ p ∈ range 3, ↑(fw p) * ∑ q ∈ range 3, ↑(fw q) * (E t * ei (2 * π * gi t d * ((↑p - 1) / ↑(NG e))) * G t (q + 2 - p)) = E t * ∑ k ∈ range 5, cx (tap e d t k) * G t k
  have this (k) : cx (tap e d t k) = ∑ p ∈ range 3, ∑ q ∈ range 3, if q + 2 = k + p then fw p * fw q * ei (2 * π * gi t d * ((p - 1) / NG e)) else 0 := by
    apply Complex.ext <;> simp [tap, cis, apply_ite Complex.re, apply_ite Complex.im]
  simp [this, sum_range_succ]; ring
lemma N4_eq {e} (h : 0 < NG e) (a b i j : ℕ) (A B : ℤ) : N4 e (a + A * NG e) ((a + i : ℕ) + (A - 8) * NG e) (b + B * NG e) ((b + j : ℕ) + (B - 8) * NG e) =
    (∑ t ∈ range (nT (e / 6)), ei (dot (kt t) (la e a b)) * C2 e t i j).re := by
  refine taps e 0 _ fun p q k hk => taps e 1 _ fun p' q' l hl => ?_
  --> p q k : ℕ;  hk : ↑k = ↑q + 2 - ↑p;  p' q' l : ℕ;  hl : ↑l = ↑q' + 2 - ↑p'
  --> ⊢ (PF e (la e ↑(↑a + A * ↑(NG e) + (↑p - 1)) ↑(↑b + B * ↑(NG e) + (↑p' - 1))) (la e ↑(↑(a + i) + (A - 8) * ↑(NG e) + (↑q - 1)) ↑(↑(b + j) + (B - 8) * ↑(NG e) + (↑q' - 1)))).re = (∑ t ∈ range (nT (e / 6)), ei (dot (kt t) (la e ↑a ↑b)) * ei (2 * π * gi t 0 * ((↑p - 1) / ↑(NG e))) * ei (2 * π * gi t 1 * ((↑p' - 1) / ↑(NG e))) * Cz e t (ZZ e (i + k) (j + l))).re
  trans (PF e (la e (a + A * NG e + (p - 1)) (b + B * NG e + (p' - 1))) (la e (a + A * NG e + (p - 1)) (b + B * NG e + (p' - 1)) + ZZ e (i + k) (j + l))).re
  --> ⊢ … = (PF e (la e (↑a + ↑A * ↑(NG e) + (↑p - 1)) (↑b + ↑B * ↑(NG e) + (↑p' - 1))) (la e (↑a + ↑A * ↑(NG e) + (↑p - 1)) (↑b + ↑B * ↑(NG e) + (↑p' - 1)) + ZZ e (i + k) (j + l))).re
  · simp only [la, ZZ, lat_add]; push_cast [hk, hl]; congr 3 <;> field_simp <;> ring
  --> ⊢ (PF e (la e (↑a + ↑A * ↑(NG e) + (↑p - 1)) (↑b + ↑B * ↑(NG e) + (↑p' - 1))) (la e (↑a + ↑A * ↑(NG e) + (↑p - 1)) (↑b + ↑B * ↑(NG e) + (↑p' - 1)) + ZZ e (i + k) (j + l))).re = …
  rw [PF_eq]; congr! 3 with t
  --> t : ℕ;  a✝ : t ∈ range (nT (e / 6))  ⊢ ei (dot (kt t) …) = …
  simp only [← ei_add, kt, la, dot_lat, gi]
  --> ⊢ ei (2 * π * ((↑(GI t 0) - 12) * ((↑a + ↑A * ↑(NG e) + (↑p - 1)) / ↑(NG e)) + (↑(GI t 1) - 12) * ((↑b + ↑B * ↑(NG e) + (↑p' - 1)) / ↑(NG e)))) = ei (2 * π * ((↑(GI t 0) - 12) * (↑a / ↑(NG e)) + (↑(GI t 1) - 12) * (↑b / ↑(NG e))) + 2 * π * (↑(GI t 0) - 12) * ((↑p - 1) / ↑(NG e)) + 2 * π * (↑(GI t 1) - 12) * ((↑p' - 1) / ↑(NG e)))
  apply ei_per ((GI t 0 - 12) * A + (GI t 1 - 12) * B); push_cast; field_simp; /-> ⊢ (↑(GI t 0) - 12) * (↑a + ↑A * ↑(NG e) + (↑p - 1)) + (↑(GI t 1) - 12) * (↑b + ↑(NG e) * ↑B + (↑p' - 1)) = (↑(GI t 0) - 12) * ↑a + (↑(GI t 1) - 12) * ↑b + (↑(GI t 0) - 12) * (↑p - 1) + (↑(GI t 1) - 12) * (↑p' - 1) + ↑(NG e) * ((↑(GI t 0) - 12) * ↑A + (↑(GI t 1) - 12) * ↑B) -/ ring
lemma dead_of {e j m t} (h : 1 - dead e j m t = 0) : dead e j m t = 1 := by unfold dead at *; /-> h : (1 - if Fj e j m t 0 = 0 then 1 else 0) = 0  ⊢ (if Fj e j m t 0 = 0 then 1 else 0) = 1 -/ split_ifs at * <;> simp at *
lemma live_zero {e t} {z : ℂ} (h : live e (jj ‖z‖) = 0) (k : t ∈ range (nT (e / 6))) : Cz e t z = 0 :=
  sum_eq_zero fun m l => by simp [dead_zero (norm_nonneg _) (dead_of (sum_eq_zero_iff.1 (sum_eq_zero_iff.1 h t k) m l))]
lemma cpw_eq (n) (a z : ℂ) : cx (cpw n a.re a.im z.re z.im) = a * z ^ n := by
  induction n generalizing a with
  --> ⊢ cx (cpw 0 a.re a.im z.re z.im) = a * z ^ 0
  | zero => rw [cx, cpw, cpw.eq_1 0 _ _ _ _ 1]; /-> ⊢ { re := if 0 = 0 then if 0 = 0 then a.re else a.im else cpw (0 - 1) (a.re * z.re - a.im * z.im) (a.re * z.im + a.im * z.re) z.re z.im 0, im := if 0 = 0 then if 1 = 0 then a.re else a.im else cpw (0 - 1) (a.re * z.re - a.im * z.im) (a.re * z.im + a.im * z.re) z.re z.im 1 } = a * z ^ 0 -/ simp
  --> ih : ∀ (a : ℂ), cx (cpw n a.re a.im z.re z.im) = a * z ^ n
  --> ⊢ cx (cpw (n + 1) a.re a.im z.re z.im) = a * z ^ (n + 1)
  | succ n ih => rw [pow_succ', ← mul_assoc, ← ih, cx, cpw, cpw.eq_1 (n + 1)]; /-> ⊢ { re := if n + 1 = 0 then if 0 = 0 then a.re else a.im else cpw (n + 1 - 1) (a.re * z.re - a.im * z.im) (a.re * z.im + a.im * z.re) z.re z.im 0, im := if n + 1 = 0 then if 1 = 0 then a.re else a.im else cpw (n + 1 - 1) (a.re * z.re - a.im * z.im) (a.re * z.im + a.im * z.re) z.re z.im 1 } = cx (cpw n (a * z).re (a * z).im z.re z.im) -/ rfl
lemma pt_ok (H : FactsG) {e a b i j S T d : ℕ} (he : e < 12) (ha : a < NG e) (hb : b < NG e) (hi : i < 17 * NG e) (hj : j < 17 * NG e) (h : pt e a b i j S T d = 1) : qn e a b i j / S + T ≤ d := by
  obtain ⟨k, h⟩ | h := of_ite h; swap; /-> h : qn e a b i j / S + T ≤ d -/ exact h
  --> k : e % 6 = 0;  h : (2305843009213693952 + 4194304 * PB (e / 6) i j) / S + T ≤ d
  refine le_trans ?_ h; gcongr
  --> ⊢ qn e a b i j ≤ 2305843009213693952 + 4194304 * PB (e / 6) i j
  obtain ⟨s, rfl⟩ := Nat.dvd_of_mod_eq_zero k
  --> s : ℕ;  he : 6 * s < 12;  ha : a < NG (6 * s);  hb : b < NG (6 * s);  hi : i < 17 * NG (6 * s)
  --> hj : j < 17 * NG (6 * s);  h✝ : pt (6 * s) a b i j S T d = 1;  k : 6 * s % 6 = 0
  --> h : (2305843009213693952 + 4194304 * PB (6 * s / 6) i j) / S + T ≤ d
  --> ⊢ qn (6 * s) a b i j ≤ 2305843009213693952 + 4194304 * PB (6 * s / 6) i j
  obtain ⟨p0, p1, p2⟩ := H.2.2.2.2.2.2.2.2.1 s (by omega)
  --> p0 : NL s % 2 = 0
  --> p1 : ∀ a < NG (6 * s), ∀ b < NG (6 * s), ∀ k < NL s / 2, okx (LP (ad 80 s a b + k)) (LN s a b (2 * k)) (LN s a b (2 * k + 1)) = 1
  --> p2 : ∀ i < 17 * NG (6 * s), ∀ j < 17 * NG (6 * s), ∀ k < NL s / 2, oky (PQ (ad 1360 s i j + k)) (PN s i j (2 * k)) (PN s i j (2 * k + 1)) = 1
  simp only [qn, if_pos k]
  --> ⊢ nd (NL (6 * s / 6)) (qdot (ad 80 (6 * s / 6) a b) (ad 1360 (6 * s / 6) i j) (NL (6 * s / 6) / 2)) (LS (6 * s / 6) a b) (PS (6 * s / 6) i j) ≤ …
  rw [show 6 * s / 6 = s by omega, qdot, two_eq (p1 a ha b hb) (p2 i hi j hj), show 2 * (NL s / 2) = NL s by omega, LS, PS, PB, nd]
  --> ⊢ ∑ k ∈ range (NL s), LN s a b k * PN s i j k + (NL s + 128) * 18014398509481984 - (4294967296 * ∑ k ∈ range (NL s), LN s a b k + 4194304 * ∑ k ∈ range (NL s), PN s i j k) ≤ 2305843009213693952 + 4194304 * ∑ k ∈ range (NL s), (PN s i j k - 4294967296 + (4294967296 - PN s i j k))
  have f (x y : ℕ) (h : x ≤ 8388608) : x * y + 18014398509481984 ≤ 4294967296 * x + 4194304 * y + 4194304 * ((y - 4294967296) + (4294967296 - y)) := by
    rcases le_total y 4294967296 with k | k <;> rw [Nat.sub_eq_zero_of_le k] <;> zify [k] at h ⊢ <;> zify at k <;> nlinarith only [h, k, Int.natCast_nonneg x]
  have := sum_le_sum fun k e => f _ (PN s i j k) (H.2.2.1 s (by omega) a ha b hb k (mem_range.1 e))
  --> this : ∑ i_1 ∈ range (NL s), (LN s a b i_1 * PN s i j i_1 + 18014398509481984) ≤ ∑ i_1 ∈ range (NL s), (4294967296 * LN s a b i_1 + 4194304 * PN s i j i_1 + 4194304 * (PN s i j i_1 - 4294967296 + (4294967296 - PN s i j i_1)))
  rw [sum_add_distrib, sum_add_distrib, sum_add_distrib, ← mul_sum, ← mul_sum, ← mul_sum, sum_const, card_range, smul_eq_mul] at this
  --> this : ∑ x ∈ range (NL s), LN s a b x * PN s i j x + NL s * 18014398509481984 ≤ 4294967296 * ∑ i ∈ range (NL s), LN s a b i + 4194304 * ∑ i_1 ∈ range (NL s), PN s i j i_1 + 4194304 * ∑ i_1 ∈ range (NL s), …
  rw [Nat.sub_le_iff_le_add]; /-> ⊢ … ≤ … + (4294967296 * ∑ k ∈ range (NL s), LN s a b k + 4194304 * ∑ k ∈ range (NL s), PN s i j k) -/ linarith only [this]
lemma tile_ok (H : FactsG) {e i0 j0 i j a b : ℕ} {q : ℝ} (he : e < 12) (h : tile e i0 j0 = 1) (hi : i < 32) (hj : j < 32) (ha : a < NG e) (hb : b < NG e)
    (hr : rmin e - 18 / NG e ≤ ‖ZZ e (i0 + i + 2) (j0 + j + 2)‖) (nz : ∀ k < 5, ∀ l < 5, ZZ e (i0 + i + k) (j0 + j + l) ≠ 0)
    (li : i0 + i < 16 * NG e) (lj : j0 + j < 16 * NG e) (hq : q ≤ qmax e (i0 + i) (j0 + j) ∧ q ≤ qn e a b (a + (i0 + i)) (b + (j0 + j)) / 281474976710656 - 8192 + 0.00008) :
    q ≤ (∑ t ∈ range (nT (e / 6)), ei (dot (kt t) (la e a b)) * C2 e t (i0 + i) (j0 + j)).re + tau e (‖ZZ e (i0 + i + 2) (j0 + j + 2)‖ + 18 / NG e) := by
  have P := fun S T d => @pt_ok H e a b (a + (i0 + i)) (b + (j0 + j)) S T d he ha hb (by omega) (by omega)
  --> P : ∀ (S T d : ℕ), pt e a b (a + (i0 + i)) (b + (j0 + j)) S T d = 1 → qn e a b (a + (i0 + i)) (b + (j0 + j)) / S + T ≤ d
  obtain ⟨H1, H2, -, -, -, H3, H4, H5, -⟩ := H
  --> H1 : ∀ s < 2, NL s ≤ 64 ∧ nT s ≤ 60 ∧ 0 < nT s
  --> H2 : ∀ e < 12, 40 ≤ NG e ∧ NG e % 2 = 0 ∧ 5e-2 ≤ rmin e - 26 / ↑(NG e) ∧ live e 330 = 0
  --> H3 : GI 0 0 = 12 ∧ GI 0 1 = 12
  --> H4 : ∀ s < 2, nT s % 2 = 1 ∧ ∀ t < nT s / 2, ∀ p < 2, GI (2 * t + 1) p + GI (2 * (t + 1)) p = 24
  --> H5 : ∀ e < 12, ∀ a < NG e, ∀ b < NG e, ∀ k < nT (e / 6) / 2 + 1, okx (XP (ad 96 e a b + k)) (XN e a b (2 * k)) (XN e a b (2 * k + 1)) = 1
  have N0 := (H2 e he).1
  --> N0 : 40 ≤ NG e
  delta tile at h
  extract_lets -underBinder r jr nt w0 xr un an f g c0 c1 c2 node at h
  --> r : ℕ → ℕ → ℝ;  jr : ℕ → ℕ → ℕ;  nt w0 : ℕ;  xr : ℕ → ℕ → ℝ;  un : ℕ → ℕ → ℕ → ℝ
  --> an : ℕ → ℕ → ℕ → ℕ → ℝ;  f g : ℕ → ℕ → ℕ → ℕ → ℕ → ℝ;  c0 c1 c2 : ℕ → ℕ → ℕ → ℕ → ℝ;  node : ℕ → ℕ → ℕ
  --> h : (if ∀ i < 32, ∀ j < 32, r (i + 2) (j + 2) < rmin e - 18.0001 / ↑(NG e) ∨ node i j = 1 then 1 else 0) = 1
  have e0 (i j t) (ht : t ∈ range (nT (e / 6))) (n : ZZ e (i0 + i) (j0 + j) ≠ 0) : cx (c0 i j t) = Cz e t (ZZ e (i0 + i) (j0 + j)) := by
    have ez (i j) : cx (EZ e i j t) = ei (dot (kt t) (ZZ e i j)) := by
      trans ei (2 * π * (gi t 0 * (((i + (NG e - 2)) % NG e : ℕ) / NG e) + gi t 1 * (((j + (NG e - 2)) % NG e : ℕ) / NG e)))
      --> ⊢ cx (EZ e i j t) = ei (2 * π * (gi t 0 * (↑((i + (NG e - 2)) % NG e) / ↑(NG e)) + gi t 1 * (↑((j + (NG e - 2)) % NG e) / ↑(NG e))))
      · apply Complex.ext <;> simp [EZ, EX, cis, Nat.mul_add_div]
      --> ⊢ ei (2 * π * (gi t 0 * (↑((i + (NG e - 2)) % NG e) / ↑(NG e)) + gi t 1 * (↑((j + (NG e - 2)) % NG e) / ↑(NG e)))) = ei (dot (kt t) (ZZ e i j))
      have m (i : ℕ) : ∃ k : ℕ, (((i + (NG e - 2)) % NG e : ℕ) : ℝ) = i + (NG e - 2 : ℕ) - NG e * k := ⟨_, eq_sub_of_add_eq (mod_cast Nat.mod_add_div (i + (NG e - 2)) (NG e) : _ + (NG e : ℝ) * ((i + (NG e - 2)) / NG e : ℕ) = _)⟩
      obtain ⟨k, hk⟩ := m i; obtain ⟨l, hl⟩ := m j
      --> k : ℕ;  hk : ↑((i + (NG e - 2)) % NG e) = ↑i + ↑(NG e - 2) - ↑(NG e) * ↑k;  l : ℕ
      --> hl : ↑((j + (NG e - 2)) % NG e) = ↑j + ↑(NG e - 2) - ↑(NG e) * ↑l
      simp only [hk, hl, kt, ZZ, dot_lat, gi]; rw [Nat.cast_sub (by omega)]
      --> ⊢ ei (2 * π * ((↑(GI t 0) - 12) * ((↑i + (↑(NG e) - ↑2) - ↑(NG e) * ↑k) / ↑(NG e)) + (↑(GI t 1) - 12) * ((↑j + (↑(NG e) - ↑2) - ↑(NG e) * ↑l) / ↑(NG e)))) = ei (2 * π * ((↑(GI t 0) - 12) * ((↑i - 2) / ↑(NG e) - 8) + (↑(GI t 1) - 12) * ((↑j - 2) / ↑(NG e) - 8)))
      apply ei_per ((GI t 0 - 12) * (9 - k) + (GI t 1 - 12) * (9 - l)); push_cast; field_simp; /-> ⊢ (↑(GI t 0) - 12) * (↑i + (↑(NG e) - 2) - ↑(NG e) * ↑k) + (↑(GI t 1) - 12) * (↑j + (↑(NG e) - 2) - ↑(NG e) * ↑l) = (↑(GI t 0) - 12) * (↑i - 2 - ↑(NG e) * 8) + (↑(GI t 1) - 12) * (↑j - 2 - ↑(NG e) * 8) + ↑(NG e) * ((↑(GI t 0) - 12) * (9 - ↑k) + (↑(GI t 1) - 12) * (9 - ↑l)) -/ ring
    specialize ez (i0 + i) (j0 + j)
    --> ez : cx (EZ e (i0 + i) (j0 + j) t) = ei (dot (kt t) (ZZ e (i0 + i) (j0 + j)))
    set z := ZZ e (i0 + i) (j0 + j)
    --> ⊢ cx (c0 i j t) = Cz e t z
    have er : r i j = ‖z‖ := rfl
    have eu : cx (un i j) = z / ‖z‖ := by apply Complex.ext <;> simp <;> rfl
    have ea (m : ℕ) : cx (an i j m) = ang (m - 1) z := (cpw_eq m (conj (cx (un i j))) (cx (un i j))).trans (by rw [ang_dn _ n, eu, ang]; /-> m : ℕ  ⊢ (starRingEnd ℂ) (z / ↑‖z‖) * (z / ↑‖z‖) ^ m = (z / ↑‖z‖) ^ ↑m * ((starRingEnd ℂ) z / ↑‖z‖) -/ simp [mul_comm])
    have ef (m) : cx (f i j t m) = pv (FF e m t) 0 ‖z‖ := by
      simp only [f, jr, xr, er]; split_ifs with k
      --> k : dead e (jj ‖z‖) m t = 1  ⊢ (cx fun p => 0) = pv (FF e m t) 0 ‖z‖
      · exact (dead_zero (norm_nonneg _) k).symm
      --> k : ¬dead e (jj ‖z‖) m t = 1
      --> ⊢ (cx fun p => Fv e (jj ‖z‖) m t (‖z‖ - mid (jj ‖z‖)) p) = pv (FF e m t) 0 ‖z‖
      · apply Complex.ext <;> simp [pv, FF, Fv, sum_range_succ, pw, Complex.smul_re, Complex.smul_im, -Complex.real_smul] <;> ring
    have eg (o) : cx (g i j t o) = ∑ m ∈ range (nM + 2), if m % 2 = o then ang (m - 1) z * pv (FF e m t) 0 ‖z‖ else 0 := by
      trans ∑ m ∈ range (top e (jj ‖z‖)), if m % 2 = o then cx (an i j m) * cx (f i j t m) else 0
      --> ⊢ cx (g i j t o) = ∑ m ∈ range (top e (jj ‖z‖)), if m % 2 = o then cx (an i j m) * cx (f i j t m) else 0
      · apply Complex.ext <;> simp [g, cm, jr, er, apply_ite Complex.re, apply_ite Complex.im]
      --> ⊢ (∑ m ∈ range (top e (jj ‖z‖)), if m % 2 = o then cx (an i j m) * cx (f i j t m) else 0) = …
      simp only [ea, ef, top]; split_ifs with k; swap; /-> k : ¬∑ t ∈ range (nT (e / 6)), ∑ m ∈ range nM, (1 - dead e (jj ‖z‖) (m + 2) t) = 0  ⊢ (∑ x ∈ range (nM + 2), if x % 2 = o then ang (↑x - 1) z * pv (FF e x t) 0 ‖z‖ else 0) = ∑ x ∈ range (nM + 2), if x % 2 = o then ang (↑x - 1) z * pv (FF e x t) 0 ‖z‖ else 0 -/ rfl
      --> k : ∑ t ∈ range (nT (e / 6)), ∑ m ∈ range nM, (1 - dead e (jj ‖z‖) (m + 2) t) = 0
      --> ⊢ (∑ x ∈ range 2, if x % 2 = o then ang (↑x - 1) z * pv (FF e x t) 0 ‖z‖ else 0) = ∑ x ∈ range (nM + 2), if x % 2 = o then ang (↑x - 1) z * pv (FF e x t) 0 ‖z‖ else 0
      rw [add_comm nM, sum_range_add, left_eq_add]; refine sum_eq_zero fun m l => ?_
      --> m : ℕ;  l : m ∈ range nM
      --> ⊢ (if (2 + m) % 2 = o then ang (↑(2 + m) - 1) z * pv (FF e (2 + m) t) 0 ‖z‖ else 0) = 0
      simp [add_comm 2, dead_zero (norm_nonneg _) (dead_of (sum_eq_zero_iff.1 (sum_eq_zero_iff.1 k t ht) m l))]
    trans cx (g i j t 0) + cx (g i j t 1) + bet e * ((cx (g i j t 1) - cx (g i j t 0)) * cx (EZ e (i0 + i) (j0 + j) t))
    --> ⊢ cx (c0 i j t) = cx (g i j t 0) + cx (g i j t 1) + ↑(bet e) * ((cx (g i j t 1) - cx (g i j t 0)) * cx (EZ e (i0 + i) (j0 + j) t))
    · apply Complex.ext <;> simp [c0, cm]
    --> ⊢ cx (g i j t 0) + cx (g i j t 1) + ↑(bet e) * ((cx (g i j t 1) - cx (g i j t 0)) * cx (EZ e (i0 + i) (j0 + j) t)) = Cz e t z
    simp only [eg, ez, Cz, ← sum_sub_distrib, sum_mul, mul_sum, ← sum_add_distrib]; congr! 1 with m
    --> m : ℕ;  a✝ : m ∈ range (nM + 2)
    --> ⊢ ((if m % 2 = 0 then ang (↑m - 1) z * pv (FF e m t) 0 ‖z‖ else 0) + if m % 2 = 1 then ang (↑m - 1) z * pv (FF e m t) 0 ‖z‖ else 0) + ↑(bet e) * (((if m % 2 = 1 then ang (↑m - 1) z * pv (FF e m t) 0 ‖z‖ else 0) - if m % 2 = 0 then ang (↑m - 1) z * pv (FF e m t) 0 ‖z‖ else 0) * ei (dot (kt t) z)) = ang (↑m - 1) z * pv (FF e m t) 0 ‖z‖ * (1 - ↑(bet e) * (-1) ^ m * ei (dot (kt t) z))
    rw [neg_one_pow_eq_pow_mod_two]; /-> ⊢ … = … * (1 - ↑(bet e) * (-1) ^ (m % 2) * ei (dot (kt t) z)) -/ rcases m.mod_two_eq_zero_or_one with k | k <;> simp [k] <;> ring
  let co (k : ℕ) := if nt = 0 then 0 else (if k / 2 = 0 then 0 else c2 i j (2 * (k / 2) - 1) (k % 2)) + if k % 2 = 0 then c2 i j (2 * (k / 2)) 0 else -c2 i j (2 * (k / 2)) 1
  obtain ⟨od, ng⟩ := H4 (e / 6) (by omega)
  --> od : nT (e / 6) % 2 = 1
  --> ng : ∀ t < nT (e / 6) / 2, ∀ p < 2, GI (2 * t + 1) p + GI (2 * (t + 1)) p = 24
  have nt2 : nt = 0 ∨ nt = nT (e / 6) := ite_eq_or_eq _ _ _
  have e2 : (∑ t ∈ range (nT (e / 6)), ei (dot (kt t) (la e a b)) * C2 e t (i0 + i) (j0 + j)).re = ∑ k ∈ range (2 * (nt / 2 + 1)), EH e a b k * co k := by
    by_cases k : nt = 0
    --> k : nt = 0
    · have l := not_not.1 (mt (ite_eq_left_iff.1 k) (by omega))
      --> l : ∑ i ∈ range 36, ∑ j ∈ range 36, live e (jr i j) = 0
      rw [sum_eq_zero]; /-> ⊢ Complex.re 0 = ∑ k ∈ range (2 * (nt / 2 + 1)), EH e a b k * co k -/ simp [co, k]
      --> ⊢ ∀ x ∈ range (nT (e / 6)), ei (dot (kt x) (la e ↑a ↑b)) * C2 e x (i0 + i) (j0 + j) = 0
      refine fun t ht => mul_eq_zero_of_right _ (sum_eq_zero fun x hx => mul_eq_zero_of_right _ (sum_eq_zero fun y hy => mul_eq_zero_of_right _ (live_zero ?_ ht)))
      --> t : ℕ;  ht : t ∈ range (nT (e / 6));  x : ℕ;  hx : x ∈ range 5;  y : ℕ;  hy : y ∈ range 5
      --> ⊢ live e (jj ‖ZZ e (i0 + i + x) (j0 + j + y)‖) = 0
      rw [mem_range] at hx hy; rw [add_assoc, add_assoc]
      --> hx : x < 5;  hy : y < 5  ⊢ live e (jj ‖ZZ e (i0 + (i + x)) (j0 + (j + y))‖) = 0
      exact sum_eq_zero_iff.1 (sum_eq_zero_iff.1 l (i + x) (mem_range.2 (by omega))) (j + y) (mem_range.2 (by omega))
    --> k : ¬nt = 0
    have c (t) (ht : t ∈ range (nT (e / 6))) : C2 e t (i0 + i) (j0 + j) = cx (c2 i j t) := by
      trans ∑ k ∈ range 5, cx (tap e 0 t k) * ∑ l ∈ range 5, cx (tap e 1 t l) * cx (c0 (i + k) (j + l) t)
      --> ⊢ C2 e t (i0 + i) (j0 + j) = ∑ k ∈ range 5, cx (tap e 0 t k) * ∑ l ∈ range 5, cx (tap e 1 t l) * cx (c0 (i + k) (j + l) t)
      · simp only [C2, add_assoc] at nz ⊢; congr! 4 with k hk l hl
        --> nz : ∀ k < 5, ∀ l < 5, ZZ e (i0 + (i + k)) (j0 + (j + l)) ≠ 0;  k : ℕ;  hk : k ∈ range 5;  l : ℕ
        --> hl : l ∈ range 5  ⊢ Cz e t (ZZ e (i0 + (i + k)) (j0 + (j + l))) = cx (c0 (i + k) (j + l) t)
        exact (e0 _ _ _ ht (nz k (mem_range.1 hk) l (mem_range.1 hl))).symm
      --> ⊢ ∑ k ∈ range 5, cx (tap e 0 t k) * ∑ l ∈ range 5, cx (tap e 1 t l) * cx (c0 (i + k) (j + l) t) = cx (c2 i j t)
      · apply Complex.ext <;> simp [c2, c1, cm]
    rw [sum_congr rfl fun t ht => congrArg (_ * ·) (c t ht), sum_two, Complex.re_sum, show nT (e / 6) = 2 * (nt / 2) + 1 by omega, sum_range_succ', sum_range_succ', sum_two]
    --> ⊢ ∑ t ∈ range (nt / 2), ((ei (dot (kt (2 * t + 1)) (la e ↑a ↑b)) * cx (c2 i j (2 * t + 1))).re + (ei (dot (kt (2 * t + 1 + 1)) (la e ↑a ↑b)) * cx (c2 i j (2 * t + 1 + 1))).re) + (ei (dot (kt 0) (la e ↑a ↑b)) * cx (c2 i j 0)).re = ∑ k ∈ range (nt / 2), (EH e a b (2 * (k + 1)) * co (2 * (k + 1)) + EH e a b (2 * (k + 1) + 1) * co (2 * (k + 1) + 1)) + (EH e a b (2 * 0) * co (2 * 0) + EH e a b (2 * 0 + 1) * co (2 * 0 + 1))
    refine congrArg₂ (· + ·) (sum_congr rfl fun t ht => ?_) ?_
    --> t : ℕ;  ht : t ∈ range (nt / 2)
    --> ⊢ … + … = EH e a b (2 * (t + 1)) * co (2 * (t + 1)) + EH e a b (2 * (t + 1) + 1) * co (2 * (t + 1) + 1)
    · have n (p) (h : p < 2) : gi (2 * t + 1) p = -gi (2 * (t + 1)) p := by
        have := ng t (by rw [mem_range] at ht; omega) p h
        --> this : GI (2 * t + 1) p + GI (2 * (t + 1)) p = 24
        rify at this; rw [gi, gi]; /-> this : ↑(GI (2 * t + 1) p) + ↑(GI (2 * (t + 1)) p) = 24  ⊢ ↑(GI (2 * t + 1) p) - 12 = -(↑(GI (2 * (t + 1)) p) - 12) -/ linarith only [this]
      rw [show dot (kt (2 * t + 1)) (la e a b) = -dot (kt (2 * (t + 1))) (la e a b) by simp [kt, la, dot_lat, n]; ring, show 2 * t + 1 + 1 = 2 * (t + 1) from rfl]
      --> ⊢ (ei (-dot (kt (2 * (t + 1))) (la e ↑a ↑b)) * cx (c2 i j (2 * t + 1))).re + (ei (dot (kt (2 * (t + 1))) (la e ↑a ↑b)) * cx (c2 i j (2 * (t + 1)))).re = …
      simp [co, k, EH, EX, cis, Nat.mul_add_div, kt, la, dot_lat, show 2 * (t + 1) - 1 = 2 * t + 1 from rfl, show ¬2 * (t + 1) ≤ 1 by omega]; ring
    --> ⊢ … = EH e a b (2 * 0) * co (2 * 0) + …
    · simp [co, k, EH, EX, cis, kt, la, dot_lat, sub_eq_add_neg]
  have er : ‖ZZ e (i0 + i + 2) (j0 + j + 2)‖ = r (i + 2) (j + 2) := rfl
  rw [e2]; rw [er] at hr ⊢
  --> hr : rmin e - 18 / ↑(NG e) ≤ r (i + 2) (j + 2)
  --> ⊢ q ≤ ∑ k ∈ range (2 * (nt / 2 + 1)), EH e a b k * co k + tau e (r (i + 2) (j + 2) + 18 / ↑(NG e))
  have k := (of_ite h i hi j hj).resolve_left (not_lt.2 (le_trans (by gcongr; norm_num) hr))
  --> k : node i j = 1
  obtain ⟨k, -⟩ | ⟨-, k⟩ := ite_eq_iff.1 k
  · change ∑ k ∈ range (2 * (nt / 2 + 1)), |co k| - |co 0| + _ ≤ _ + co 0 at k
    --> k : ∑ k ∈ range (2 * (nt / 2 + 1)), |co k| - |co 0| + qmax e (i0 + i) (j0 + j) ≤ tau e (r (i + 2) (j + 2) + 18 / ↑(NG e)) + co 0
    have := single_le_sum (f := fun k => |co k| + EH e a b k * co k) (s := range (2 * (nt / 2 + 1))) (a := 0) (fun k _ => by
      --> k : ℕ;  x✝ : k ∈ range (2 * (nt / 2 + 1))  ⊢ 0 ≤ |co k| + EH e a b k * co k
      have : |EH e a b k| ≤ 1 := by unfold EH EX cis; split_ifs; exacts [Real.abs_cos_le_one _, Real.abs_sin_le_one _]
      grw [← neg_abs_le (_ * _), abs_mul, this]; simp) (by simp)
    --> this : |co 0| + EH e a b 0 * co 0 ≤ ∑ x ∈ range (2 * (nt / 2 + 1)), (|co x| + EH e a b x * co x)
    rw [sum_add_distrib, show EH e a b 0 = 1 by simp [EH, EX, cis, gi, H3]] at this
    --> this : |co 0| + 1 * co 0 ≤ ∑ x ∈ range (2 * (nt / 2 + 1)), |co x| + ∑ x ∈ range (2 * (nt / 2 + 1)), EH e a b x * co x
    linarith only [this, k, hq.1]
  · obtain ⟨x, y, p, z⟩ := of_ite k
    exact hq.2.trans (full_ok (co := co) ha (H1 _ (by omega)).2.1 (n := nt / 2 + 1) (by omega) (Nat.succ_pos _) x y ((P _ _ _ (z a ha b hb)).trans_eq (congrArg (nd _ · _ _) (two_eq (x := XN e a b) (y := fun k => enc (co k / _)) (fun k h => H5 e he a ha b hb k (by change k < nt / 2 + 1 at h; omega)) p))))
lemma Fi_zero {n f} (h : ∀ m, n - 1 ≤ m ∧ m ≤ n + 1 → f m = 0) : Fi n f = 0 :=
  sum_eq_zero fun i e => mul_eq_zero_of_right _ (h _ (by simp at e; /-> e : i < 3  ⊢ n - 1 ≤ n + (↑i - 1) ∧ n + (↑i - 1) ≤ n + 1 -/ omega))
lemma node_ok (H : FactsG) {e} (he : e < 12) (a c b d : ℤ) (hr : rmin e - 18 / NG e ≤ R4 e a c b d) (nz : 2 < (c - a).natAbs ∨ 2 < (d - b).natAbs) :
    (if e % 6 = 0 then Qn (e / 6) a c b d else 0) ≤ N4 e a c b d + tau e (R4 e a c b d + 18 / NG e) := by
  wlog o : ¬(e % 6 < 2 ∧ c < a) generalizing a c b d
  --> this : ∀ (a c b d : ℤ), rmin e - 18 / ↑(NG e) ≤ R4 e ↑a ↑c ↑b ↑d → 2 < (c - a).natAbs ∨ 2 < (d - b).natAbs → ¬(e % 6 < 2 ∧ c < a) → (if e % 6 = 0 then Qn (e / 6) a c b d else 0) ≤ N4 e a c b d + tau e (R4 e ↑a ↑c ↑b ↑d + 18 / ↑(NG e))
  --> o : ¬¬(e % 6 < 2 ∧ c < a)
  · rw [R4, norm_sub_rev] at hr ⊢
    --> hr : rmin e - 18 / ↑(NG e) ≤ ‖la e ↑a ↑b - la e ↑c ↑d‖
    --> ⊢ … ≤ N4 e a c b d + tau e (‖la e ↑a ↑b - la e ↑c ↑d‖ + 18 / ↑(NG e))
    convert this c a d b hr (by omega) (by omega) using 2
    --> a✝ : e % 6 = 0  ⊢ Qn (e / 6) a c b d = Qn (e / 6) c a d b
    · exact (kp_Qn _).1 (a, b) (c, d)
    --> ⊢ N4 e a c b d = N4 e c a d b
    · rw [N4, Fi_Fi]; /-> ⊢ (Fi c fun b_1 => Fi a fun a => Fi b fun b => Fi d fun d => (PF e (la e ↑a ↑b) (la e ↑b_1 ↑d)).re) = N4 e c a d b -/ simp only [Fi_Fi b d, N4, PF, bet, if_pos (not_not.1 o).1, Complex.ofReal_one, one_mul, add_comm]
    --> ⊢ tau e (‖la e ↑a ↑b - la e ↑c ↑d‖ + 18 / ↑(NG e)) = tau e (R4 e ↑c ↑a ↑d ↑b + 18 / ↑(NG e))
    all_goals rfl
  --> o : ¬(e % 6 < 2 ∧ c < a)
  obtain ⟨N0, N2, -, lz⟩ := H.2.1 e he
  --> N0 : 40 ≤ NG e;  N2 : NG e % 2 = 0;  lz : live e 330 = 0
  have Nz : (0 : ℤ) < NG e := by omega
  by_cases k : 8 * NG e ≤ (c - a).natAbs ∨ 8 * NG e ≤ (d - b).natAbs
  --> k : 8 * NG e ≤ (c - a).natAbs ∨ 8 * NG e ≤ (d - b).natAbs
  · have dv (a c : ℤ) (h : a + 8 * NG e ≤ c) : a / NG e + 8 ≤ c / NG e := by
      rw [← Int.add_mul_ediv_right _ _ Nz.ne']; /-> ⊢ (a + 8 * ↑(NG e)) / ↑(NG e) ≤ c / ↑(NG e) -/ exact Int.ediv_le_ediv Nz h
    have z (k l) : CI (e / 6) (a / NG e) (c / NG e) (b / NG e) (d / NG e) k l = 0 := by
      refine sum_eq_zero fun _ p => sum_eq_zero fun _ q => sum_eq_zero fun _ r => sum_eq_zero fun _ s => if_neg ?_
      --> p : x✝³ ∈ range 8;  q : x✝² ∈ range 8;  r : x✝¹ ∈ range 8;  s : x✝ ∈ range 8
      --> ⊢ ¬(a / ↑(NG e) - ↑x✝³ = c / ↑(NG e) - ↑x✝² ∧ b / ↑(NG e) - ↑x✝¹ = d / ↑(NG e) - ↑x✝)
      rw [mem_range] at p q r s
      --> p : x✝³ < 8;  q : x✝² < 8;  r : x✝¹ < 8;  s : x✝ < 8
      have := dv a c; have := dv c a; have := dv b d; have := dv d b; /-> this✝² : a + 8 * ↑(NG e) ≤ c → a / ↑(NG e) + 8 ≤ c / ↑(NG e);  this✝¹ : c + 8 * ↑(NG e) ≤ a → c / ↑(NG e) + 8 ≤ a / ↑(NG e);  this✝ : b + 8 * ↑(NG e) ≤ d → b / ↑(NG e) + 8 ≤ d / ↑(NG e);  this : d + 8 * ↑(NG e) ≤ b → d / ↑(NG e) + 8 ≤ b / ↑(NG e) -/ omega
    have : N4 e a c b d = 0 := Fi_zero fun a' _ => Fi_zero fun c' _ => Fi_zero fun b' _ => Fi_zero fun d' _ => by
      --> a' : ℤ;  x✝³ : a - 1 ≤ a' ∧ a' ≤ a + 1;  c' : ℤ;  x✝² : c - 1 ≤ c' ∧ c' ≤ c + 1;  b' : ℤ
      --> x✝¹ : b - 1 ≤ b' ∧ b' ≤ b + 1;  d' : ℤ;  x✝ : d - 1 ≤ d' ∧ d' ≤ d + 1
      --> ⊢ (PF e (la e ↑a' ↑b') (la e ↑c' ↑d')).re = 0
      rw [← add_sub_cancel (la e a' b') (la e c' d'), PF_eq, sum_eq_zero]; /-> ⊢ Complex.re 0 = 0 -/ rfl
      --> ⊢ ∀ x ∈ range (nT (e / 6)), ei (dot (kt x) (la e ↑a' ↑b')) * Cz e x (la e ↑c' ↑d' - la e ↑a' ↑b') = 0
      refine fun t ht => mul_eq_zero_of_right _ (live_zero (by
        --> t : ℕ;  ht : t ∈ range (nT (e / 6))  ⊢ live e (jj ‖la e ↑c' ↑d' - la e ↑a' ↑b'‖) = 0
        rwa [jj_far]
        --> ⊢ 16.5 ≤ ‖la e ↑c' ↑d' - la e ↑a' ↑b'‖
        have f (a c : ℤ) (h : 79 * NG e ≤ 10 * |c - a|) : 7.9 ^ 2 ≤ (c / NG e - a / NG e : ℝ) ^ 2 := by
          rw [← sq_abs (_ - _), ← sub_div, abs_div, Nat.abs_cast]; gcongr; rw [le_div_iff₀ (by positivity)]; rify at h; /-> h : 79 * ↑(NG e) ≤ 10 * |↑c - ↑a|  ⊢ 7.9 * ↑(NG e) ≤ |↑c - ↑a| -/ linarith only [h]
        apply le_of_sq_le_sq _ (norm_nonneg _); simp only [la, lat_sub, lat_sq]
        --> ⊢ 16.5 ^ 2 ≤ 2.46 ^ 2 * ((↑c' / ↑(NG e) - ↑a' / ↑(NG e)) ^ 2 + (↑c' / ↑(NG e) - ↑a' / ↑(NG e)) * (↑d' / ↑(NG e) - ↑b' / ↑(NG e)) + (↑d' / ↑(NG e) - ↑b' / ↑(NG e)) ^ 2)
        have := Or.imp (f a' c') (f b' d') (by simp only [Int.abs_eq_natAbs]; /-> ⊢ 79 * ↑(NG e) ≤ 10 * ↑(c' - a').natAbs ∨ 79 * ↑(NG e) ≤ 10 * ↑(d' - b').natAbs -/ omega)
        --> this : 7.9 ^ 2 ≤ (↑c' / ↑(NG e) - ↑a' / ↑(NG e)) ^ 2 ∨ 7.9 ^ 2 ≤ (↑d' / ↑(NG e) - ↑b' / ↑(NG e)) ^ 2
        generalize (c' / NG e - a' / NG e : ℝ) = x at *; generalize (d' / NG e - b' / NG e : ℝ) = y at *
        --> x y : ℝ;  this : 7.9 ^ 2 ≤ x ^ 2 ∨ 7.9 ^ 2 ≤ y ^ 2  ⊢ 16.5 ^ 2 ≤ 2.46 ^ 2 * (x ^ 2 + x * y + y ^ 2)
        rcases this with h | h <;> linarith only [h, sq_nonneg (x + 2 * y), sq_nonneg (y + 2 * x)]) ht)
    trans 0; swap; rw [this, tau]; /-> ⊢ 0 ≤ 0 + |TAU e| * max (1 - (R4 e ↑a ↑c ↑b ↑d + 18 / ↑(NG e)) / 40.0001) 0 ^ 2 -/ positivity
    --> ⊢ (if e % 6 = 0 then Qn (e / 6) a c b d else 0) ≤ 0
    split_ifs; swap; /-> h✝ : ¬e % 6 = 0  ⊢ 0 ≤ 0 -/ rfl
    --> h✝ : e % 6 = 0  ⊢ Qn (e / 6) a c b d ≤ 0
    simp [Qn, show 6 * (e / 6) = e by omega, z]
  --> k : ¬(8 * NG e ≤ (c - a).natAbs ∨ 8 * NG e ≤ (d - b).natAbs)
  have dc (a c : ℤ) (h : (c - a).natAbs < 8 * NG e) : ∃ (a' i0 i : ℕ) (A : ℤ), a' < NG e ∧ i < 32 ∧ 32 * i0 + i < 16 * NG e ∧ (a ≤ c → 8 * NG e ≤ 32 * i0 + i) ∧ a = a' + A * NG e ∧ c = (a' + (32 * i0 + i) : ℕ) + (A - 8) * NG e := by
    refine ⟨(a % NG e).toNat, (c - a + 8 * NG e).toNat / 32, (c - a + 8 * NG e).toNat % 32, a / NG e, ?_⟩
    have := Int.emod_add_ediv_mul a (NG e); have := Int.emod_nonneg a Nz.ne'; have := Int.emod_lt_of_pos a Nz
    --> this✝¹ : a % ↑(NG e) + a / ↑(NG e) * ↑(NG e) = a;  this✝ : 0 ≤ a % ↑(NG e)
    --> this : a % ↑(NG e) < ↑(NG e)  ⊢ (long)
    clear k o nz; rw [sub_mul]; omega
  obtain ⟨a', i0, i, A, a1, a2, a3, a4, a5, a6⟩ := dc a c (by omega)
  --> a' i0 i : ℕ;  A : ℤ;  a1 : a' < NG e;  a2 : i < 32;  a3 : 32 * i0 + i < 16 * NG e
  --> a4 : a ≤ c → 8 * NG e ≤ 32 * i0 + i;  a5 : a = ↑a' + A * ↑(NG e)
  --> a6 : c = ↑(a' + (32 * i0 + i)) + (A - 8) * ↑(NG e)
  obtain ⟨b', j0, j, B, b1, b2, b3, -, b5, b6⟩ := dc b d (by omega)
  --> b' j0 j : ℕ;  B : ℤ;  b1 : b' < NG e;  b2 : j < 32;  b3 : 32 * j0 + j < 16 * NG e
  --> b5 : b = ↑b' + B * ↑(NG e);  b6 : d = ↑(b' + (32 * j0 + j)) + (B - 8) * ↑(NG e)
  clear k dc
  have t := H.2.2.2.2.1 (e / 6) (by omega) (e % 6) (by omega)
  --> t : ∀ j < NG (6 * (e / 6) + e % 6) / 2, ∀ i < NG (6 * (e / 6) + e % 6) / 2, e % 6 < 2 ∧ 4 * i + 4 ≤ NG (6 * (e / 6) + e % 6) ∨ tile (6 * (e / 6) + e % 6) (32 * i) (32 * j) = 1
  rw [Nat.div_add_mod] at t
  --> t : ∀ j < NG e / 2, ∀ i < NG e / 2, e % 6 < 2 ∧ 4 * i + 4 ≤ NG e ∨ tile e (32 * i) (32 * j) = 1
  replace t := (t j0 (by omega) i0 (by omega)).resolve_left (by omega)
  --> t : tile e (32 * i0) (32 * j0) = 1
  have er : R4 e a c b d = ‖ZZ e (32 * i0 + i + 2) (32 * j0 + j + 2)‖ := by
    simp only [R4, la, lat_sub, ZZ, a5, a6, b5, b6]; push_cast; /-> ⊢ ‖lat ((↑a' + (32 * ↑i0 + ↑i) + (↑A - 8) * ↑(NG e)) / ↑(NG e) - (↑a' + ↑A * ↑(NG e)) / ↑(NG e)) ((↑b' + (32 * ↑j0 + ↑j) + (↑B - 8) * ↑(NG e)) / ↑(NG e) - (↑b' + ↑B * ↑(NG e)) / ↑(NG e))‖ = ‖lat ((32 * ↑i0 + ↑i + 2 - 2) / ↑(NG e) - 8) ((32 * ↑j0 + ↑j + 2 - 2) / ↑(NG e) - 8)‖ -/ congr 2 <;> field_simp <;> ring
  rw [er] at hr ⊢; rw [a5, a6, b5, b6, N4_eq (by omega)]
  --> hr : rmin e - 18 / ↑(NG e) ≤ ‖ZZ e (32 * i0 + i + 2) (32 * j0 + j + 2)‖
  --> ⊢ (if e % 6 = 0 then Qn (e / 6) (↑a' + A * ↑(NG e)) (↑(a' + (32 * i0 + i)) + (A - 8) * ↑(NG e)) (↑b' + B * ↑(NG e)) (↑(b' + (32 * j0 + j)) + (B - 8) * ↑(NG e)) else 0) ≤ (∑ t ∈ range (nT (e / 6)), ei (dot (kt t) (la e ↑a' ↑b')) * C2 e t (32 * i0 + i) (32 * j0 + j)).re + tau e (‖ZZ e (32 * i0 + i + 2) (32 * j0 + j + 2)‖ + 18 / ↑(NG e))
  refine tile_ok H he t a2 b2 a1 b1 hr (fun k _ l _ z => ?_) a3 b3 (qn_ok H he a1 b1 A B a3 b3)
  --> k : ℕ;  x✝¹ : k < 5;  l : ℕ;  x✝ : l < 5;  z : ZZ e (32 * i0 + i + k) (32 * j0 + j + l) = 0  ⊢ False
  have f (n : ℕ) (h : (n - 2 : ℝ) / NG e - 8 = 0) : n = 8 * NG e + 2 := by field_simp at h; rify; /-> h : ↑n - 2 - ↑(NG e) * 8 = ↑(NG e) * 0  ⊢ ↑n = 8 * ↑(NG e) + 2 -/ linarith only [h]
  have g (x y) (h : lat x y = 0) : x = 0 ∧ y = 0 := by
    norm_num [lat, Complex.ext_iff] at h; /-> h : x = 0 ∧ 123 / 100 * x + 123 / 50 * y = 0 -/ constructor <;> linarith only [h]
  have := f _ (g _ _ z).1; have := f _ (g _ _ z).2
  --> this✝ : 32 * i0 + i + k = 8 * NG e + 2;  this : 32 * j0 + j + l = 8 * NG e + 2
  rw [sub_mul] at a6 b6; /-> a6 : c = ↑(a' + (32 * i0 + i)) + (A * ↑(NG e) - 8 * ↑(NG e));  b6 : d = ↑(b' + (32 * j0 + j)) + (B * ↑(NG e) - 8 * ↑(NG e)) -/ omega
theorem grid (H : FactsG) (e) (he : e < 12) {x y : ℂ} {lo hi : ℝ} (h : rmin e ≤ ‖y - x‖) (l0 : rmin e - 0.05 ≤ lo) (l1 : lo ≤ ‖y - x‖) (l2 : ‖y - x‖ ≤ hi) :
    QQ e x y ≤ (PF e x y).re + err e lo hi := by
  obtain ⟨N0, -, r0, -⟩ := H.2.1 e he
  --> N0 : 40 ≤ NG e;  r0 : 5e-2 ≤ rmin e - 26 / ↑(NG e)
  have ex := la_xi (e := e) (by omega) x; have ey := la_xi (e := e) (by omega) y
  --> ex : la e (xi1 e x) (xi2 e x) = x;  ey : la e (xi1 e y) (xi2 e y) = y
  unfold QQ; generalize xi1 e x = A, xi2 e x = B, xi1 e y = C, xi2 e y = D at *; subst ex ey
  --> A B C D : ℝ;  h : rmin e ≤ ‖la e C D - la e A B‖;  l1 : lo ≤ ‖la e C D - la e A B‖
  --> l2 : ‖la e C D - la e A B‖ ≤ hi
  --> ⊢ (B4 A C B D fun a c b d => if e % 6 = 0 then Qn (e / 6) a c b d else 0) ≤ (PF e (la e A B) (la e C D)).re + err e lo hi
  rw [← R4] at h l1 l2
  --> h : rmin e ≤ R4 e A C B D;  l1 : lo ≤ R4 e A C B D;  l2 : R4 e A C B D ≤ hi
  refine le_trans (Bs_le fun a ha => Bs_le fun c hc => Bs_le fun b hb => Bs_le fun d hd => ?_) (interp e (by linarith) (by linarith) l1 l2)
  --> a : ℤ;  ha : |↑a - A| ≤ 2;  c : ℤ;  hc : |↑c - C| ≤ 2;  b : ℤ;  hb : |↑b - B| ≤ 2;  d : ℤ
  --> hd : |↑d - D| ≤ 2
  --> ⊢ (fun a c b d => if e % 6 = 0 then Qn (e / 6) a c b d else 0) a c b d ≤ N4 e a c b d + tau e lo
  have r := abs_le.1 (R4_le e ha hc hb hd (K := 18) (by norm_num))
  --> r : -(18 / ↑(NG e)) ≤ R4 e ↑a ↑c ↑b ↑d - R4 e A C B D ∧ R4 e ↑a ↑c ↑b ↑d - R4 e A C B D ≤ 18 / ↑(NG e)
  refine (node_ok H he a c b d (by linarith) ?_).trans (by unfold tau; gcongr; /-> ⊢ lo ≤ R4 e ↑a ↑c ↑b ↑d + 18 / ↑(NG e) -/ linarith)
  --> ⊢ 2 < (c - a).natAbs ∨ 2 < (d - b).natAbs
  by_contra! k
  --> k : (c - a).natAbs ≤ 2 ∧ (d - b).natAbs ≤ 2  ⊢ False
  have m {a c : ℤ} {A : ℝ} (h : |a - A| ≤ 2) (k : |c - a| ≤ 2) : |(a + c) / 2 - A| ≤ 3 := by
    rify at k; rw [abs_le] at h k ⊢; /-> h : -2 ≤ ↑a - A ∧ ↑a - A ≤ 2;  k : -2 ≤ ↑c - ↑a ∧ ↑c - ↑a ≤ 2  ⊢ -3 ≤ (↑a + ↑c) / 2 - A ∧ (↑a + ↑c) / 2 - A ≤ 3 -/ constructor <;> linarith only [h, k]
  simp only [Int.abs_eq_natAbs] at m
  --> m : ∀ {a c : ℤ} {A : ℝ}, |↑a - A| ≤ 2 → ↑(c - a).natAbs ≤ 2 → |(↑a + ↑c) / 2 - A| ≤ 3
  have := R4_le e (m (c := c) ha (by omega)) (m (c := a) hc (by omega)) (m (c := d) hb (by omega)) (m (c := b) hd (by omega)) (K := 26) (by norm_num)
  --> this : |R4 e ((↑a + ↑c) / 2) ((↑c + ↑a) / 2) ((↑b + ↑d) / 2) ((↑d + ↑b) / 2) - R4 e A C B D| ≤ 26 / ↑(NG e)
  rw [R4, add_comm (c : ℝ), add_comm (d : ℝ), sub_self, norm_zero] at this
  --> this : |0 - R4 e A C B D| ≤ 26 / ↑(NG e)
  linarith only [abs_le.1 this, h, r0]
end Z
end

/-! ## Trigonometric polynomials and random translations -/
set_option autoImplicit false
set_option maxHeartbeats 1000000
noncomputable section
namespace Z
open Finset MeasureTheory ComplexConjugate
open Complex (I normSq)
open Function (update)
open scoped ContDiff Real
open Numerics
def Em (p q : ℤ) (x : ℂ) : ℂ := ei (dot (kc p q) x)
lemma Em_mul (p q r s x) : Em p q x * Em r s x = Em (p + r) (q + s) x := by
  simp only [Em, ← ei_add]; congr 1; simp [dot, kc, kk]; /-> ⊢ Bn * (↑p - ↑q / 2) * x.re + Bn * (s3 * ↑q / 2) * x.im + (Bn * (↑r - ↑s / 2) * x.re + Bn * (s3 * ↑s / 2) * x.im) = Bn * (↑p + ↑r - (↑q + ↑s) / 2) * x.re + Bn * (s3 * (↑q + ↑s) / 2) * x.im -/ ring
lemma Em_conj (p q x) : conj (Em p q x) = Em (-p) (-q) x := by
  trans ei (-dot (kc p q) x); /-> ⊢ (starRingEnd ℂ) (Em p q x) = ei (-dot (kc ↑p ↑q) x) -/ apply Complex.ext <;> simp [Em]
  --> ⊢ ei (-dot (kc ↑p ↑q) x) = Em (-p) (-q) x
  rw [Em]; congr 1; simp [dot, kc, kk]; /-> ⊢ -(Bn * (s3 * ↑q / 2) * x.im) + -(Bn * (↑p - ↑q / 2) * x.re) = Bn * (-↑p - -↑q / 2) * x.re + Bn * (-(s3 * ↑q) / 2) * x.im -/ ring
@[simp] lemma Em0 (x) : Em 0 0 x = 1 := by simp [Em, dot, kc, kk, ei]
inductive BC (n : ℕ) : (ℂ → ℂ) → Prop
  | mode (p q : ℤ) (c : ℂ) : p.natAbs ≤ n → q.natAbs ≤ n → BC n fun x => c * Em p q x
  | add {f g} : BC n f → BC n g → BC n fun x => f x + g x
def BR (n : ℕ) (f : ℂ → ℝ) : Prop := BC n fun x => f x
section
variable {n m : ℕ} {f g : ℂ → ℂ} {a b : ℂ → ℝ}
lemma BC.const (c : ℂ) : BC n fun _ => c := by simpa using BC.mode (n := n) 0 0 c
lemma BC.mul (h : BC n f) (k : BC m g) : BC (n + m) fun x => f x * g x := by
  induction h with
  --> a✝¹ : BC n f✝;  a✝ : BC n g✝;  a : BC (n + m) fun x => f✝ x * g x;  b : BC (n + m) fun x => g✝ x * g x
  --> ⊢ BC (n + m) fun x => (fun x => f✝ x + g✝ x) x * g x
  | add _ _ a b => simpa only [add_mul] using a.add b
  --> p q : ℤ;  c : ℂ;  a✝¹ : p.natAbs ≤ n;  a✝ : q.natAbs ≤ n
  --> ⊢ BC (n + m) fun x => (fun x => c * Em p q x) x * g x
  | mode p q c => induction k with
    --> a✝¹ : BC m f✝;  a✝ : BC m g✝;  a : BC (n + m) fun x => (fun x => c * Em p q x) x * f✝ x
    --> b : BC (n + m) fun x => (fun x => c * Em p q x) x * g✝ x
    --> ⊢ BC (n + m) fun x => (fun x => c * Em p q x) x * (fun x => f✝ x + g✝ x) x
    | add _ _ a b => simpa only [mul_add] using a.add b
    --> r s : ℤ;  d : ℂ;  a✝¹ : r.natAbs ≤ m;  a✝ : s.natAbs ≤ m
    --> ⊢ BC (n + m) fun x => (fun x => c * Em p q x) x * (fun x => d * Em r s x) x
    | mode r s d => simpa only [mul_mul_mul_comm c _ d, Em_mul] using BC.mode (p + r) (q + s) (c * d) (by omega) (by omega)
lemma BC.cj (h : BC n f) : BC n fun x => conj (f x) := by
  induction h with
  --> a✝¹ : BC n f✝;  a✝ : BC n g✝;  a : BC n fun x => (starRingEnd ℂ) (f✝ x)
  --> b : BC n fun x => (starRingEnd ℂ) (g✝ x)  ⊢ BC n fun x => (starRingEnd ℂ) ((fun x => f✝ x + g✝ x) x)
  | add _ _ a b => simpa using a.add b
  --> p q : ℤ;  c : ℂ;  a✝¹ : p.natAbs ≤ n;  a✝ : q.natAbs ≤ n
  --> ⊢ BC n fun x => (starRingEnd ℂ) ((fun x => c * Em p q x) x)
  | mode p q c => simpa [Em_conj] using BC.mode (-p) (-q) (conj c) (by omega) (by omega)
lemma BC.cm (h : BC n f) (c) : BC n fun x => c * f x := by simpa using (BC.const (n := 0) c).mul h
lemma BC.re (h : BC n f) : BR n fun x => (f x).re := by
  simpa only [BR, Complex.re_eq_add_conj, div_eq_inv_mul] using (h.add h.cj).cm 2⁻¹
lemma BC.im (h : BC n f) : BR n fun x => (f x).im := by simpa using (h.cm (-I)).re
lemma BC.sum {ι} {s : Finset ι} {f : ι → ℂ → ℂ} (h : ∀ i ∈ s, BC n (f i)) : BC n fun x => ∑ i ∈ s, f i x := by
  rw [← sum_fn]; /-> ⊢ BC n (∑ c ∈ s, f c) -/ exact sum_induction _ _ (fun _ _ => .add) (.const 0) h
lemma BR.const (c : ℝ) : BR n fun _ => c := BC.const _
lemma BR.add (h : BR n a) (k : BR n b) : BR n fun x => a x + b x := by simpa [BR] using BC.add h k
lemma BR.mul (h : BR n a) (k : BR m b) : BR (n + m) fun x => a x * b x := by simpa [BR] using BC.mul h k
lemma BR.cm (h : BR n a) (c) : BR n fun x => c * a x := by simpa [BR] using BC.cm h c
lemma BR.dv (h : BR n a) (c) : BR n fun x => a x / c := h.mul (m := 0) (.const _)
lemma BR.ca (h : BR n a) (c) : BR n fun x => c + a x := (BR.const c).add h
lemma BR.sub (h : BR n a) (k : BR n b) : BR n fun x => a x - b x := by simpa [sub_eq_add_neg] using h.add (k.cm (-1))
lemma BR.up (h : BR n a) (m : ℕ) (e : n ≤ m := by omega) : BR m a := by simpa [e] using h.mul (m := m - n) (.const 1)
lemma BR.sum {ι} {s : Finset ι} {f : ι → ℂ → ℝ} (h : ∀ i ∈ s, BR n (f i)) : BR n fun x => ∑ i ∈ s, f i x := by simpa [BR] using BC.sum h
lemma BR.ite {p : Prop} [Decidable p] (h : BR n a) (k : BR n b) : BR n fun x => if p then a x else b x := by split_ifs <;> assumption
lemma BC.dot (h : BC n f) (k : BC m g) : BR (n + m) fun x => dot (f x) (g x) := (h.re.mul k.re).add (h.im.mul k.im)
def mean {R : Type} [Field R] (K : ℕ) (f : ℂ → R) : R := (∑ i ∈ range K, ∑ j ∈ range K, f (lat (i / K) (j / K))) / K ^ 2
variable {R : Type} [Field R] {K : ℕ}
lemma mean_add (f g : ℂ → R) : mean K (fun x => f x + g x) = mean K f + mean K g := by simp only [mean, sum_add_distrib, add_div]
lemma mean_mul (c) (f : ℂ → R) : mean K (fun x => c * f x) = c * mean K f := by simp only [mean, ← mul_sum, mul_div_assoc]
lemma mean_sum (s : Finset ℕ) (f : ℕ → ℂ → R) : mean K (fun x => ∑ i ∈ s, f i x) = ∑ i ∈ s, mean K (f i) := by
  simp only [mean, ← sum_div]; /-> ⊢ (∑ x ∈ range K, ∑ x_1 ∈ range K, ∑ i ∈ s, f i (lat (↑x / ↑K) (↑x_1 / ↑K))) / ↑K ^ 2 = (∑ i ∈ s, ∑ i_1 ∈ range K, ∑ j ∈ range K, f i (lat (↑i_1 / ↑K) (↑j / ↑K))) / ↑K ^ 2 -/ rw [sum_comm_cycle]
lemma mean_c (c : ℝ) : mean 31 (fun _ => c) = c := by simp [mean]; /-> ⊢ 31 * (31 * c) / 31 ^ 2 = c -/ ring
lemma mean_le (h : ∀ x, a x ≤ b x) : mean K a ≤ mean K b := by unfold mean; gcongr; /-> i : ℕ;  a✝¹ : i ∈ range K;  j : ℕ;  a✝ : j ∈ range K  ⊢ a (lat (↑i / ↑K) (↑j / ↑K)) ≤ b (lat (↑i / ↑K) (↑j / ↑K)) -/ exact h _
lemma mean_Em {p q : ℤ} (h : p.natAbs < K) (k : q.natAbs < K) : mean K (Em p q) = if p = 0 ∧ q = 0 then 1 else 0 := by
  have K0 : K ≠ 0 := by omega
  have r := Complex.isPrimitiveRoot_exp K K0
  --> r : IsPrimitiveRoot (Complex.exp (2 * ↑π * I / ↑K)) K
  have e (i j : ℕ) : Em p q (lat (i / K) (j / K)) = (Complex.exp (2 * π * I / K) ^ p) ^ i * (Complex.exp (2 * π * I / K) ^ q) ^ j := by
    simp only [Em, ei, dot_lat, ← Complex.exp_int_mul, ← Complex.exp_nat_mul, ← Complex.exp_add]; congr 1; push_cast; /-> ⊢ 2 * ↑π * (↑p * (↑i / ↑K) + ↑q * (↑j / ↑K)) * I = ↑i * (↑p * (2 * ↑π * I / ↑K)) + ↑j * (↑q * (2 * ↑π * I / ↑K)) -/ ring
  generalize Complex.exp _ = w at r e
  --> w : ℂ;  r : IsPrimitiveRoot w K
  --> e : ∀ (i j : ℕ), Em p q (lat (↑i / ↑K) (↑j / ↑K)) = (w ^ p) ^ i * (w ^ q) ^ j
  have s {p : ℤ} (h : p.natAbs < K) : ∑ i ∈ range K, (w ^ p) ^ i = if p = 0 then K else 0 := by
    split_ifs with z; /-> z : p = 0  ⊢ ∑ i ∈ range K, (w ^ p) ^ i = ↑K -/ simp [z]
    --> z : ¬p = 0  ⊢ ∑ i ∈ range K, (w ^ p) ^ i = ↑0
    rw [geom_sum_eq fun e => z (Int.eq_zero_of_dvd_of_natAbs_lt_natAbs ((r.zpow_eq_one_iff_dvd p).1 e) h), ← zpow_natCast, zpow_comm]; /-> ⊢ ((w ^ ↑K) ^ p - 1) / (w ^ p - 1) = ↑0 -/ simp [r.1]
  simp only [mean, e, ← sum_mul_sum, s h, s k]
  --> ⊢ ↑(if p = 0 then K else 0) * ↑(if q = 0 then K else 0) / ↑K ^ 2 = if p = 0 ∧ q = 0 then 1 else 0
  by_cases a : p = 0 <;> by_cases b : q = 0 <;> simp [a, b, sq, K0]
lemma mean_re (f : ℂ → ℂ) : (mean K f).re = mean K fun x => (f x).re := by
  simp only [mean, ← Nat.cast_pow, Complex.div_natCast_re, Complex.re_sum]
lemma BC.shift (h : BC n f) (x) : mean (n + 1) (fun a => f (x + a)) = mean (n + 1) f := by
  induction h with
  --> a✝¹ : BC n f✝;  a✝ : BC n g✝;  a : (mean (n + 1) fun a => f✝ (x + a)) = mean (n + 1) f✝
  --> b : (mean (n + 1) fun a => g✝ (x + a)) = mean (n + 1) g✝
  --> ⊢ (mean (n + 1) fun a => (fun x => f✝ x + g✝ x) (x + a)) = mean (n + 1) fun x => f✝ x + g✝ x
  | add _ _ a b => simp only [mean_add, a, b]
  | mode p q c =>
    --> p q : ℤ;  c : ℂ;  a✝¹ : p.natAbs ≤ n;  a✝ : q.natAbs ≤ n
    --> ⊢ (mean (n + 1) fun a => (fun x => c * Em p q x) (x + a)) = mean (n + 1) fun x => c * Em p q x
    have this (a) : Em p q (x + a) = Em p q x * Em p q a := by simp only [Em, dot_add, ei_add]
    simp only [this, mean_mul]; rw [mean_Em (by omega) (by omega)]; /-> ⊢ c * (Em p q x * if p = 0 ∧ q = 0 then 1 else 0) = c * if p = 0 ∧ q = 0 then 1 else 0 -/ split_ifs with h <;> simp [h]
lemma BR.shift (h : BR n a) (x) : mean (n + 1) (fun y => a (x + y)) = mean (n + 1) a := by
  simpa [mean_re] using congrArg Complex.re (BC.shift h x)
lemma BC.dft (h : BC 12 f) (x) : f x = ∑ v ∈ range 25, ∑ u ∈ range 25, mean 25 (fun y => f y * Em (12 - u) (12 - v) y) * Em (u - 12) (v - 12) x := by
  induction h with
  --> a✝¹ : BC 12 f✝;  a✝ : BC 12 g✝
  --> a : f✝ x = ∑ v ∈ range 25, ∑ u ∈ range 25, (mean 25 fun y => f✝ y * Em (12 - ↑u) (12 - ↑v) y) * Em (↑u - 12) (↑v - 12) x
  --> b : g✝ x = ∑ v ∈ range 25, ∑ u ∈ range 25, (mean 25 fun y => g✝ y * Em (12 - ↑u) (12 - ↑v) y) * Em (↑u - 12) (↑v - 12) x
  --> ⊢ (fun x => f✝ x + g✝ x) x = ∑ v ∈ range 25, ∑ u ∈ range 25, (mean 25 fun y => (fun x => f✝ x + g✝ x) y * Em (12 - ↑u) (12 - ↑v) y) * Em (↑u - 12) (↑v - 12) x
  | add _ _ a b => simp only [add_mul, mean_add, sum_add_distrib, ← a, ← b]
  | mode p q c =>
    --> p q : ℤ;  c : ℂ;  a✝¹ : p.natAbs ≤ 12;  a✝ : q.natAbs ≤ 12
    --> ⊢ (fun x => c * Em p q x) x = ∑ v ∈ range 25, ∑ u ∈ range 25, (mean 25 fun y => (fun x => c * Em p q x) y * Em (12 - ↑u) (12 - ↑v) y) * Em (↑u - 12) (↑v - 12) x
    simp only [mul_assoc, Em_mul, mean_mul]
    --> ⊢ c * Em p q x = ∑ x_1 ∈ range 25, ∑ x_2 ∈ range 25, c * (mean 25 (Em (p + (12 - ↑x_2)) (q + (12 - ↑x_1))) * Em (↑x_2 - 12) (↑x_1 - 12) x)
    rw [← sum_product', sum_eq_single_of_mem ((q + 12).toNat, (p + 12).toNat) (by simp only [mem_product, mem_range]; /-> ⊢ (q + 12).toNat < 25 ∧ (p + 12).toNat < 25 -/ omega)]
    --> ⊢ c * Em p q x = c * (mean 25 (Em (p + (12 - ↑((q + 12).toNat, (p + 12).toNat).2)) (q + (12 - ↑((q + 12).toNat, (p + 12).toNat).1))) * Em (↑((q + 12).toNat, (p + 12).toNat).2 - 12) (↑((q + 12).toNat, (p + 12).toNat).1 - 12) x)
    · dsimp only; rw [mean_Em (by omega) (by omega), if_pos (by omega), one_mul]; /-> ⊢ c * Em p q x = c * Em (↑(p + 12).toNat - 12) (↑(q + 12).toNat - 12) x -/ congr 2 <;> omega
    --> ⊢ ∀ b ∈ range 25 ×ˢ range 25, b ≠ ((q + 12).toNat, (p + 12).toNat) → c * (mean 25 (Em (p + (12 - ↑b.2)) (q + (12 - ↑b.1))) * Em (↑b.2 - 12) (↑b.1 - 12) x) = 0
    · rintro ⟨v, u⟩ a b; simp only [mem_product, mem_range, ne_eq, Prod.mk.injEq] at a b ⊢
      --> v u : ℕ;  a : v < 25 ∧ u < 25;  b : ¬(v = (q + 12).toNat ∧ u = (p + 12).toNat)
      --> ⊢ c * (mean 25 (Em (p + (12 - ↑u)) (q + (12 - ↑v))) * Em (↑u - 12) (↑v - 12) x) = 0
      rw [mean_Em (by omega) (by omega), if_neg (by omega)]; /-> ⊢ c * (0 * Em (↑u - 12) (↑v - 12) x) = 0 -/ simp
end
def md (k : ℂ) (a b : ℕ) (x : ℂ) : ℂ := (k.re ^ a * k.im ^ b) • ei (dot k x + (a + b : ℕ) * (π / 2))
def Rd (n : ℕ) (k : ℕ → ℂ) (L : ℕ → ℂ →L[ℝ] ℂ) (a b : ℕ) (x : ℂ) : ℂ := ∑ t ∈ range n, L t (md (k t) a b x)
lemma ei_I : ei (π / 2) = I := by apply Complex.ext <;> simp
section
variable {n : ℕ} {k : ℕ → ℂ} {L : ℕ → ℂ →L[ℝ] ℂ} {a b : ℕ}
@[fun_prop] lemma cd_Rd : ContDiff ℝ ∞ (Rd n k L a b) := by unfold Rd md ei; /-> ⊢ ContDiff ℝ ∞ fun x => ∑ t ∈ range n, (L t) (((k t).re ^ a * (k t).im ^ b) • Complex.exp (↑(dot (k t) x + ↑(a + b) * (π / 2)) * I)) -/ fun_prop
lemma dr_Rd (v) : dr (Rd n k L a b) v = Rd n k (fun t => (L t).comp (.mul ℝ ℂ (dot (k t) v * I))) a b := funext fun x =>
  dr_eq (da cd_Rd x) (HasDerivAt.fun_sum fun t _ => (L t).hasFDerivAt.comp_hasDerivAt 0 (((hd_ei ((hd_dot (k t) x v 0).add_const _)).const_smul ((k t).re ^ a * (k t).im ^ b)).congr_deriv (by simp [md]; /-> ⊢ ↑(k t).re ^ a * ↑(k t).im ^ b * (ei (dot (k t) x + (↑a + ↑b) * (π / 2)) * (↑(dot (k t) v) * I)) = ↑(dot (k t) v) * I * (↑(k t).re ^ a * ↑(k t).im ^ b * ei (dot (k t) x + (↑a + ↑b) * (π / 2))) -/ ring)))
lemma dr_Rd1 : dr (Rd n k L a b) 1 = Rd n k L (a + 1) b ∧ dr (Rd n k L a b) I = Rd n k L a (b + 1) := by
  constructor <;> ext x <;> rw [dr_Rd] <;> refine sum_congr rfl fun t _ => congrArg (L t) ?_ <;> simp [md, dot, add_mul, ei_add, ei_I] <;> ring
lemma Rd_le {c : ℕ → ℝ} (h : ∀ t z, ‖L t z‖ ≤ c t * ‖z‖) (x) : ‖Rd n k L 0 0 x‖ ≤ ∑ t ∈ range n, c t :=
  norm_sum_le_of_le _ fun t _ => (h t _).trans (by simp [md])
lemma Rd_der {c : ℕ → ℝ} (h : ∀ t z, ‖L t z‖ ≤ c t * ‖z‖) (v t z) : ‖(L t).comp (.mul ℝ ℂ (dot (k t) v * I)) z‖ ≤ c t * ‖k t‖ * ‖v‖ * ‖z‖ := by
  have : 0 ≤ c t := by simpa using (norm_nonneg _).trans (h t 1)
  refine (h t _).trans ?_; simp; grw [dot_le]; /-> ⊢ c t * (‖k t‖ * ‖v‖ * ‖z‖) ≤ c t * ‖k t‖ * ‖v‖ * ‖z‖ -/ linarith
lemma Rd_d1 {c : ℕ → ℝ} (h : ∀ t z, ‖L t z‖ ≤ c t * ‖z‖) (x v) : ‖dr (Rd n k L 0 0) v x‖ ≤ (∑ t ∈ range n, c t * ‖k t‖ ^ 1) * ‖v‖ := by
  grw [dr_Rd, Rd_le (Rd_der h v)]; /-> ⊢ ∑ t ∈ range n, c t * ‖k t‖ * ‖v‖ ≤ (∑ t ∈ range n, c t * ‖k t‖ ^ 1) * ‖v‖ -/ simp [sum_mul]
lemma Rd_sm {c : ℕ → ℝ} {δ} (h : ∀ t z, ‖L t z‖ ≤ c t * ‖z‖) (p : ∑ t ∈ range n, c t * ‖k t‖ ^ 1 ≤ δ) (q : ∑ t ∈ range n, c t * ‖k t‖ ^ 2 ≤ 2 * δ) : Sm (Rd n k L 0 0) δ :=
  ⟨cd_Rd, fun x v => by grw [Rd_d1 h, p], fun x v w a b => by grw [dr_Rd, dr_Rd, Rd_le (Rd_der (Rd_der h v) w), ← q]; /-> ⊢ ∑ t ∈ range n, c t * ‖k t‖ * ‖v‖ * ‖k t‖ * ‖w‖ ≤ ∑ t ∈ range n, c t * ‖k t‖ ^ 2 -/ simp [a, b, sq, mul_assoc]⟩
lemma bc_Rd {m} (h : ∀ t < n, BC m fun x => ei (dot (k t) x)) : BC m (Rd n k L a b) := BC.sum fun t e => by
  --> ⊢ BC m fun x => (L t) (md (k t) a b x)
  have : BC m (md (k t) a b) := by
    unfold md; simp only [ei_add, Complex.real_smul]; /-> ⊢ BC m fun x => ↑((k t).re ^ a * (k t).im ^ b) * (ei (dot (k t) x) * ei (↑(a + b) * (π / 2))) -/ exact BC.cm (n := m) ((h t (mem_range.1 e)).mul (m := 0) (.const _)) _
  convert (BC.cm this.re (L t 1)).add (BC.cm this.im (L t I)) using 2 with x
  --> x : ℂ
  --> ⊢ (L t) (md (k t) a b x) = (L t) 1 * ↑((fun x => (md (k t) a b x).re) x) + (L t) I * ↑((fun x => (md (k t) a b x).im) x)
  simp only [mul_comm (L t _), ← Complex.real_smul, ← map_smul, ← map_add]; congr 1; /-> ⊢ md (k t) a b x = (md (k t) a b x).re • 1 + (md (k t) a b x).im • I -/ simp
end
def TP (n l : ℕ) : ℕ → ℕ → ℂ → ℂ := Rd n kt fun t => .mul ℝ ℂ (cx (FC l t))
def K3 (j : ℕ) : ℂ := kc ((j + 1) % 2 : ℕ) ((j + 1) / 2 : ℕ)
def GP : ℕ → ℕ → ℂ → ℂ := Rd 3 K3 fun j => Complex.imCLM.smulRight ((-0.016 / 3 : ℝ) • K3 j)
lemma dr_TP (n l a b) : dr (TP n l a b) 1 = TP n l (a + 1) b ∧ dr (TP n l a b) I = TP n l a (b + 1) := dr_Rd1
lemma dr_GP (a b) : dr (GP a b) 1 = GP (a + 1) b ∧ dr (GP a b) I = GP a (b + 1) := dr_Rd1
@[fun_prop] lemma cd_TP {n l a b} : ContDiff ℝ ∞ (TP n l a b) := cd_Rd
@[fun_prop] lemma cd_GP {a b} : ContDiff ℝ ∞ (GP a b) := cd_Rd
lemma TP_lat (n l a b x y) : TP n l a b (lat x y) = cx (tp n l a b x y) := by
  simp only [TP, Rd, md, map_smul]
  --> ⊢ ∑ t ∈ range n, ((kt t).re ^ a * (kt t).im ^ b) • ((ContinuousLinearMap.mul ℝ ℂ) (cx (FC l t))) (ei (dot (kt t) (lat x y) + ↑(a + b) * (π / 2))) = cx (tp n l a b x y)
  apply Complex.ext <;> simp [tp, kt, dot_lat, cm, Complex.smul_re, Complex.smul_im, -Complex.real_smul] <;> rfl
lemma dot3 (j x y) : dot (K3 j) (lat x y) = th3 j x y := dot_lat _ _ _ _
lemma GP_lat (a b x y) : GP a b (lat x y) = cx (gp a b x y) := by
  simp only [GP, Rd, md, ContinuousLinearMap.smulRight_apply, Complex.imCLM_apply, dot3]
  --> ⊢ ∑ t ∈ range 3, (((K3 t).re ^ a * (K3 t).im ^ b) • ei (th3 t x y + ↑(a + b) * (π / 2))).im • (-16e-3 / 3) • K3 t = cx (gp a b x y)
  apply Complex.ext <;> simp [gp, Complex.smul_re, Complex.smul_im, -Complex.real_smul] <;> rfl
lemma TP0 (n l x) : TP n l 0 0 x = ∑ t ∈ range n, cx (FC l t) * ei (dot (kt t) x) := by simp [TP, Rd, md]
lemma GP0 (v x) : dot v (GP 0 0 x) = ∑ j ∈ range 3, Real.sin (dot (K3 j) x) * (-0.016 / 3 * dot (K3 j) v) := by
  simp [GP, Rd, md, dot_sum, dot_smul, Complex.smul_re, Complex.smul_im, -Complex.real_smul, dot_comm v (K3 _)]
lemma bc3 (j) (h : j < 3) : BC 1 fun x => ei (dot (K3 j) x) := by
  simpa only [one_mul, Em, Int.cast_natCast, K3] using BC.mode (n := 1) ((j + 1) % 2 : ℕ) ((j + 1) / 2 : ℕ) 1 (by omega) (by omega)
lemma bc_GP {a b} : BC 1 (GP a b) := bc_Rd bc3
lemma bc_TP {n m l a b} (h : ∀ t < n, ∀ p < 2, (GI t p - 12 : ℤ).natAbs ≤ m) : BC m (TP n l a b) := bc_Rd fun t e => by
  --> ⊢ BC m fun x => ei (dot (kt t) x)
  simpa [Em, kt, gi] using BC.mode _ _ 1 (h t e 0 (by omega)) (h t e 1 (by omega))
lemma pat_eq (x) : pat x = (∑ j ∈ range 3, Real.cos (dot (K3 j) x)) / 3 := by
  simp [pat, wave, sum_range_succ, dot, K3, kc, kk, Bn, s3]; /-> ⊢ Real.cos (4 * π / (2.46 * √3) * x.re) + Real.cos (4 * π / (2.46 * √3) * ((√3 * x.im - x.re) / 2)) + Real.cos (4 * π / (2.46 * √3) * ((√3 * x.im + x.re) / 2)) = Real.cos (4 * π / (2.46 * √3) * x.re) + Real.cos (-(4 * π / (2.46 * √3) * 2⁻¹ * x.re) + 4 * π / (2.46 * √3) * (√3 / 2) * x.im) + Real.cos (4 * π / (2.46 * √3) * (1 - 2⁻¹) * x.re + 4 * π / (2.46 * √3) * (√3 / 2) * x.im) -/ ring_nf
lemma Bn_le : Bn ^ 2 ≤ 8.7 := by
  simp only [Bn, s3, div_pow, mul_pow, s3sq]; grw [Real.pi_lt_d4]; /-> ⊢ 4 ^ 2 * 3.1416 ^ 2 / (2.46 ^ 2 * 3) ≤ 8.7 -/ norm_num
lemma K3_le {j} (h : j < 3) : ‖K3 j‖ ≤ 2.95 := by
  apply le_of_sq_le_sq _ (by norm_num)
  --> ⊢ ‖K3 j‖ ^ 2 ≤ 2.95 ^ 2
  interval_cases j <;> norm_num [nsq, K3, kc, kk, mul_pow, div_pow, s3] <;> linarith [Bn_le]
lemma GP_ok : Sm (GP 0 0) 0.25 ∧ (∀ x v, ‖dr (GP 0 0) v x‖ ≤ 0.14 * ‖v‖) ∧ ∀ x, ‖GP 0 0 x‖ ≤ 0.0475 := by
  have h (j z) : ‖Complex.imCLM.smulRight ((-0.016 / 3 : ℝ) • K3 j) z‖ ≤ 0.016 / 3 * ‖K3 j‖ * ‖z‖ := by
    norm_num; grw [Complex.abs_im_le_norm]; /-> ⊢ ‖z‖ * (2 / 375 * ‖K3 j‖) ≤ 2 / 375 * ‖K3 j‖ * ‖z‖ -/ linarith
  refine ⟨Rd_sm h ?_ ?_, fun x v => (Rd_d1 h x v).trans (mul_le_mul_of_nonneg_right ?_ (norm_nonneg _)), fun x => (Rd_le h x).trans ?_⟩
  --> ⊢ ∑ t ∈ range 3, 16e-3 / 3 * ‖K3 t‖ * ‖K3 t‖ ^ 1 ≤ 0.25
  all_goals simp only [sum_range_succ]; (repeat grw [@K3_le 0 (by omega), @K3_le 1 (by omega), @K3_le 2 (by omega)]); norm_num
lemma cosl_le (t) {d} (h : |d| ≤ 1) : cosl t d ≤ Real.cos (t + d) := by
  have := (Complex.abs_re_le_norm _).trans (norm_mul_le_of_le (ei_norm t).le (Complex.exp_bound (x := d * I) (by simpa) (n := 3) (by omega)))
  --> this : |(ei t * (Complex.exp (↑d * I) - ∑ m ∈ range 3, (↑d * I) ^ m / ↑m.factorial)).re| ≤ 1 * (‖↑d * I‖ ^ 3 * (↑(Nat.succ 3) * (↑(Nat.factorial 3) * ↑3)⁻¹))
  norm_num [sum_range_succ, Nat.factorial, sq] at this
  --> this : |Real.cos t * (Real.cos d - (1 + -(d * d) / 2)) - Real.sin t * (Real.sin d - d)| ≤ |d| ^ 3 * (2 / 9)
  have e := abs_mul_abs_self d
  --> e : |d| * |d| = d * d
  rw [cosl, Real.cos_add]; rw [← e] at this ⊢
  --> this : |Real.cos t * (Real.cos d - (1 + -(|d| * |d|) / 2)) - Real.sin t * (Real.sin d - d)| ≤ |d| ^ 3 * (2 / 9)
  --> ⊢ Real.cos t * (1 - |d| * |d| / 2) - Real.sin t * d - |d| * |d| * (625e-5 + 2.5 * (|d| * |d|)) ≤ Real.cos t * Real.cos d - Real.sin t * Real.sin d
  linarith only [abs_le.1 this, sq_nonneg (|d| * (|d| - 0.05)), pow_nonneg (abs_nonneg d) 3]
def pl (x g : ℂ) : ℝ := ∑ j ∈ range 3, cosl (dot (K3 j) x) (dot (K3 j) g)
lemma pl_le (x) {g} (h : ‖g‖ ≤ 0.1) : pl x g / 3 ≤ pat (x + g) := by
  rw [pat_eq, pl]; gcongr with j e; rw [dot_add]; apply cosl_le; grw [dot_le, h, K3_le (mem_range.1 e)]; /-> j : ℕ;  e : j ∈ range 3  ⊢ 2.95 * 0.1 ≤ 1 -/ norm_num
def v3 (w : ℂ) (u : ℝ) (a : ℕ) : ℝ := if a = 0 then w.re else if a = 1 then w.im else u
def kx (c a : ℕ) (x : ℂ) : ℝ := if c = 2 then -0.5 * ((GP (2 - a) a x).re * (1 + (GP 0 1 x).im) + (1 + (GP 1 0 x).re) * (GP (1 - a) (1 + a) x).im -
  ((GP (2 - a) a x).im * (GP 0 1 x).re + (GP 1 0 x).im * (GP (1 - a) (1 + a) x).re)) else if c = a then jac (GP 0 0) x else 0
def kV (c p : ℕ) (x : ℂ) : ℝ := qe (jac (GP 0 0) x - 1) * if p = 0 then (1 + (GP 0 1 x).im) * kx c 0 x - (GP 1 0 x).im * kx c 1 x else (1 + (GP 1 0 x).re) * kx c 1 x - (GP 0 1 x).re * kx c 0 x
def kM (a b : ℕ) (x : ℂ) : ℝ := 12.032 * ∑ p ∈ range 2, kV a p x * kV b p x - if a + b = 4 then 15.4 * pl x (GP 0 0 x) else 0
lemma br_kM (a b) : BR 30 (kM a b) := by
  have r {a b} := (@bc_GP a b).re
  --> r : ∀ {a b : ℕ}, BR 1 fun x => (GP a b x).re
  have i {a b} := (@bc_GP a b).im
  --> i : ∀ {a b : ℕ}, BR 1 fun x => (GP a b x).im
  have j : BR 2 (jac (GP 0 0)) := by unfold jac; simp only [dr_GP]; /-> ⊢ BR 2 fun x => (1 + (GP (0 + 1) 0 x).re) * (1 + (GP 0 (0 + 1) x).im) - (GP (0 + 1) 0 x).im * (GP 0 (0 + 1) x).re -/ exact ((r.ca _).mul (i.ca _)).sub (i.mul r)
  have x {c a} : BR 2 (kx c a) := .ite ((((r.mul (i.ca _)).add ((r.ca _).mul i)).sub ((i.mul r).add (i.mul r))).cm _) (j.ite (.const _))
  have s {n f c} (h : BR n f) := ((j.sub (.const 1)).mul h).ca c
  --> s : ∀ {n : ℕ} {f : ℂ → ℝ} {c : ℝ}, BR n f → BR (2 + n) fun x => c + (jac (GP 0 0) x - 1) * f x
  have q : BR 12 fun x => qe (jac (GP 0 0) x - 1) := s (n := 10) (s (n := 8) (s (n := 6) (s (n := 4) (s (n := 2) (s (n := 0) (.const _))))))
  have v {c p} : BR 15 (kV c p) := q.mul (.ite (((i.ca _).mul x).sub (i.mul x)) (((r.ca _).mul x).sub (r.mul x)))
  refine .sub (.cm (.sum fun _ _ => v.mul v) _) (.ite (.cm (.sum fun k e => ?_) _) (.const _))
  --> k : ℕ;  e : k ∈ range 3  ⊢ BR 30 fun x => cosl (dot (K3 k) x) (dot (K3 k) (GP 0 0 x))
  have c := (bc3 k (mem_range.1 e)).re; have s := (bc3 k (mem_range.1 e)).im
  --> c : BR 1 fun x => (ei (dot (K3 k) x)).re;  s : BR 1 fun x => (ei (dot (K3 k) x)).im
  simp only [ei_re, ei_im] at c s
  --> c : BR 1 fun x => Real.cos (dot (K3 k) x);  s : BR 1 fun x => Real.sin (dot (K3 k) x)
  have d := (BC.const (n := 0) (K3 k)).dot (@bc_GP 0 0)
  --> d : BR (0 + 1) fun x => dot (K3 k) (GP 0 0 x)
  exact (((c.mul (.sub (.const _) ((d.mul d).dv _))).up 30).sub ((s.mul d).up 30)).sub (((d.mul d).mul (((d.mul d).cm _).ca _)).up 30)
def ga (a x : ℂ) : ℂ := a + GP 0 0 (x + a)
lemma dr_sh {F : Type} [NormedAddCommGroup F] [NormedSpace ℝ F] (f : ℂ → F) (a v x) : dr (fun x => f (x + a)) v x = dr f v (x + a) := by
  rw [dr, fderiv_comp_add_right, dr]
lemma dr_ga (a v) : dr (ga a) v = fun x => dr (GP 0 0) v (x + a) := by
  ext x; unfold ga dr; /-> x : ℂ  ⊢ (fderiv ℝ (fun x => a + GP 0 0 (x + a)) x) v = (fderiv ℝ (GP 0 0) (x + a)) v -/ rw [fderiv_const_add, fderiv_comp_add_right]
lemma ga_sm (a) : Sm (ga a) 0.25 := ⟨by unfold ga; fun_prop, fun x v => by rw [dr_ga]; exact GP_ok.1.d1 _ _, fun x v w => by rw [dr_ga, dr_sh]; /-> ⊢ ‖v‖ = 1 → ‖w‖ = 1 → ‖dr (dr (GP 0 0) v) w (x + a)‖ ≤ 2 * 0.25 -/ exact GP_ok.1.d2 _ _ _⟩
lemma kin_ga (a x w u) : (FO (ga a)).1 (x, w, u) ≤ ∑ i ∈ range 3, ∑ j ∈ range 3, v3 w u i * v3 w u j * kM i j (x + a) := by
  have j : jac (ga a) = fun x => jac (GP 0 0) (x + a) := by unfold jac; /-> ⊢ (fun x => (1 + (dr (ga a) 1 x).re) * (1 + (dr (ga a) I x).im) - (dr (ga a) 1 x).im * (dr (ga a) I x).re) = fun x => (1 + (dr (GP 0 0) 1 (x + a)).re) * (1 + (dr (GP 0 0) I (x + a)).im) - (dr (GP 0 0) 1 (x + a)).im * (dr (GP 0 0) I (x + a)).re -/ simp only [dr_ga]
  have e : yy (ga a) x w u = yy (GP 0 0) (x + a) w u := by simp only [yy, j, dr_ga, gd, dr_sh]
  simp only [FO, e, ga, ← add_assoc]; generalize x + a = x; clear e j
  --> ⊢ 12.032 * ‖yy (GP 0 0) x w u‖ ^ 2 - 46.2 * pat (x + GP 0 0 x) * u ^ 2 ≤ ∑ i ∈ range 3, ∑ j ∈ range 3, v3 w u i * v3 w u j * kM i j x
  grw [← pl_le x ((GP_ok.2.2 x).trans (by norm_num))]
  --> ⊢ 12.032 * ‖yy (GP 0 0) x w u‖ ^ 2 - 46.2 * (pl x (GP 0 0 x) / 3) * u ^ 2 ≤ …
  have d : 0 ≤ jac (GP 0 0) x - 0.7 := by
    have a : ‖dr (GP 0 0) 1 x‖ ≤ 0.14 := by simpa using GP_ok.2.1 x 1
    have b : ‖dr (GP 0 0) I x‖ ≤ 0.14 := by simpa using GP_ok.2.1 x I
    rw [jac]; /-> ⊢ 0 ≤ (1 + (dr (GP 0 0) 1 x).re) * (1 + (dr (GP 0 0) I x).im) - (dr (GP 0 0) 1 x).im * (dr (GP 0 0) I x).re - 0.7 -/ linarith [abs_le.1 ((Complex.abs_re_le_norm _).trans a), abs_le.1 ((Complex.abs_im_le_norm _).trans b), abs_le.1 (cross a b)]
  have d0 : 0 < jac (GP 0 0) x := by linarith
  have q : 1 ≤ qe (jac (GP 0 0) x - 1) * jac (GP 0 0) x ^ 2 := by
    generalize jac _ _ = t at *
    --> t : ℝ;  d : 0 ≤ t - 0.7;  d0 : 0 < t  ⊢ 1 ≤ qe (t - 1) * t ^ 2
    have : 0 ≤ (t - 1) ^ 6 := by positivity
    rw [qe]; /-> ⊢ 1 ≤ (1 + (t - 1) * (-2 + (t - 1) * (3 + (t - 1) * (-4 + (t - 1) * (5 + (t - 1) * (-6 + (t - 1) * 15)))))) * t ^ 2 -/ linarith only [this, mul_nonneg this d, mul_nonneg this (mul_nonneg d d)]
  grw [le_mul_of_one_le_left (sq_nonneg ‖yy _ x w u‖) (one_le_pow₀ q (n := 2))]
  --> ⊢ 12.032 * ((qe (jac (GP 0 0) x - 1) * jac (GP 0 0) x ^ 2) ^ 2 * ‖yy (GP 0 0) x w u‖ ^ 2) - … ≤ …
  have h (a b v) := hd (da (@cd_GP a b) x) v
  --> h : ∀ (a b : ℕ) (v : ℂ), HasDerivAt (fun t => GP a b (x + ↑t * v)) (dr (GP a b) v x) 0
  have g (v) := dr_eq (v := v) (da (cd_jac (@cd_GP 0 0)) x) (((((hre (h 1 0 v)).const_add 1).fun_mul ((him (h 0 1 v)).const_add 1)).fun_sub ((him (h 1 0 v)).fun_mul (hre (h 0 1 v)))).congr_of_eventuallyEq (by simp [jac, dr_GP]))
  --> g : ∀ (v : ℂ), dr (jac (GP 0 0)) v x = (dr (GP 1 0) v x).re * (1 + (GP 0 1 (x + ↑0 * v)).im) + (1 + (GP 1 0 (x + ↑0 * v)).re) * (dr (GP 0 1) v x).im - ((dr (GP 1 0) v x).im * (GP 0 1 (x + ↑0 * v)).re + (GP 1 0 (x + ↑0 * v)).im * (dr (GP 0 1) v x).re)
  have g : dr (jac (GP 0 0)) 1 x = -2 * kx 2 0 x ∧ dr (jac (GP 0 0)) I x = -2 * kx 2 1 x := by
    constructor <;> simp [g, kx, dr_GP] <;> ring
  have k (c a) (h : c ≠ 2) : kx c a x = if c = a then jac (GP 0 0) x else 0 := if_neg h
  apply le_of_eq; simp only [yy, adj]; cs; simp [g, sum_range_succ, v3, kM, kV, k, dr_GP]; field_simp; ring
lemma kin_mean (H : FactsO) (x w u) : mean 31 (fun a => (FO (ga a)).1 (x, w, u)) ≤ par 1 4 * ‖w‖ ^ 2 - par 1 5 * u ^ 2 := by
  grw [mean_le fun a => kin_ga a x w u]
  --> ⊢ (mean 31 fun a => ∑ i ∈ range 3, ∑ j ∈ range 3, v3 w u i * v3 w u j * kM i j (x + a)) ≤ par 1 4 * ‖w‖ ^ 2 - par 1 5 * u ^ 2
  have e (a b) : mean 31 (fun y => kM a b (x + y)) = (∑ i ∈ range 31, ∑ j ∈ range 31, KM a b i j) / 961 := by
    rw [(br_kM a b).shift, mean]; congr 1; swap; /-> ⊢ ↑(30 + 1) ^ 2 = 961 -/ norm_num
    --> ⊢ ∑ i ∈ range (30 + 1), ∑ j ∈ range (30 + 1), kM a b (lat (↑i / ↑(30 + 1)) (↑j / ↑(30 + 1))) = ∑ i ∈ range 31, ∑ j ∈ range 31, KM a b i j
    simp only [kM, kV, kx, jac, dr_GP, GP_lat, pl, dot3]; rfl
  have := H.2.2.2.2.1 (v3 w u)
  simp only [mean_sum, mean_mul]; simp only [← e] at this
  --> ⊢ (∑ x_1 ∈ range 3, ∑ x_2 ∈ range 3, v3 w u x_1 * v3 w u x_2 * mean 31 fun x_3 => kM x_1 x_2 (x + x_3)) ≤ par 1 4 * ‖w‖ ^ 2 - par 1 5 * u ^ 2
  simp [sum_range_succ, v3, nsq] at this ⊢; linarith only [this]
def AF (v z : ℂ) : ℝ := ∑ j ∈ range 3, dot (K3 j) v ^ 2 * (1 - Real.cos (dot (K3 j) z))
lemma dot_sub (a b c) : dot a (b - c) = dot a b - dot a c := by cs; /-> ⊢ a.re * (b.re - c.re) + a.im * (b.im - c.im) = a.re * b.re + a.im * b.im - (a.re * c.re + a.im * c.im) -/ ring
lemma moments (v x y) : mean 31 (fun a => dot v (ga a y - ga a x)) = 0 ∧ mean 31 (fun a => dot v (ga a y - ga a x) ^ 2) = (0.016 / 3) ^ 2 * AF v (y - x) := by
  let c (j) : ℂ := (0.016 / 3 * dot (K3 j) v) • (I * (ei (dot (K3 j) y) - ei (dot (K3 j) x)))
  have e (a) : dot v (ga a y - ga a x) = ∑ j ∈ range 3, (c j * Em ((j + 1) % 2 : ℕ) ((j + 1) / 2 : ℕ) a).re := by
    simp only [ga, add_sub_add_left_eq_sub, dot_sub, GP0, ← sum_sub_distrib]; congr! 1 with j
    --> j : ℕ;  a✝ : j ∈ range 3
    --> ⊢ Real.sin (dot (K3 j) (y + a)) * (-16e-3 / 3 * dot (K3 j) v) - Real.sin (dot (K3 j) (x + a)) * (-16e-3 / 3 * dot (K3 j) v) = …
    simp only [c, Em, Int.cast_natCast, dot_add, Real.sin_add, K3]; cs; simp only [ei_re, ei_im]; ring
  have m (a b c d : ℂ) : (a * b).re * (c * d).re = 0.5 * (a * c * (b * d) + a * conj c * (b * conj d)).re := by cs; /-> ⊢ (a.re * b.re - a.im * b.im) * (c.re * d.re - c.im * d.im) = 0.5 * ((a.re * c.re - a.im * c.im) * (b.re * d.re - b.im * d.im) - (a.re * c.im + a.im * c.re) * (b.re * d.im + b.im * d.re) + ((a.re * c.re - a.im * -c.im) * (b.re * d.re - b.im * -d.im) - (a.re * -c.im + a.im * c.re) * (b.re * -d.im + b.im * d.re))) -/ ring
  constructor
  --> ⊢ (mean 31 fun a => dot v (ga a y - ga a x)) = 0
  · simp only [e, mean_sum, ← mean_re, mean_mul]; /-> ⊢ ∑ x ∈ range 3, (c x * mean 31 (Em ↑((x + 1) % 2) ↑((x + 1) / 2))).re = 0 -/ simp [sum_range_succ, mean_Em]
  --> ⊢ (mean 31 fun a => dot v (ga a y - ga a x) ^ 2) = (16e-3 / 3) ^ 2 * AF v (y - x)
  trans ∑ j ∈ range 3, 0.5 * (c j * conj (c j)).re
  --> ⊢ (mean 31 fun a => dot v (ga a y - ga a x) ^ 2) = ∑ j ∈ range 3, 0.5 * (c j * (starRingEnd ℂ) (c j)).re
  · simp only [e, sq, sum_mul_sum, m, Em_conj, Em_mul, mean_sum, ← mean_re, mean_mul, mean_add]; /-> ⊢ ∑ x ∈ range 3, ∑ x_1 ∈ range 3, 0.5 * (c x * c x_1 * mean 31 (Em (↑((x + 1) % 2) + ↑((x_1 + 1) % 2)) (↑((x + 1) / 2) + ↑((x_1 + 1) / 2))) + c x * (starRingEnd ℂ) (c x_1) * mean 31 (Em (↑((x + 1) % 2) + -↑((x_1 + 1) % 2)) (↑((x + 1) / 2) + -↑((x_1 + 1) / 2)))).re = … -/ simp [sum_range_succ, mean_Em, -Em0]
  --> ⊢ ∑ j ∈ range 3, 0.5 * (c j * (starRingEnd ℂ) (c j)).re = (16e-3 / 3) ^ 2 * AF v (y - x)
  rw [AF, mul_sum]; congr! 1 with j
  --> j : ℕ;  a✝ : j ∈ range 3
  --> ⊢ … = (16e-3 / 3) ^ 2 * (dot (K3 j) v ^ 2 * (1 - Real.cos (dot (K3 j) (y - x))))
  simp [c, dot_sub, Real.cos_sub, Complex.smul_re, Complex.smul_im, -Complex.real_smul]
  linear_combination 0.5 * (0.016 / 3 * dot (K3 j) v) ^ 2 * (Real.sin_sq_add_cos_sq (dot (K3 j) y) + Real.sin_sq_add_cos_sq (dot (K3 j) x))
end Z
end

/-! ## The one-body inequality -/
set_option autoImplicit false
set_option maxHeartbeats 1000000
noncomputable section
namespace Z
open Finset MeasureTheory ComplexConjugate
open Complex (I normSq)
open Function (update)
open scoped ContDiff Real
open Numerics
variable {s : ℕ}
def gS (s k : ℕ) := TP (nT s) (fid s k)
def QD (s : ℕ) (x : ℂ) : ℝ := (TP (nT 2) (fid s 2) 0 0 x).re
lemma dn_TP (U n l) {v : ℂ} {x : ℝ → ℂ} (h : ∀ t, HasDerivAt x v t) : Dn U 4 (fun t => TP n l 0 0 (x t)) fun _ => ‖v‖ ^ 4 * l1 n l 4 := by
  have this (k m) : Dn U m (fun t => ei (dot k (x t))) fun _ => (‖k‖ * ‖v‖) ^ m := by
    induction m with
    --> ⊢ Dn U 0 (fun t => ei (dot k (x t))) fun x => (‖k‖ * ‖v‖) ^ 0
    | zero => simp [Dn]
    | succ m ih =>
      --> ih : Dn U m (fun t => ei (dot k (x t))) fun x => (‖k‖ * ‖v‖) ^ m
      --> ⊢ Dn U (m + 1) (fun t => ei (dot k (x t))) fun x => (‖k‖ * ‖v‖) ^ (m + 1)
      refine ⟨_, (ih.mul (dot k v * I)).mono fun _ _ => ?_, fun t _ => (hd_ei (((hre (h t)).const_mul _).add ((him (h t)).const_mul _))).congr_deriv (mul_comm _ _)⟩
      --> x✝¹ : ℝ;  x✝ : x✝¹ ∈ U  ⊢ ‖↑(dot k v) * I‖ * (‖k‖ * ‖v‖) ^ m ≤ (‖k‖ * ‖v‖) ^ (m + 1)
      simp; /-> ⊢ |dot k v| * (‖k‖ * ‖v‖) ^ m ≤ (‖k‖ * ‖v‖) ^ (m + 1) -/ grw [dot_le, pow_succ']
  --> this : ∀ (k : ℂ) (m : ℕ), Dn U m (fun t => ei (dot k (x t))) fun x => (‖k‖ * ‖v‖) ^ m
  simp only [TP0]; refine (Dn.sum n fun t => (this _ 4).mul _).mono fun _ _ => ?_
  --> x✝¹ : ℝ;  x✝ : x✝¹ ∈ U  ⊢ ∑ i ∈ range n, ‖cx (FC l i)‖ * (‖kt i‖ * ‖v‖) ^ 4 ≤ ‖v‖ ^ 4 * l1 n l 4
  rw [l1, mul_sum]; refine sum_le_sum fun t _ => le_of_eq ?_
  --> x✝¹ : x✝² ∈ U;  t : ℕ;  x✝ : t ∈ range n
  --> ⊢ ‖cx (FC l t)‖ * (‖kt t‖ * ‖v‖) ^ 4 = ‖v‖ ^ 4 * (hyp (FC l t 0) (FC l t 1) * hyp (kv t 0) (kv t 1) ^ 4)
  change _ = _ * (‖cx (FC l t)‖ * ‖kt t‖ ^ 4); /-> ⊢ ‖cx (FC l t)‖ * (‖kt t‖ * ‖v‖) ^ 4 = ‖v‖ ^ 4 * (‖cx (FC l t)‖ * ‖kt t‖ ^ 4) -/ ring
lemma QQ_diag (G : FactsG) (H : FactsO) (s2 : s < 2) (x) : QQ (6 * s) x x ≤ QD s x + QE s := by
  have N0 := (G.2.1 (6 * s) (by omega)).1
  --> N0 : 40 ≤ NG (6 * s)
  have ex := la_xi (e := 6 * s) (by omega) x
  --> ex : la (6 * s) (xi1 (6 * s) x) (xi2 (6 * s) x) = x
  simp only [QQ, Nat.mul_mod_right, if_true, show 6 * s / 6 = s by omega]
  --> ⊢ (B4 (xi1 (6 * s) x) (xi1 (6 * s) x) (xi2 (6 * s) x) (xi2 (6 * s) x) fun a c b d => Qn s a c b d) ≤ QD s x + QE s
  generalize xi1 _ x = A, xi2 _ x = B at *; subst ex
  --> A B : ℝ  ⊢ (B4 A A B B fun a c b d => Qn s a c b d) ≤ QD s (la (6 * s) A B) + QE s
  let F (a b : ℤ) := Fi a fun a => Fi b fun b => QD s (la (6 * s) a b)
  have f (a b) : Qn s a a b b ≤ F a b := by
    have Nz : (0 : ℤ) < NG (6 * s) := by omega
    have dc (a : ℤ) : ∃ (a' : ℕ) (A : ℤ), a' < NG (6 * s) ∧ a = a' + A * NG (6 * s) := by
      refine ⟨(a % NG (6 * s)).toNat, a / NG (6 * s), ?_⟩
      --> ⊢ (a % ↑(NG (6 * s))).toNat < NG (6 * s) ∧ a = ↑(a % ↑(NG (6 * s))).toNat + a / ↑(NG (6 * s)) * ↑(NG (6 * s))
      have := Int.emod_add_ediv_mul a (NG (6 * s)); have := Int.emod_nonneg a Nz.ne'; have := Int.emod_lt_of_pos a Nz; /-> this✝¹ : a % ↑(NG (6 * s)) + a / ↑(NG (6 * s)) * ↑(NG (6 * s)) = a;  this✝ : 0 ≤ a % ↑(NG (6 * s));  this : a % ↑(NG (6 * s)) < ↑(NG (6 * s)) -/ omega
    clear A B
    obtain ⟨a, A, ha, rfl⟩ := dc a; obtain ⟨b, B, hb, rfl⟩ := dc b
    --> a : ℕ;  A : ℤ;  ha : a < NG (6 * s);  b : ℕ;  B : ℤ;  hb : b < NG (6 * s)
    --> ⊢ Qn s (↑a + A * ↑(NG (6 * s))) (↑a + A * ↑(NG (6 * s))) (↑b + B * ↑(NG (6 * s))) (↑b + B * ↑(NG (6 * s))) ≤ F (↑a + A * ↑(NG (6 * s))) (↑b + B * ↑(NG (6 * s)))
    have := Qn_eq ha hb A B (a + 8 * NG (6 * s)) (b + 8 * NG (6 * s))
    --> this : Qn s (↑a + A * ↑(NG (6 * s))) (↑(a + 8 * NG (6 * s)) + (A - 8) * ↑(NG (6 * s))) (↑b + B * ↑(NG (6 * s))) (↑(b + 8 * NG (6 * s)) + (B - 8) * ↑(NG (6 * s))) = ∑ k ∈ range (NL s), lv s a b k * ∑ l ∈ range (NL s), lv s ((a + 8 * NG (6 * s)) % NG (6 * s)) ((b + 8 * NG (6 * s)) % NG (6 * s)) l * CC s ((a + 8 * NG (6 * s)) / NG (6 * s)) ((b + 8 * NG (6 * s)) / NG (6 * s)) k l
    simp only [Nat.add_mul_mod_self_right, Nat.add_mul_div_right _ _ (show 0 < NG (6 * s) by omega), Nat.mod_eq_of_lt ha, Nat.mod_eq_of_lt hb, Nat.div_eq_of_lt ha, Nat.div_eq_of_lt hb] at this
    --> this : … = ∑ x ∈ range (NL s), lv s a b x * ∑ x_1 ∈ range (NL s), lv s a b x_1 * CC s (0 + 8) (0 + 8) x x_1
    refine le_trans (le_of_eq (Eq.trans (by congr 1 <;> push_cast <;> ring) this)) ((H.2.2.1 s s2 a ha b hb).trans_eq ?_)
    --> ⊢ ∑ i ∈ range 3, fw i * ∑ j ∈ range 3, fw j * QV s (a + i) (b + j) = …
    simp only [F, Fi]; congr! 4 with i _ j
    --> i : ℕ;  a✝¹ : i ∈ range 3;  j : ℕ;  a✝ : j ∈ range 3
    --> ⊢ QV s (a + i) (b + j) = QD s (la (6 * s) ↑(↑a + A * ↑(NG (6 * s)) + (↑i - 1)) ↑(↑b + B * ↑(NG (6 * s)) + (↑j - 1)))
    rw [QV, ← cx_re (tp _ _ _ _ _ _), ← TP_lat, QD, TP0, TP0]; congr! 3 with t
    --> t : ℕ;  a✝ : t ∈ range (nT 2)
    --> ⊢ ei (dot (kt t) (lat ((↑(a + i) - 1) / ↑(NG (6 * s))) ((↑(b + j) - 1) / ↑(NG (6 * s))))) = ei (dot (kt t) …)
    simp only [kt, la, dot_lat, gi]; symm
    --> ⊢ ei (2 * π * ((↑(GI t 0) - 12) * (… / ↑(NG (6 * s))) + (↑(GI t 1) - 12) * (… / ↑(NG (6 * s))))) = ei (2 * π * ((↑(GI t 0) - 12) * ((↑(a + i) - 1) / ↑(NG (6 * s))) + (↑(GI t 1) - 12) * ((↑(b + j) - 1) / ↑(NG (6 * s)))))
    apply ei_per ((GI t 0 - 12) * A + (GI t 1 - 12) * B); push_cast; field_simp; /-> ⊢ (↑(GI t 0) - 12) * (↑a + ↑A * ↑(NG (6 * s)) + (↑i - 1)) + (↑(GI t 1) - 12) * (↑b + ↑(NG (6 * s)) * ↑B + (↑j - 1)) = (↑(GI t 0) - 12) * (↑a + ↑i - 1) + (↑(GI t 1) - 12) * (↑b + ↑j - 1) + ↑(NG (6 * s)) * ((↑(GI t 0) - 12) * ↑A + (↑(GI t 1) - 12) * ↑B) -/ ring
  trans B4 A A B B (fun a c b d => (F a b + F c d) / 2) + 0
  --> ⊢ (B4 A A B B fun a c b d => Qn s a c b d) ≤ (B4 A A B B fun a c b d => (F a b + F c d) / 2) + 0
  · refine Bs_le fun a _ => Bs_le fun c _ => Bs_le fun b _ => Bs_le fun d _ => ?_
    --> a : ℤ;  x✝³ : |↑a - A| ≤ 2;  c : ℤ;  x✝² : |↑c - A| ≤ 2;  b : ℤ;  x✝¹ : |↑b - B| ≤ 2;  d : ℤ
    --> x✝ : |↑d - B| ≤ 2
    --> ⊢ (fun a c b d => Qn s a c b d) a c b d ≤ (fun a c b d => (F a b + F c d) / 2) a c b d + 0
    have := (kp_Qn s).2 _ univ ![(a, b), (c, d)] ![1, -1]
    --> this : 0 ≤ ∑ i, ∑ j, ![1, -1] i * ![1, -1] j * (fun x y => Qn s x.1 y.1 x.2 y.2) (![(a, b), (c, d)] i) (![(a, b), (c, d)] j)
    simp at this ⊢; /-> this : 0 ≤ Qn s a a b b + -Qn s a c b d + (-Qn s c a d b + Qn s c c d d)  ⊢ Qn s a c b d ≤ (F a b + F c d) / 2 -/ linarith only [this, f a b, f c d, (kp_Qn s).1 (a, b) (c, d)]
  --> ⊢ (B4 A A B B fun a c b d => (F a b + F c d) / 2) + 0 ≤ QD s (la (6 * s) A B) + QE s
  have l (A c f) : Bs A (fun n => (c + f n) / 2) = (Bs A f + c) / 2 := by simp [Bs, sum_range_succ, bsp]; ring
  simp only [B4, l]
  --> ⊢ ((Bs A fun n => Bs B (F n)) + Bs A fun n => Bs B (F n)) / 2 + 0 ≤ QD s (la (6 * s) A B) + QE s
  have r (A c f) : Bs A (fun n => (f n + c) / 2) = (Bs A f + c) / 2 := by simp only [add_comm _ c, l]
  simp only [l, r, add_self_div_two]
  --> ⊢ (Bs A fun n => Bs B (F n)) + 0 ≤ QD s (la (6 * s) A B) + QE s
  have h0 (e) (b t : ℝ) : HasDerivAt (fun t => la e t b) (dir e 0) t := by
    simpa [dir, la, lat_mul, lat_add, div_eq_mul_inv] using hd_line (la e 0 b) (dir e 0) t
  have h1 (e) (a t : ℝ) : HasDerivAt (fun t => la e a t) (dir e 1) t := by
    simpa [dir, la, lat_mul, lat_add, div_eq_mul_inv] using hd_line (la e a 0) (dir e 1) t
  have v (e) : ‖dir e 0‖ = 2.46 / NG e ∧ ‖dir e 1‖ = 2.46 / NG e := by
    constructor <;> rw [← sq_eq_sq₀ (by positivity) (by positivity)] <;> simp [dir, la, lat_sq] <;> ring
  have := quasi (x := A) _ (dn_TP _ (nT 2) (fid s 2) (h0 (6 * s) B)) fun a _ =>
    quasi (x := B) (ε := 0) (g := fun b => QD s (la (6 * s) a b)) _ (dn_TP _ (nT 2) (fid s 2) (h1 (6 * s) a)) (by simp [QD])
  --> this : |(Bs A fun n => Fi n fun a => Bs B fun n => Fi n fun b => QD s (la (6 * s) ↑a ↑b)) - (TP (nT 2) (fid s 2) 0 0 (la (6 * s) A B)).re| ≤ 1.28 * (1.28 * 0 + 49e-3 * (‖dir (6 * s) 1‖ ^ 4 * l1 (nT 2) (fid s 2) 4)) + 49e-3 * (‖dir (6 * s) 0‖ ^ 4 * l1 (nT 2) (fid s 2) 4)
  simp only [Fi_Bs, v] at this
  --> this : |(Bs A fun n => Bs B fun b => Fi n fun a => Fi b fun b => QD s (la (6 * s) ↑a ↑b)) - …| ≤ 1.28 * (1.28 * 0 + 49e-3 * ((2.46 / ↑(NG (6 * s))) ^ 4 * l1 (nT 2) (fid s 2) 4)) + 49e-3 * ((2.46 / ↑(NG (6 * s))) ^ 4 * l1 (nT 2) (fid s 2) 4)
  have p : 0 ≤ (2.46 / NG (6 * s)) ^ 4 * l1 (nT 2) (fid s 2) 4 := by unfold l1 hyp; /-> ⊢ 0 ≤ (2.46 / ↑(NG (6 * s))) ^ 4 * ∑ t ∈ range (nT 2), √(FC (fid s 2) t 0 * FC (fid s 2) t 0 + FC (fid s 2) t 1 * FC (fid s 2) t 1) * √(kv t 0 * kv t 0 + kv t 1 * kv t 1) ^ 4 -/ positivity
  rw [QE, QD]; /-> ⊢ (Bs A fun n => Bs B (F n)) + 0 ≤ (TP (nT 2) (fid s 2) 0 0 (la (6 * s) A B)).re + 0.12 * ((2.46 / ↑(NG (6 * s))) ^ 4 * l1 (nT 2) (fid s 2) 4) -/ linarith only [abs_le.1 this, p]
def bF (s c : ℕ) (ν : Σ _ : ℕ, ℕ) : ℂ → ℂ := TP (nT s) (3 * hid s ν.1 ν.2 + c) 0 0
def bL (s a : ℕ) (ν : Σ _ : ℕ, ℕ) (x : ℂ) : ℂ := if a = 0 then bF s 1 ν x + bF s 2 ν x else if a = 1 then I * (bF s 2 ν x - bF s 1 ν x) else bF s 0 ν x
def en0 (s a b : ℕ) (x : ℂ) : ℝ := if a < 2 ∧ b < 2 then (if a = b then cst s 0 else 0) + 24.064 * v3 (gS s 0 (1 - a) a x) 0 b
  else if a < 2 then 12.032 * ((gS s 0 (2 - a) a x).re + (gS s 0 (1 - a) (a + 1) x).im) + 2 * v3 (gS s 1 0 0 x) 0 a else if b < 2 then 0
  else cst s 1 * pat x + 2887.5 * dot (GP 0 0 x) (gS s 0 0 0 x) + ((gS s 1 1 0 x).re + (gS s 1 0 1 x).im) - QD s x / 2 - cst s 2
def en (s a b : ℕ) (x : ℂ) : ℝ := en0 s a b x - ∑ ν ∈ fs s, dot (bL s a ν x) (bL s b ν x)
lemma br_en (H : FactsO) (s2 : s < 2) (a b) : BR 12 (en s a b) := by
  have t {l a b} : BC 6 (TP (nT s) l a b) := bc_TP fun t e p f => by have := H.2.1 s s2 t e p f; /-> l t : ℕ;  e : t < nT s;  p : ℕ;  f : p < 2;  this : 6 ≤ GI t p ∧ GI t p ≤ 18  ⊢ (↑(GI t p) - 12).natAbs ≤ 6 -/ omega
  have q : BR 12 (QD s) := BC.re (bc_TP fun t e p f => by have := H.1 t e p f; /-> t : ℕ;  e : t < nT 2;  p : ℕ;  f : p < 2;  this : GI t p ≤ 24  ⊢ (↑(GI t p) - 12).natAbs ≤ 12 -/ omega)
  have r {l a b} := (@t l a b).re.up 12
  --> r : ∀ {l a b : ℕ}, BR 12 fun x => (TP (nT s) l a b x).re
  have i {l a b} := (@t l a b).im.up 12
  --> i : ∀ {l a b : ℕ}, BR 12 fun x => (TP (nT s) l a b x).im
  have v {l a b c} : BR 12 fun x => v3 (gS s l a b x) 0 c := r.ite (i.ite (.const _))
  have p : BR 1 pat := by rw [funext pat_eq]; /-> ⊢ BR 1 fun x => (∑ j ∈ range 3, Real.cos (dot (K3 j) x)) / 3 -/ exact .dv (.sum fun j e => by simpa using (bc3 j (mem_range.1 e)).re) _
  have l {a ν} : BC 6 (bL s a ν) := by
    unfold bL; split_ifs; exact t.add t; swap; /-> h✝¹ : ¬a = 0;  h✝ : ¬a = 1  ⊢ BC 6 fun x => bF s 0 ν x -/ exact t
    --> h✝¹ : ¬a = 0;  h✝ : a = 1  ⊢ BC 6 fun x => I * (bF s 2 ν x - bF s 1 ν x)
    simp only [sub_eq_add_neg, ← neg_one_mul (bF _ _ _ _)]; /-> ⊢ BC 6 fun x => I * (bF s 2 ν x + -1 * bF s 1 ν x) -/ exact (t.add (t.cm _)).cm _
  exact .sub (.ite ((v.cm _).ca _) (.ite (((r.add i).cm _).add (v.cm _)) (.ite (.const _)
    ((((((p.up 12).cm _).add (((bc_GP.dot t).up 12).cm _)).add (r.add i)).sub (q.dv _)).sub (.const _))))) (.sum fun _ _ => l.dot l)
lemma en_lat (a b i j : ℕ) : en s a b (lat (i / 25) (j / 25)) = ent s a b i j := by
  have v (f) {b} (h : b < 2) : v3 (cx f) 0 b = f b := by interval_cases b <;> rfl
  have l (a ν) : bL s a ν (lat (i / 25) (j / 25)) = cx (BL s (hid s ν.1 ν.2) a i j) := by
    unfold bL BL bF; simp only [TP_lat]; split_ifs <;> rfl
  simp only [en, ent, en0, gS, QD, TP_lat, GP_lat, pat_eq, dot3, l, fs, sum_sigma]; congr 1
  · simp +contextual [v, dot, sum_range_succ]
  --> ⊢ ∑ x ∈ range nM, ∑ x_1 ∈ range (rk s x), dot (cx (BL s (hid s x x_1) a i j)) (cx (BL s (hid s x x_1) b i j)) = ∑ m ∈ range nM, ∑ k ∈ range (rk s m), ∑ p ∈ range 2, BL s (hid s m k) a i j p * BL s (hid s m k) b i j p
  · simp [dot, sum_range_succ]
lemma J_ei (c : ℂ) (k t : ℝ) : J (fun t => (c * ei (k * t)).re) t ‖c‖ (‖c‖ * |k|) (‖c‖ * k ^ 2) := by
  have h (t) := hd_ei ((hasDerivAt_id' t).const_mul k)
  --> h : ∀ (t : ℝ), HasDerivAt (fun t => ei (k * t)) (ei (k * t) * (↑(k * 1) * I)) t
  refine ⟨_, _, .of_forall fun t => hre ((h t).const_mul c), hre (((h t).mul_const _).const_mul c), ?_, ?_, ?_⟩ <;>
    refine (Complex.abs_re_le_norm _).trans ?_ <;> simp [sq]
lemma en_psd (H : FactsO) (s2 : s < 2) (z) (w : ℕ → ℝ) : 0 ≤ ∑ a ∈ range 3, ∑ b ∈ range 3, w a * w b * en s a b z := by
  let c (a b u v) := (-(w a * w b)) • cx (DF s a b u v)
  let k (u : ℕ) : ℝ := 2 * π * (u - 12)
  let F (x y : ℝ) := ∑ a ∈ range 3, ∑ b ∈ range 3, ∑ v ∈ range 25, ∑ u ∈ range 25, (c a b u v * ei (k u * x) * ei (k v * y)).re
  obtain ⟨x, y, rfl⟩ : ∃ x y, z = lat x y := ⟨z.re / (1.23 * √3), (z.im - z.re / √3) / 2.46, by apply Complex.ext <;> simp only [lat] <;> field_simp; /-> ⊢ z.im * √3 = z.re + (z.im * √3 - z.re) -/ ring⟩
  --> ⊢ 0 ≤ ∑ a ∈ range 3, ∑ b ∈ range 3, w a * w b * en s a b (lat x y)
  have e : ∑ a ∈ range 3, ∑ b ∈ range 3, w a * w b * en s a b (lat x y) = -F (Int.fract x) (Int.fract y) := by
    simp only [F, ← sum_neg_distrib]; congr! 2 with a _ b
    --> a : ℕ;  a✝¹ : a ∈ range 3;  b : ℕ;  a✝ : b ∈ range 3
    --> ⊢ w a * w b * en s a b (lat x y) = ∑ x_1 ∈ range 25, ∑ x_2 ∈ range 25, -(c a b x_2 x_1 * ei (k x_2 * Int.fract x) * ei (k x_1 * Int.fract y)).re
    rw [← Complex.ofReal_re (en _ _ _ _), BC.dft (br_en H s2 a b)]; simp only [Complex.re_sum, mul_sum]; congr! 2 with v _ u
    --> v : ℕ;  a✝¹ : v ∈ range 25;  u : ℕ;  a✝ : u ∈ range 25
    --> ⊢ w a * w b * ((mean 25 fun y => ↑(en s a b y) * Em (12 - ↑u) (12 - ↑v) y) * Em (↑u - 12) (↑v - 12) (lat x y)).re = -(c a b u v * ei (k u * Int.fract x) * ei (k v * Int.fract y)).re
    simp only [c, smul_mul_assoc, Complex.smul_re, smul_eq_mul, neg_mul, neg_neg]; rw [mul_assoc (cx _), ← ei_add]; congr 3
    --> ⊢ (mean 25 fun y => ↑(en s a b y) * Em (12 - ↑u) (12 - ↑v) y) = cx (DF s a b u v)
    · simp only [mean, Nat.cast_ofNat, en_lat, Em, dot_lat]; /-> ⊢ (∑ x ∈ range 25, ∑ x_1 ∈ range 25, ↑(ent s a b x x_1) * ei (2 * π * (↑(12 - ↑u) * (↑x / 25) + ↑(12 - ↑v) * (↑x_1 / 25)))) / 25 ^ 2 = cx (DF s a b u v) -/ apply Complex.ext <;> norm_num [DF, cis]
    --> ⊢ Em (↑u - 12) (↑v - 12) (lat x y) = ei (k u * Int.fract x + k v * Int.fract y)
    · apply ei_per ((u - 12) * ⌊x⌋ + (v - 12) * ⌊y⌋); simp only [dot_lat, k, Int.fract]; push_cast; /-> ⊢ 2 * π * ((↑u - 12) * x + (↑v - 12) * y) = 2 * π * (↑u - 12) * (x - ↑⌊x⌋) + 2 * π * (↑v - 12) * (y - ↑⌊y⌋) + ((↑u - 12) * ↑⌊x⌋ + (↑v - 12) * ↑⌊y⌋) * (2 * π) -/ ring
  have n (a b u v t) : ‖c a b u v * ei t‖ = |w a * w b| * ‖cx (DF s a b u v)‖ := by simp [c]
  let M (d) := ∑ a ∈ range 3, ∑ b ∈ range 3, |w a * w b| * DE s a b d
  have j1 (x y) : ∃ p q, J (F x) y p q (M 1) := ⟨_, _, (J.sum _ fun _ => J.sum _ fun _ => J.sum _ fun _ => J.sum _ fun _ => J_ei _ _ _).mono le_rfl le_rfl (by simp [n, M, DE, mul_sum, norm_cx, k, mul_assoc, -norm_mul, -Complex.norm_mul])⟩
  have j0 (x y) : ∃ p q, J (F · y) x p q (M 0) := by
    simp only [F, mul_right_comm _ _ (ei (_ * y))]
    --> ⊢ ∃ p q, J (fun x => ∑ x_1 ∈ range 3, ∑ x_2 ∈ range 3, ∑ x_3 ∈ range 25, ∑ x_4 ∈ range 25, (c x_1 x_2 x_4 x_3 * ei (k x_3 * y) * ei (k x_4 * x)).re) x p q (M 0)
    exact ⟨_, _, (J.sum _ fun _ => J.sum _ fun _ => J.sum _ fun _ => J.sum _ fun _ => J_ei _ _ _).mono le_rfl le_rfl (by simp [n, M, DE, mul_sum, norm_cx, k, mul_assoc, -norm_mul, -Complex.norm_mul])⟩
  obtain ⟨i, hi, -, p⟩ := grid1 799 (fun x _ => j0 x (Int.fract y)) (unitInterval.fract_mem x)
  --> i : ℕ;  hi : i < 799 + 1 + 1
  --> p : F (Int.fract x) (Int.fract y) ≤ F (0 + ↑i / ↑(799 + 1) * (1 - 0)) (Int.fract y) + M 0 * (1 - 0) ^ 2 / 8 / ↑(799 + 1) / ↑(799 + 1)
  obtain ⟨j, hj, -, q⟩ := grid1 799 (fun y _ => j1 (i / 800) y) (unitInterval.fract_mem y)
  --> j : ℕ;  hj : j < 799 + 1 + 1
  --> q : F (↑i / 800) (Int.fract y) ≤ F (↑i / 800) (0 + ↑j / ↑(799 + 1) * (1 - 0)) + M 1 * (1 - 0) ^ 2 / 8 / ↑(799 + 1) / ↑(799 + 1)
  have f : F (i / 800) (j / 800) = ∑ a ∈ range 3, ∑ b ∈ range 3, -(w a * w b) * D2 s a b i j := by
    simp only [F, c, smul_mul_assoc, Complex.smul_re, smul_eq_mul, ← mul_sum]; congr! 3
    --> a✝¹ : x✝¹ ∈ range 3;  a✝ : x✝ ∈ range 3
    --> ⊢ ∑ i_1 ∈ range 25, ∑ i_2 ∈ range 25, (cx (DF s x✝¹ x✝ i_2 i_1) * ei (k i_2 * (↑i / 800)) * ei (k i_1 * (↑j / 800))).re = D2 s x✝¹ x✝ i j
    simp [D2, D1, CT, cm, cis, k, sum_mul, -sum_sub_distrib, ← sum_sub_distrib]
  have m (d) : M d ≤ ∑ a ∈ range 3, ∑ b ∈ range 3, (w a ^ 2 + w b ^ 2) / 2 * DE s a b d := by
    simp only [M]; gcongr with a _ b; unfold DE hyp; /-> a : ℕ;  a✝¹ : a ∈ range 3;  b : ℕ;  a✝ : b ∈ range 3  ⊢ 0 ≤ ∑ v ∈ range 25, ∑ u ∈ range 25, √(DF s a b u v 0 * DF s a b u v 0 + DF s a b u v 1 * DF s a b u v 1) * (2 * π * (↑(if d = 0 then u else v) - 12)) ^ 2 -/ positivity
    --> a : ℕ;  a✝¹ : a ∈ range 3;  b : ℕ;  a✝ : b ∈ range 3  ⊢ |w a * w b| ≤ (w a ^ 2 + w b ^ 2) / 2
    rw [abs_le]; /-> ⊢ -((w a ^ 2 + w b ^ 2) / 2) ≤ w a * w b ∧ w a * w b ≤ (w a ^ 2 + w b ^ 2) / 2 -/ constructor <;> linarith only [sq_nonneg (w a + w b), sq_nonneg (w a - w b)]
  have h := H.2.2.2.1 s s2 i hi j hj w
  have m0 := m 0; have m1 := m 1
  --> m0 : M 0 ≤ ∑ a ∈ range 3, ∑ b ∈ range 3, (w a ^ 2 + w b ^ 2) / 2 * DE s a b 0
  --> m1 : M 1 ≤ ∑ a ∈ range 3, ∑ b ∈ range 3, (w a ^ 2 + w b ^ 2) / 2 * DE s a b 1
  clear_value F M
  rw [e]; simp [sum_range_succ] at h m0 m1 f p q; linarith only [h, m0, m1, f, p, q]
lemma one_form (H : FactsO) (s2 : s < 2) (x w) (u : ℝ) : ∑ ν ∈ fs s, ‖bF s 0 ν x * u + bF s 1 ν x * conj w + bF s 2 ν x * w‖ ^ 2 ≤
    cst s 0 * ‖w‖ ^ 2 + 12.032 * VK (gS s 0 0 0) x w u + 2 * u * dot w (gS s 1 0 0 x) +
    (cst s 1 * pat x + 2887.5 * dot (GP 0 0 x) (gS s 0 0 0 x) + dv (gS s 1 0 0) x - QD s x / 2 - cst s 2) * u ^ 2 := by
  have := en_psd H s2 x (v3 w u)
  --> this : 0 ≤ ∑ a ∈ range 3, ∑ b ∈ range 3, v3 w u a * v3 w u b * en s a b x
  simp only [en, mul_sub, sum_sub_distrib, sub_nonneg, mul_sum] at this
  --> this : ∑ x_1 ∈ range 3, ∑ x_2 ∈ range 3, ∑ i ∈ fs s, v3 w u x_1 * v3 w u x_2 * dot (bL s x_1 i x) (bL s x_2 i x) ≤ ∑ x_1 ∈ range 3, ∑ x_2 ∈ range 3, v3 w u x_1 * v3 w u x_2 * en0 s x_1 x_2 x
  rw [sum_comm_cycle] at this
  --> this : ∑ z ∈ fs s, ∑ x_1 ∈ range 3, ∑ y ∈ range 3, v3 w u x_1 * v3 w u y * dot (bL s x_1 z x) (bL s y z x) ≤ …
  refine le_trans (sum_le_sum fun ν _ => le_of_eq ?_) (this.trans_eq ?_)
  --> ν : (_ : ℕ) × ℕ;  x✝ : ν ∈ fs s
  --> ⊢ … = ∑ x_1 ∈ range 3, ∑ y ∈ range 3, v3 w u x_1 * v3 w u y * dot (bL s x_1 ν x) (bL s y ν x)
  · simp [sum_range_succ, v3, bL, dot, nsq]; ring
  --> ⊢ ∑ x_1 ∈ range 3, ∑ x_2 ∈ range 3, v3 w u x_1 * v3 w u x_2 * en0 s x_1 x_2 x = …
  have d (l) : dv (gS s l 0 0) = fun x => (gS s l 1 0 x).re + (gS s l 0 1 x).im := by unfold dv; /-> ⊢ (fun x => (dr (gS s l 0 0) 1 x).re + (dr (gS s l 0 0) I x).im) = … -/ simp only [gS, dr_TP]
  have h (a b v) := hd (da (@cd_TP (nT s) (fid s 0) a b) x) v
  --> h : ∀ (a b : ℕ) (v : ℂ), HasDerivAt (fun t => TP (nT s) (fid s 0) a b (x + ↑t * v)) (dr (TP (nT s) (fid s 0) a b) v x) 0
  have e (v) := dr_eq (f := fun x => (gS s 0 1 0 x).re + (gS s 0 0 1 x).im) (da (by unfold gS; fun_prop) x) ((hre (h 1 0 v)).add (him (h 0 1 v)))
  --> e : ∀ (v : ℂ), dr (fun x => (gS s 0 1 0 x).re + (gS s 0 0 1 x).im) v x = (dr (TP (nT s) (fid s 0) 1 0) v x).re + (dr (TP (nT s) (fid s 0) 0 1) v x).im
  rw [VK, dr_lin _ w, d, d]; cs; simp only [e]; simp [sum_range_succ, v3, en0, dot, gS, dr_TP]; ring
lemma gS_ok (s) : (∀ x, ‖gS s 0 0 0 x‖ ≤ Numerics.GL s 0) ∧ (∀ x v, ‖dr (gS s 0 0 0) v x‖ ≤ Numerics.GL s 1 * ‖v‖) ∧ (Numerics.GL s 1 ≤ 100 → Numerics.GL s 2 ≤ 2 * 100 → Sm (gS s 0 0 0) 100) :=
  have h (t z) : ‖ContinuousLinearMap.mul ℝ ℂ (cx (FC (fid s 0) t)) z‖ ≤ ‖cx (FC (fid s 0) t)‖ * ‖z‖ := norm_mul_le _ _
  ⟨fun x => (Rd_le (n := nT s) (k := kt) h x).trans (by simp [Numerics.GL, l1, norm_cx]), Rd_d1 h, Rd_sm (n := nT s) (k := kt) (δ := 100) h⟩
def gV (s : ℕ) (x : ℂ) : ℂ := (1e-14 : ℝ) • gS s 0 0 0 x
lemma dr_gV (s v) : dr (gV s) v = fun x => (1e-14 : ℝ) • dr (gS s 0 0 0) v x := funext fun x => dr_smul (da cd_TP x) _ _
lemma gV_ok (R : FactsR) (s2 : s < 2) : Sm (gV s) 1e-12 ∧ ∀ x, ‖gV s x‖ ≤ 1e-14 := by
  obtain ⟨-, -, -, -, a, b, c⟩ := R.2.2.2.1 s s2
  --> a : «GL» s 0 ≤ 1;  b : «GL» s 1 ≤ 100;  c : «GL» s 2 ≤ 100
  have h := (gS_ok s).2.2 b (by linarith)
  --> h : Sm (gS s 0 0 0) 100
  refine ⟨⟨h.cd.const_smul (1e-14 : ℝ), fun x v => ?_, fun x v w p q => ?_⟩, fun x => ?_⟩
  --> x v : ℂ  ⊢ ‖dr (gV s) v x‖ ≤ 1e-12 * ‖v‖
  · rw [dr_gV]; norm_num; /-> ⊢ 1 / 100000000000000 * ‖dr (gS s 0 0 0) v x‖ ≤ 1 / 1000000000000 * ‖v‖ -/ linarith [h.d1 x v]
  --> x v w : ℂ;  p : ‖v‖ = 1;  q : ‖w‖ = 1  ⊢ ‖dr (dr (gV s) v) w x‖ ≤ 2 * 1e-12
  · rw [dr_gV, dr_smul (da (cd_dr h.cd _) _)]; norm_num; /-> ⊢ 1 / 100000000000000 * ‖dr (dr (gS s 0 0 0) v) w x‖ ≤ 1 / 500000000000 -/ linarith [h.d2 x v w p q]
  --> x : ℂ
  · norm_num [gV]; /-> ⊢ ‖gS s 0 0 0 x‖ ≤ 1 -/ linarith [(gS_ok s).1 x]
def MO : Ob := (1 / 961 : ℝ) • ∑ i ∈ range 31, ∑ j ∈ range 31, FO (ga (lat (i / 31) (j / 31)))
def OO (s : ℕ) : Ob := (par s 0 + 1e14 + theta s) • HO + (-1e14 : ℝ) • FO (gV s) + (-theta s) • MO + par s 1 • PO + (-par s 2) • UO
lemma MO_eq : (∀ p, MO.1 p = mean 31 fun a => (FO (ga a)).1 p) ∧ ∀ p, MO.2 p = mean 31 fun a => (FO (ga a)).2 p := by
  norm_num [MO, mean, Prod.fst_sum, Prod.snd_sum, div_eq_inv_mul _ (961 : ℝ), -one_div]
lemma one_body (H : FactsO) (R : FactsR) (s2 : s < 2) (x w) (u : ℝ) : ∑ ν ∈ fs s, ‖bF s 0 ν x * u + bF s 1 ν x * conj w + bF s 2 ν x * w‖ ^ 2 +
    (QD s x + QE s + qq s 0 0) / 2 * u ^ 2 ≤ (OO s).1 (x, w, u) + 2 * u * dot w (gS s 1 0 0 x) + dv (gS s 1 0 0) x * u ^ 2 := by
  obtain ⟨a, b⟩ := gV_ok R s2
  --> a : Sm (gV s) 1e-12;  b : ∀ (x : ℂ), ‖gV s x‖ ≤ 1e-14
  have k := (a.kin (by norm_num) x w u).2
  --> k : ‖yy (gV s) x w u‖ ^ 2 ≤ ‖w‖ ^ 2 - VK (gV s) x w u + 3000 * 1e-12 ^ 2 * (‖w‖ ^ 2 + u ^ 2)
  have v : VK (gV s) x w u = 1e-14 * VK (gS s 0 0 0) x w u := by
    have : dv (gV s) = (1e-14 : ℝ) • dv (gS s 0 0 0) := by ext; simp only [dv, dr_gV, Pi.smul_apply]; cs; /-> ⊢ 1e-14 * (dr (gS s 0 0 0) 1 x✝).re + 1e-14 * (dr (gS s 0 0 0) I x✝).im = 1e-14 * ((dr (gS s 0 0 0) 1 x✝).re + (dr (gS s 0 0 0) I x✝).im) -/ ring
    have d (v) : dr (dv (gV s)) v x = 1e-14 * dr (dv (gS s 0 0 0)) v x := by rw [dr, this, fderiv_const_smul_field]; /-> ⊢ ((1e-14 • fderiv ℝ (dv (gS s 0 0 0))) x) v = 1e-14 * dr (dv (gS s 0 0 0)) v x -/ rfl
    simp only [VK, dr_gV]; cs; simp only [d]; /-> ⊢ 2 * (w.re * (1e-14 * (dr (gS s 0 0 0) w x).re) + w.im * (1e-14 * (dr (gS s 0 0 0) w x).im)) + u * (w.re * (1e-14 * dr (dv (gS s 0 0 0)) 1 x) + w.im * (1e-14 * dr (dv (gS s 0 0 0)) I x)) = 1e-14 * (2 * (w.re * (dr (gS s 0 0 0) w x).re + w.im * (dr (gS s 0 0 0) w x).im) + u * (w.re * dr (dv (gS s 0 0 0)) 1 x + w.im * dr (dv (gS s 0 0 0)) I x)) -/ ring
  have p : pat x + 62.5e-14 * dot (GP 0 0 x) (gS s 0 0 0 x) - 1e-25 ≤ pat (x + gV s x) := by
    have (j) (e : j < 3) (t) : Real.cos t - Real.sin t * (1e-14 * dot (K3 j) (gS s 0 0 0 x)) - 1e-25 ≤ cosl t (dot (K3 j) (gV s x)) := by
      have : dot (K3 j) (gV s x) ^ 2 ≤ 1e-26 := by grw [← sq_abs, dot_le, b, K3_le e]; /-> ⊢ (2.95 * 1e-14) ^ 2 ≤ 1e-26 -/ norm_num
      rw [← dot_smul, ← gV, cosl]; generalize dot _ _ = d at this ⊢
      --> d : ℝ;  this : d ^ 2 ≤ 1e-26
      --> ⊢ Real.cos t - Real.sin t * d - 1e-25 ≤ Real.cos t * (1 - d * d / 2) - Real.sin t * d - d * d * (625e-5 + 2.5 * (d * d))
      nlinarith only [this, sq_nonneg d, Real.cos_le_one t]
    grw [← pl_le x ((b x).trans (by norm_num)), dot_comm, GP0, pl, pat_eq, ← sum_le_sum fun j e => this j (mem_range.1 e) _]
    --> ⊢ (∑ j ∈ range 3, Real.cos (dot (K3 j) x)) / 3 + 625e-15 * ∑ j ∈ range 3, Real.sin (dot (K3 j) x) * (-16e-3 / 3 * dot (K3 j) (gS s 0 0 0 x)) - 1e-25 ≤ (∑ i ∈ range 3, (Real.cos (dot (K3 i) x) - Real.sin (dot (K3 i) x) * (1e-14 * dot (K3 i) (gS s 0 0 0 x)) - 1e-25)) / 3
    simp only [sum_range_succ, sum_range_zero]; linarith only
  have m := mul_le_mul_of_nonneg_left (kin_mean H x w u) (show 0 ≤ theta s by unfold theta; /-> ⊢ 0 ≤ ↑s * |par s 3| -/ positivity)
  --> m : (theta s * mean 31 fun a => (FO (ga a)).1 (x, w, u)) ≤ theta s * (par 1 4 * ‖w‖ ^ 2 - par 1 5 * u ^ 2)
  grw [one_form H s2]; rw [← MO_eq.1] at m; rw [v] at k
  --> k : ‖yy (gV s) x w u‖ ^ 2 ≤ ‖w‖ ^ 2 - 1e-14 * VK (gS s 0 0 0) x w u + 3000 * 1e-12 ^ 2 * (‖w‖ ^ 2 + u ^ 2)
  --> m : theta s * MO.1 (x, w, u) ≤ theta s * (par 1 4 * ‖w‖ ^ 2 - par 1 5 * u ^ 2)
  --> ⊢ cst s 0 * ‖w‖ ^ 2 + 12.032 * VK (gS s 0 0 0) x w u + 2 * u * dot w (gS s 1 0 0 x) + (cst s 1 * pat x + 2887.5 * dot (GP 0 0 x) (gS s 0 0 0 x) + dv (gS s 1 0 0) x - QD s x / 2 - cst s 2) * u ^ 2 + … ≤ …
  simp [OO, HO, FO, PO, UO, cst]
  linarith only [k, m, mul_le_mul_of_nonneg_left p (sq_nonneg u), sq_nonneg u, sq_nonneg ‖w‖]
def ff (s : ℕ) (x y : ℂ) : ℂ := ∑ ν ∈ fs s, (bF s 1 ν x * SS s ν (y - x) + conj (bF s 2 ν x * SS s ν (y - x)))
lemma cd_ff (s) (p : ℂ × ℂ) (h : p.2 - p.1 ≠ 0) : ContDiffAt ℝ 1 (fun p : ℂ × ℂ => ff s p.1 p.2) p := by
  have z : ContDiffAt ℝ 1 (fun p : ℂ × ℂ => p.2 - p.1) p := by fun_prop
  have n := z.norm ℝ h
  --> n : ContDiffAt ℝ 1 (fun y => ‖y.2 - y.1‖) p
  have a (l) : ContDiffAt ℝ 1 (spl l) ‖p.2 - p.1‖ := contDiffAt_one_iff.2 ⟨_, Set.Ioi 0, Ioi_mem_nhds (norm_pos_iff.2 h),
    (ContinuousLinearMap.smulRightL ℝ ℝ ℝ 1).continuous.comp_continuousOn (HasDerivAt.continuousOn ((pp_sc l).d 1 (by omega))), (pp_sc l).d 0 (by omega)⟩
  have b (ν) : ContDiffAt ℝ 1 (fun p : ℂ × ℂ => SS s ν (p.2 - p.1)) p := by
    simp only [SS, ang, zpow_natCast, div_eq_mul_inv]
    --> ⊢ ContDiffAt ℝ 1 (fun p => ((p.2 - p.1) * (↑‖p.2 - p.1‖)⁻¹) ^ ν.fst * ↑(spl (4 * hid s ν.fst ν.snd + 1) ‖p.2 - p.1‖)) p
    exact ((z.mul ((cd_of.comp_contDiffAt _ n).inv (by simpa using h))).pow _).mul (cd_of.comp_contDiffAt _ ((a _).comp p n))
  have c (c ν) : ContDiffAt ℝ 1 (fun p : ℂ × ℂ => bF s c ν p.1) p := (cd_TP.of_le (by simp)).comp_contDiffAt _ contDiffAt_fst
  exact .sum fun ν _ => ((c 1 ν).mul (b ν)).add (cd_conj.comp_contDiffAt _ ((c 2 ν).mul (b ν)))
def lin (s : ℕ) (ν : Σ _ : ℕ, ℕ) (x z : ℂ) : ℂ := let h (c) : ℂ := spl (4 * hid s ν.1 ν.2 + c) ‖z‖
  (dr (bF s 1 ν) 1 x - I * dr (bF s 1 ν) I x + dr (bF s 2 ν) 1 x + I * dr (bF s 2 ν) I x) * SS s ν z -
    bF s 1 ν x * (ang (ν.1 - 1) z * (h 2 + ν.1 * h 0)) - bF s 2 ν x * (ang (ν.1 + 1) z * (h 2 - ν.1 * h 0))
lemma dv_ff (s) {x y : ℂ} (h : y - x ≠ 0) : dv (ff s · y) x = (∑ ν ∈ fs s, lin s ν x (y - x)).re := by
  have r := norm_pos_iff.2 h
  --> r : 0 < ‖y - x‖
  have a (ν : Σ _ : ℕ, ℕ) (v) : HasDerivAt (fun t : ℝ => SS s ν (y - (x + t * v))) _ 0 := hd_term ν.1 ((hd_line x v 0).const_sub y) (by simpa using h) ((pp_sc (4 * hid s ν.1 ν.2 + 1)).d 0 (by omega) _ (by simpa using h)).ofReal_comp
  have b (c ν v) := (hd (f := bF s c ν) (da cd_TP x) v).fun_mul (a ν v)
  have d (v) := dr_eq (f := (ff s · y)) (v := v) ((ContDiffAt.comp (f := fun x => (x, y)) x (cd_ff s (x, y) h) (by fun_prop)).differentiableAt one_ne_zero)
    (HasDerivAt.fun_sum (u := fs s) fun ν _ => (b 1 ν v).fun_add (b 2 ν v).star)
  simp only [dv, d, Complex.re_sum, Complex.im_sum, ← sum_add_distrib]; congr! 1 with ν; clear a b d
  --> ν : (_ : ℕ) × ℕ;  a✝ : ν ∈ fs s  ⊢ (long)
  have e : ((ν.1 : ℤ) : ℂ) * (pv (sc (4 * hid s ν.1 ν.2 + 1)) 0 ‖y - x‖ : ℝ) / ‖y - x‖ = ν.1 * spl (4 * hid s ν.1 ν.2) ‖y - x‖ := by
    rw [← spl, (spl_h _ r).1, div_eq_iff (by simpa using h)]; push_cast; /-> ⊢ ↑ν.fst * (↑‖y - x‖ * …) = ↑ν.fst * ↑(spl (4 * hid s ν.fst ν.snd) ‖y - x‖) * ↑‖y - x‖ -/ ring
  simp only [Complex.ofReal_zero, zero_mul, add_zero, (spl_h _ r).2, e, lin]; simp; ring
lemma Lam_eq (G : FactsG) {e} (he : e < 12) {x y : ℂ} (h : y - x ≠ 0) : (Lam e x y).re = bet e * spl (sid 12) ‖y - x‖ * dot ((y - x) / ‖y - x‖) (gS (e / 6) 0 0 0 x) +
    (1 - bet e / 2) * spl (sid e) ‖y - x‖ + ((cx (ome e) * conj ((y - x) / ‖y - x‖) * ff (e / 6) x y).re +
    alf e * (dv (ff (e / 6) · y) x - 2 * ∑ ν ∈ fs (e / 6), (bF (e / 6) 0 ν x * SS (e / 6) ν (y - x)).re)) := by
  have k (c m k a b d) (p q w : ℕ → ℕ → ℂ) (r) : pv (fun j i => FK e c m k a b d (p j i) (q j i) (w j i)) 0 r = FK e c m k a b d (pv p 0 r) (pv q 0 r) (pv w 0 r) := by
    unfold FK; split_ifs <;> simp only [pv_mul, pv_add, pv_sub]
  rw [dv_ff _ h, Lam, ff]; generalize y - x = z at *
  --> z : ℂ;  h : z ≠ 0  ⊢ (long)
  simp only [FF_eq, pv_add, pv_ite, pv_mul, pv_sum, k, pv_of, ← spl.eq_1]
  conv_lhs => simp only [mul_add, sum_add_distrib, Complex.add_re]
  congr 1; congr 1
  --> ⊢ (∑ x_1 ∈ range (nT (e / 6)), ∑ x_2 ∈ range (nM + 2), ei (dot (kt x_1) x) * (ang (↑x_2 - 1) z * if x_2 = 0 then ↑(bet e) * cx (FC (fid (e / 6) 0) x_1) * ↑(spl (sid 12) ‖z‖) else 0)).re = bet e * spl (sid 12) ‖z‖ * dot (z / ↑‖z‖) (gS (e / 6) 0 0 0 x)
  · trans ((bet e * spl (sid 12) ‖z‖) • (ang (0 - 1) z * gS (e / 6) 0 0 0 x)).re
    --> ⊢ … = ((bet e * spl (sid 12) ‖z‖) • (ang (0 - 1) z * gS (e / 6) 0 0 0 x)).re
    · congr 1; simp [gS, TP0, mul_sum]; congr! 1; /-> a✝ : x✝ ∈ range (nT (e / 6))  ⊢ ei (dot (kt x✝) x) * (ang (-1) z * (↑(bet e) * cx (FC (fid (e / 6) 0) x✝) * ↑(spl (sid 12) ‖z‖))) = ↑(bet e) * ↑(spl (sid 12) ‖z‖) * (ang (-1) z * (cx (FC (fid (e / 6) 0) x✝) * ei (dot (kt x✝) x))) -/ ring
    --> ⊢ ((bet e * spl (sid 12) ‖z‖) • (ang (0 - 1) z * gS (e / 6) 0 0 0 x)).re = …
    · rw [ang_dn _ h]; /-> ⊢ ((bet e * spl (sid 12) ‖z‖) • (ang 0 z * ((starRingEnd ℂ) z / ↑‖z‖) * gS (e / 6) 0 0 0 x)).re = … -/ simp [ang, dot, Complex.smul_re, Complex.smul_im, -Complex.real_smul, neg_div]
  --> ⊢ (∑ x_1 ∈ range (nT (e / 6)), ∑ x_2 ∈ range (nM + 2), ei (dot (kt x_1) x) * (ang (↑x_2 - 1) z * if x_2 = 1 ∧ x_1 = 0 then ↑(1 - bet e / 2) * ↑(spl (sid e) ‖z‖) else 0)).re = (1 - bet e / 2) * spl (sid e) ‖z‖
  · simp [ite_and, (G.1 (e / 6) (by omega)).2.2, ang, kt, gi, G.2.2.2.2.2.1, dot, kc, kk, -Complex.re_sum]
  trans (∑ ν ∈ fs (e / 6), (cx (ome e) * conj (z / ‖z‖) * (bF (e / 6) 1 ν x * SS (e / 6) ν z) + conj (cx (ome e)) * (z / ‖z‖) * (bF (e / 6) 2 ν x * SS (e / 6) ν z) + alf e * (lin (e / 6) ν x z - 2 * (bF (e / 6) 0 ν x * SS (e / 6) ν z)))).re
  swap
  · simp only [mul_sum, Complex.re_sum, ← sum_sub_distrib, ← sum_add_distrib]; congr! 1; cs; /-> x✝ : (_ : ℕ) × ℕ;  a✝ : x✝ ∈ fs (e / 6)  ⊢ (long) -/ ring
  congr 1; simp only [fs, sum_sigma, mul_sum (range nM)]; rw [sum_comm_cycle]; congr! 1 with n hn
  --> n : ℕ;  hn : n ∈ range nM  ⊢ (long)
  simp only [lin, bF, dr_TP]; simp only [TP, Rd, mul_sum, sum_mul, ← sum_sub_distrib, ← sum_add_distrib]
  rw [sum_comm (s := range (rk _ _))]; congr! 1 with t
  --> t : ℕ;  a✝ : t ∈ range (nT (e / 6))  ⊢ (long)
  rw [sum_comm]; simp only [mul_ite, mul_zero, sum_ite_eq']
  rw [sum_ite_of_true (by simp only [mem_range] at *; omega)]; simp only [mul_sum]; rw [sum_comm]; congr! 1
  --> a✝ : x✝ ∈ range (rk (e / 6) n)  ⊢ (long)
  simp [sum_range_succ, FK, SS, md, ei_add, ei_I, show (n : ℤ) + 2 - 1 = n + 1 by ring]
  simp only [ang_up _ h, ang_dn _ h]
  generalize ei _ = E; generalize kt t = K
  --> E K : ℂ  ⊢ (long)
  rw [← Complex.re_add_im K]; generalize K.re = a, K.im = b; simp; /-> a b : ℝ  ⊢ (long) -/ ring_nf <;> simp only [Complex.I_sq] <;> ring
lemma grid_all (G : FactsG) (s2 : s < 2) {x y : ℂ} {lo hi : ℝ} (l1 : lo ≤ ‖y - x‖) (l2 : ‖y - x‖ ≤ hi) (h : y - x ≠ 0) :
    let S (k) := spl (sid (6 * s + k)) ‖y - x‖ + err (6 * s + k) lo hi
    let Z := spl (sid 12) ‖y - x‖ * dot ((y - x) / ‖y - x‖) (gS s 0 0 0 y - gS s 0 0 0 x)
    let L (x y) := dv (ff s · y) x - 2 * ∑ ν ∈ fs s, (bF s 0 ν x * SS s ν (y - x)).re
    (0.45 ≤ ‖y - x‖ → 0.4 ≤ lo → Z ≤ S 1) ∧ (0.7 ≤ ‖y - x‖ → 0.65 ≤ lo → QQ (6 * s) x y + Z ≤ S 0 + L x y + L y x) := by
  have z (e) (k : e % 6 ≠ 0) : QQ e x y = 0 := by simp [QQ, k, B4, Bs]
  have h' : x - y ≠ 0 := by grind
  have n (g) : dot ((x - y) / ‖y - x‖) g = -dot ((y - x) / ‖y - x‖) g := by rw [← neg_sub y x, neg_div]; cs; /-> ⊢ -((y - x) / ↑‖y - x‖).re * g.re + -((y - x) / ↑‖y - x‖).im * g.im = -(((y - x) / ↑‖y - x‖).re * g.re + ((y - x) / ↑‖y - x‖).im * g.im) -/ ring
  have g (k) (e : k < 6) (a b) := grid G (6 * s + k) (by omega) a b l1 l2
  --> g : ∀ k < 6, rmin (6 * s + k) ≤ ‖y - x‖ → rmin (6 * s + k) - 5e-2 ≤ lo → QQ (6 * s + k) x y ≤ (PF (6 * s + k) x y).re + err (6 * s + k) lo hi
  have d (k) (e : k < 6) : (6 * s + k) / 6 = s ∧ (6 * s + k) % 6 = k := by omega
  refine ⟨fun a b => ?_, fun a b => ?_⟩ <;> [have e : 1 < 6 := (by omega); have e : 0 < 6 := (by omega)]
  --> a : 0.45 ≤ ‖y - x‖;  b : 0.4 ≤ lo;  e : 1 < 6
  --> ⊢ … ≤ (fun k => spl (sid (6 * s + k)) ‖y - x‖ + err (6 * s + k) lo hi) 1
  all_goals
    specialize d _ e
    specialize g _ e (by rw [rmin, d.2]; simpa using a) (by rw [rmin, d.2]; norm_num; linarith only [b])
    rw [PF, Complex.add_re, Complex.re_ofReal_mul, Lam_eq G (by omega) h, Lam_eq G (by omega) h'] at g
    simp only [norm_sub_rev x y, n, mul_assoc (cx _), Complex.mul_re (cx _), cx_re, cx_im, ome, alf, bet, d] at g
    simp only [Nat.reduceEqDiff, Nat.reduceLT, Nat.reduceAdd, if_true, if_false, add_zero] at g
    try rw [z _ (by rw [d.2]; decide)] at g
    simp only [dot_sub, Complex.I_mul_re, add_zero]; linarith only [g]
end Z
end

/-! ## Radial inequalities, and the two operator inequalities -/
set_option autoImplicit false
set_option maxHeartbeats 1000000
noncomputable section
namespace Z
open Finset MeasureTheory ComplexConjugate
open Complex (I normSq)
open Function (update)
open scoped ContDiff Real
open Numerics
variable {s i j : ℕ} {r t : ℝ}
structure In (i : ℕ) (r : ℝ) : Prop where
  iv : Iv (rlo i) (rhi i)
  p : 0 < r
  lo : rlo i ≤ r
  hi : r ≤ rhi i
lemma mkIn (R : FactsR) (e : i < sz 2 + 1) (p : 0 < r) (h : RG i ≤ r ∧ r ≤ RG (i + 1)) (k : |t - r| ≤ 1e-9 * r) : In i t := by
  rw [abs_le] at k; /-> k : -(1e-9 * r) ≤ t - r ∧ t - r ≤ 1e-9 * r -/ refine ⟨⟨(R.2.1 i e).1, (R.2.1 i e).2.1⟩, ?_, ?_, ?_⟩ <;> (try simp only [rlo, rhi]) <;> linarith
lemma In.top (h : In i r) : In i (rhi i) := ⟨h.iv, h.p.trans_le h.hi, h.lo.trans h.hi, le_rfl⟩
lemma In.dev (h : In i r) (s) : |v1 r - s| ≤ dev i s := by
  obtain ⟨-, -, a, b⟩ := encl h.1 h.2 h.3 h.4
  --> a : V1 (rhi i) (rlo i) (-1) ≤ v1 r;  b : v1 r ≤ V1 (rlo i) (rhi i) 1
  exact abs_sub_le_iff.2 ⟨le_max_of_le_left (sub_le_sub_right b _), le_max_of_le_right (sub_le_sub_left a _)⟩
lemma In.mv (h : In i r) {f g : ℝ → ℝ} {M} (d : ∀ t, 0 < t → HasDerivAt f (g t) t) (b : ∀ t, In i t → |g t| ≤ M) : |f (rhi i) - f r| ≤ M * VT i 4 :=
  (norm_image_sub_le_of_norm_deriv_le_segment' (fun t e => (d t (h.p.trans_le e.1)).hasDerivWithinAt) (fun t e => b t ⟨h.iv, h.p.trans_le e.1, h.lo.trans e.1, e.2.le⟩) _ ⟨h.hi, le_rfl⟩).trans
    (mul_le_mul_of_nonneg_left (sub_le_sub_left h.lo _) ((abs_nonneg _).trans (b r h)))
lemma In.v (h : In i r) (s) : VT i 2 - s * rhi i - Numerics.dev i s * VT i 4 ≤ pair r - s * r ∧ pair r - s * r ≤ VT i 3 - s * rhi i + Numerics.dev i s * VT i 4 := by
  have := abs_le.1 (h.mv (fun t p => (hd_pair p).fun_sub (hasDerivAt_const_mul s)) fun t k => k.dev s)
  --> this : -(Numerics.dev i s * VT i 4) ≤ pair (rhi i) - s * rhi i - (pair r - s * r) ∧ pair (rhi i) - s * rhi i - (pair r - s * r) ≤ Numerics.dev i s * VT i 4
  obtain ⟨a : VT i 2 ≤ _, b : _ ≤ VT i 3, -⟩ := encl ⟨h.top.p.le, .inl h.top.p⟩ h.top.p le_rfl le_rfl
  --> a : VT i 2 ≤ pair (rhi i);  b : pair (rhi i) ≤ VT i 3
  constructor <;> linarith
lemma In.sp (h : In i r) (l) : |sm l i - spl l r| ≤ sr l i := by
  rw [show sm l i = spl l (rhi i) from (spl_eq _ _).symm]
  --> ⊢ |spl l (rhi i) - spl l r| ≤ sr l i
  exact h.mv ((pp_sc l).d 0 (by omega)) fun t k => le_sw l 1 k.iv.1 k.lo (jj_mono k.p.le k.hi)
lemma In.sa (h : In i r) (l) : |spl l r| ≤ sa l i := by have := h.sp l; unfold Numerics.sa; /-> this : |sm l i - spl l r| ≤ sr l i  ⊢ |spl l r| ≤ |sm l i| + sr l i -/ grind
lemma rmax {f g : ℕ → ℝ} (h : ∀ n, f n = if n = 0 then g 0 else max (f (n - 1)) (g n)) (e : i ≤ j) : g i ≤ f j := by
  refine le_trans ?_ (monotone_nat_of_le_succ (f := f) (fun n => by rw [h (n + 1)]; simp) e)
  --> ⊢ g i ≤ f i
  rw [h]; /-> ⊢ g i ≤ if i = 0 then g 0 else max (f (i - 1)) (g i) -/ split_ifs with k <;> simp [k]
lemma AF_le (h : In i r) {e : ℂ} (n : ‖e‖ = 1) (c : ℕ) (x) : x * AF (e * ei (c * (π / 2))) (r • e) ≤ amax i c x := by
  simp only [amax]; generalize fl _ _ = b
  --> b : ℕ
  --> ⊢ … ≤ if 1.197 + 5e-3 * ↑b ≤ rlo i ∧ rhi i ≤ 1.203 + 5e-3 * ↑b then if x < 0 then -x * AM b c 1 else x * AM b c 0 else max x 0 * 27
  by_cases k : 1.197 + 0.005 * b ≤ rlo i ∧ rhi i ≤ 1.203 + 0.005 * b
  swap
  --> k : ¬(1.197 + 5e-3 * ↑b ≤ rlo i ∧ rhi i ≤ 1.203 + 5e-3 * ↑b)
  · rw [if_neg k]; refine mul_le_mul (le_max_left _ _) ?_ (sum_nonneg fun _ _ => mul_nonneg (sq_nonneg _) (sub_nonneg.2 (Real.cos_le_one _))) (le_max_right _ _)
    --> ⊢ AF (e * ei (↑c * (π / 2))) (r • e) ≤ 27
    have this (v) : ∑ j ∈ range 3, dot (K3 j) v ^ 2 * (1 - -1) = 3 * Bn ^ 2 * ‖v‖ ^ 2 := by
      simp [sum_range_succ, dot, K3, kc, kk, nsq, s3]; /-> ⊢ (Bn * v.re) ^ 2 * (1 + 1) + (-(Bn * 2⁻¹ * v.re) + Bn * (√3 / 2) * v.im) ^ 2 * (1 + 1) + (Bn * (1 - 2⁻¹) * v.re + Bn * (√3 / 2) * v.im) ^ 2 * (1 + 1) = 3 * Bn ^ 2 * (v.re ^ 2 + v.im ^ 2) -/ linear_combination Bn ^ 2 * v.im ^ 2 * s3sq
    refine (sum_le_sum fun _ _ => mul_le_mul_of_nonneg_left (sub_le_sub_left (Real.neg_one_le_cos _) _) (sq_nonneg _)).trans ?_
    --> ⊢ ∑ i ∈ range 3, dot (K3 i) (e * ei (↑c * (π / 2))) ^ 2 * (1 - -1) ≤ 27
    grw [this, Bn_le]; /-> ⊢ 3 * 8.7 * ‖e * ei (↑c * (π / 2))‖ ^ 2 ≤ 27 -/ norm_num [n]
  --> k : 1.197 + 5e-3 * ↑b ≤ rlo i ∧ rhi i ≤ 1.203 + 5e-3 * ↑b
  suffices ∀ o, (-1) ^ o * AF (e * ei (c * (π / 2))) (r • e) ≤ AM b c o by
    --> this : ∀ (o : ℕ), (-1) ^ o * AF (e * ei (↑c * (π / 2))) (r • e) ≤ AM b c o
    rw [if_pos k]; /-> ⊢ x * AF (e * ei (↑c * (π / 2))) (r • e) ≤ if x < 0 then -x * AM b c 1 else x * AM b c 0 -/ split_ifs <;> nlinarith [this 0, this 1]
  intro o
  --> o : ℕ
  obtain ⟨a, a1, a2, a3⟩ := cover (fun i => 0.0016 * i - 3.2) 4000 (x := e.arg) (by push_cast; linarith [e.neg_pi_lt_arg, Real.pi_lt_d2]) (by push_cast; /-> ⊢ e.arg ≤ 16e-4 * 4001 - 3.2 -/ linarith [e.arg_le_pi, Real.pi_lt_d2])
  --> a : ℕ;  a1 : a < 4000 + 1;  a2 : 16e-4 * ↑a - 3.2 ≤ e.arg;  a3 : e.arg ≤ 16e-4 * ↑(a + 1) - 3.2
  have d : ‖e - ei (0.0016 * a - 3.1992)‖ ≤ 0.0008 := by
    have := convex_univ.norm_image_sub_le_of_norm_hasDerivWithin_le (C := 1) (x := (0.0016 * a - 3.1992 : ℝ)) (y := e.arg) (fun t _ => (hd_ei (hasDerivAt_id' t)).hasDerivWithinAt) (by simp) trivial trivial
    --> this : ‖ei e.arg - ei (16e-4 * ↑a - 3.1992)‖ ≤ 1 * ‖e.arg - (16e-4 * ↑a - 3.1992)‖
    rw [show ei e.arg = e by simpa [n, ei] using e.norm_mul_exp_arg_mul_I, one_mul] at this
    --> this : ‖e - ei (16e-4 * ↑a - 3.1992)‖ ≤ ‖e.arg - (16e-4 * ↑a - 3.1992)‖
    push_cast at a2 a3; /-> a3 : e.arg ≤ 16e-4 * (↑a + 1) - 3.2 -/ exact this.trans (abs_le.2 ⟨by linarith, by linarith⟩)
  have ad (j c) : AD a j c = dot (K3 j) (ei (0.0016 * a - 3.1992) * ei (c * (π / 2))) := by rw [← ei_add, dot, ei_re, ei_im]; /-> ⊢ AD a j c = (K3 j).re * Real.cos (16e-4 * ↑a - 3.1992 + ↑c * (π / 2)) + (K3 j).im * Real.sin (16e-4 * ↑a - 3.1992 + ↑c * (π / 2)) -/ rfl
  have rr : |r - (1.2 + 0.005 * b)| ≤ 0.003 := abs_le.2 ⟨by linarith [h.lo], by linarith [h.hi]⟩
  have p : (0 : ℝ) ≤ 1.2 + 0.005 * b := by positivity
  rw [AM]; generalize (1.2 + 0.005 * b : ℝ) = q at *
  --> q : ℝ;  rr : |r - q| ≤ 3e-3;  p : 0 ≤ q
  --> ⊢ (-1) ^ o * AF (e * ei (↑c * (π / 2))) (r • e) ≤ AW c o q 4000 + 3 * (0.11 + 216e-4 * q)
  grw [← rmax (f := AW c o q) (g := AV c o q) (fun n => by rw [AW]) (Nat.le_of_lt_succ a1), AV, AF, ← sub_le_iff_le_add', ← mul_sub, ← sum_sub_distrib]
  --> ⊢ (-1) ^ o * ∑ x ∈ range 3, (dot (K3 x) (e * ei (↑c * (π / 2))) ^ 2 * (1 - Real.cos (dot (K3 x) (r • e))) - AD a x c ^ 2 * (1 - Real.cos (q * AD a x 0))) ≤ 3 * (0.11 + 216e-4 * q)
  apply le_of_abs_le; rw [abs_mul, abs_neg_one_pow, one_mul]
  --> ⊢ |…| ≤ 3 * (0.11 + 216e-4 * q)
  refine (abs_sum_le (g := fun _ => 0.11 + 0.0216 * q) fun j hj => ?_).trans_eq (by simp; /-> ⊢ 3 * 0.11 + 3 * (216e-4 * q) = 3 * (0.11 + 216e-4 * q) -/ ring)
  --> j : ℕ;  hj : j < 3
  --> ⊢ |dot (K3 j) (e * ei (↑c * (π / 2))) ^ 2 * (1 - Real.cos (dot (K3 j) (r • e))) - AD a j c ^ 2 * (1 - Real.cos (q * AD a j 0))| ≤ 0.11 + 216e-4 * q
  simp only [ad, dot_smul, Nat.cast_zero, zero_mul, show ei 0 = 1 by simp [ei], mul_one]
  --> ⊢ |… * (1 - Real.cos (r * dot (K3 j) e)) - dot (K3 j) (ei (16e-4 * ↑a - 3.1992) * ei (↑c * (π / 2))) ^ 2 * (1 - Real.cos (q * dot (K3 j) (ei (16e-4 * ↑a - 3.1992))))| ≤ 0.11 + 216e-4 * q
  have n1 := ei_norm (0.0016 * a - 3.1992); have n2 := ei_norm (c * (π / 2))
  --> n1 : ‖ei (16e-4 * ↑a - 3.1992)‖ = 1;  n2 : ‖ei (↑c * (π / 2))‖ = 1
  generalize ei (_ - _) = f at *; generalize ei _ = u at *
  --> f : ℂ;  d : ‖e - f‖ ≤ 8e-4;  ad : ∀ (j c : ℕ), AD a j c = dot (K3 j) (f * ei (↑c * (π / 2)))
  --> n1 : ‖f‖ = 1;  u : ℂ;  n2 : ‖u‖ = 1
  --> ⊢ |dot (K3 j) (e * u) ^ 2 * (1 - Real.cos (r * dot (K3 j) e)) - dot (K3 j) (f * u) ^ 2 * (1 - Real.cos (q * dot (K3 j) f))| ≤ 0.11 + 216e-4 * q
  have k (v) : |dot (K3 j) v| ≤ 2.95 * ‖v‖ := by grw [dot_le, K3_le hj]
  have m (a b c d : ℝ) : |a * b - c * d| ≤ |a - c| * |b| + |c| * |b - d| := by grw [← abs_mul, ← abs_mul, ← abs_add_le]; apply le_of_eq; congr 1; /-> ⊢ a * b - c * d = (a - c) * b + c * (b - d) -/ ring
  grw [m, sq, sq, m, sub_sub_sub_cancel_left, Real.abs_cos_sub_cos_le, abs_sub_comm (q * _), m, abs_sub 1, Real.abs_cos_le_one, rr]
  --> ⊢ (|dot (K3 j) (e * u) - dot (K3 j) (f * u)| * |dot (K3 j) (e * u)| + |dot (K3 j) (f * u)| * |dot (K3 j) (e * u) - dot (K3 j) (f * u)|) * (|1| + 1) + |dot (K3 j) (f * u) * dot (K3 j) (f * u)| * (3e-3 * |dot (K3 j) e| + |q| * |dot (K3 j) e - dot (K3 j) f|) ≤ 0.11 + 216e-4 * q
  simp only [← dot_sub, ← sub_mul, abs_mul, abs_of_nonneg p]; repeat grw [k]
  --> ⊢ (2.95 * ‖(e - f) * u‖ * (2.95 * ‖e * u‖) + 2.95 * ‖f * u‖ * (2.95 * ‖(e - f) * u‖)) * (|1| + 1) + 2.95 * ‖f * u‖ * (2.95 * ‖f * u‖) * (3e-3 * (2.95 * ‖e‖) + q * (2.95 * ‖e - f‖)) ≤ 0.11 + 216e-4 * q
  simp only [norm_mul, n, n1, n2, abs_one]; grw [d]; /-> ⊢ (2.95 * (8e-4 * 1) * (2.95 * (1 * 1)) + 2.95 * (1 * 1) * (2.95 * (8e-4 * 1))) * (1 + 1) + 2.95 * (1 * 1) * (2.95 * (1 * 1)) * (3e-3 * (2.95 * 1) + q * (2.95 * 8e-4)) ≤ 0.11 + 216e-4 * q -/ linarith only [p]
lemma geom {e : ℂ} (n : ‖e‖ = 1) (p : 0 < r) (d : ℂ) : |‖r • e + d‖ - r| ≤ ‖d‖ ∧ |dot e d| ≤ ‖d‖ ∧ ‖d‖ ^ 2 = dot e d ^ 2 + dot (e * I) d ^ 2 ∧
    dot e d = ‖r • e + d‖ - r - (‖d‖ ^ 2 - (‖r • e + d‖ - r) ^ 2) / (2 * r) := by
  have m := nsq e; rw [n] at m
  --> m : 1 ^ 2 = e.re ^ 2 + e.im ^ 2
  refine ⟨by simpa [n, abs_of_pos p] using abs_norm_sub_norm_le (r • e + d) (r • e), by simpa [n] using dot_le e d, ?_, ?_⟩
  --> ⊢ ‖d‖ ^ 2 = dot e d ^ 2 + dot (e * I) d ^ 2
  · cs; /-> ⊢ d.re ^ 2 + d.im ^ 2 = (e.re * d.re + e.im * d.im) ^ 2 + ((0 - e.im) * d.re + e.re * d.im) ^ 2 -/ linear_combination (d.re ^ 2 + d.im ^ 2) * m
  --> ⊢ dot e d = ‖r • e + d‖ - r - (‖d‖ ^ 2 - (‖r • e + d‖ - r) ^ 2) / (2 * r)
  · have : ‖r • e + d‖ ^ 2 = r ^ 2 + 2 * r * dot e d + ‖d‖ ^ 2 := by cs; /-> ⊢ (r * e.re + d.re) ^ 2 + (r * e.im + d.im) ^ 2 = r ^ 2 + 2 * r * (e.re * d.re + e.im * d.im) + (d.re ^ 2 + d.im ^ 2) -/ linear_combination -r ^ 2 * m
    field_simp; /-> ⊢ dot e d * r * 2 = r * (‖r • e + d‖ - r) * 2 - (‖d‖ ^ 2 - (‖r • e + d‖ - r) ^ 2) -/ linarith only [this]
lemma polar {z : ℂ} (p : 0 < ‖z‖) : ‖z / ‖z‖‖ = 1 ∧ ‖z‖ • (z / ‖z‖) = z := by
  have := norm_pos_iff.1 p
  --> this : z ≠ 0
  exact ⟨by simpa, by rw [Complex.real_smul, mul_div_cancel₀]; /-> ⊢ ↑‖z‖ ≠ 0 -/ simpa⟩
lemma ga_diff (a x y) : ‖ga a y - ga a x‖ ≤ 0.095 ∧ ‖ga a y - ga a x‖ ≤ 0.14 * ‖y - x‖ := by
  simp only [ga, add_sub_add_left_eq_sub]
  --> ⊢ ‖GP 0 0 (y + a) - GP 0 0 (x + a)‖ ≤ 95e-3 ∧ ‖GP 0 0 (y + a) - GP 0 0 (x + a)‖ ≤ 0.14 * ‖y - x‖
  exact ⟨by grw [norm_sub_le, GP_ok.2.2, GP_ok.2.2]; norm_num, by simpa using lip cd_GP GP_ok.2.1 (x + a) (y + a)⟩
lemma FO2 (g x y) : (FO g).2 (x, y) = pair ‖y - x + (g y - g x)‖ := by simp only [FO]; congr 2; /-> ⊢ y + g y - (x + g x) = y - x + (g y - g x) -/ ring
lemma parab (R : FactsR) (e : i < sz 2 + 1) (h : In i r) (l : RG i ≤ 1000) (a : |t - r| ≤ 0.095) (b : |t - r| ≤ 0.14 * r) :
    pair t ≤ pair r + (excw i (WI i 1) - (VT i 2 - VT i 1 * rhi i - dev i (VT i 1) * VT i 4)) + VT i 1 * (t - r) + DM i * (t - r) ^ 2 := by
  obtain ⟨w1, w⟩ := R.2.2.1 i e
  --> w1 : WI i 0 + WI i 1 ≤ sz 2
  --> w : 1000 < RG i ∨ RG (WI i 0) ≤ max (0.86 * rlo i) (rlo i - 95e-3) ∧ rhi i + reach i ≤ RG (WI i 0 + WI i 1 + 1)
  obtain ⟨w2, w3⟩ := w.resolve_left l.not_gt
  --> w2 : RG (WI i 0) ≤ max (0.86 * rlo i) (rlo i - 95e-3)
  --> w3 : rhi i + reach i ≤ RG (WI i 0 + WI i 1 + 1)
  rw [abs_le] at a b
  --> a : -95e-3 ≤ t - r ∧ t - r ≤ 95e-3;  b : -(0.14 * r) ≤ t - r ∧ t - r ≤ 0.14 * r
  have := h.p; have := h.lo; have := h.hi
  --> this✝¹ : 0 < r;  this✝ : rlo i ≤ r;  this : r ≤ rhi i
  obtain ⟨j, j1, j2⟩ := cover (fun j => RG (WI i 0 + j)) (WI i 1) (x := t) (w2.trans (max_le (by linarith) (by linarith))) (le_trans (sub_le_iff_le_add'.1 (le_min (by linarith) (by linarith))) w3)
  --> j : ℕ;  j1 : j < WI i 1 + 1;  j2 : RG (WI i 0 + j) ≤ t ∧ t ≤ RG (WI i 0 + (j + 1))
  have k : In (WI i 0 + j) t := mkIn R (by omega) (by linarith) j2 (by simp; /-> ⊢ 0 ≤ 1e-9 * t -/ linarith)
  grw [← rmax (f := excw i) (g := fun j => exc i (WI i 0 + j)) (fun n => by rw [excw]; rfl) (Nat.le_of_lt_succ j1)]
  --> ⊢ pair t ≤ pair r + (exc i (WI i 0 + j) - …) + VT i 1 * (t - r) + DM i * (t - r) ^ 2
  simp only [exc]; generalize WI i 0 + j = m at k ⊢
  --> m : ℕ;  k : In m t
  --> ⊢ pair t ≤ pair r + (VT m 3 - VT i 1 * rhi m + dev m (VT i 1) * VT m 4 - DM i * (if DM i < 0 then min (rlo m - rhi i) (rlo i - rhi m) else max (max (rlo m - rhi i) (rlo i - rhi m)) 0) ^ 2 - …) + VT i 1 * (t - r) + DM i * (t - r) ^ 2
  have := k.lo; have := k.hi
  --> this✝ : rlo m ≤ t;  this : t ≤ rhi m
  have : DM i * (if DM i < 0 then min (rlo m - rhi i) (rlo i - rhi m) else max (max (rlo m - rhi i) (rlo i - rhi m)) 0) ^ 2 ≤ DM i * (t - r) ^ 2 := by
    have := le_abs_self (t - r); have := neg_abs_le (t - r)
    --> this✝ : t - r ≤ |t - r|;  this : -|t - r| ≤ t - r
    split_ifs with z
    --> z : DM i < 0  ⊢ DM i * min (rlo m - rhi i) (rlo i - rhi m) ^ 2 ≤ DM i * (t - r) ^ 2
    · exact mul_le_mul_of_nonpos_left (by rw [← neg_sq (min _ _)]; apply sq_le_sq'; grw [min_le_left]; linarith; grw [min_le_right]; linarith) z.le
    --> z : ¬DM i < 0  ⊢ DM i * max (max (rlo m - rhi i) (rlo i - rhi m)) 0 ^ 2 ≤ DM i * (t - r) ^ 2
    · rw [← sq_abs (t - r)]; gcongr; linarith; /-> ⊢ max (max (rlo m - rhi i) (rlo i - rhi m)) 0 ≤ |t - r| -/ exact max_le (max_le (by linarith) (by linarith)) (abs_nonneg _)
  linarith only [this, h.v (VT i 1), k.v (VT i 1)]
lemma MO_le (R : FactsR) (hi : i < sz 2 + 1) {x y : ℂ} (h : In i ‖y - x‖) (l : RG i ≤ 1000) : MO.2 (x, y) ≤ pair ‖y - x‖ + DL i := by
  obtain ⟨n, z⟩ := polar h.p
  --> n : ‖(y - x) / ↑‖y - x‖‖ = 1;  z : ‖y - x‖ • ((y - x) / ↑‖y - x‖) = y - x
  have d := fun a => ga_diff a x y
  --> d : ∀ (a : ℂ), ‖ga a y - ga a x‖ ≤ 95e-3 ∧ ‖ga a y - ga a x‖ ≤ 0.14 * ‖y - x‖
  have mo := fun v => moments v x y
  --> mo : ∀ (v : ℂ), (mean 31 fun a => dot v (ga a y - ga a x)) = 0 ∧ (mean 31 fun a => dot v (ga a y - ga a x) ^ 2) = (16e-3 / 3) ^ 2 * AF v (y - x)
  simp only [MO_eq.2, FO2]
  --> ⊢ (mean 31 fun a => pair ‖y - x + (ga a y - ga a x)‖) ≤ pair ‖y - x‖ + DL i
  generalize y - x = w at *; generalize w / ‖w‖ = e at *; generalize ‖w‖ = r at *; subst z
  --> e : ℂ;  n : ‖e‖ = 1;  r : ℝ;  h : In i r
  --> d : ∀ (a : ℂ), ‖ga a y - ga a x‖ ≤ 95e-3 ∧ ‖ga a y - ga a x‖ ≤ 0.14 * r
  --> mo : ∀ (v : ℂ), … ∧ … = (16e-3 / 3) ^ 2 * AF v (r • e)
  --> ⊢ (mean 31 fun a => pair ‖r • e + (ga a y - ga a x)‖) ≤ pair r + DL i
  have p := h.p; have lo := h.lo; have up := h.hi
  --> p : 0 < r;  lo : rlo i ≤ r;  up : r ≤ rhi i
  have g (a) := geom n p (ga a y - ga a x)
  --> g : ∀ (a : ℂ), |‖r • e + (ga a y - ga a x)‖ - r| ≤ ‖ga a y - ga a x‖ ∧ |dot e (ga a y - ga a x)| ≤ ‖ga a y - ga a x‖ ∧ ‖ga a y - ga a x‖ ^ 2 = dot e (ga a y - ga a x) ^ 2 + dot (e * I) (ga a y - ga a x) ^ 2 ∧ dot e (ga a y - ga a x) = ‖r • e + (ga a y - ga a x)‖ - r - (‖ga a y - ga a x‖ ^ 2 - (‖r • e + (ga a y - ga a x)‖ - r) ^ 2) / (2 * r)
  grw [mean_le fun a => parab R hi h l ((g a).1.trans (d a).1) ((g a).1.trans (d a).2)]
  --> ⊢ (mean 31 fun a => pair r + (excw i (WI i 1) - (VT i 2 - VT i 1 * rhi i - dev i (VT i 1) * VT i 4)) + VT i 1 * (‖r • e + (ga a y - ga a x)‖ - r) + DM i * (‖r • e + (ga a y - ga a x)‖ - r) ^ 2) ≤ pair r + DL i
  have sn := (R.2.1 i hi).2.2.1
  --> sn : 0.45 < rlo i ∨ VT i 1 ≤ 0
  simp only [DL]; generalize excw _ _ - _ = c; generalize DM i = M; generalize VT i 1 = s at sn ⊢
  --> c M s : ℝ;  sn : 0.45 < rlo i ∨ s ≤ 0  ⊢ (long)
  split_ifs with k
  --> k : rlo i < 0.25
  --> ⊢ (mean 31 fun a => pair r + c + s * (‖r • e + (ga a y - ga a x)‖ - r) + M * …) ≤ pair r + (c + |M| * reach i ^ 2)
  · trans mean 31 fun a => pair r + (c + |M| * reach i ^ 2) + s * dot e (ga a y - ga a x)
    swap; simp only [mean_add, mean_mul, mean_c, mo]; /-> ⊢ pair r + (c + |M| * reach i ^ 2) + s * 0 ≤ pair r + (c + |M| * reach i ^ 2) -/ linarith only
    --> ⊢ … ≤ mean 31 fun a => pair r + (c + |M| * reach i ^ 2) + s * dot e (ga a y - ga a x)
    refine mean_le fun a => ?_
    --> a : ℂ
    --> ⊢ pair r + c + s * (‖r • e + (ga a y - ga a x)‖ - r) + M * (‖r • e + (ga a y - ga a x)‖ - r) ^ 2 ≤ pair r + (c + |M| * reach i ^ 2) + s * dot e (ga a y - ga a x)
    have b := mul_le_mul_of_nonpos_left ((g a).2.2.2.trans_le (sub_le_self _ (by grw [← (g a).1]; simp))) (sn.resolve_left (by linarith only [k]))
    --> b : s * (‖r • e + (ga a y - ga a x)‖ - r) ≤ s * dot e (ga a y - ga a x)
    have := (g a).1.trans (c := reach i) (le_min ((d a).2.trans (by gcongr)) (d a).1)
    --> this : |‖r • e + (ga a y - ga a x)‖ - r| ≤ reach i
    have a := le_of_abs_le (am (le_refl |M|) (am this this))
    --> b : s * (‖r • e + (ga a✝ y - ga a✝ x)‖ - r) ≤ s * dot e (ga a✝ y - ga a✝ x)
    --> this : |‖r • e + (ga a✝ y - ga a✝ x)‖ - r| ≤ reach i
    --> a : M * ((‖r • e + (ga a✝ y - ga a✝ x)‖ - r) * (‖r • e + (ga a✝ y - ga a✝ x)‖ - r)) ≤ |M| * (reach i * reach i)
    --> ⊢ pair r + c + s * (‖r • e + (ga a✝ y - ga a✝ x)‖ - r) + M * (‖r • e + (ga a✝ y - ga a✝ x)‖ - r) ^ 2 ≤ pair r + (c + |M| * reach i ^ 2) + s * dot e (ga a✝ y - ga a✝ x)
    linarith only [a, b]
  --> k : ¬rlo i < 0.25  ⊢ (long)
  have l0 : 0 < rlo i := by linarith
  have cc : s / (2 * r) ∈ Set.uIcc (s / (2 * rlo i)) (s / (2 * rhi i)) := by
    rw [Set.mem_uIcc]; rcases le_total 0 s with z | z
    --> z : 0 ≤ s
    --> ⊢ s / (2 * rlo i) ≤ s / (2 * r) ∧ s / (2 * r) ≤ s / (2 * rhi i) ∨ s / (2 * rhi i) ≤ s / (2 * r) ∧ s / (2 * r) ≤ s / (2 * rlo i)
    · right; /-> ⊢ s / (2 * rhi i) ≤ s / (2 * r) ∧ s / (2 * r) ≤ s / (2 * rlo i) -/ constructor <;> gcongr
    --> z : s ≤ 0
    --> ⊢ s / (2 * rlo i) ≤ s / (2 * r) ∧ s / (2 * r) ≤ s / (2 * rhi i) ∨ s / (2 * rhi i) ≤ s / (2 * r) ∧ s / (2 * r) ≤ s / (2 * rlo i)
    · left; /-> ⊢ s / (2 * rlo i) ≤ s / (2 * r) ∧ s / (2 * r) ≤ s / (2 * rhi i) -/ constructor <;> refine mul_le_mul_of_nonpos_left ?_ z <;> gcongr
  obtain ⟨c1, c2⟩ := cc
  --> c1 : min (s / (2 * rlo i)) (s / (2 * rhi i)) ≤ s / (2 * r)
  --> c2 : s / (2 * r) ≤ max (s / (2 * rlo i)) (s / (2 * rhi i))  ⊢ (long)
  generalize min (s / _) _ = A at *; generalize max (s / _) _ = B at *
  --> A : ℝ;  c1 : A ≤ s / (2 * r);  B : ℝ;  c2 : s / (2 * r) ≤ B
  --> ⊢ (mean 31 fun a => pair r + c + s * (‖r • e + (ga a y - ga a x)‖ - r) + M * …) ≤ pair r + (c + (16e-3 / 3) ^ 2 * (amax i 0 (M + max (M - A) (B - M) * (0.6 * (95e-3 / rlo i))) + amax i 1 (B + max (M - A) (B - M) * (0.6 * (95e-3 / rlo i)))))
  have hw : |M - s / (2 * r)| ≤ max (M - A) (B - M) := abs_sub_le_max_sub c1 c2 M |>.trans_eq' (abs_sub_comm _ _) |>.trans_eq (max_comm _ _)
  generalize max (M - A) _ = W at *
  --> W : ℝ;  hw : |M - s / (2 * r)| ≤ W
  --> ⊢ … ≤ pair r + (c + (16e-3 / 3) ^ 2 * (amax i 0 (M + W * (0.6 * (95e-3 / rlo i))) + amax i 1 (B + W * (0.6 * (95e-3 / rlo i)))))
  grw [← AF_le h n, ← AF_le h n]
  --> ⊢ … ≤ pair r + (c + (16e-3 / 3) ^ 2 * ((M + W * (0.6 * (95e-3 / rlo i))) * AF (e * ei (↑0 * (π / 2))) (r • e) + (B + W * (0.6 * (95e-3 / rlo i))) * AF (e * ei (↑1 * (π / 2))) (r • e)))
  simp only [Nat.cast_zero, Nat.cast_one, one_mul, zero_mul, ei_I, show ei 0 = 1 by simp [ei], mul_one]
  --> ⊢ … ≤ pair r + (c + (16e-3 / 3) ^ 2 * ((M + W * (0.6 * (95e-3 / rlo i))) * AF e (r • e) + (B + W * (0.6 * (95e-3 / rlo i))) * AF (e * I) (r • e)))
  trans mean 31 fun a => pair r + c + s * dot e (ga a y - ga a x) + (M + W * (0.6 * (0.095 / rlo i))) * dot e (ga a y - ga a x) ^ 2 + (B + W * (0.6 * (0.095 / rlo i))) * dot (e * I) (ga a y - ga a x) ^ 2
  swap; simp only [mean_add, mean_mul, mean_c, mo]; /-> ⊢ pair r + c + s * 0 + (M + W * (0.6 * (95e-3 / rlo i))) * ((16e-3 / 3) ^ 2 * AF e (r • e)) + (B + W * (0.6 * (95e-3 / rlo i))) * ((16e-3 / 3) ^ 2 * AF (e * I) (r • e)) ≤ … -/ linarith only
  --> ⊢ … ≤ mean 31 fun a => pair r + c + s * dot e (ga a y - ga a x) + (M + W * (0.6 * (95e-3 / rlo i))) * dot e (ga a y - ga a x) ^ 2 + (B + W * (0.6 * (95e-3 / rlo i))) * dot (e * I) (ga a y - ga a x) ^ 2
  refine mean_le fun a => ?_
  --> a : ℂ
  --> ⊢ pair r + c + s * (‖r • e + (ga a y - ga a x)‖ - r) + M * (‖r • e + (ga a y - ga a x)‖ - r) ^ 2 ≤ pair r + c + s * dot e (ga a y - ga a x) + (M + W * (0.6 * (95e-3 / rlo i))) * dot e (ga a y - ga a x) ^ 2 + (B + W * (0.6 * (95e-3 / rlo i))) * dot (e * I) (ga a y - ga a x) ^ 2
  obtain ⟨g1, g2, g3, g4⟩ := g a; replace d := (d a).1; clear g mo
  --> g1 : |‖r • e + (ga a y - ga a x)‖ - r| ≤ ‖ga a y - ga a x‖
  --> g2 : |dot e (ga a y - ga a x)| ≤ ‖ga a y - ga a x‖
  --> g3 : ‖ga a y - ga a x‖ ^ 2 = dot e (ga a y - ga a x) ^ 2 + dot (e * I) (ga a y - ga a x) ^ 2
  --> g4 : dot e (ga a y - ga a x) = ‖r • e + (ga a y - ga a x)‖ - r - (‖ga a y - ga a x‖ ^ 2 - (‖r • e + (ga a y - ga a x)‖ - r) ^ 2) / (2 * r)
  --> d : ‖ga a y - ga a x‖ ≤ 95e-3
  generalize ga a y - ga a x = v at *; generalize ‖r • e + v‖ - r = ρ, dot e v = l, dot (e * I) v = m, ‖v‖ = δ at *
  --> v : ℂ;  ρ l m δ : ℝ;  g1 : |ρ| ≤ δ;  g2 : |l| ≤ δ;  g3 : δ ^ 2 = l ^ 2 + m ^ 2
  --> g4 : l = ρ - (δ ^ 2 - ρ ^ 2) / (2 * r);  d : δ ≤ 95e-3
  --> ⊢ pair r + c + s * ρ + M * ρ ^ 2 ≤ pair r + c + s * l + (M + W * (0.6 * (95e-3 / rlo i))) * l ^ 2 + (B + W * (0.6 * (95e-3 / rlo i))) * m ^ 2
  have d0 := (abs_nonneg _).trans g1
  --> d0 : 0 ≤ δ
  have : |ρ ^ 2 - l ^ 2| ≤ 0.6 * (0.095 / rlo i) * δ ^ 2 := by
    have q : 0 ≤ δ ^ 2 - |ρ| ^ 2 := by grw [g1]; /-> ⊢ 0 ≤ δ ^ 2 - δ ^ 2 -/ simp
    grw [lo, ← d, show ρ ^ 2 - l ^ 2 = (δ ^ 2 - |ρ| ^ 2) / (2 * r) * (ρ + l) by rw [sq_abs, g4]; ring, abs_mul, abs_of_nonneg (by positivity), abs_add_le, g2]
    --> ⊢ (δ ^ 2 - |ρ| ^ 2) / (2 * r) * (|ρ| + δ) ≤ 0.6 * (δ / r) * δ ^ 2
    field_simp; /-> ⊢ (δ ^ 2 - |ρ| ^ 2) * (|ρ| + δ) ≤ δ ^ 3 * 2 * 0.6 -/ linarith only [show 0 ≤ (|ρ| - δ / 3) ^ 2 * (|ρ| + 5 / 3 * δ) by positivity, pow_nonneg d0 3]
  have := le_of_abs_le (am hw this)
  --> this : (M - s / (2 * r)) * (ρ ^ 2 - l ^ 2) ≤ W * (0.6 * (95e-3 / rlo i) * δ ^ 2)
  rw [g3] at this g4; /-> g4 : l = ρ - (l ^ 2 + m ^ 2 - ρ ^ 2) / (2 * r);  this : (M - s / (2 * r)) * (ρ ^ 2 - l ^ 2) ≤ W * (0.6 * (95e-3 / rlo i) * (l ^ 2 + m ^ 2)) -/ linear_combination this - s * g4 + m ^ 2 * c2
lemma pair_mvt (p : 0 < r) (q : 0 < t) : ∃ ξ, |ξ - r| ≤ |t - r| ∧ pair t = pair r + v1 ξ * (t - r) := by
  have m {a b} (p : 0 < a) (h : a < b) := exists_hasDerivAt_eq_slope pair v1 h (cont_pair0.mono fun _ e => p.le.trans e.1) fun _ e => hd_pair (p.trans e.1)
  --> m : ∀ {a b : ℝ}, 0 < a → a < b → ∃ c ∈ Set.Ioo a b, v1 c = (pair b - pair a) / (b - a)
  obtain h | rfl | h := lt_trichotomy r t
  swap; /-> q : 0 < r  ⊢ ∃ ξ, |ξ - r| ≤ |r - r| ∧ pair r = pair r + v1 ξ * (r - r) -/ exact ⟨r, by simp⟩
  --> h : r < t
  all_goals obtain ⟨c, ⟨a, b⟩, d⟩ := m ‹_› h; clear m; exact ⟨c, by grind, by grind⟩
lemma vir (H : FactsO) (R : FactsR) (s2 : s < 2) {x y : ℂ} (p : 0 < ‖y - x‖) : let l := dot ((y - x) / ‖y - x‖) (gS s 0 0 0 y - gS s 0 0 0 x)
    |l| ≤ 2 * Numerics.GL s 0 ∧ -l ≤ min (par s 0 / 2) (Numerics.GL s 1) * ‖y - x‖ ∧
    ∃ ξ ρ, |ξ - ‖y - x‖| ≤ 1e-9 * ‖y - x‖ ∧ |ξ - ‖y - x‖| ≤ 1 ∧ |ρ| ≤ 2 ∧ |ρ - l| ≤ 0.000000001 * ‖y - x‖ ∧ (FO (gV s)).2 (x, y) = pair ‖y - x‖ + 1e-14 * (v1 ξ * ρ) := by
  obtain ⟨n, z⟩ := polar p
  --> n : ‖(y - x) / ↑‖y - x‖‖ = 1;  z : ‖y - x‖ • ((y - x) / ↑‖y - x‖) = y - x
  obtain ⟨-, -, -, k, a, b, -⟩ := R.2.2.2.1 s s2
  --> k : 12.032 ≤ par 1 4;  a : «GL» s 0 ≤ 1;  b : «GL» s 1 ≤ 100
  have d1 : ‖gS s 0 0 0 y - gS s 0 0 0 x‖ ≤ 2 * Numerics.GL s 0 := by grw [norm_sub_le, (gS_ok s).1, (gS_ok s).1]; /-> ⊢ «GL» s 0 + «GL» s 0 ≤ 2 * «GL» s 0 -/ linarith
  have d2 := lip (g := gS s 0 0 0) cd_TP (gS_ok s).2.1 x y
  --> d2 : ‖gS s 0 0 0 y - gS s 0 0 0 x‖ ≤ «GL» s 1 * ‖y - x‖
  simp only [FO2, gV, ← smul_sub]
  --> ⊢ |…| ≤ 2 * «GL» s 0 ∧ -dot ((y - x) / ↑‖y - x‖) (gS s 0 0 0 y - gS s 0 0 0 x) ≤ … ∧ ∃ ξ ρ, |ξ - ‖y - x‖| ≤ 1e-9 * ‖y - x‖ ∧ |ξ - ‖y - x‖| ≤ 1 ∧ |ρ| ≤ 2 ∧ |ρ - dot ((y - x) / ↑‖y - x‖) (gS s 0 0 0 y - gS s 0 0 0 x)| ≤ 1e-9 * ‖y - x‖ ∧ pair ‖y - x + 1e-14 • (gS s 0 0 0 y - gS s 0 0 0 x)‖ = pair ‖y - x‖ + 1e-14 * (v1 ξ * ρ)
  generalize (y - x) / ‖y - x‖ = e at *; generalize ‖y - x‖ = r at *
  --> e : ℂ;  n : ‖e‖ = 1;  r : ℝ;  p : 0 < r;  d2 : ‖gS s 0 0 0 y - gS s 0 0 0 x‖ ≤ «GL» s 1 * r
  --> z : r • e = y - x
  --> ⊢ |dot e (gS s 0 0 0 y - gS s 0 0 0 x)| ≤ 2 * «GL» s 0 ∧ -dot e (gS s 0 0 0 y - gS s 0 0 0 x) ≤ min (par s 0 / 2) («GL» s 1) * r ∧ ∃ ξ ρ, |ξ - r| ≤ 1e-9 * r ∧ |ξ - r| ≤ 1 ∧ |ρ| ≤ 2 ∧ |ρ - dot e (gS s 0 0 0 y - gS s 0 0 0 x)| ≤ 1e-9 * r ∧ … = pair r + 1e-14 * (v1 ξ * ρ)
  have d3 : -(par s 0 / 2) * r ≤ dot e (gS s 0 0 0 y - gS s 0 0 0 x) := by
    have d (t : ℝ) := (da (f := gS s 0 0 0) cd_TP _).hasFDerivAt.comp_hasDerivAt t (hd_line x e t)
    --> d : ∀ (t : ℝ), HasDerivAt (gS s 0 0 0 ∘ fun t => x + ↑t * e) ((fderiv ℝ (gS s 0 0 0) (x + ↑t * e)) e) t
    have d (t : ℝ) : HasDerivAt (fun t : ℝ => dot e (gS s 0 0 0 (x + t * e))) (dot e (dr (gS s 0 0 0) e (x + t * e))) t := ((hre (d t)).const_mul _).add ((him (d t)).const_mul _)
    simpa [dot_sub, show (r : ℂ) * e = y - x from z] using mul_sub_le_image_sub_of_le_deriv (C := -(par s 0 / 2)) (fun t => (d t).differentiableAt) (fun t => by
      --> t : ℝ  ⊢ -(par s 0 / 2) ≤ deriv (fun t => dot e (gS s 0 0 0 (x + ↑t * e))) t
      have := le_trans (a := 0) (by positivity) (one_form H s2 (x + t * e) e 0)
      --> this : 0 ≤ cst s 0 * ‖e‖ ^ 2 + 12.032 * VK (gS s 0 0 0) (x + ↑t * e) e 0 + 2 * 0 * dot e (gS s 1 0 0 (x + ↑t * e)) + (cst s 1 * pat (x + ↑t * e) + 2887.5 * dot (GP 0 0 (x + ↑t * e)) (gS s 0 0 0 (x + ↑t * e)) + dv (gS s 1 0 0) (x + ↑t * e) - QD s (x + ↑t * e) / 2 - cst s 2) * 0 ^ 2
      simp [VK, cst, n] at this
      --> this : 0 ≤ 12.032 * (par s 0 + theta s) - theta s * par 1 4 - 1e-5 + 12.032 * (2 * dot e (dr (gS s 0 0 0) e (x + ↑t * e)))
      rw [(d t).deriv]; nlinarith only [this, k, show 0 ≤ theta s by unfold theta; positivity]) p.le
  generalize gS s 0 0 0 y - gS s 0 0 0 x = v at *
  --> v : ℂ;  d1 : ‖v‖ ≤ 2 * «GL» s 0;  d2 : ‖v‖ ≤ «GL» s 1 * r;  d3 : -(par s 0 / 2) * r ≤ dot e v
  --> ⊢ |dot e v| ≤ 2 * «GL» s 0 ∧ -dot e v ≤ min (par s 0 / 2) («GL» s 1) * r ∧ ∃ ξ ρ, |ξ - r| ≤ 1e-9 * r ∧ |ξ - r| ≤ 1 ∧ |ρ| ≤ 2 ∧ |ρ - dot e v| ≤ 1e-9 * r ∧ pair ‖y - x + 1e-14 • v‖ = pair r + 1e-14 * (v1 ξ * ρ)
  have g := (geom n p v).2.1
  --> g : |dot e v| ≤ ‖v‖
  refine ⟨g.trans d1, by rw [min_def]; split_ifs <;> linarith [abs_le.1 g], ?_⟩
  --> ⊢ ∃ ξ ρ, |ξ - r| ≤ 1e-9 * r ∧ |ξ - r| ≤ 1 ∧ |ρ| ≤ 2 ∧ |ρ - dot e v| ≤ 1e-9 * r ∧ pair ‖y - x + 1e-14 • v‖ = pair r + 1e-14 * (v1 ξ * ρ)
  obtain ⟨g1, -, -, g4⟩ := geom n p ((1e-14 : ℝ) • v)
  --> g1 : |‖r • e + 1e-14 • v‖ - r| ≤ ‖1e-14 • v‖
  --> g4 : dot e (1e-14 • v) = ‖r • e + 1e-14 • v‖ - r - (‖1e-14 • v‖ ^ 2 - (‖r • e + 1e-14 • v‖ - r) ^ 2) / (2 * r)
  rw [← z]; generalize ‖r • e + _‖ = t at *
  --> t : ℝ;  g1 : |t - r| ≤ ‖1e-14 • v‖
  --> g4 : dot e (1e-14 • v) = t - r - (‖1e-14 • v‖ ^ 2 - (t - r) ^ 2) / (2 * r)
  --> ⊢ ∃ ξ ρ, |ξ - r| ≤ 1e-9 * r ∧ |ξ - r| ≤ 1 ∧ |ρ| ≤ 2 ∧ |ρ - dot e v| ≤ 1e-9 * r ∧ pair t = pair r + 1e-14 * (v1 ξ * ρ)
  rw [norm_smul, Real.norm_of_nonneg (by norm_num)] at g1 g4; rw [dot_smul] at g4; grw [b] at d2
  --> d2 : ‖v‖ ≤ 100 * r;  g1 : |t - r| ≤ 1e-14 * ‖v‖
  --> g4 : 1e-14 * dot e v = t - r - ((1e-14 * ‖v‖) ^ 2 - (t - r) ^ 2) / (2 * r)
  obtain ⟨ξ, h1, h2⟩ := pair_mvt (t := t) p (by linarith [abs_le.1 g1])
  --> ξ : ℝ;  h1 : |ξ - r| ≤ |t - r|;  h2 : pair t = pair r + v1 ξ * (t - r)
  refine ⟨ξ, 1e14 * (t - r), by linarith, by linarith, by rw [abs_le] at g1 ⊢; constructor <;> linarith, ?_, by rw [h2]; /-> ⊢ pair r + v1 ξ * (t - r) = pair r + 1e-14 * (v1 ξ * (1e14 * (t - r))) -/ ring⟩
  --> ⊢ |1e14 * (t - r) - dot e v| ≤ 1e-9 * r
  have q1 : 0 ≤ ((1e-14 * ‖v‖) ^ 2 - (t - r) ^ 2) / (2 * r) := by grw [← g1]; /-> ⊢ 0 ≤ (|t - r| ^ 2 - (t - r) ^ 2) / (2 * r) -/ simp
  have q2 : ((1e-14 * ‖v‖) ^ 2 - (t - r) ^ 2) / (2 * r) ≤ 1e-24 * r := by grw [d2, ← sq_nonneg (t - r), sub_zero]; field_simp; /-> ⊢ 1e-14 ^ 2 * 100 ^ 2 ≤ 2 * 1e-24 -/ norm_num
  rw [abs_le]; /-> ⊢ -(1e-9 * r) ≤ 1e14 * (t - r) - dot e v ∧ 1e14 * (t - r) - dot e v ≤ 1e-9 * r -/ constructor <;> linarith only [q1, q2, g4]
lemma gs_le {s} (p : 0 < s) (a : 0 ≤ r) (b : r ≤ t) : gau s t ≤ gau s r := by unfold gau; /-> ⊢ rexp (-t ^ 2 / s) ≤ rexp (-r ^ 2 / s) -/ gcongr
lemma In.qq (h : In i r) (s) : qq s r r ≤ qq s (rlo i) (rhi i) := by
  obtain ⟨⟨_, _⟩, _, _, _⟩ := h
  --> p✝ : 0 < r;  lo✝ : rlo i ≤ r;  hi✝ : r ≤ rhi i;  left✝ : 0 ≤ rlo i;  right✝ : 0 < rlo i ∨ rhi i < 5e-2
  unfold Numerics.qq gau omg; /-> ⊢ 15e-4 * rexp (-r ^ 2 / 1) - 1 / (10000 + r ^ 2) ^ 2 + ∑ n ∈ range 16, |CO s 0 n| * (rexp (-r ^ 2 / 2 ^ n) / 2 ^ n - rexp (-r ^ 2 / 2 ^ (n + 1)) / 2 ^ (n + 1)) ≤ 15e-4 * rexp (-rlo i ^ 2 / 1) - 1 / (10000 + rhi i ^ 2) ^ 2 + ∑ n ∈ range 16, |CO s 0 n| * (rexp (-rlo i ^ 2 / 2 ^ n) / 2 ^ n - rexp (-rhi i ^ 2 / 2 ^ (n + 1)) / 2 ^ (n + 1)) -/ gcongr
lemma gsum_le (s k) (a : 0 ≤ r) (b : r ≤ t) : gsum s k t ≤ gsum s k r := by unfold gsum gau; /-> ⊢ ∑ n ∈ range 7, |CO s k n| * rexp (-t ^ 2 / 2 ^ (n + 1)) ≤ ∑ n ∈ range 7, |CO s k n| * rexp (-r ^ 2 / 2 ^ (n + 1)) -/ gcongr
lemma gsum_nn (s k r) : 0 ≤ gsum s k r := by unfold gsum gau; /-> ⊢ 0 ≤ ∑ n ∈ range 7, |CO s k n| * rexp (-r ^ 2 / 2 ^ (n + 1)) -/ positivity
lemma gs_far {a b : ℝ} (h : 1000 ≤ r) (p : 1 ≤ a) (q : 2 * a ≤ b) (l : b ≤ 2 ^ 16) : gau a r / a - gau b r / b ≤ 0 := by
  have : 0 < b := by linarith
  have e : gau b r = gau a r * Real.exp (r ^ 2 / a - r ^ 2 / b) := by simp only [gau, ← Real.exp_add]; congr 1; /-> ⊢ -r ^ 2 / b = -r ^ 2 / a + (r ^ 2 / a - r ^ 2 / b) -/ ring
  have g : 0 < gau a r := gs_pos a r
  have f : r ^ 2 / (2 * a) ≤ r ^ 2 / a - r ^ 2 / b := by grw [← q]; apply le_of_eq; /-> ⊢ r ^ 2 / (2 * a) = r ^ 2 / a - r ^ 2 / (2 * a) -/ ring
  grw [sub_nonpos, e, ← Real.add_one_le_exp, ← f, l]; field_simp; /-> ⊢ 2 ^ 17 ≤ r ^ 2 + a * 2 -/ nlinarith
def q2 (s : ℕ) (r : ℝ) : ℝ := ∑ n ∈ range 7, |CO s 2 n| * 2 ^ (n + 1) * (gau 1 r / 1 - gau (2 ^ (n + 1)) r / 2 ^ (n + 1))
lemma q2_eq (s r) : q2 s r = gz s * gau 1 r - gsum s 2 r := by
  rw [q2, gz, gsum, sum_mul, ← sum_sub_distrib]; congr! 1; /-> a✝ : x✝ ∈ range 7  ⊢ |CO s 2 x✝| * 2 ^ (x✝ + 1) * (gau 1 r / 1 - gau (2 ^ (x✝ + 1)) r / 2 ^ (x✝ + 1)) = |CO s 2 x✝| * 2 ^ (x✝ + 1) * gau 1 r - |CO s 2 x✝| * gau (2 ^ (x✝ + 1)) r -/ field_simp
lemma qq_far (s) (h : 1000 ≤ r) : qq s r r ≤ -0.9 * om r ∧ q2 s r ≤ 0 := by
  have t {n m} (e : n ∈ range m) (k : m ≤ 16) : (2 : ℝ) ^ (n + 1) ≤ 2 ^ 16 := pow_le_pow_right₀ one_le_two ((mem_range.1 e).trans_le k)
  refine ⟨add_le_of_le_of_nonpos ?_ (sum_nonpos fun n e => mul_nonpos_of_nonneg_of_nonpos (abs_nonneg _) (gs_far h (one_le_pow₀ one_le_two) (pow_succ' _ _).ge (t e le_rfl))),
    sum_nonpos fun n e => mul_nonpos_of_nonneg_of_nonpos (by positivity) (gs_far h le_rfl (by rw [pow_succ']; gcongr; exact one_le_pow₀ one_le_two) (t e (by omega)))⟩
  --> ⊢ 15e-4 * gau 1 r - omg r ≤ -0.9 * om r
  have := om_far h
  --> this : 0.98 / r ^ 4 ≤ om r
  change _ - om r ≤ _; grw [gau, exp_le 2 (y := r ^ 2) (by positivity) (by simp)]
  --> ⊢ 15e-4 * (↑(Nat.factorial 2) / (r ^ 2) ^ 2) - om r ≤ -0.9 * om r
  norm_num [← pow_mul, div_eq_mul_inv _ (r ^ 4)] at this ⊢; /-> this : 49 / 50 * (r ^ 4)⁻¹ ≤ om r  ⊢ 9 / 10 * om r + 3 / 2000 * (2 * (r ^ 4)⁻¹) ≤ om r -/ linarith [om_pos r]
lemma pd_qq (s) : PD fun r => qq s r r :=
  pd_om.add (.sum _ fun n _ => (pd_diff (by positivity) (pow_le_pow_right₀ one_le_two n.le_succ)).mul (abs_nonneg _))
lemma locate (R : FactsR) (p : 0 < r) (h : r ≤ 1000) : ∃ i < sz 2 + 1, In i r ∧ RG i ≤ r ∧ r ≤ RG (i + 1) :=
  (cover RG _ (R.1.1.trans p.le) (h.trans R.1.2)).imp fun i e => ⟨e.1, mkIn R e.1 p e.2 (by simp; positivity), e.2⟩
def Wt (s : ℕ) (x y : ℂ) : ℝ := (OO s).2 (x, y) - qq s ‖y - x‖ ‖y - x‖ - 2 * dchi ‖y - x‖ ‖y - x‖ * (gpk s 1 + gsum s 1 ‖y - x‖) - (2 * gpk s 2 + gz s) * (1 - chi ‖y - x‖)
lemma pk_gsum (s k) : Pk (gsum s k) (gpk s k) := pk_sum 7 (fun _ _ => abs_nonneg _) fun _ => by positivity
lemma fu_ok (G : FactsG) (s2 : s < 2) (k) (hk : k = 2 ∨ k = 3) {x y : ℂ} (h : In i ‖y - x‖) : |(cx (ome k) * conj ((y - x) / ‖y - x‖) * ff s x y).re| ≤ fu (6 * s + k) i := by
  have o : cx (ome (6 * s + k)) = cx (ome k) ∧ cx (ome (6 * s + k + 2)) = -cx (ome k) := by
    rcases hk with rfl | rfl <;> simp [Complex.ext_iff, ome, add_assoc]
  have d : (6 * s + k) / 6 = s ∧ (6 * s + k + 2) / 6 = s ∧ ¬(6 * s + k) % 6 < 2 ∧ ¬(6 * s + k + 2) % 6 < 2 := by omega
  generalize 6 * s + k = e at *
  --> e : ℕ;  o : cx (ome e) = cx (ome k) ∧ cx (ome (e + 2)) = -cx (ome k)
  --> d : e / 6 = s ∧ (e + 2) / 6 = s ∧ ¬e % 6 < 2 ∧ ¬(e + 2) % 6 < 2
  --> ⊢ |(cx (ome k) * (starRingEnd ℂ) ((y - x) / ↑‖y - x‖) * ff s x y).re| ≤ fu e i
  have a := Lam_eq G (e := e) (by omega) (norm_pos_iff.1 h.p)
  --> a : (Lam e x y).re = bet e * spl (sid 12) ‖y - x‖ * dot ((y - x) / ↑‖y - x‖) (gS (e / 6) 0 0 0 x) + (1 - bet e / 2) * spl (sid e) ‖y - x‖ + ((cx (ome e) * (starRingEnd ℂ) ((y - x) / ↑‖y - x‖) * ff (e / 6) x y).re + alf e * (dv (fun x => ff (e / 6) x y) x - 2 * ∑ ν ∈ fs (e / 6), (bF (e / 6) 0 ν x * SS (e / 6) ν (y - x)).re))
  have b := Lam_eq G (e := e + 2) (by omega) (norm_pos_iff.1 h.p)
  --> b : (Lam (e + 2) x y).re = bet (e + 2) * spl (sid 12) ‖y - x‖ * dot ((y - x) / ↑‖y - x‖) (gS ((e + 2) / 6) 0 0 0 x) + (1 - bet (e + 2) / 2) * spl (sid (e + 2)) ‖y - x‖ + ((cx (ome (e + 2)) * (starRingEnd ℂ) ((y - x) / ↑‖y - x‖) * ff ((e + 2) / 6) x y).re + alf (e + 2) * (dv (fun x => ff ((e + 2) / 6) x y) x - 2 * ∑ ν ∈ fs ((e + 2) / 6), (bF ((e + 2) / 6) 0 ν x * SS ((e + 2) / 6) ν (y - x)).re))
  rw [alf, if_neg (by omega)] at a b; simp only [bet, d, o, if_false, neg_mul, Complex.neg_re] at a b
  --> a : (Lam e x y).re = 0 * spl (sid 12) ‖y - x‖ * dot ((y - x) / ↑‖y - x‖) (gS s 0 0 0 x) + (1 - 0 / 2) * spl (sid e) ‖y - x‖ + ((cx (ome k) * … * ff s x y).re + 0 * (dv (fun x => ff s x y) x - 2 * ∑ x_1 ∈ fs s, (bF s 0 x_1 x * SS s x_1 (y - x)).re))
  --> b : (Lam (e + 2) x y).re = 0 * spl (sid 12) ‖y - x‖ * dot ((y - x) / ↑‖y - x‖) (gS s 0 0 0 x) + (1 - 0 / 2) * spl (sid (e + 2)) ‖y - x‖ + (-(cx (ome k) * … * ff s x y).re + 0 * (dv (fun x => ff s x y) x - 2 * ∑ x_1 ∈ fs s, (bF s 0 x_1 x * SS s x_1 (y - x)).re))
  rw [fu, abs_le]; split_ifs with l
  --> l : rlo i < 1.3
  --> ⊢ -((FW e (JI i 0) (JI i 1 + 1 - JI i 0) + |sm (sid (e + 2)) i - sm (sid e) i| + sr (sid e) i + sr (sid (e + 2)) i) / 2) ≤ … ∧ (cx (ome k) * (starRingEnd ℂ) ((y - x) / ↑‖y - x‖) * ff s x y).re ≤ (FW e (JI i 0) (JI i 1 + 1 - JI i 0) + |sm (sid (e + 2)) i - sm (sid e) i| + sr (sid e) i + sr (sid (e + 2)) i) / 2
  · have : ‖Lam (e + 2) x y - Lam e x y‖ ≤ FW e (JI i 0) (JI i 1 + 1 - JI i 0) := by
      refine le_trans ?_ (wmax (f := FW e _) (g := FL e) (fun n => by rw [FW]; rfl) h.iv.1 h.lo (jj_mono h.p.le h.hi))
      --> ⊢ ‖Lam (e + 2) x y - Lam e x y‖ ≤ FL e (jj ‖y - x‖)
      simp only [Lam, FL, d, ← sum_sub_distrib, ← mul_sub]
      --> ⊢ ‖∑ x_1 ∈ range (nT s), ∑ x_2 ∈ range (nM + 2), ei (dot (kt x_1) x) * (ang (↑x_2 - 1) (y - x) * (pv (FF (e + 2) x_2 x_1) 0 ‖y - x‖ - pv (FF e x_2 x_1) 0 ‖y - x‖))‖ ≤ ∑ x_1 ∈ range (nT s), ∑ m ∈ range (nM + 2), ∑ i ∈ range 8, hyp (Fc (e + 2) (jj ‖y - x‖) m x_1 i 0 - Fc e (jj ‖y - x‖) m x_1 i 0) (Fc (e + 2) (jj ‖y - x‖) m x_1 i 1 - Fc e (jj ‖y - x‖) m x_1 i 1) * pwt 0 i
      refine norm_sum_le_of_le _ fun t _ => norm_sum_le_of_le _ fun m _ => le_trans ?_ (((pp_FF (e + 2) m t).sub (pp_FF e m t)).le 0 h.p.le)
      --> t : ℕ;  x✝¹ : t ∈ range (nT s);  m : ℕ;  x✝ : m ∈ range (nM + 2)
      --> ⊢ ‖ei (dot (kt t) x) * (ang (↑m - 1) (y - x) * (pv (FF (e + 2) m t) 0 ‖y - x‖ - pv (FF e m t) 0 ‖y - x‖))‖ ≤ ‖pv (fun j i => FF (e + 2) m t j i - FF e m t j i) 0 ‖y - x‖‖
      simp [pv_sub, ang_norm _ (norm_pos_iff.1 h.p)]
    have c := abs_le.1 ((Complex.abs_re_le_norm _).trans this); rw [Complex.sub_re] at c
    --> c : -FW e (JI i 0) (JI i 1 + 1 - JI i 0) ≤ (Lam (e + 2) x y).re - (Lam e x y).re ∧ (Lam (e + 2) x y).re - (Lam e x y).re ≤ FW e (JI i 0) (JI i 1 + 1 - JI i 0)
    constructor <;> linarith only [a, b, c, abs_le.1 (h.sp (sid e)), abs_le.1 (h.sp (sid (e + 2))), abs_le.1 (le_refl |sm (sid (e + 2)) i - sm (sid e) i|)]
  --> l : ¬rlo i < 1.3
  --> ⊢ -max (su e i) (su (e + 2) i) ≤ … ∧ (cx (ome k) * (starRingEnd ℂ) ((y - x) / ↑‖y - x‖) * ff s x y).re ≤ max (su e i) (su (e + 2) i)
  have g (e) (c : e < 12 ∧ 2 ≤ e % 6) : spl (sid e) ‖y - x‖ ≤ (Lam e x y).re + su e i := by
    have r : rmin e = 1.3 := by rw [rmin, if_neg (by omega), if_neg (by omega)]
    have := grid G e c.1 (by linarith only [r, l, h.lo]) (by linarith only [r, l]) h.lo h.hi
    --> this : QQ e x y ≤ (PF e x y).re + err e (rlo i) (rhi i)
    simp [QQ, B4, Bs, show e % 6 ≠ 0 by omega, PF, bet, c.2.not_gt] at this
    --> this : 0 ≤ (Lam e x y).re + err e (rlo i) (rhi i)
    rw [su]; /-> ⊢ spl (sid e) ‖y - x‖ ≤ (Lam e x y).re + (sm (sid e) i + sr (sid e) i + err e (rlo i) (rhi i)) -/ linarith only [this, abs_le.1 (h.sp (sid e))]
  constructor <;> linarith only [a, b, g e (by omega), g (e + 2) (by omega), le_max_left (su e i) (su (e + 2) i), le_max_right (su e i) (su (e + 2) i)]
lemma two_body (G : FactsG) (H : FactsO) (R : FactsR) (s2 : s < 2) {x y : ℂ} (p : 0 < ‖y - x‖) : q2 s ‖y - x‖ ≤ Wt s x y ∧ (0.7 < ‖y - x‖ →
    let L (x y) := dv (ff s · y) x - 2 * ∑ ν ∈ fs s, (bF s 0 ν x * SS s ν (y - x)).re
    QQ (6 * s) x y + 4 * ∑ l ∈ range 3, 1.02 * |spl (aid s l) ‖y - x‖| * pack (2 * 4 ^ l) + 2 * ∑ m ∈ range nM, ∑ l ∈ range (rk s m), |spl (4 * hid s m l + 1) ‖y - x‖| ^ 2 ≤ Wt s x y + L x y + L y x ∧
    ‖ff s x y‖ ≤ gsum s 1 ‖y - x‖ ∧ ∀ l < 3, |spl (aid s (l + 3)) ‖y - x‖| ≤ 1.02 * gau (2 * 4 ^ l) ‖y - x‖) := by
  obtain ⟨l1, l2, ξ, ρ, x1, x2, r1, r2, e⟩ := vir H R s2 p
  --> l1 : |dot ((y - x) / ↑‖y - x‖) (gS s 0 0 0 y - gS s 0 0 0 x)| ≤ 2 * «GL» s 0
  --> l2 : -dot ((y - x) / ↑‖y - x‖) (gS s 0 0 0 y - gS s 0 0 0 x) ≤ min (par s 0 / 2) («GL» s 1) * ‖y - x‖
  --> ξ ρ : ℝ;  x1 : |ξ - ‖y - x‖| ≤ 1e-9 * ‖y - x‖;  x2 : |ξ - ‖y - x‖| ≤ 1;  r1 : |ρ| ≤ 2
  --> r2 : |ρ - dot ((y - x) / ↑‖y - x‖) (gS s 0 0 0 y - gS s 0 0 0 x)| ≤ 1e-9 * ‖y - x‖
  --> e : (FO (gV s)).2 (x, y) = pair ‖y - x‖ + 1e-14 * (v1 ξ * ρ)
  obtain ⟨e0, e1, t1, -⟩ := R.2.2.2.1 s s2
  --> e0 : 0 ≤ par s 0;  e1 : par s 0 ≤ 1;  t1 : theta s ≤ 100
  have t0 : 0 ≤ theta s := by unfold theta; positivity
  have o : (OO s).2 (x, y) = par s 0 * pair ‖y - x‖ - theta s * (MO.2 (x, y) - pair ‖y - x‖) - v1 ξ * ρ := by simp [OO, e, HO, PO, UO]; /-> ⊢ (par s 0 + 1e14 + theta s) * pair ‖y - x‖ + -(1e14 * (pair ‖y - x‖ + 1e-14 * (v1 ξ * ρ))) + -(theta s * MO.2 (x, y)) = … -/ ring
  have g {lo hi} (a b) := grid_all G s2 (lo := lo) (hi := hi) a b (norm_pos_iff.1 p)
  --> g : ∀ {lo hi : ℝ}, lo ≤ ‖y - x‖ → ‖y - x‖ ≤ hi → have S := fun k => spl (sid (6 * s + k)) ‖y - x‖ + err (6 * s + k) lo hi; have Z := spl (sid 12) ‖y - x‖ * dot ((y - x) / ↑‖y - x‖) (gS s 0 0 0 y - gS s 0 0 0 x); have L := fun x y => dv (fun x => ff s x y) x - 2 * ∑ ν ∈ fs s, (bF s 0 ν x * SS s ν (y - x)).re; (0.45 ≤ ‖y - x‖ → 0.4 ≤ lo → Z ≤ S 1) ∧ (0.7 ≤ ‖y - x‖ → 0.65 ≤ lo → QQ (6 * s) x y + Z ≤ S 0 + L x y + L y x)
  rw [Wt, o]; dsimp only [Nat.add_zero] at g ⊢; clear o e
  generalize dot _ (_ - _) = l at *
  --> l : ℝ;  l1 : |l| ≤ 2 * «GL» s 0;  l2 : -l ≤ min (par s 0 / 2) («GL» s 1) * ‖y - x‖
  --> r2 : |ρ - l| ≤ 1e-9 * ‖y - x‖
  --> g : ∀ {lo hi : ℝ}, lo ≤ ‖y - x‖ → ‖y - x‖ ≤ hi → (0.45 ≤ ‖y - x‖ → 0.4 ≤ lo → spl (sid 12) ‖y - x‖ * l ≤ spl (sid (6 * s + 1)) ‖y - x‖ + err (6 * s + 1) lo hi) ∧ (0.7 ≤ ‖y - x‖ → 0.65 ≤ lo → QQ (6 * s) x y + spl (sid 12) ‖y - x‖ * l ≤ spl (sid (6 * s)) ‖y - x‖ + err (6 * s) lo hi + (dv (fun x => ff s x y) x - …) + (dv (fun x_1 => ff s x_1 x) y - 2 * ∑ ν ∈ fs s, (bF s 0 ν y * SS s ν (x - y)).re))
  --> ⊢ (long)
  rcases le_total 1000 ‖y - x‖ with h | h
  --> h : 1000 ≤ ‖y - x‖  ⊢ (long)
  · have z (l) := spl_far l (r := ‖y - x‖) (by linarith)
    --> z : ∀ (l : ℕ), spl l ‖y - x‖ = 0  ⊢ (long)
    have o := om_pos ‖y - x‖
    --> o : 0 < om ‖y - x‖  ⊢ (long)
    have m : MO.2 (x, y) - pair ‖y - x‖ ≤ 0.002 * om ‖y - x‖ * 1 := by
      rw [sub_le_iff_le_add', MO_eq.2]; refine (mean_le fun a => ?_).trans_eq (mean_c _)
      --> a : ℂ  ⊢ (FO (ga a)).2 (x, y) ≤ pair ‖y - x‖ + 2e-3 * om ‖y - x‖ * 1
      have d : |‖y - x + (ga a y - ga a x)‖ - ‖y - x‖| ≤ 1 := by grw [abs_norm_sub_norm_le, add_sub_cancel_left, (ga_diff a x y).1]; /-> ⊢ 95e-3 ≤ 1 -/ norm_num
      obtain ⟨ξ, a, b⟩ := pair_mvt (t := ‖y - x + (ga a y - ga a x)‖) p (by linarith [abs_le.1 d])
      --> x1 : |ξ✝ - ‖y - x‖| ≤ 1e-9 * ‖y - x‖;  x2 : |ξ✝ - ‖y - x‖| ≤ 1
      --> d : |‖y - x + (ga a✝ y - ga a✝ x)‖ - ‖y - x‖| ≤ 1
      --> a : |ξ - ‖y - x‖| ≤ |‖y - x + (ga a✝ y - ga a✝ x)‖ - ‖y - x‖|
      --> b : pair ‖y - x + (ga a✝ y - ga a✝ x)‖ = pair ‖y - x‖ + v1 ξ * (‖y - x + (ga a✝ y - ga a✝ x)‖ - ‖y - x‖)
      --> ⊢ (FO (ga a✝)).2 (x, y) ≤ pair ‖y - x‖ + 2e-3 * om ‖y - x‖ * 1
      grw [FO2, b, le_of_abs_le (am (far1 h (a.trans d)) d)]
    have v : -0.11 * om ‖y - x‖ ≤ par s 0 * pair ‖y - x‖ := by
      grw [← neg_abs_le (par s 0 * _), abs_mul, abs_of_nonneg e0, e1]; /-> ⊢ -0.11 * om ‖y - x‖ ≤ -(1 * |pair ‖y - x‖|) -/ nlinarith only [far0 h, h, abs_nonneg (pair ‖y - x‖)]
    replace m := (mul_le_mul_of_nonneg_left m t0).trans (mul_le_mul_of_nonneg_right t1 (by positivity))
    --> m : theta s * (MO.2 (x, y) - pair ‖y - x‖) ≤ 100 * (2e-3 * om ‖y - x‖ * 1)  ⊢ (long)
    have w := le_of_abs_le (am (far1 h x2) r1)
    --> w : v1 ξ * ρ ≤ 2e-3 * om ‖y - x‖ * 2  ⊢ (long)
    rw [show dchi ‖y - x‖ ‖y - x‖ = 0 by rw [dchi, max_eq_left (min_le_of_left_le (by grw [← h]; norm_num)), mul_zero], (chi_le _).antisymm (le_trans (by norm_num [chi]) (chi_mono h))]
    refine ⟨by linarith only [m, v, w, o, qq_far s h], fun k => ⟨?_, by simp [ff, SS, z, gsum_nn], fun _ _ => by rw [z, abs_zero, gau]; /-> k : 0.7 < ‖y - x‖;  x✝ : x✝¹ < 3  ⊢ 0 ≤ 1.02 * rexp (-‖y - x‖ ^ 2 / (2 * 4 ^ x✝¹)) -/ positivity⟩⟩
    --> k : 0.7 < ‖y - x‖
    --> ⊢ … ≤ par s 0 * pair ‖y - x‖ - theta s * (MO.2 (x, y) - pair ‖y - x‖) - v1 ξ * ρ - qq s ‖y - x‖ ‖y - x‖ - 2 * 0 * (gpk s 1 + gsum s 1 ‖y - x‖) - (2 * gpk s 2 + gz s) * (1 - 1) + (dv (fun x => ff s x y) x - 2 * ∑ ν ∈ fs s, (bF s 0 ν x * SS s ν (y - x)).re) + (dv (fun x_1 => ff s x_1 x) y - 2 * ∑ ν ∈ fs s, (bF s 0 ν y * SS s ν (x - y)).re)
    have er : err (6 * s) ‖y - x‖ ‖y - x‖ = 0 := by
      obtain ⟨a, -, -, b⟩ := G.2.1 (6 * s) (by omega)
      --> a : 40 ≤ NG (6 * s);  b : live (6 * s) 330 = 0
      have : (26 : ℝ) / NG (6 * s) ≤ 1 := by grw [← a]; /-> ⊢ 26 / ↑40 ≤ 1 -/ norm_num
      have : 0 ≤ (26 : ℝ) / NG (6 * s) := by positivity
      have l (d) : L4 (6 * s) 330 d = 0 := (if_neg (by omega)).trans (sum_eq_zero fun t ht => sum_eq_zero fun m hm => if_pos (dead_of (sum_eq_zero_iff.1 (sum_eq_zero_iff.1 b t ht) m hm)))
      rw [err, jj_far (by linarith), jj_far (by linarith), Mw, Mw, tau, max_eq_right (b := 0) (by grw [← h]; norm_num)]; /-> ⊢ 0.3 * ((2.46 / ↑(NG (6 * s))) ^ 4 * if 330 + 1 - 330 = 0 then 0 else max (if 330 + 1 - 330 - 1 = 0 then 0 else max (Mw (6 * s) 330 (330 + 1 - 330 - 1 - 1)) (M4 (6 * s) (330 + (330 + 1 - 330 - 1 - 1)))) (M4 (6 * s) (330 + (330 + 1 - 330 - 1)))) + |TAU (6 * s)| * 0 ^ 2 = 0 -/ simp [M4, l]
    have := (g le_rfl le_rfl).2 k.le (by linarith)
    --> this : QQ (6 * s) x y + spl (sid 12) ‖y - x‖ * l ≤ spl (sid (6 * s)) ‖y - x‖ + err (6 * s) ‖y - x‖ ‖y - x‖ + (dv (fun x => ff s x y) x - 2 * ∑ ν ∈ fs s, (bF s 0 ν x * SS s ν (y - x)).re) + (dv (fun x_1 => ff s x_1 x) y - 2 * ∑ ν ∈ fs s, (bF s 0 ν y * SS s ν (x - y)).re)
    simp only [z, er, abs_zero, mul_zero, zero_mul, sq, sum_const_zero] at this ⊢
    --> this : QQ (6 * s) x y + 0 ≤ 0 + 0 + … + …
    --> ⊢ QQ (6 * s) x y + 0 + 0 ≤ … - 0 - (2 * gpk s 2 + gz s) * (1 - 1) + … + …
    linarith only [m, v, w, o, qq_far s h, this]
  --> h : ‖y - x‖ ≤ 1000  ⊢ (long)
  obtain ⟨i, hi, k, rg⟩ := locate R p h
  --> i : ℕ;  hi : i < sz 2 + 1;  k : In i ‖y - x‖;  rg : RG i ≤ ‖y - x‖ ∧ ‖y - x‖ ≤ RG (i + 1)  ⊢ (long)
  have kx := mkIn R hi p rg x1
  --> kx : In i ξ  ⊢ (long)
  have m := sub_le_iff_le_add'.2 (MO_le R hi k (rg.1.trans h))
  --> m : MO.2 (x, y) - pair ‖y - x‖ ≤ DL i  ⊢ (long)
  obtain ⟨gB, gA⟩ := g k.lo k.hi; clear g
  --> gB : 0.45 ≤ ‖y - x‖ → 0.4 ≤ rlo i → spl (sid 12) ‖y - x‖ * l ≤ spl (sid (6 * s + 1)) ‖y - x‖ + err (6 * s + 1) (rlo i) (rhi i)
  --> gA : 0.7 ≤ ‖y - x‖ → 0.65 ≤ rlo i → QQ (6 * s) x y + spl (sid 12) ‖y - x‖ * l ≤ spl (sid (6 * s)) ‖y - x‖ + err (6 * s) (rlo i) (rhi i) + (dv (fun x => ff s x y) x - 2 * ∑ ν ∈ fs s, (bF s 0 ν x * SS s ν (y - x)).re) + (dv (fun x_1 => ff s x_1 x) y - 2 * ∑ ν ∈ fs s, (bF s 0 ν y * SS s ν (x - y)).re)
  --> ⊢ (long)
  have nf : ‖ff s x y‖ = ‖conj ((y - x) / ‖y - x‖) * ff s x y‖ := by rw [norm_mul, Complex.norm_conj, (polar p).1, one_mul]
  have g2 := fu_ok G s2 2 (by omega) k; have g3 := fu_ok G s2 3 (by omega) k
  --> g2 : |(cx (ome 2) * (starRingEnd ℂ) ((y - x) / ↑‖y - x‖) * ff s x y).re| ≤ fu (6 * s + 2) i
  --> g3 : |(cx (ome 3) * (starRingEnd ℂ) ((y - x) / ↑‖y - x‖) * ff s x y).re| ≤ fu (6 * s + 3) i  ⊢ (long)
  rw [mul_assoc] at g2 g3
  --> g2 : |(cx (ome 2) * ((starRingEnd ℂ) ((y - x) / ↑‖y - x‖) * ff s x y)).re| ≤ fu (6 * s + 2) i
  --> g3 : |(cx (ome 3) * ((starRingEnd ℂ) ((y - x) / ↑‖y - x‖) * ff s x y)).re| ≤ fu (6 * s + 3) i
  --> ⊢ (long)
  rw [nf]; clear nf; generalize conj _ * ff s x y = f at *; generalize ‖y - x‖ = r at *
  --> f : ℂ;  g2 : |(cx (ome 2) * f).re| ≤ fu (6 * s + 2) i;  g3 : |(cx (ome 3) * f).re| ≤ fu (6 * s + 3) i
  --> r : ℝ;  p : 0 < r;  x1 : |ξ - r| ≤ 1e-9 * r;  x2 : |ξ - r| ≤ 1
  --> l2 : -l ≤ min (par s 0 / 2) («GL» s 1) * r;  r2 : |ρ - l| ≤ 1e-9 * r;  h : r ≤ 1000;  k : In i r
  --> rg : RG i ≤ r ∧ r ≤ RG (i + 1);  m : MO.2 (x, y) - pair r ≤ DL i
  --> gB : 0.45 ≤ r → 0.4 ≤ rlo i → spl (sid 12) r * l ≤ spl (sid (6 * s + 1)) r + err (6 * s + 1) (rlo i) (rhi i)
  --> gA : 0.7 ≤ r → 0.65 ≤ rlo i → QQ (6 * s) x y + spl (sid 12) r * l ≤ spl (sid (6 * s)) r + err (6 * s) (rlo i) (rhi i) + … + …
  --> ⊢ (long)
  have lo := k.lo; have up := k.hi
  --> lo : rlo i ≤ r;  up : r ≤ rhi i  ⊢ (long)
  obtain ⟨l0, -, c0, c1, c2⟩ := R.2.1 i hi
  --> l0 : 0 ≤ rlo i;  c0 : 0.45 < rlo i ∨ VT i 1 ≤ 0;  c1 : rhi i < 0.45 ∨ 0.4 ≤ rlo i
  --> c2 : rhi i < 0.7 ∨ 0.65 ≤ rlo i  ⊢ (long)
  obtain ⟨s0, s1, s3⟩ := R.2.2.2.2.1 s s2 i hi
  --> s0 : 0.45 < rlo i ∨ 0 ≤ slack s i 0;  s1 : rhi i < 0.45 ∨ 0 ≤ slack s i 1
  --> s3 : rhi i < 0.7 ∨ 0 ≤ slack s i 2 ∧ 0 ≤ slack s i 3 ∧ ∀ l < 3, sa (aid s (l + 3)) i ≤ 1.02 * gau (2 * 4 ^ l) (rhi i)
  --> ⊢ (long)
  simp only [slack, Nat.reduceEqDiff, if_true, if_false] at s0 s1 s3
  --> s0 : 0.45 < rlo i ∨ 0 ≤ par s 0 * vlo i - theta s * DL i - bad s i - dev i 0 * ((min (par s 0 / 2) («GL» s 1) + 1e-9) * rhi i) - (gz s * gau 1 (rlo i) - gsum s 2 (rhi i))
  --> s1 : rhi i < 0.45 ∨ 0 ≤ par s 0 * vlo i - theta s * DL i - bad s i - ((dev i (sm (sid 12) i) + sr (sid 12) i) * (2 * «GL» s 0) + dev i 0 * (1e-9 * rhi i)) - su (6 * s + 1) i - (gz s * gau 1 (rlo i) - gsum s 2 (rhi i))
  --> s3 : rhi i < 0.7 ∨ 0 ≤ par s 0 * vlo i - theta s * DL i - bad s i - ((dev i (sm (sid 12) i) + sr (sid 12) i) * (2 * «GL» s 0) + dev i 0 * (1e-9 * rhi i)) - su (6 * s) i - 2 * ∑ m ∈ range nM, ∑ l ∈ range (rk s m), sa (4 * hid s m l + 1) i ^ 2 - 4 * ∑ l ∈ range 3, 1.02 * sa (aid s l) i * pack (2 * 4 ^ l) ∧ 0 ≤ gsum s 1 (rhi i) ^ 2 - fu (6 * s + 2) i ^ 2 - fu (6 * s + 3) i ^ 2 ∧ …
  --> ⊢ (long)
  have w : par s 0 * vlo i - theta s * DL i - bad s i ≤ par s 0 * pair r - theta s * (MO.2 (x, y) - pair r) - (qq s r r + 2 * dchi r r * (gpk s 1 + gsum s 1 r) + (2 * gpk s 2 + gz s) * (1 - chi r)) := by
    have := (pk_gsum s 1).nn; have := (pk_gsum s 2).nn; have := gsum_nn s 1 r; have := dchi_nn (rlo i) (rhi i)
    --> this✝² : 0 ≤ gpk s 1;  this✝¹ : 0 ≤ gpk s 2;  this✝ : 0 ≤ gsum s 1 r;  this : 0 ≤ dchi (rlo i) (rhi i)
    have : 0 ≤ gz s := by unfold gz; /-> ⊢ 0 ≤ ∑ n ∈ range 7, |CO s 2 n| * 2 ^ (n + 1) -/ positivity
    rw [bad]; gcongr; /-> ⊢ vlo i ≤ pair r -/ exacts [by simpa [vlo] using (k.v 0).1, k.qq s, by unfold dchi; gcongr, gsum_le _ _ l0 lo, chi_mono lo]
  have q : q2 s r ≤ gz s * gau 1 (rlo i) - gsum s 2 (rhi i) := by rw [q2_eq]; unfold gz gsum gau; /-> ⊢ (∑ n ∈ range 7, |CO s 2 n| * 2 ^ (n + 1)) * rexp (-r ^ 2 / 1) - ∑ n ∈ range 7, |CO s 2 n| * rexp (-r ^ 2 / 2 ^ (n + 1)) ≤ (∑ n ∈ range 7, |CO s 2 n| * 2 ^ (n + 1)) * rexp (-rlo i ^ 2 / 1) - ∑ n ∈ range 7, |CO s 2 n| * rexp (-rhi i ^ 2 / 2 ^ (n + 1)) -/ gcongr
  grw [up] at r2
  --> r2 : |ρ - l| ≤ 1e-9 * rhi i  ⊢ (long)
  have v0 := kx.dev 0; rw [sub_zero] at v0
  --> v0 : |v1 ξ| ≤ dev i 0  ⊢ (long)
  have z1 := le_of_abs_le (am v0 r2)
  --> z1 : v1 ξ * (ρ - l) ≤ dev i 0 * (1e-9 * rhi i)  ⊢ (long)
  have z2 := le_of_abs_le (am (aa (kx.dev (sm (sid 12) i)) (k.sp (sid 12))) l1)
  --> z2 : (v1 ξ - sm (sid 12) i + (sm (sid 12) i - spl (sid 12) r)) * l ≤ (dev i (sm (sid 12) i) + sr (sid 12) i) * (2 * «GL» s 0)
  --> ⊢ (long)
  have S (e) : spl (sid e) r + err e (rlo i) (rhi i) ≤ su e i := by rw [su]; /-> ⊢ spl (sid e) r + err e (rlo i) (rhi i) ≤ sm (sid e) i + sr (sid e) i + err e (rlo i) (rhi i) -/ linarith only [abs_le.1 (k.sp (sid e))]
  constructor
  --> ⊢ q2 s r ≤ par s 0 * pair r - theta s * (MO.2 (x, y) - pair r) - v1 ξ * ρ - qq s r r - 2 * dchi r r * (gpk s 1 + gsum s 1 r) - (2 * gpk s 2 + gz s) * (1 - chi r)
  · rcases le_total r 0.45 with a | a
    --> a : r ≤ 0.45
    · have n : v1 ξ ≤ 0 := (encl kx.1 kx.2 kx.3 kx.4).2.2.2.trans (c0.resolve_left (lo.trans a).not_gt)
      have : 0 ≤ Numerics.GL s 1 := by unfold Numerics.GL Numerics.l1 hyp; /-> ⊢ 0 ≤ ∑ t ∈ range (nT s), √(FC (fid s 0) t 0 * FC (fid s 0) t 0 + FC (fid s 0) t 1 * FC (fid s 0) t 1) * √(kv t 0 * kv t 0 + kv t 1 * kv t 1) ^ 1 -/ positivity
      have : v1 ξ * l ≤ dev i 0 * (min (par s 0 / 2) (Numerics.GL s 1) * rhi i) := by
        have := k.top.p
        --> this : 0 < rhi i
        grw [← v0, ← up, ← l2, abs_of_nonpos n]; /-> ⊢ v1 ξ * l ≤ -v1 ξ * -l -/ simp
      linarith only [s0.resolve_left (lo.trans a).not_gt, w, q, z1, this]
    --> a : 0.45 ≤ r
    · linarith only [s1.resolve_left (a.trans up).not_gt, w, q, z1, z2, S (6 * s + 1), gB a (c1.resolve_left (a.trans up).not_gt)]
  intro a
  --> a : 0.7 < r  ⊢ (long)
  have g0 := gA a.le (c2.resolve_left (a.le.trans up).not_gt)
  --> g0 : QQ (6 * s) x y + spl (sid 12) r * l ≤ spl (sid (6 * s)) r + err (6 * s) (rlo i) (rhi i) + (dv (fun x => ff s x y) x - 2 * ∑ ν ∈ fs s, (bF s 0 ν x * SS s ν (y - x)).re) + (dv (fun x_1 => ff s x_1 x) y - 2 * ∑ ν ∈ fs s, (bF s 0 ν y * SS s ν (x - y)).re)
  --> ⊢ (long)
  obtain ⟨s3, s4, s5⟩ := s3.resolve_left (a.le.trans up).not_gt
  --> s3 : 0 ≤ par s 0 * vlo i - theta s * DL i - bad s i - ((dev i (sm (sid 12) i) + sr (sid 12) i) * (2 * «GL» s 0) + dev i 0 * (1e-9 * rhi i)) - su (6 * s) i - 2 * ∑ m ∈ range nM, ∑ l ∈ range (rk s m), sa (4 * hid s m l + 1) i ^ 2 - 4 * ∑ l ∈ range 3, 1.02 * sa (aid s l) i * pack (2 * 4 ^ l)
  --> s4 : 0 ≤ gsum s 1 (rhi i) ^ 2 - fu (6 * s + 2) i ^ 2 - fu (6 * s + 3) i ^ 2
  --> s5 : ∀ l < 3, sa (aid s (l + 3)) i ≤ 1.02 * gau (2 * 4 ^ l) (rhi i)  ⊢ (long)
  refine ⟨?_, ?_, fun l e => by grw [k.sa, s5 l e, gs_le (by positivity) p.le up]⟩
  · trans QQ (6 * s) x y + 4 * ∑ l ∈ range 3, 1.02 * sa (aid s l) i * pack (2 * 4 ^ l) + 2 * ∑ m ∈ range nM, ∑ l ∈ range (rk s m), sa (4 * hid s m l + 1) i ^ 2
    --> ⊢ QQ (6 * s) x y + 4 * ∑ l ∈ range 3, 1.02 * |spl (aid s l) r| * pack (2 * 4 ^ l) + 2 * ∑ m ∈ range nM, ∑ l ∈ range (rk s m), |spl (4 * hid s m l + 1) r| ^ 2 ≤ QQ (6 * s) x y + 4 * ∑ l ∈ range 3, 1.02 * sa (aid s l) i * pack (2 * 4 ^ l) + 2 * ∑ m ∈ range nM, ∑ l ∈ range (rk s m), sa (4 * hid s m l + 1) i ^ 2
    · unfold pack gau; /-> ⊢ QQ (6 * s) x y + 4 * ∑ l ∈ range 3, 1.02 * |spl (aid s l) r| * (2 * 4 ^ l / 0.2116 / rexp (-0.46 ^ 2 / (2 * 4 ^ l))) + … ≤ QQ (6 * s) x y + 4 * ∑ l ∈ range 3, 1.02 * sa (aid s l) i * (2 * 4 ^ l / 0.2116 / rexp (-0.46 ^ 2 / (2 * 4 ^ l))) + … -/ gcongr <;> exact k.sa _
    --> ⊢ QQ (6 * s) x y + 4 * ∑ l ∈ range 3, 1.02 * sa (aid s l) i * pack (2 * 4 ^ l) + 2 * ∑ m ∈ range nM, ∑ l ∈ range (rk s m), sa (4 * hid s m l + 1) i ^ 2 ≤ par s 0 * pair r - theta s * (MO.2 (x, y) - pair r) - v1 ξ * ρ - qq s r r - 2 * dchi r r * (gpk s 1 + gsum s 1 r) - (2 * gpk s 2 + gz s) * (1 - chi r) + (dv (fun x => ff s x y) x - …) + (dv (fun x_1 => ff s x_1 x) y - 2 * ∑ ν ∈ fs s, (bF s 0 ν y * SS s ν (x - y)).re)
    · linarith only [s3, g0, w, z1, z2, S (6 * s)]
  --> ⊢ ‖f‖ ≤ gsum s 1 r
  grw [← gsum_le s 1 p.le up]; refine le_of_sq_le_sq ?_ (gsum_nn _ _ _)
  --> ⊢ ‖f‖ ^ 2 ≤ gsum s 1 (rhi i) ^ 2
  grw [← g2, ← g3] at s4; simp [ome] at s4
  --> s4 : f.im ^ 2 ≤ gsum s 1 (rhi i) ^ 2 - f.re ^ 2
  rw [nsq]; /-> ⊢ f.re ^ 2 + f.im ^ 2 ≤ gsum s 1 (rhi i) ^ 2 -/ linarith only [s4]
lemma Ok.sum (n) {O : ℕ → Ob} (h : ∀ i, Ok (O i)) : Ok (∑ i ∈ range n, O i) :=
  sum_induction _ _ (fun _ _ => .add) ⟨continuous_const, continuous_const⟩ fun i _ => h i
lemma okM : Ok MO := .smul (.sum _ fun _ => .sum _ fun _ => okF (ga_sm _) le_rfl) _
theorem pos_OO (T : FactsT) (G : FactsG) (H : FactsO) (R : FactsR) (s2 : s < 2) : Pos (OO s) := by
  have ok : Ok (OO s) := ((((okH.smul _).add ((okF (gV_ok R s2).1 (by norm_num)).smul _)).add (okM.smul _)).add (okP.smul _)).add (okU.smul _)
  have z0 : 0 ≤ gz s := by unfold gz; positivity
  have tb {x y} (h : 0.7 < ‖y - x‖) := (two_body G H R s2 (x := x) (y := y) (by linarith)).2 h
  have nz {z : ℂ} (h : 0.7 < ‖z‖) : z ≠ 0 := norm_pos_iff.1 (by linarith)
  refine cert ok (fs s) (SS s) (bF s 0) (bF s 1) (bF s 2) (A := gS s 1 0 0) (f := ff s) (q2 := q2 s) (Z := gz s) (cd_TP.of_le (by simp)) (fun _ _ => rfl) (cd_ff s) (pk_gsum s 1) (fun x y h => (tb h).2.1) (pd_qq s)
    (.sum _ fun _ _ => (pd_diff one_pos (one_le_pow₀ one_le_two)).mul (by positivity)) (pk_gsum s 2) (fun r => ?_) ?_ z0
    (fun r _ => pk_sum 3 (c := fun l => 1.02 * |spl (aid s l) r|) (s := fun l => 2 * 4 ^ l) (fun _ _ => by positivity) fun _ => by positivity)
    (fun _ => (kp_QQ s).2 _ _) (QQ_diag G H s2) (kp_QQ s).1 (one_body H R s2) (fun x y z a b c => ?_) fun x y => ⟨?_, fun h => ?_⟩
  --> r : ℝ  ⊢ -gsum s 2 r ≤ q2 s r
  · rw [q2_eq]; /-> ⊢ -gsum s 2 r ≤ gz s * gau 1 r - gsum s 2 r -/ linarith [mul_nonneg z0 (show 0 ≤ gau 1 r from (gs_pos _ _).le)]
  --> ⊢ q2 s 0 ≤ gz s
  · simp [q2_eq, gau, gsum_nn]
  --> x y z : ℂ;  a : 0.7 < ‖y - x‖;  b : 0.7 < ‖z - x‖;  c : 0.7 < ‖z - y‖
  --> ⊢ have T := fun a b => ∑ ν ∈ fs s, dot (SS s ν a) (SS s ν b) - ∑ i ∈ range 3, 1.02 * |spl (aid s i) ‖a‖| * gs (2 * 4 ^ i) ‖b‖ - ∑ i ∈ range 3, 1.02 * |spl (aid s i) ‖b‖| * gs (2 * 4 ^ i) ‖a‖; T (y - x) (z - x) + T (x - y) (z - y) + T (x - z) (y - z) ≤ 0
  · have al (a) {b : ℂ} (h : 0.7 < ‖b‖) : Al0 s a ‖b‖ ≤ ∑ l ∈ range 3, 1.02 * |spl (aid s l) a| * gs (2 * 4 ^ l) ‖b‖ := sum_le_sum fun l e => by
      --> a : ℝ;  b : ℂ;  h : 0.7 < ‖b‖;  l : ℕ;  e : l ∈ range 3
      --> ⊢ |spl (aid s l) a| * |spl (aid s (l + 3)) ‖b‖| ≤ 1.02 * |spl (aid s l) a| * gs (2 * 4 ^ l) ‖b‖
      rw [← sub_zero b] at h ⊢; grw [(tb h).2.2 l (mem_range.1 e), gs, gau]; /-> h : 0.7 < ‖b - 0‖  ⊢ |spl (aid s l) a| * (1.02 * rexp (-‖b - 0‖ ^ 2 / (2 * 4 ^ l))) ≤ 1.02 * |spl (aid s l) a| * rexp (-‖b - 0‖ ^ 2 / (2 * 4 ^ l)) -/ linarith
    have k {a b : ℂ} (p : 0.7 < ‖a‖) (q : 0.7 < ‖b‖) := (sub_le_sub_left (add_le_add (al _ q) (al _ p)) _).trans_eq (KK_eq s (nz p) (nz q))
    --> k : ∀ {a b : ℂ}, 0.7 < ‖a‖ → 0.7 < ‖b‖ → ∑ ν ∈ fs s, dot (SS s ν a) (SS s ν b) - (∑ l ∈ range 3, 1.02 * |spl (aid s l) ‖a‖| * gs (2 * 4 ^ l) ‖b‖ + ∑ l ∈ range 3, 1.02 * |spl (aid s l) ‖b‖| * gs (2 * 4 ^ l) ‖a‖) ≤ KK s ‖a‖ ‖b‖ ‖b - a‖
    have sy {x y : ℂ} (h : 0.7 < ‖x - y‖) : 0.7 < ‖y - x‖ := by rwa [norm_sub_rev]
    have e1 := norm_sub_rev x y; have e2 := norm_sub_rev x z; have e3 := norm_sub_rev y z
    --> e1 : ‖x - y‖ = ‖y - x‖;  e2 : ‖x - z‖ = ‖z - x‖;  e3 : ‖y - z‖ = ‖z - y‖
    have t := norm_sub_le_norm_sub_add_norm_sub (E := ℂ)
    --> t : ∀ (a b c : ℂ), ‖a - c‖ ≤ ‖a - b‖ + ‖b - c‖
    have := add_le_add_three (k a b) (k (sy a) c) (k (sy b) (sy c))
    simp only [sub_sub_sub_cancel_right, e1, e2, e3] at this ⊢
    linarith only [this, triple T s2 _ _ _ a b c (by linarith [t y z x]) (by linarith [t z y x]) (by linarith [t z x y])]
  --> x y : ℂ
  --> ⊢ q2 s ‖y - x‖ ≤ (OO s).2 (x, y) - qq s ‖y - x‖ ‖y - x‖ - 2 * dchi ‖y - x‖ ‖y - x‖ * (gpk s 1 + gsum s 1 ‖y - x‖) - (2 * gpk s 2 + gz s) * (1 - chi ‖y - x‖)
  · have c : Continuous fun p : ℂ × ℂ => Wt s p.1 p.2 := by
      have := ok.2; unfold Wt; generalize (OO s).2 = W at this
      --> W : ℂ × ℂ → ℝ;  this : Continuous W
      --> ⊢ Continuous fun p => W (p.1, p.2) - qq s ‖p.2 - p.1‖ ‖p.2 - p.1‖ - 2 * dchi ‖p.2 - p.1‖ ‖p.2 - p.1‖ * (gpk s 1 + gsum s 1 ‖p.2 - p.1‖) - (2 * gpk s 2 + gz s) * (1 - chi ‖p.2 - p.1‖)
      simp only [qq, dchi, gsum, gau, chi, show omg = om from rfl]; fun_prop
    have := off_diag (f := fun p => q2 s ‖p.2 - p.1‖) (by unfold q2 gau; fun_prop) c (fun x y p => (two_body G H R s2 p).1) (x, y)
    --> this : (fun p => q2 s ‖p.2 - p.1‖) (x, y) ≤ Wt s (x, y).1 (x, y).2
    simpa only [Wt] using this
  --> x y : ℂ;  h : 0.7 < ‖y - x‖  ⊢ (long)
  · have d {z : ℂ} (h : 0.7 < ‖z‖) : ∑ ν ∈ fs s, dot (SS s ν z) (SS s ν z) = ∑ m ∈ range nM, ∑ l ∈ range (rk s m), |spl (4 * hid s m l + 1) ‖z‖| ^ 2 := by
      simp [fs, sum_sigma, show ∀ z, dot z z = ‖z‖ ^ 2 from Complex.normSq_eq_norm_sq, SS, ang_norm _ (nz h)]
    have := (tb h).1
    --> this : QQ (6 * s) x y + 4 * ∑ l ∈ range 3, 1.02 * |spl (aid s l) ‖y - x‖| * pack (2 * 4 ^ l) + 2 * ∑ m ∈ range nM, ∑ l ∈ range (rk s m), |spl (4 * hid s m l + 1) ‖y - x‖| ^ 2 ≤ Wt s x y + (fun x y => dv (fun x => ff s x y) x - 2 * ∑ ν ∈ fs s, (bF s 0 ν x * SS s ν (y - x)).re) x y + (fun x y => dv (fun x => ff s x y) x - 2 * ∑ ν ∈ fs s, (bF s 0 ν x * SS s ν (y - x)).re) y x
    --> ⊢ (long)
    dsimp only [Wt] at this ⊢; rw [d h, d (z := x - y) (by rwa [norm_sub_rev]), norm_sub_rev x y]; /-> this : … ≤ (OO s).2 (x, y) - qq s ‖y - x‖ ‖y - x‖ - 2 * dchi ‖y - x‖ ‖y - x‖ * (gpk s 1 + gsum s 1 ‖y - x‖) - (2 * gpk s 2 + gz s) * (1 - chi ‖y - x‖) + (dv (fun x => ff s x y) x - …) + (dv (fun x_1 => ff s x_1 x) y - 2 * ∑ ν ∈ fs s, (bF s 0 ν y * SS s ν (x - y)).re)  ⊢ (long) -/ linarith only [this]
theorem stable (R : FactsR) : Stable := by
  refine ⟨47 + qq 2 0 0 / 2, fun N ψ _ => integral_nonneg fun X => ?_⟩
  --> N : ℕ;  ψ : Cfg N → ℝ;  x✝ : Nice ψ;  X : Cfg N
  --> ⊢ 0 X ≤ den (HO + (47 + qq 2 0 0 / 2) • UO + -0.5 • NO) X (gr ψ X) (ψ X)
  have a := off_diag (f := fun p => qq 2 ‖p.2 - p.1‖ ‖p.2 - p.1‖) (g := fun p => pair ‖p.2 - p.1‖ + -(0.5 * om ‖p.2 - p.1‖)) (by simp only [qq, gau, show omg = om from rfl]; fun_prop) (.add (cont_pair (by fun_prop)) (by fun_prop)) fun x y p => by
    --> x y : ℂ;  p : 0 < ‖y - x‖
    --> ⊢ qq 2 ‖(x, y).2 - (x, y).1‖ ‖(x, y).2 - (x, y).1‖ ≤ pair ‖(x, y).2 - (x, y).1‖ + -(0.5 * om ‖(x, y).2 - (x, y).1‖)
    dsimp only; generalize ‖y - x‖ = r at *
    --> r : ℝ;  p : 0 < r  ⊢ qq 2 r r ≤ pair r + -(0.5 * om r)
    rcases le_total 1000 r with h | h
    --> h : 1000 ≤ r
    · nlinarith only [qq_far 2 h, far0 h, h, abs_nonneg (pair r), neg_abs_le (pair r)]
    --> h : r ≤ 1000
    obtain ⟨i, hi, k, -⟩ := locate R p h
    --> i : ℕ;  hi : i < sz 2 + 1;  k : In i r
    have : om r ≤ omg (rlo i) := by unfold om omg; gcongr; /-> ⊢ 0 ≤ rlo i -/ exacts [k.iv.1, k.lo]
    have e := R.2.2.2.2.2.1 i hi
    --> e : qq 2 (rlo i) (rhi i) + 0.5 * omg (rlo i) ≤ vlo i
    rw [vlo] at e; /-> e : qq 2 (rlo i) (rhi i) + 0.5 * omg (rlo i) ≤ VT i 2 - dev i 0 * VT i 4 -/ linarith [k.v 0, k.qq 2]
  --> a : (fun p => qq 2 ‖p.2 - p.1‖ ‖p.2 - p.1‖) ≤ fun p => pair ‖p.2 - p.1‖ + -(0.5 * om ‖p.2 - p.1‖)
  have b := pd_qq 2 N X 1 (by simp)
  --> b : 0 ≤ ∑ i, ∑ j, 1 i * 1 j * (fun r => qq 2 r r) ‖X j - X i‖
  refine le_trans ?_ (den_le (O := (fun p => qq 2 0 0 / 2 * p.2.2 ^ 2, fun p => qq 2 ‖p.2 - p.1‖ ‖p.2 - p.1‖)) ⟨fun p => ?_, fun p => ?_⟩ _ _ _)
  --> ⊢ 0 X ≤ den (fun p => qq 2 0 0 / 2 * p.2.2 ^ 2, fun p => qq 2 ‖p.2 - p.1‖ ‖p.2 - p.1‖) X (gr ψ X) (ψ X)
  · simp [den, S2_eq] at b ⊢; /-> b : 0 ≤ ∑ x, ∑ x_1, qq 2 ‖X x_1 - X x‖ ‖X x_1 - X x‖  ⊢ 0 ≤ ↑N * (qq 2 0 0 / 2 * ψ X ^ 2) + (∑ i, ∑ j, qq 2 ‖X j - X i‖ ‖X j - X i‖ - ↑N * qq 2 0 0) / 2 * ψ X ^ 2 -/ nlinarith only [b, sq_nonneg (ψ X)]
  --> p : ℂ × ℂ × ℝ
  --> ⊢ (fun p => qq 2 0 0 / 2 * p.2.2 ^ 2, fun p => qq 2 ‖p.2 - p.1‖ ‖p.2 - p.1‖).1 p ≤ ….1 p
  · simp [HO, UO, NO]; /-> ⊢ qq 2 0 0 / 2 * p.2.2 ^ 2 + 0.5 * (‖p.2.1‖ ^ 2 + p.2.2 ^ 2) ≤ 12.032 * ‖p.2.1‖ ^ 2 - 46.2 * pat p.1 * p.2.2 ^ 2 + (47 + qq 2 0 0 / 2) * p.2.2 ^ 2 -/ nlinarith only [pat_le p.1, sq_nonneg p.2.2, sq_nonneg ‖p.2.1‖]
  --> p : ℂ × ℂ  ⊢ (fun p => qq 2 0 0 / 2 * p.2.2 ^ 2, fun p => qq 2 ‖p.2 - p.1‖ ‖p.2 - p.1‖).2 p ≤ ….2 p
  · simpa [HO, UO, NO] using a p
theorem gauss_maj (R : FactsR) (x y : ℂ) : pair ‖y - x‖ ≤ ∑ k ∈ range 40, GC k * gs (GG k) ‖y - x‖ := by
  refine off_diag (f := HO.2) (g := fun p => ∑ k ∈ range 40, GC k * gau (GG k) ‖p.2 - p.1‖) okH.2 (by unfold gau; fun_prop) (fun x y p => ?_) (x, y)
  --> p : 0 < ‖y - x‖  ⊢ HO.2 (x, y) ≤ ∑ k ∈ range 40, GC k * gau (GG k) ‖(x, y).2 - (x, y).1‖
  dsimp only [HO]; generalize ‖y - x‖ = r at *
  --> r : ℝ;  p : 0 < r  ⊢ pair r ≤ ∑ k ∈ range 40, GC k * gau (GG k) r
  obtain ⟨g1, g2, g3, -⟩ := R.2.2.2.2.2.2
  --> g1 : ∀ k < 40, 0 < GG k ∧ GG k ≤ GG 0
  --> g2 : 0 ≤ GC 0 * gau (GG 0) 60 - ∑ k ∈ range 39, |GC (k + 1)| * gau (GG (k + 1)) 60
  --> g3 : ∀ i < sz 2 + 1, 60 < rlo i ∨ VT i 3 + dev i 0 * VT i 4 ≤ gmaj (rlo i) (rhi i ^ 2 - rlo i ^ 2)
  have e (s a) : gau s r = gau s a * Real.exp (-((r ^ 2 - a ^ 2) / s)) := by simp only [gau, ← Real.exp_add]; congr 1; /-> ⊢ -r ^ 2 / s = -a ^ 2 / s + -((r ^ 2 - a ^ 2) / s) -/ ring
  have gp (s a) : 0 < gau s a := gs_pos s a
  rcases le_total 60 r with h | h
  --> h : 60 ≤ r
  · trans 0; /-> ⊢ pair r ≤ 0 -/ nlinarith only [(far (r := r) (by linarith)).2.1, pow_pos p 6]
    --> ⊢ 0 ≤ ∑ k ∈ range 40, GC k * gau (GG k) r
    refine (mul_nonneg g2 (Real.exp_nonneg (-((r ^ 2 - 60 ^ 2) / GG 0)))).trans ?_
    --> ⊢ (GC 0 * gau (GG 0) 60 - ∑ k ∈ range 39, |GC (k + 1)| * gau (GG (k + 1)) 60) * rexp (-((r ^ 2 - 60 ^ 2) / GG 0)) ≤ ∑ k ∈ range 40, GC k * gau (GG k) r
    rw [sum_range_succ' _ 39, sub_mul, sub_eq_neg_add, mul_assoc, ← e, sum_mul, ← sum_neg_distrib]; gcongr with k hk
    --> k : ℕ;  hk : k ∈ range 39
    --> ⊢ -(|GC (k + 1)| * gau (GG (k + 1)) 60 * rexp (-((r ^ 2 - 60 ^ 2) / GG 0))) ≤ GC (k + 1) * gau (GG (k + 1)) r
    obtain ⟨_, q⟩ := g1 (k + 1) (by rw [mem_range] at hk; /-> hk : k < 39  ⊢ k + 1 < 40 -/ omega)
    --> left✝ : 0 < GG (k + 1);  q : GG (k + 1) ≤ GG 0
    have := gp (GG (k + 1)) 60
    --> this : 0 < gau (GG (k + 1)) 60
    have : 0 ≤ r ^ 2 - 60 ^ 2 := by nlinarith only [h]
    grw [← q, mul_assoc, ← e]; /-> ⊢ -(|GC (k + 1)| * gau (GG (k + 1)) r) ≤ GC (k + 1) * gau (GG (k + 1)) r -/ nlinarith only [gp (GG (k + 1)) r, neg_abs_le (GC (k + 1))]
  --> h : r ≤ 60
  obtain ⟨i, hi, k, -⟩ := locate R p (by linarith)
  --> i : ℕ;  hi : i < sz 2 + 1;  k : In i r
  refine le_trans (by linarith [k.v 0]) (((g3 i hi).resolve_left (k.lo.trans h).not_gt).trans ?_)
  --> ⊢ gmaj (rlo i) (rhi i ^ 2 - rlo i ^ 2) ≤ ∑ k ∈ range 40, GC k * gau (GG k) r
  have d0 : 0 ≤ r ^ 2 - rlo i ^ 2 := by nlinarith only [k.lo, k.iv.1]
  have d1 : r ^ 2 - rlo i ^ 2 ≤ rhi i ^ 2 - rlo i ^ 2 := by gcongr; /-> ⊢ r ≤ rhi i -/ exact k.hi
  simp only [e _ (rlo i), gmaj]; generalize r ^ 2 - _ = d at *; generalize rhi i ^ 2 - _ = D at *
  --> d : ℝ;  d0 : 0 ≤ d;  D : ℝ;  d1 : d ≤ D
  --> ⊢ ∑ k ∈ range 40, (GC k * gau (GG k) (rlo i) - |GC k| * gau (GG k) (rlo i) * (D / GG k) ^ 2) - D * |∑ k ∈ range 40, GC k * gau (GG k) (rlo i) / GG k| ≤ ∑ x ∈ range 40, GC x * (gau (GG x) (rlo i) * rexp (-(d / GG x)))
  nth_grw 2 [← d1]; grw [← le_abs_self (∑ _ ∈ _, _), mul_sum, ← sum_sub_distrib]; gcongr with k hk
  --> k : ℕ;  hk : k ∈ range 40
  --> ⊢ GC k * gau (GG k) (rlo i) - … - d * (GC k * gau (GG k) (rlo i) / GG k) ≤ GC k * (gau (GG k) (rlo i) * rexp (-(d / GG k)))
  have := (g1 k (mem_range.1 hk)).1
  --> this : 0 < GG k
  have b : |Real.exp (-(d / GG k)) - 1 + d / GG k| ≤ (D / GG k) ^ 2 := by
    grw [← d1]; have x0 : 0 ≤ d / GG k := by positivity
    --> ⊢ |rexp (-(d / GG k)) - 1 + d / GG k| ≤ (d / GG k) ^ 2
    generalize d / GG k = x at *
    --> x : ℝ;  x0 : 0 ≤ x  ⊢ |rexp (-x) - 1 + x| ≤ x ^ 2
    have : Real.exp (-x) * (x + 1) ≤ 1 := by grw [Real.add_one_le_exp, ← Real.exp_add]; /-> ⊢ rexp (-x + x) ≤ 1 -/ simp
    rw [abs_le]; /-> ⊢ -x ^ 2 ≤ rexp (-x) - 1 + x ∧ rexp (-x) - 1 + x ≤ x ^ 2 -/ constructor <;> nlinarith only [this, x0, Real.add_one_le_exp (-x)]
  have q := (abs_le.1 (am (le_refl |GC k|) b)).1
  --> q : -(|GC k| * (D / GG k) ^ 2) ≤ GC k * (rexp (-(d / GG k)) - 1 + d / GG k)
  have := gp (GG k) (rlo i)
  --> this : 0 < gau (GG k) (rlo i)
  linear_combination gau (GG k) (rlo i) * q
end Z
end

/-! ## From a density with bounded Fisher information to a Bose state in a box -/
set_option autoImplicit false
set_option maxHeartbeats 1000000
noncomputable section
namespace Z
open Finset MeasureTheory ComplexConjugate
open Complex (I normSq)
open Function (update)
open scoped ContDiff Real
variable {N : ℕ} {K : Set ℂ} {E : ℝ}
def ek (k : Fin 2) : ℂ := if k = 0 then 1 else I
def VV (X : Cfg N) : ℝ := S2 (fun i j => pair ‖X j - X i‖) / 2 - 46.2 * ∑ i, pat (X i)
@[fun_prop] lemma cont_VV : Continuous (@VV N) :=
  .sub (.div_const (continuous_finsetSum _ fun _ _ => continuous_finsetSum _ fun _ _ => cont_pair (by fun_prop)) _) (by fun_prop)
lemma denH {ψ : Cfg N → ℝ} (h : ContDiff ℝ ∞ ψ) (X) : den HO X (gr ψ X) (ψ X) = 12.032 * ∑ i, ∑ k, fderiv ℝ ψ X (Pi.single i (ek k)) ^ 2 + VV X * ψ X ^ 2 := by
  simp [den, HO, gr, nsq, dr_up (da h X), ek, VV, ← mul_sum, ← sum_mul]; /-> ⊢ 12.032 * ∑ i, ((fderiv ℝ ψ X) (Pi.single i 1) ^ 2 + (fderiv ℝ ψ X) (Pi.single i I) ^ 2) - (46.2 * ∑ i, pat (X i)) * ψ X ^ 2 + (S2 fun i j => pair ‖X j - X i‖) / 2 * ψ X ^ 2 = 12.032 * ∑ i, ((fderiv ℝ ψ X) (Pi.single i 1) ^ 2 + (fderiv ℝ ψ X) (Pi.single i I) ^ 2) + ((S2 fun i j => pair ‖X j - X i‖) / 2 - 46.2 * ∑ i, pat (X i)) * ψ X ^ 2 -/ ring
def Low (N : ℕ) (K : Set ℂ) (E : ℝ) : Prop := ∀ φ : Cfg N → ℝ, St K φ → E ≤ Ev φ HO
structure DP (P : Cfg N → ℝ) (T : Fin N → Fin 2 → Cfg N → ℝ) : Prop where
  cd : ContDiff ℝ ∞ P
  nn : ∀ X, 0 ≤ P X
  q : ∀ i k X (a b : ℝ), 0 ≤ a ^ 2 * T i k X + a * b * fderiv ℝ P X (Pi.single i (ek k)) + b ^ 2 * P X
variable {P : Cfg N → ℝ} {T : Fin N → Fin 2 → Cfg N → ℝ} {t v : ℝ}
lemma cs_of (k : IsCompact K) (s : ∀ X, P X ≠ 0 → ∀ i, X i ∈ K) : HasCompactSupport P :=
  .of_support_subset_isCompact (isCompact_pi_infinite fun _ => k) s
lemma low_sqrt (l : Low N K E) (k : IsCompact K) (h : DP P T) (s : ∀ X, P X ≠ 0 → ∀ i, X i ∈ K) (sy : ∀ i j X, P (X ∘ Equiv.swap i j) = P X)
    (ht : HI (fun X => ∑ i, ∑ k, T i k X) t) : 0 ≤ 12.032 * t + ∫ X, (VV X - E) * P X := by
  have cp := h.cd.continuous
  --> cp : Continuous P
  let ψ (e : ℝ) (X) := √(P X + e ^ 2) - |e|
  have z (e X) (p : ψ e X ≠ 0) : P X ≠ 0 := fun q => p (by simp [ψ, q, Real.sqrt_sq_eq_abs])
  have c : Continuous fun e => ∫ X in tsupport P, (VV X - E) * ψ e X ^ 2 := continuous_parametric_integral_of_continuous (by fun_prop) (cs_of k s)
  replace c := c.congr fun e => setIntegral_eq_integral_of_forall_compl_eq_zero fun X n => by simp [not_imp_not.1 (z e X) (image_eq_zero_of_notMem_tsupport n)]
  --> c : Continuous fun e => ∫ (x : Cfg N), (VV x - E) * ψ e x ^ 2
  suffices ∀ e ∈ Set.Ioi 0, 0 ≤ 12.032 * t + ∫ X, (VV X - E) * ψ e X ^ 2 by
    --> this : ∀ e ∈ Set.Ioi 0, 0 ≤ 12.032 * t + ∫ (X : Cfg N), (VV X - E) * ψ e X ^ 2
    simpa [ψ, h.nn] using le_on_closure this continuousOn_const (continuous_const.add c).continuousOn (x := 0) (by simp)
  rintro e (p : 0 < e)
  --> e : ℝ;  p : 0 < e
  have q (X) : 0 < P X + e ^ 2 := by have := h.nn X; /-> this : 0 ≤ P X -/ positivity
  have cd : ContDiff ℝ ∞ (ψ e) := ((h.cd.add contDiff_const).sqrt fun X => (q X).ne').sub contDiff_const
  have cs : HasCompactSupport fun X => ψ e X ^ 2 := (cs_of k s).mono fun X n => z e X (by simpa using n)
  have c2 := (cd.pow 2).continuous
  --> c2 : Continuous fun x => ψ e x ^ 2
  rcases (show 0 ≤ ∫ X, ψ e X ^ 2 by positivity).eq_or_lt with n | n
  --> n : 0 = ∫ (X : Cfg N), ψ e X ^ 2
  · rw [integral_eq_zero_of_ae (((integral_eq_zero_iff_of_nonneg (fun X => sq_nonneg (ψ e X)) (c2.integrable_of_hasCompactSupport cs)).1 n.symm).mono fun X h => mul_eq_zero_of_right _ h)]
    --> ⊢ 0 ≤ 12.032 * t + 0
    linarith [ht.nn fun X => sum_nonneg fun i _ => sum_nonneg fun k _ => by simpa using h.q i k X 1 0]
  --> n : 0 < ∫ (X : Cfg N), ψ e X ^ 2
  obtain ⟨a, a0, a1⟩ : ∃ a : ℝ, 0 < a ∧ a ^ 2 * ∫ X, ψ e X ^ 2 = 1 := ⟨√_, Real.sqrt_pos.2 (inv_pos.2 n), by rw [Real.sq_sqrt (by positivity)]; /-> ⊢ (∫ (X : Cfg N), ψ e X ^ 2)⁻¹ * ∫ (X : Cfg N), ψ e X ^ 2 = 1 -/ field_simp⟩
  have sp (X) (n : a * ψ e X ≠ 0) := s X (z e X (right_ne_zero_of_mul n))
  --> sp : ∀ (X : Cfg N), a * ψ e X ≠ 0 → ∀ (i : Fin N), X i ∈ K
  have st : St K fun X => a * ψ e X := ⟨⟨contDiff_const.mul cd, cs_of k sp, by simpa only [mul_pow, integral_const_mul]⟩, sp, by simp [ψ, sy]⟩
  have i := ((ht.mul 12.032).add (.add ⟨((cont_VV.sub (continuous_const (y := E))).fun_mul c2).integrable_of_hasCompactSupport cs.mul_left, rfl⟩ (.mul ⟨c2.integrable_of_hasCompactSupport cs, rfl⟩ E))).mul (a ^ 2)
  --> i : HI (fun x => a ^ 2 * (12.032 * ∑ i, ∑ k, T i k x + ((VV - fun x => E) x * ψ e x ^ 2 + E * ψ e x ^ 2))) (a ^ 2 * (12.032 * t + ((∫ (x : Cfg N), (VV - fun x => E) x * ψ e x ^ 2) + E * ∫ (x : Cfg N), ψ e x ^ 2)))
  have := HI.le ⟨(st.int okH).integrable_of_forall_notMem_eq_zero fun X n => by simp [den, HO, gr_out st.cd n, image_eq_zero_of_notMem_tsupport n], (Ev_eq st.cd (by simp [HO])).symm⟩ i fun X => by
    --> X : Cfg N
    --> ⊢ den HO X (gr (fun X => a * ψ e X) X) (a * ψ e X) ≤ a ^ 2 * (12.032 * ∑ i, ∑ k, T i k X + ((VV - fun x => E) X * ψ e X ^ 2 + E * ψ e X ^ 2))
    have d (i k) : fderiv ℝ (fun X => a * ψ e X) X (Pi.single i (ek k)) ^ 2 ≤ a ^ 2 * T i k X := by
      rw [(((((da h.cd X).hasFDerivAt.add_const _).sqrt (q X).ne').sub_const |e|).const_mul a).fderiv]
      --> ⊢ (a • (1 / (2 * √(P X + e ^ 2))) • fderiv ℝ P X) (Pi.single i (ek k)) ^ 2 ≤ a ^ 2 * T i k X
      have := h.q i k X (2 * (P X + e ^ 2)) (-fderiv ℝ P X (Pi.single i (ek k)))
      --> this : 0 ≤ (2 * (P X + e ^ 2)) ^ 2 * T i k X + 2 * (P X + e ^ 2) * -(fderiv ℝ P X) (Pi.single i (ek k)) * (fderiv ℝ P X) (Pi.single i (ek k)) + (-(fderiv ℝ P X) (Pi.single i (ek k))) ^ 2 * P X
      have q := q X
      --> q : 0 < P X + e ^ 2
      simp [mul_pow, q.le]; generalize fderiv ℝ P X _ = d at this ⊢; field_simp
      --> d : ℝ;  this : 0 ≤ (2 * (P X + e ^ 2)) ^ 2 * T i k X + 2 * (P X + e ^ 2) * -d * d + (-d) ^ 2 * P X
      --> ⊢ d ^ 2 ≤ (P X + e ^ 2) * 2 ^ 2 * T i k X
      nlinarith only [this, q, sq_nonneg (d * e)]
    grw [denH st.cd, sum_le_sum fun i _ => sum_le_sum fun k _ => d i k]; simp only [← mul_sum, Pi.sub_apply]; /-> ⊢ 12.032 * (a ^ 2 * ∑ i, ∑ i_1, T i i_1 X) + VV X * (a * ψ e X) ^ 2 ≤ a ^ 2 * (12.032 * ∑ i, ∑ k, T i k X + ((VV X - E) * ψ e X ^ 2 + E * ψ e X ^ 2)) -/ linarith
  --> this : Ev (fun X => a * ψ e X) HO ≤ a ^ 2 * (12.032 * t + ((∫ (x : Cfg N), (VV - fun x => E) x * ψ e x ^ 2) + E * ∫ (x : Cfg N), ψ e x ^ 2))
  refine nonneg_of_mul_nonneg_right ?_ (pow_pos a0 2)
  --> ⊢ 0 ≤ a ^ 2 * (12.032 * t + ∫ (X : Cfg N), (VV X - E) * ψ e X ^ 2)
  simp only [Pi.sub_apply] at this; /-> this : Ev (fun X => a * ψ e X) HO ≤ a ^ 2 * (12.032 * t + ((∫ (x : Cfg N), (VV x - E) * ψ e x ^ 2) + E * ∫ (x : Cfg N), ψ e x ^ 2)) -/ linear_combination l _ st + this + E * a1
lemma HI.perm (h : HI P t) (p : Equiv.Perm (Fin N)) : HI (fun X : Cfg N => P (X ∘ p)) t := by
  have m := (volume_measurePreserving_piCongrLeft (fun _ => ℂ) p).symm
  --> m : MeasurePreserving (⇑(MeasurableEquiv.piCongrLeft (fun x => ℂ) p).symm) volume volume
  exact ⟨m.integrable_comp_of_integrable h.1, (m.integral_comp' P).trans h.2⟩
lemma low_sym (l : Low N K E) (k : IsCompact K) (h : DP P T) (s : ∀ X, P X ≠ 0 → ∀ i, X i ∈ K)
    (ht : HI (fun X => ∑ i, ∑ k, T i k X) t) (hv : HI (fun X => (VV X - E) * P X) v) : 0 ≤ 12.032 * t + v := by
  have c := h.cd
  --> c : ContDiff ℝ ∞ P
  have := low_sqrt (P := fun X => ∑ p : Equiv.Perm (Fin N), P (X ∘ p)) (T := fun i k X => ∑ p : Equiv.Perm (Fin N), T (p.symm i) k (X ∘ p)) l k
    ⟨.sum fun _ _ => c.comp (contDiff_pi.2 fun _ => contDiff_apply _ _ _), fun _ => sum_nonneg fun _ _ => h.nn _, fun i k X a b => by
      --> i : Fin N;  k : Fin 2;  X : Cfg N;  a b : ℝ
      --> ⊢ 0 ≤ a ^ 2 * ∑ p, T ((Equiv.symm p) i) k (X ∘ ⇑p) + a * b * (fderiv ℝ (fun X => ∑ p, P (X ∘ ⇑p)) X) (Pi.single i (ek k)) + b ^ 2 * ∑ p, P (X ∘ ⇑p)
      rw [(HasFDerivAt.fun_sum (A := fun (p : Equiv.Perm (Fin N)) (X : Cfg N) => P (X ∘ p)) fun p _ => (da c _).hasFDerivAt.comp X (hasFDerivAt_pi.2 fun i => hasFDerivAt_apply (p i) X)).fderiv]
      --> ⊢ 0 ≤ … + a * b * (∑ i, fderiv ℝ P (X ∘ ⇑i) ∘SL ContinuousLinearMap.pi fun i_1 => ContinuousLinearMap.proj (i i_1)) (Pi.single i (ek k)) + b ^ 2 * ∑ p, P (X ∘ ⇑p)
      simp only [ContinuousLinearMap.sum_apply, mul_sum, ← sum_add_distrib]
      --> ⊢ 0 ≤ ∑ x, (a ^ 2 * T ((Equiv.symm x) i) k (X ∘ ⇑x) + a * b * (fderiv ℝ P (X ∘ ⇑x) ∘SL ContinuousLinearMap.pi fun i => ContinuousLinearMap.proj (x i)) (Pi.single i (ek k)) + b ^ 2 * P (X ∘ ⇑x))
      refine sum_nonneg fun p _ => (h.q (p.symm i) k (X ∘ p) a b).trans_eq ?_
      --> p : Equiv.Perm (Fin N);  x✝ : p ∈ univ
      --> ⊢ a ^ 2 * T ((Equiv.symm p) i) k (X ∘ ⇑p) + a * b * (fderiv ℝ P (X ∘ ⇑p)) (Pi.single ((Equiv.symm p) i) (ek k)) + b ^ 2 * P (X ∘ ⇑p) = a ^ 2 * T ((Equiv.symm p) i) k (X ∘ ⇑p) + a * b * (fderiv ℝ P (X ∘ ⇑p) ∘SL ContinuousLinearMap.pi fun i => ContinuousLinearMap.proj (p i)) (Pi.single i (ek k)) + b ^ 2 * P (X ∘ ⇑p)
      rw [ContinuousLinearMap.comp_apply]; congr 4; ext j; /-> j : Fin N  ⊢ Pi.single ((Equiv.symm p) i) (ek k) j = (ContinuousLinearMap.pi …) (Pi.single i (ek k)) j -/ simp [Pi.single_apply, Equiv.eq_symm_apply]⟩
    (fun X n i => by obtain ⟨p, -, n⟩ := exists_ne_zero_of_sum_ne_zero n; /-> X : Cfg N;  n✝ : ∑ p, P (X ∘ ⇑p) ≠ 0;  i : Fin N;  p : Equiv.Perm (Fin N);  n : P (X ∘ ⇑p) ≠ 0  ⊢ X i ∈ K -/ simpa using s _ n (p.symm i))
    (fun i j X => Equiv.sum_comp (Equiv.mulLeft (Equiv.swap i j)) fun p => P (X ∘ p))
    ((HI.sum univ fun p _ => ht.perm p).cg (fun X => by rw [sum_comm_cycle]; congr! 1 with p; exact p.symm.sum_comp fun i => ∑ k, T i k _) rfl)
  --> this : 0 ≤ 12.032 * ∑ i, t + ∫ (X : Cfg N), (VV X - E) * ∑ p, P (X ∘ ⇑p)
  rw [((HI.sum univ fun p _ => hv.perm p).cg (fun X => by
    --> X : Cfg N  ⊢ (VV X - E) * ∑ p, P (X ∘ ⇑p) = ∑ i, (VV (X ∘ ⇑i) - E) * P (X ∘ ⇑i)
    rw [mul_sum]; congr! 3 with p
    --> p : Equiv.Perm (Fin N);  a✝ : p ∈ univ  ⊢ VV X = VV (X ∘ ⇑p)
    simp only [VV, S2_eq, Function.comp_apply, sub_self, fun y => Equiv.sum_comp p fun j => pair ‖X j - y‖, Equiv.sum_comp p fun i => ∑ j, pair ‖X j - X i‖, Equiv.sum_comp p fun i => pat (X i)]) rfl).2] at this
  --> this : 0 ≤ 12.032 * ∑ i, t + ∑ i, v
  simp only [sum_const, nsmul_eq_mul] at this
  --> this : 0 ≤ 12.032 * (↑(#univ) * t) + ↑(#univ) * v
  nlinarith only [this, show (0 : ℝ) < #(univ : Finset (Equiv.Perm (Fin N))) from mod_cast univ_nonempty.card_pos]
lemma bump : ∃ (f : ℝ → ℝ) (C : ℝ), ContDiff ℝ ∞ f ∧ 0 ≤ C ∧ (∀ y, 2 ≤ y → f y = 0) ∧ ∀ y, 0 ≤ y → f y ^ 2 ≤ 1 ∧ 1 - f y ^ 2 ≤ y ∧ (deriv f y * (12 * y)) ^ 2 ≤ C * y := by
  let f (y : ℝ) := Real.smoothTransition (2 - y)
  have c : ContDiff ℝ ∞ f := Real.smoothTransition.contDiff.comp (by fun_prop)
  have z (y) (h : 2 ≤ y) : f y = 0 := by simpa [f]
  have := c.continuous_deriv (by simp)
  --> this : Continuous (deriv f)
  obtain ⟨C, h⟩ := (isCompact_Icc (a := 0) (b := (2 : ℝ))).exists_bound_of_continuousOn (f := fun y => 144 * y * deriv f y ^ 2) (by fun_prop)
  --> C : ℝ;  h : ∀ x ∈ Set.Icc 0 2, ‖144 * x * deriv f x ^ 2‖ ≤ C
  have C0 := (norm_nonneg _).trans (h 0 (by simp))
  --> C0 : 0 ≤ C
  refine ⟨f, C, c, C0, z, fun y p => ⟨pow_le_one₀ (Real.smoothTransition.nonneg _) (Real.smoothTransition.le_one _), ?_, ?_⟩⟩
  --> y : ℝ;  p : 0 ≤ y  ⊢ 1 - f y ^ 2 ≤ y
  · rcases le_total 1 y with e | e
    --> e : 1 ≤ y
    linarith [sq_nonneg (f y)]; /-> e : y ≤ 1 -/ simpa [f, @Real.smoothTransition.one_of_one_le (2 - y) (by linarith)]
  --> y : ℝ;  p : 0 ≤ y  ⊢ (deriv f y * (12 * y)) ^ 2 ≤ C * y
  · rcases le_or_gt y 2 with e | e
    --> e : y ≤ 2
    · nlinarith only [le_of_abs_le (h y ⟨p, e⟩), p]
    --> e : 2 < y
    · rw [Filter.EventuallyEq.deriv_eq ((le_mem_nhds e).mono z)]; simp; /-> ⊢ 0 ≤ C * y -/ positivity
lemma low_cut : ∃ C : ℝ, 0 ≤ C ∧ ∀ {N K E P T} {Y : Cfg N → ℝ} {t v y M : ℝ} {W : Cfg N → ℝ}, Low N K E → IsCompact K → DP P T → ContDiff ℝ ∞ Y → (∀ X, 0 ≤ Y X) →
    (∀ X i k, |fderiv ℝ Y X (Pi.single i (ek k))| ≤ 12 * Y X) → (∀ X, Y X < 2 → ∀ i, X i ∈ K) → (∀ X : Cfg N, E - VV X ≤ M) → 0 ≤ M →
    HI (fun X => ∑ i, ∑ k, T i k X) t → HI (fun X => Y X * P X) y → HI W v → (∀ X, (VV X - E) * P X ≤ W X) → 0 ≤ 12.03201 * t + v + (C * N + M) * y := by
  obtain ⟨f, C, c, C0, z, b⟩ := bump
  --> f : ℝ → ℝ;  C : ℝ;  c : ContDiff ℝ ∞ f;  C0 : 0 ≤ C;  z : ∀ (y : ℝ), 2 ≤ y → f y = 0
  --> b : ∀ (y : ℝ), 0 ≤ y → f y ^ 2 ≤ 1 ∧ 1 - f y ^ 2 ≤ y ∧ (deriv f y * (12 * y)) ^ 2 ≤ C * y
  refine ⟨1e8 * C, by positivity, fun {N K E P T Y t v y M W} l k h cY Y0 dY sY hM M0 ht hy hv hW => ?_⟩
  --> N : ℕ;  K : Set ℂ;  E : ℝ;  P : Cfg N → ℝ;  T : Fin N → Fin 2 → Cfg N → ℝ;  Y : Cfg N → ℝ
  --> t v y M : ℝ;  W : Cfg N → ℝ;  l : Low N K E;  k : IsCompact K;  h : DP P T;  cY : ContDiff ℝ ∞ Y
  --> Y0 : ∀ (X : Cfg N), 0 ≤ Y X
  --> dY : ∀ (X : Cfg N) (i : Fin N) (k : Fin 2), |(fderiv ℝ Y X) (Pi.single i (ek k))| ≤ 12 * Y X
  --> sY : ∀ (X : Cfg N), Y X < 2 → ∀ (i : Fin N), X i ∈ K;  hM : ∀ (X : Cfg N), E - VV X ≤ M;  M0 : 0 ≤ M
  --> ht : HI (fun X => ∑ i, ∑ k, T i k X) t;  hy : HI (fun X => Y X * P X) y;  hv : HI W v
  --> hW : ∀ (X : Cfg N), (VV X - E) * P X ≤ W X  ⊢ 0 ≤ 12.03201 * t + v + (1e8 * C * ↑N + M) * y
  have cP := ((c.fun_comp cY).pow 2).mul h.cd
  --> cP : ContDiff ℝ ∞ fun x => f (Y x) ^ 2 * P x
  have sp (X) (n : f (Y X) ^ 2 * P X ≠ 0) := sY X (by contrapose! n; /-> X : Cfg N;  n : 2 ≤ Y X  ⊢ f (Y X) ^ 2 * P X = 0 -/ simp [z _ n])
  --> sp : ∀ (X : Cfg N), f (Y X) ^ 2 * P X ≠ 0 → ∀ (i : Fin N), X i ∈ K
  have i : HI (fun X => (VV X - E) * (f (Y X) ^ 2 * P X)) _ := ⟨((cont_VV.sub continuous_const).mul cP.continuous).integrable_of_hasCompactSupport (cs_of k sp).mul_left, rfl⟩
  --> i : HI (fun X => (VV X - E) * (f (Y X) ^ 2 * P X)) (∫ (x : Cfg N), (VV x - E) * (f (Y x) ^ 2 * P x))
  have T0 (i k X) : 0 ≤ T i k X := by simpa using h.q i k X 1 0
  have a := low_sym (T := fun i k X => 1.0000005 * T i k X + 2000001 * C * (Y X * P X)) l k ⟨cP, fun X => mul_nonneg (sq_nonneg _) (h.nn X), fun i k X p q => by
    --> i : Fin N;  k : Fin 2;  X : Cfg N;  p q : ℝ
    --> ⊢ 0 ≤ p ^ 2 * (1.0000005 * T i k X + 2000001 * C * (Y X * P X)) + p * q * (fderiv ℝ (fun x => f (Y x) ^ 2 * P x) X) (Pi.single i (ek k)) + q ^ 2 * (f (Y X) ^ 2 * P X)
    erw [((((da c _).hasDerivAt.comp_hasFDerivAt X (da cY X).hasFDerivAt).pow 2).fun_mul (da h.cd X).hasFDerivAt).fderiv]
    --> ⊢ 0 ≤ … + p * q * ((f ∘ Y) X ^ 2 • fderiv ℝ P X + P X • (2 • (f ∘ Y) X ^ (2 - 1)) • deriv f (Y X) • fderiv ℝ Y X) (Pi.single i (ek k)) + q ^ 2 * (f (Y X) ^ 2 * P X)
    obtain ⟨b1, -, b2⟩ := b _ (Y0 X)
    --> b1 : f (Y X) ^ 2 ≤ 1;  b2 : (deriv f (Y X) * (12 * Y X)) ^ 2 ≤ C * Y X
    grw [mul_pow, ← dY X i k, sq_abs] at b2
    --> b2 : deriv f (Y X) ^ 2 * (fderiv ℝ Y X) (Pi.single i (ek k)) ^ 2 ≤ C * Y X
    have q1 := h.q i k X (p * f (Y X)) (p * deriv f (Y X) * fderiv ℝ Y X (Pi.single i (ek k)) + q * f (Y X))
    --> q1 : 0 ≤ (p * f (Y X)) ^ 2 * T i k X + p * f (Y X) * (p * deriv f (Y X) * (fderiv ℝ Y X) (Pi.single i (ek k)) + q * f (Y X)) * (fderiv ℝ P X) (Pi.single i (ek k)) + (p * deriv f (Y X) * (fderiv ℝ Y X) (Pi.single i (ek k)) + q * f (Y X)) ^ 2 * P X
    have q2 := h.q i k X (p * f (Y X)) (-2000000 * p * deriv f (Y X) * fderiv ℝ Y X (Pi.single i (ek k)))
    --> q2 : 0 ≤ (p * f (Y X)) ^ 2 * T i k X + p * f (Y X) * (-2000000 * p * deriv f (Y X) * (fderiv ℝ Y X) (Pi.single i (ek k))) * (fderiv ℝ P X) (Pi.single i (ek k)) + (-2000000 * p * deriv f (Y X) * (fderiv ℝ Y X) (Pi.single i (ek k))) ^ 2 * P X
    have := T0 i k X; have := h.nn X
    --> this✝ : 0 ≤ T i k X;  this : 0 ≤ P X
    simp; linear_combination q1 + 0.0000005 * q2 + 1.0000005 * p ^ 2 * T i k X * b1 + 2000001 * p ^ 2 * P X * b2⟩ sp
    (((ht.mul 1.0000005).add (hy.mul (4000002 * C * N))).cg (fun X => by simp [sum_add_distrib, ← mul_sum]; ring) rfl) i
  --> a : 0 ≤ 12.032 * (1.0000005 * t + 4000002 * C * ↑N * y) + ∫ (x : Cfg N), (VV x - E) * (f (Y x) ^ 2 * P x)
  have d := i.le (hv.add (hy.mul M)) fun X => by
    --> X : Cfg N  ⊢ (VV X - E) * (f (Y X) ^ 2 * P X) ≤ W X + M * (Y X * P X)
    obtain ⟨b1, b2, -⟩ := b _ (Y0 X)
    --> b1 : f (Y X) ^ 2 ≤ 1;  b2 : 1 - f (Y X) ^ 2 ≤ Y X
    have := h.nn X
    --> this : 0 ≤ P X
    linear_combination hW X + P X * mul_le_mul (hM X) b2 (sub_nonneg.2 b1) M0
  --> d : ∫ (x : Cfg N), (VV x - E) * (f (Y x) ^ 2 * P x) ≤ v + M * y
  have y0 := hy.nn fun X => mul_nonneg (Y0 X) (h.nn X)
  --> y0 : 0 ≤ y
  linarith only [a, d, ht.nn fun X => sum_nonneg fun i _ => sum_nonneg fun k _ => T0 i k X, show 0 ≤ C * N * y by positivity]
end Z
end

/-! ## The matrix product state -/
set_option autoImplicit false
set_option maxHeartbeats 1000000
noncomputable section
namespace Z
open Finset MeasureTheory ComplexConjugate
open Complex (I normSq)
open Function (update)
open scoped ContDiff Real
open Numerics
abbrev Mx := ℕ → ℕ → ℝ
section
variable {α β : Type} {K L : α → α → ℝ}
lemma KP.pull (h : KP K) (f : β → α) : KP fun x y => K (f x) (f y) := ⟨fun _ _ => h.1 _ _, fun _ _ _ _ => h.2 _ _ _ _⟩
lemma KP.add (h : KP K) (k : KP L) : KP fun x y => K x y + L x y :=
  ⟨fun x y => by simp only [h.1 x, k.1 x], fun _ s X m => by simpa only [mul_add, sum_add_distrib] using add_nonneg (h.2 _ s X m) (k.2 _ s X m)⟩
lemma KP.mat (h : KP K) [Fintype α] : (Matrix.of K).PosSemidef :=
  .of_dotProduct_mulVec_nonneg (by ext; exact h.1 _ _) fun x => (h.2 _ univ id x).trans_eq (by simp [dotProduct, Matrix.mulVec, mul_sum]; congr! 2; /-> x✝¹ : α;  a✝¹ : x✝¹ ∈ univ;  x✝ : α;  a✝ : x✝ ∈ univ  ⊢ x x✝¹ * x x✝ * K x✝¹ x✝ = x x✝¹ * (K x✝¹ x✝ * x x✝) -/ ring)
lemma KP.mul (h : KP K) (k : KP L) : KP fun x y => K x y * L x y := by
  refine ⟨fun x y => by simp only [h.1 x, k.1 x], fun _ s X m => (((h.pull fun i : s => X i).mat.hadamard (k.pull fun i : s => X i).mat).dotProduct_mulVec_nonneg (m ·)).trans_eq ?_⟩
  --> s : Finset x✝;  X : x✝ → α;  m : x✝ → ℝ
  --> ⊢ ((star fun x => m ↑x) ⬝ᵥ ((Matrix.of fun x y => K (X ↑x) (X ↑y)).hadamard (Matrix.of fun x y => L (X ↑x) (X ↑y))).mulVec fun x => m ↑x) = ∑ i ∈ s, ∑ j ∈ s, m i * m j * (fun x y => K x y * L x y) (X i) (X j)
  simp only [← sum_coe_sort s]; simp [dotProduct, Matrix.mulVec, mul_sum]; congr! 2; /-> s : Finset x✝²;  X : x✝² → α;  m : x✝² → ℝ;  x✝¹ : ↥s;  a✝¹ : x✝¹ ∈ s.attach;  x✝ : ↥s;  a✝ : x✝ ∈ s.attach  ⊢ m ↑x✝¹ * (K (X ↑x✝¹) (X ↑x✝) * L (X ↑x✝¹) (X ↑x✝) * m ↑x✝) = m ↑x✝¹ * m ↑x✝ * (K (X ↑x✝¹) (X ↑x✝) * L (X ↑x✝¹) (X ↑x✝)) -/ ring
lemma KP.one (f : α → ℝ) : KP fun x y => f x * f y := by
  convert KP.delta (fun _ : α => 0) 1 fun x _ => f x using 3; rw [if_pos rfl, sum_range_one]
def cut (n : ℕ) (M : Mx) : Mx := fun r s => if r < n ∧ s < n then M r s else 0
lemma KP.psd {n M} (h : psd n M) (k : ∀ i j, M i j = M j i) : KP (cut n M) := by
  refine ⟨fun x y => by simp only [cut, and_comm, k x], fun _ s X m => (h fun r => ∑ i ∈ s, if X i = r then m i else 0).trans_eq ?_⟩
  --> x✝ : Type;  s : Finset x✝;  X : x✝ → ℕ;  m : x✝ → ℝ
  --> ⊢ (∑ i ∈ range n, ∑ j ∈ range n, (∑ i_1 ∈ s, if X i_1 = i then m i_1 else 0) * M i j * ∑ i ∈ s, if X i = j then m i else 0) = ∑ i ∈ s, ∑ j ∈ s, m i * m j * cut n M (X i) (X j)
  simp only [sum_mul]; rw [sum_comm_cycle]; congr! 1 with i; simp only [mul_sum]; rw [sum_comm_cycle]; congr! 1 with j
  --> i : x✝;  a✝¹ : i ∈ s;  j : x✝;  a✝ : j ∈ s
  --> ⊢ (∑ x ∈ range n, ∑ y ∈ range n, (if X i = x then m i else 0) * M x y * if X j = y then m j else 0) = m i * m j * cut n M (X i) (X j)
  by_cases a : X i < n <;> by_cases b : X j < n <;> simp [cut, a, b]; /-> a : X i < n;  b : X j < n  ⊢ m i * M (X i) (X j) * m j = m i * m j * M (X i) (X j) -/ ring
lemma KP.cg (h : KP K) (e : ∀ x y, L x y = K x y) : KP L := by rwa [funext₂ e]
lemma KP.pair {n M} {K : Mx} (h : KP K) (k : Numerics.psd n M) : 0 ≤ ∑ i ∈ range n, ∑ j ∈ range n, M i j * K i j := by
  have := ((KP.psd (n := n) (M := fun i j => M i j + M j i) (fun x => by
    simp only [mul_add, add_mul, sum_add_distrib]; refine add_nonneg (k x) ((k x).trans_eq ?_); rw [sum_comm]; congr! 2; ring) fun _ _ => add_comm _ _).mul h).2 _ (range n) id 1
  --> this : 0 ≤ ∑ i ∈ range n, ∑ j ∈ range n, 1 i * 1 j * (fun x y => cut n (fun i j => M i j + M j i) x y * K x y) (id i) (id j)
  refine nonneg_add_self_iff.1 (this.trans_eq ?_)
  --> ⊢ ∑ i ∈ range n, ∑ j ∈ range n, 1 i * 1 j * (fun x y => cut n (fun i j => M i j + M j i) x y * K x y) (id i) (id j) = … + ∑ i ∈ range n, ∑ j ∈ range n, M i j * K i j
  conv_rhs => arg 2; rw [sum_comm]
  --> ⊢ … = … + ∑ y ∈ range n, ∑ x ∈ range n, M x y * K x y
  simp only [← sum_add_distrib]; congr! 2 with i a j b
  --> i : ℕ;  a : i ∈ range n;  j : ℕ;  b : j ∈ range n
  --> ⊢ 1 i * 1 j * (cut n (fun i j => M i j + M j i) (id i) (id j) * K (id i) (id j)) = M i j * K i j + M j i * K j i
  simp [cut, mem_range.1 a, mem_range.1 b, h.1 j, add_mul]
end
def tr (X : Mx) : ℝ := ∑ r ∈ range nx, X r r
def E0 (k : ℕ) (O X : Mx) : Mx := fun r s => ∑ a ∈ range nd1, ∑ l ∈ range nx, AA k r a l * ∑ m ∈ range nx, X l m * ∑ b ∈ range nd1, O a b * AA k s b m
def EE (k : ℕ) (O X : Mx) : Mx := cut nx fun r s => E0 k O X r s + (O 0 0 * ∑ l ∈ range nx, ∑ m ∈ range nx, X l m * DT k l m) * SG k r s
def ev (k : ℕ) (O : Mx) : ℝ := ∑ a ∈ range nd1, ∑ b ∈ range nd1, O a b * rdm k a b
lemma E0_eq (k O X r s) : E0 k O X r s = ∑ a ∈ range nd1, ∑ b ∈ range nd1, ∑ l ∈ range nx, ∑ m ∈ range nx, AA k r a l * (AA k s b m * (O a b * X l m)) := by
  simp only [E0, mul_sum]; congr! 1; rw [sum_comm_cycle]; congr! 3; /-> a✝³ : x✝³ ∈ range nd1;  a✝² : x✝² ∈ range nd1;  a✝¹ : x✝¹ ∈ range nx;  a✝ : x✝ ∈ range nx  ⊢ AA k r x✝³ x✝¹ * (X x✝¹ x✝ * (O x✝³ x✝² * AA k s x✝² x✝)) = AA k r x✝³ x✝¹ * (AA k s x✝² x✝ * (O x✝³ x✝² * X x✝¹ x✝)) -/ ring
lemma DD_sy (a b) : DD a b = DD b a := by
  ext n; rw [DD, sum_comm, DD]; congr! 3 with p _ q; /-> n p : ℕ;  a✝¹ : p ∈ range 81;  q : ℕ;  a✝ : q ∈ range 81  ⊢ io q + io p = n ↔ io p + io q = n -/ rw [add_comm]
  --> n p : ℕ;  a✝² : p ∈ range 81;  q : ℕ;  a✝¹ : q ∈ range 81;  a✝ : io p + io q = n
  --> ⊢ ov a b q p = ov b a p q
  rw [ov, ov, show di q p = di p q by unfold di hyp; congr 1; ring]; /-> ⊢ UC a q * UC b p * gau (2 / 3) (di p q) * (π / 6) = UC b p * UC a q * gau (2 / 3) (di p q) * (π / 6) -/ ring
lemma SM_sy (a b) : SM a b = SM b a := by rw [SM, DD_sy, SM]
lemma DT_sy (k l m) : DT k l m = DT k m l := by
  simp only [DT, SA, mul_sum, @eq_comm _ l]; congr! 2; rw [sum_comm]; congr! 2; rw [SM_sy]; /-> a✝² : x✝² ∈ range nx;  a✝¹ : x✝¹ ∈ range nd1;  a✝ : x✝ ∈ range nd1  ⊢ AA k x✝² x✝ l * (SM x✝¹ x✝ * AA k x✝² x✝¹ m) = AA k x✝² x✝¹ m * (SM x✝¹ x✝ * AA k x✝² x✝ l) -/ ring
lemma rho_sy (k r s) : rho k r s = rho k s r := by simp only [rho, and_comm, min_comm, max_comm]
lemma SG_sy (k r s) : SG k r s = SG k s r := by
  rw [SG, SG, rho_sy]; congr 2; change E0 k SM (rho k) r s = E0 k SM (rho k) s r
  rw [E0_eq, sum_comm, E0_eq]; congr! 2; rw [sum_comm]; congr! 2; rw [SM_sy, rho_sy]; /-> a✝³ : x✝³ ∈ range nd1;  a✝² : x✝² ∈ range nd1;  a✝¹ : x✝¹ ∈ range nx;  a✝ : x✝ ∈ range nx  ⊢ AA k r x✝² x✝ * (AA k s x✝³ x✝¹ * (SM x✝³ x✝² * rho k x✝¹ x✝)) = AA k s x✝³ x✝¹ * (AA k r x✝² x✝ * (SM x✝³ x✝² * rho k x✝¹ x✝)) -/ ring
lemma tr_cut (X) : tr (cut nx X) = tr X := sum_congr rfl fun r e => if_pos (by simpa using e)
lemma tr_E0 (k X) : tr (E0 k SM X) = tr X - ∑ l ∈ range nx, ∑ m ∈ range nx, X l m * DT k l m := by
  simp +contextual only [DT, mul_sub, sum_sub_distrib, mul_ite, mul_one, mul_zero, sum_ite_eq, if_true, tr, sub_sub_cancel, E0, SA, mul_sum]
  --> ⊢ ∑ r ∈ range nx, ∑ x ∈ range nd1, ∑ x_1 ∈ range nx, ∑ x_2 ∈ range nx, ∑ i ∈ range nd1, AA k r x x_1 * (X x_1 x_2 * (SM x i * AA k r i x_2)) = ∑ x ∈ range nx, ∑ x_1 ∈ range nx, ∑ x_2 ∈ range nx, ∑ x_3 ∈ range nd1, ∑ i ∈ range nd1, X x x_1 * (AA k x_2 x_3 x * (SM x_3 i * AA k x_2 i x_1))
  rw [sum_comm_cycle]; congr! 1; rw [sum_comm_cycle]; congr! 4; /-> a✝⁴ : x✝⁴ ∈ range nx;  a✝³ : x✝³ ∈ range nx;  a✝² : x✝² ∈ range nx;  a✝¹ : x✝¹ ∈ range nd1;  a✝ : x✝ ∈ range nd1  ⊢ AA k x✝² x✝¹ x✝⁴ * (X x✝⁴ x✝³ * (SM x✝¹ x✝ * AA k x✝² x✝ x✝³)) = X x✝⁴ x✝³ * (AA k x✝² x✝¹ x✝⁴ * (SM x✝¹ x✝ * AA k x✝² x✝ x✝³)) -/ ring
lemma tr_EE (k O X) : tr (EE k O X) = tr (E0 k O X) + (O 0 0 * ∑ l ∈ range nx, ∑ m ∈ range nx, X l m * DT k l m) * tr (SG k) := by
  rw [EE, tr_cut, tr, sum_add_distrib, ← mul_sum]; /-> ⊢ ∑ x ∈ range nx, E0 k O X x x + … * ∑ i ∈ range nx, SG k i i = tr (E0 k O X) + (O 0 0 * ∑ l ∈ range nx, ∑ m ∈ range nx, X l m * DT k l m) * tr (SG k) -/ rfl
lemma tr_rho (U : FactsU) (k) : tr (rho (k % 6)) = 1 := (tr_cut _).trans (by simpa [tr, ← sum_div, RT] using (U.2.1 (k % 6) (by omega)).1)
lemma tr_S (U : FactsU) (k X) : tr (EE (k % 6) SM X) = tr X := by
  have a := U.1.1; have b := (U.2.1 (k % 6) (by omega)).2.1
  --> a : SM 0 0 ≠ 0;  b : DR (k % 6) ≠ 0
  have e (k) : tr (SG k) = (tr (rho ((k + 1) % 6)) - tr (E0 k SM (rho k))) / (SM 0 0 * DR k) := by simp only [tr, ← sum_sub_distrib, sum_div]; /-> ⊢ ∑ r ∈ range nx, SG k r r = ∑ i ∈ range nx, (rho ((k + 1) % 6) i i - E0 k SM (rho k) i i) / (SM 0 0 * DR k) -/ rfl
  rw [tr_EE, e, tr_E0, tr_E0, tr_rho U, tr_rho U, ← DR]; field_simp; /-> ⊢ (tr X - ∑ x ∈ range nx, ∑ x_1 ∈ range nx, X x x_1 * DT (k % 6) x x_1) * DR (k % 6) + (∑ x ∈ range nx, ∑ x_1 ∈ range nx, X x x_1 * DT (k % 6) x x_1) * (1 - (1 - DR (k % 6))) = tr X * DR (k % 6) -/ ring
lemma EE_rho (U : FactsU) (k) : EE (k % 6) SM (rho (k % 6)) = rho ((k + 1) % 6) := by
  ext r s; rw [EE, cut]; split_ifs with h; swap; /-> r s : ℕ;  h : ¬(r < nx ∧ s < nx)  ⊢ 0 = rho ((k + 1) % 6) r s -/ exact (if_neg h).symm
  --> r s : ℕ;  h : r < nx ∧ s < nx
  --> ⊢ E0 (k % 6) SM (rho (k % 6)) r s + (SM 0 0 * ∑ l ∈ range nx, ∑ m ∈ range nx, rho (k % 6) l m * DT (k % 6) l m) * SG (k % 6) r s = rho ((k + 1) % 6) r s
  rw [← DR, SG, mul_div_cancel₀ _ (mul_ne_zero U.1.1 (U.2.1 (k % 6) (by omega)).2.1), Nat.mod_add_mod]; /-> ⊢ E0 (k % 6) SM (rho (k % 6)) r s + (rho ((k + 1) % 6) r s - ∑ a ∈ range nd1, ∑ l ∈ range nx, AA (k % 6) r a l * RS (k % 6) s a l) = rho ((k + 1) % 6) r s -/ exact add_sub_cancel _ _
lemma tr_ev (k O) : tr (EE k O (rho k)) = ev k O ∨ nd1 = 0 := by
  refine or_iff_not_imp_right.2 fun h => ?_
  --> h : ¬nd1 = 0  ⊢ tr (EE k O (rho k)) = ev k O
  simp only [tr_EE, ev, rdm, mul_add, sum_add_distrib]; congr 1
  --> ⊢ tr (E0 k O (rho k)) = ∑ x ∈ range nd1, ∑ x_1 ∈ range nd1, O x x_1 * ∑ r ∈ range nx, ∑ l ∈ range nx, AA k r x l * RA k r x_1 l
  · simp only [tr, E0_eq, RA, mul_sum]; rw [sum_comm]; congr! 1; rw [sum_comm]; congr! 4; /-> a✝⁴ : x✝⁴ ∈ range nd1;  a✝³ : x✝³ ∈ range nd1;  a✝² : x✝² ∈ range nx;  a✝¹ : x✝¹ ∈ range nx;  a✝ : x✝ ∈ range nx  ⊢ AA k x✝² x✝⁴ x✝¹ * (AA k x✝² x✝³ x✝ * (O x✝⁴ x✝³ * rho k x✝¹ x✝)) = O x✝⁴ x✝³ * (AA k x✝² x✝⁴ x✝¹ * (rho k x✝¹ x✝ * AA k x✝² x✝³ x✝)) -/ ring
  --> ⊢ (O 0 0 * ∑ l ∈ range nx, ∑ m ∈ range nx, rho k l m * DT k l m) * tr (SG k) = ∑ x ∈ range nd1, ∑ x_1 ∈ range nd1, O x x_1 * if x = 0 ∧ x_1 = 0 then DR k * ∑ r ∈ range nx, SG k r r else 0
  · simp [ite_and, Nat.pos_of_ne_zero h, DR, tr, mul_assoc]
lemma EE_smul (k O X) (c : ℝ) : EE k O (c • X) = c • EE k O X := by
  ext r s; /-> r s : ℕ  ⊢ EE k O (c • X) r s = (c • EE k O X) r s -/ simp only [EE, cut, E0, Pi.smul_apply, smul_eq_mul, mul_assoc c, mul_left_comm _ c, ← mul_sum _ _ c, ← mul_add, mul_ite, mul_zero]
lemma tr_smul (X) (c : ℝ) : tr (c • X) = c * tr X := (mul_sum _ _ _).symm
/-- The state of the bond after `i` sites. It is reset after every `6 n` sites. -/
def RO (n : ℕ) (O : ℕ → Mx) : ℕ → Mx
  | 0 => rho 0
  | i + 1 => if 6 * n ∣ i + 1 then tr (EE (i % 6) (O i) (RO n O i)) • rho ((i + 1) % 6) else EE (i % 6) (O i) (RO n O i)
lemma KP.tr {α : Type} {X : α → α → Mx} (h : KP fun x y : α × ℕ => X x.1 y.1 x.2 y.2) : KP fun x y => tr (X x y) :=
  ((h.mul (KP.delta Prod.snd 1 fun _ _ => 1)).lin nx (fun _ _ => 1) Prod.mk).cg fun x y => by simp +contextual [Z.tr, -mem_range]
lemma kp_RO (U : FactsU) {α : Type} {O : α → α → ℕ → Mx} (h : ∀ i, KP fun x y : α × ℕ => cut nd1 (O x.1 y.1 i) x.2 y.2) (n N) : KP fun x y => tr (RO n (O x y) N) := by
  apply KP.tr
  --> ⊢ KP fun x y => RO n (O x.1 y.1) N x.2 y.2
  have u (k) := (U.2.1 (k % 6) (by omega)).2.2
  --> u : ∀ (k : ℕ), (psd nx fun l m => DT (k % 6) l m) ∧ (psd nx fun l m => SG (k % 6) l m) ∧ psd nx fun l m => rho (k % 6) l m
  have r (k) : KP (rho (k % 6)) := (KP.psd (u k).2.2 (rho_sy _)).cg fun x y => by simp +contextual only [cut, rho, and_self, if_true]
  induction N with
  --> ⊢ KP fun x y => RO n (O x.1 y.1) 0 x.2 y.2
  | zero => exact (r 0).pull Prod.snd
  | succ i ih =>
    --> i : ℕ;  ih : KP fun x y => RO n (O x.1 y.1) i x.2 y.2
    --> ⊢ KP fun x y => RO n (O x.1 y.1) (i + 1) x.2 y.2
    have a := ((((h i).pull fun x : ((α × ℕ) × ℕ) × ℕ => (x.1.1.1, x.1.2)).mul (ih.pull fun x => (x.1.1.1, x.2))).lin nx (fun x l => AA (i % 6) x.1.2 x.2 l) Prod.mk).lin nd1 (fun _ _ => 1) Prod.mk
    have b := (((h i).pull fun x : α × ℕ => (x.1, 0)).mul ((ih.mul ((KP.psd (u i).1 (DT_sy _)).pull Prod.snd)).lin nx (fun _ _ => 1) fun x l => (x.1, l))).mul ((KP.psd (u i).2.1 (SG_sy _)).pull Prod.snd)
    --> b : KP fun x y => (cut nd1 (O (x.1, 0).1 (y.1, 0).1 i) (x.1, 0).2 (y.1, 0).2 * ∑ i_1 ∈ range nx, 1 * ∑ j ∈ range nx, 1 * (RO n (O (x.1, i_1).1 (y.1, j).1) i (x.1, i_1).2 (y.1, j).2 * cut nx (fun l m => DT (i % 6) l m) (x.1, i_1).2 (y.1, j).2)) * cut nx (fun l m => SG (i % 6) l m) x.2 y.2
    have c : KP fun x y : α × ℕ => EE (i % 6) (O x.1 y.1 i) (RO n (O x.1 y.1) i) x.2 y.2 := ((KP.one fun x : α × ℕ => if x.2 < nx then 1 else 0).mul (a.add b)).cg fun x y => by
      --> x y : α × ℕ  ⊢ (long)
      have z := mem_range.2 U.1.2.2
      --> z : 0 ∈ range nd1  ⊢ (long)
      by_cases p : x.2 ∈ range nx <;> by_cases q : y.2 ∈ range nx <;> simp +contextual [EE, cut, E0_eq, ← mem_range, p, q, z, mul_sum]
    simp only [RO]; split_ifs
    --> h✝ : 6 * n ∣ i + 1
    --> ⊢ KP fun x y => (tr (EE (i % 6) (O x.1 y.1 i) (RO n (O x.1 y.1) i)) • rho ((i + 1) % 6)) x.2 y.2
    exacts [((KP.tr (X := fun x y => EE _ (O x y i) (RO n (O x y) i)) c).pull Prod.fst).mul ((r _).pull Prod.snd), c]
inductive ML (N : ℕ) : ((ℕ → Mx) → ℝ) → Prop
  | mode (c : ℝ) (a b : ℕ → Fin nd1) : ML N fun O => c * ∏ i ∈ range N, O i (a i) (b i)
  | add {f g} : ML N f → ML N g → ML N fun O => f O + g O
  | zero : ML N fun _ => 0
section
variable {N n : ℕ} {f : (ℕ → Mx) → ℝ}
lemma ML.cm (h : ML N f) (c) : ML N fun O => c * f O := by
  induction h with
  --> d : ℝ;  a b : ℕ → Fin nd1  ⊢ ML N fun O => c * (fun O => d * ∏ i ∈ range N, O i ↑(a i) ↑(b i)) O
  | mode d a b => simpa only [mul_assoc] using ML.mode (c * d) a b
  --> a✝¹ : ML N f✝;  a✝ : ML N g✝;  a : ML N fun O => c * f✝ O;  b : ML N fun O => c * g✝ O
  --> ⊢ ML N fun O => c * (fun O => f✝ O + g✝ O) O
  | add _ _ a b => simpa only [mul_add] using a.add b
  --> ⊢ ML N fun O => c * (fun x => 0) O
  | zero => simpa using ML.zero
lemma ML.mc (h : ML N f) (c) : ML N fun O => f O * c := by simpa only [mul_comm] using h.cm c
lemma ML.sum {f : ℕ → (ℕ → Mx) → ℝ} (h : ∀ i < n, ML N (f i)) : ML N fun x => ∑ i ∈ range n, f i x := by
  rw [← sum_fn]; /-> ⊢ ML N (∑ c ∈ range n, f c) -/ exact sum_induction _ _ (fun _ _ => .add) .zero (by simpa)
lemma ML.step (h : ML N f) {x y} (p : x < nd1) (q : y < nd1) : ML (N + 1) fun O => O N x y * f O := by
  induction h with
  | mode d a b =>
    --> d : ℝ;  a b : ℕ → Fin nd1
    --> ⊢ ML (N + 1) fun O => O N x y * (fun O => d * ∏ i ∈ range N, O i ↑(a i) ↑(b i)) O
    convert ML.mode d (update a N ⟨x, p⟩) (update b N ⟨y, q⟩) using 2
    --> x✝ : ℕ → Mx
    --> ⊢ x✝ N x y * … x✝ = d * ∏ i ∈ range (N + 1), x✝ i ↑(update a N ⟨x, p⟩ i) ↑(update b N ⟨y, q⟩ i)
    rw [prod_range_succ_comm, mul_left_comm]; congr 2; /-> ⊢ x✝ N x y = x✝ N ↑(update a N ⟨x, p⟩ N) ↑(update b N ⟨y, q⟩ N) -/ simp
    --> ⊢ ∏ i ∈ range N, x✝ i ↑(a i) ↑(b i) = ∏ x_1 ∈ range N, x✝ x_1 ↑(update a N ⟨x, p⟩ x_1) ↑(update b N ⟨y, q⟩ x_1)
    exact prod_congr rfl fun i e => by simp [(mem_range.1 e).ne]
  --> a✝¹ : ML N f✝;  a✝ : ML N g✝;  a : ML (N + 1) fun O => O N x y * f✝ O
  --> b : ML (N + 1) fun O => O N x y * g✝ O  ⊢ ML (N + 1) fun O => O N x y * (fun O => f✝ O + g✝ O) O
  | add _ _ a b => simpa only [mul_add] using a.add b
  --> ⊢ ML (N + 1) fun O => O N x y * (fun x => 0) O
  | zero => simpa using ML.zero
lemma ml_RO (U : FactsU) (n N) : ML N fun O => tr (RO n O N) := by
  have z := U.1.2.2
  --> z : 0 < nd1
  suffices ∀ r s, ML N fun O => RO n O N r s from .sum fun _ _ => this _ _
  --> ⊢ ∀ (r s : ℕ), ML N fun O => RO n O N r s
  induction N with
  --> ⊢ ∀ (r s : ℕ), ML 0 fun O => RO n O 0 r s
  | zero => intro r s; /-> r s : ℕ -/ simpa [RO] using ML.mode (N := 0) (rho 0 r s) (fun _ => ⟨0, z⟩) fun _ => ⟨0, z⟩
  | succ i ih =>
    --> i : ℕ;  ih : ∀ (r s : ℕ), ML i fun O => RO n O i r s
    --> ⊢ ∀ (r s : ℕ), ML (i + 1) fun O => RO n O (i + 1) r s
    have e (r s) : ML (i + 1) fun O => EE (i % 6) (O i) (RO n O i) r s := by
      unfold EE cut; simp only [E0_eq]; split_ifs; swap; /-> h✝ : ¬(r < nx ∧ s < nx)  ⊢ ML (i + 1) fun O => 0 -/ exact .zero
      --> h✝ : r < nx ∧ s < nx
      --> ⊢ ML (i + 1) fun O => ∑ a ∈ range nd1, ∑ b ∈ range nd1, ∑ l ∈ range nx, ∑ m ∈ range nx, AA (i % 6) r a l * (AA (i % 6) s b m * (O i a b * RO n O i l m)) + (O i 0 0 * ∑ l ∈ range nx, ∑ m ∈ range nx, RO n O i l m * DT (i % 6) l m) * SG (i % 6) r s
      exact .add (.sum fun _ a => .sum fun _ b => .sum fun _ _ => .sum fun _ _ => (((ih _ _).step a b).cm _).cm _) (.mc (.step (.sum fun _ _ => .sum fun _ _ => (ih _ _).mc _) z z) _)
    intro r s; simp only [RO.eq_2]; split_ifs; /-> r s : ℕ;  h✝ : 6 * n ∣ i + 1  ⊢ ML (i + 1) fun O => (tr (EE (i % 6) (O i) (RO n O i)) • rho ((i + 1) % 6)) r s -/ exacts [.mc (.sum fun _ _ => e _ _) _, e _ _]
variable {O : ℕ → Mx} {i j : ℕ}
lemma RO_S (U : FactsU) (h : ∀ l < i, O l = SM) : RO n O i = rho (i % 6) := by
  induction i with
  --> h : ∀ l < 0, O l = SM  ⊢ RO n O 0 = rho (0 % 6)
  | zero => rfl
  --> ih : (∀ l < i, O l = SM) → RO n O i = rho (i % 6);  h : ∀ l < i + 1, O l = SM
  --> ⊢ RO n O (i + 1) = rho ((i + 1) % 6)
  | succ i ih => rw [RO, ih fun l e => h l (by omega), h i (by omega), EE_rho U, tr_rho U]; /-> ⊢ (if 6 * n ∣ i + 1 then 1 • rho ((i + 1) % 6) else rho ((i + 1) % 6)) = rho ((i + 1) % 6) -/ simp
lemma RO_end (U : FactsU) (e : j < N) (h : ∀ l, j < l → O l = SM) : tr (RO n O N) = tr (EE (j % 6) (O j) (RO n O j)) := by
  have k (j) : tr (RO n O (j + 1)) = tr (EE (j % 6) (O j) (RO n O j)) := by rw [RO]; /-> ⊢ tr (if 6 * n ∣ j + 1 then tr (EE (j % 6) (O j) (RO n O j)) • rho ((j + 1) % 6) else EE (j % 6) (O j) (RO n O j)) = tr (EE (j % 6) (O j) (RO n O j)) -/ split_ifs <;> simp only [tr_smul, tr_rho U, mul_one]
  induction e with
  --> ⊢ tr (RO n O j.succ) = tr (EE (j % 6) (O j) (RO n O j))
  | refl => exact k j
  --> e : j.succ.le m✝;  ih : tr (RO n O m✝) = tr (EE (j % 6) (O j) (RO n O j))
  --> ⊢ tr (RO n O m✝.succ) = tr (EE (j % 6) (O j) (RO n O j))
  | step e ih => rw [k, h _ e, tr_S U, ih]
lemma RO_one (U : FactsU) (e : i < N) (A) : tr (RO n (update (fun _ => SM) i A) N) = ev (i % 6) A := by
  rw [RO_end U e fun l e => by simp [e.ne'], RO_S U fun l e => by simp [e.ne], Function.update_self, (tr_ev _ _).resolve_right U.1.2.2.ne']
def XX (k : ℕ) (A : Mx) : ℕ → Mx
  | 0 => EE k A (rho k)
  | s + 1 => EE ((k + (s + 1)) % 6) SM (XX k A s)
def O2 (i j : ℕ) (A B : Mx) : ℕ → Mx := update (update (fun _ => SM) i A) j B
lemma RO_two (U : FactsU) (o : i < j) (e : j < N) (A B) : tr (RO n (O2 i j A B) N) =
    if j / (6 * n) = i / (6 * n) then tr (EE (j % 6) B (XX (i % 6) A (j - i - 1))) else ev (i % 6) A * ev (j % 6) B := by
  have te (k O) := (tr_ev k O).resolve_right U.1.2.2.ne'
  --> te : ∀ (k : ℕ) (O : Mx), tr (EE k O (rho k)) = ev k O
  have t (s) : tr (XX (i % 6) A s) = ev (i % 6) A := by
    induction s with
    --> ⊢ tr (XX (i % 6) A 0) = ev (i % 6) A
    | zero => exact te _ _
    --> ih : tr (XX (i % 6) A s) = ev (i % 6) A  ⊢ tr (XX (i % 6) A (s + 1)) = ev (i % 6) A
    | succ s ih => rw [XX, tr_S U, ih]
  have k (s) (h : i + s + 1 ≤ j) : RO n (O2 i j A B) (i + s + 1) = if (i + s + 1) / (6 * n) = i / (6 * n) then XX (i % 6) A s else ev (i % 6) A • rho ((i + s + 1) % 6) := by
    induction s with
    --> h : i + 0 + 1 ≤ j
    --> ⊢ RO n (O2 i j A B) (i + 0 + 1) = if (i + 0 + 1) / (6 * n) = i / (6 * n) then XX (i % 6) A 0 else ev (i % 6) A • rho ((i + 0 + 1) % 6)
    | zero => rw [RO, add_zero, RO_S U fun l e => by simp [O2, e.ne, (e.trans o).ne]]; /-> ⊢ (if 6 * n ∣ i + 1 then tr (EE (i % 6) (O2 i j A B i) (rho (i % 6))) • rho ((i + 1) % 6) else EE (i % 6) (O2 i j A B i) (rho (i % 6))) = if (i + 1) / (6 * n) = i / (6 * n) then XX (i % 6) A 0 else ev (i % 6) A • rho ((i + 1) % 6) -/ simp [Nat.succ_div, O2, o.ne, te, XX]
    | succ s ih =>
      --> ih : i + s + 1 ≤ j → RO n (O2 i j A B) (i + s + 1) = if (i + s + 1) / (6 * n) = i / (6 * n) then XX (i % 6) A s else ev (i % 6) A • rho ((i + s + 1) % 6)
      --> h : i + (s + 1) + 1 ≤ j
      --> ⊢ RO n (O2 i j A B) (i + (s + 1) + 1) = if (i + (s + 1) + 1) / (6 * n) = i / (6 * n) then XX (i % 6) A (s + 1) else ev (i % 6) A • rho ((i + (s + 1) + 1) % 6)
      have m : i / (6 * n) ≤ (i + s + 1) / (6 * n) := Nat.div_le_div_right (by omega)
      rw [RO, ← add_assoc, ih (by omega), show O2 i j A B (i + s + 1) = SM by rw [O2, Function.update_of_ne (by omega), Function.update_of_ne (by omega)], tr_S U, @Nat.succ_div (i + s + 1)]
      clear ih; split_ifs <;> first | omega | simp only [t, tr_smul, tr_rho U, mul_one, EE_smul, EE_rho U, XX, Nat.mod_add_mod, add_assoc]
  obtain ⟨s, rfl⟩ := Nat.exists_eq_add_of_lt o
  --> s : ℕ;  o : i < i + s + 1;  e : i + s + 1 < N
  --> k : ∀ (s_1 : ℕ), i + s_1 + 1 ≤ i + s + 1 → RO n (O2 i (i + s + 1) A B) (i + s_1 + 1) = if (i + s_1 + 1) / (6 * n) = i / (6 * n) then XX (i % 6) A s_1 else ev (i % 6) A • rho ((i + s_1 + 1) % 6)
  --> ⊢ tr (RO n (O2 i (i + s + 1) A B) N) = if (i + s + 1) / (6 * n) = i / (6 * n) then tr (EE ((i + s + 1) % 6) B (XX (i % 6) A (i + s + 1 - i - 1))) else ev (i % 6) A * ev ((i + s + 1) % 6) B
  rw [RO_end U e fun l e => by simp [O2, e.ne', (o.trans e).ne'], k s le_rfl, O2, Function.update_self]
  --> ⊢ tr (EE ((i + s + 1) % 6) B (if (i + s + 1) / (6 * n) = i / (6 * n) then XX (i % 6) A s else ev (i % 6) A • rho ((i + s + 1) % 6))) = …
  split_ifs; congr 3; omega; /-> h✝ : ¬(i + s + 1) / (6 * n) = i / (6 * n)  ⊢ tr (EE ((i + s + 1) % 6) B (ev (i % 6) A • rho ((i + s + 1) % 6))) = ev (i % 6) A * ev ((i + s + 1) % 6) B -/ rw [EE_smul, tr_smul, te]
end
lemma XL_eq (c k) (h : LC c < 12) : XL c k = XX k (CH c 0) (LC c) := by
  have e0 : X0 c k = XX k (CH c 0) 0 := rfl
  have e1 : X1 c k = XX k (CH c 0) 1 := by rw [XX, ← e0]; /-> ⊢ X1 c k = EE ((k + (0 + 1)) % 6) SM (X0 c k) -/ rfl
  have e2 : X2 c k = XX k (CH c 0) 2 := by rw [XX, ← e1]; /-> ⊢ X2 c k = EE ((k + (1 + 1)) % 6) SM (X1 c k) -/ rfl
  have e3 : X3 c k = XX k (CH c 0) 3 := by rw [XX, ← e2]; /-> ⊢ X3 c k = EE ((k + (2 + 1)) % 6) SM (X2 c k) -/ rfl
  have e4 : X4 c k = XX k (CH c 0) 4 := by rw [XX, ← e3]; /-> ⊢ X4 c k = EE ((k + (3 + 1)) % 6) SM (X3 c k) -/ rfl
  have e5 : X5 c k = XX k (CH c 0) 5 := by rw [XX, ← e4]; /-> ⊢ X5 c k = EE ((k + (4 + 1)) % 6) SM (X4 c k) -/ rfl
  have e6 : X6 c k = XX k (CH c 0) 6 := by rw [XX, ← e5]; /-> ⊢ X6 c k = EE ((k + (5 + 1)) % 6) SM (X5 c k) -/ rfl
  have e7 : X7 c k = XX k (CH c 0) 7 := by rw [XX, ← e6]; /-> ⊢ X7 c k = EE ((k + (6 + 1)) % 6) SM (X6 c k) -/ rfl
  have e8 : X8 c k = XX k (CH c 0) 8 := by rw [XX, ← e7]; /-> ⊢ X8 c k = EE ((k + (7 + 1)) % 6) SM (X7 c k) -/ rfl
  have e9 : X9 c k = XX k (CH c 0) 9 := by rw [XX, ← e8]; /-> ⊢ X9 c k = EE ((k + (8 + 1)) % 6) SM (X8 c k) -/ rfl
  have e10 : X10 c k = XX k (CH c 0) 10 := by rw [XX, ← e9]; /-> ⊢ X10 c k = EE ((k + (9 + 1)) % 6) SM (X9 c k) -/ rfl
  have e11 : X11 c k = XX k (CH c 0) 11 := by rw [XX, ← e10]; /-> ⊢ X11 c k = EE ((k + (10 + 1)) % 6) SM (X10 c k) -/ rfl
  unfold XL; interval_cases LC c <;> simp only [Nat.reduceEqDiff, if_true, if_false, *]
end Z
end

/-! ## Gaussian integrals -/
set_option autoImplicit false
set_option maxHeartbeats 1000000
noncomputable section
namespace Z
open Finset MeasureTheory ComplexConjugate
open Complex (I normSq)
open Function (update)
open scoped ContDiff Real
open Numerics
def cc (n : ℕ) : ℂ := ⟨cen (n % 17), cen (n / 17)⟩
def c2 (p : ℕ) : ℂ := ⟨cen (2 * (p % 9)), cen (2 * (p / 9))⟩
def orb (a : ℕ) (u : ℂ) : ℝ := ∑ p ∈ range 81, UC a p * gs (1 / 3) ‖u - c2 p‖
def orb1 (v : ℂ) (a : ℕ) (u : ℂ) : ℝ := ∑ p ∈ range 81, UC a p * gs (1 / 3) ‖u - c2 p‖ * (6 * dot v (c2 p - u))
lemma cd_orb (a) : ContDiff ℝ ∞ (orb a) := by unfold orb gs; simp only [nsq]; /-> ⊢ ContDiff ℝ ∞ fun u => ∑ x ∈ range 81, UC a x * rexp (-((u - c2 x).re ^ 2 + (u - c2 x).im ^ 2) / (1 / 3)) -/ fun_prop
lemma hd_orb (a) {z : ℝ → ℂ} {v t} (h : HasDerivAt z v t) : HasDerivAt (fun t => orb a (z t)) (orb1 v a (z t)) t :=
  HasDerivAt.fun_sum fun p _ => (((h.sub_const _).norm_sq.fun_neg.div_const _).exp.const_mul _).congr_deriv (by rw [gs]; generalize Real.exp _ = e; simp [dot]; /-> e : ℝ  ⊢ -(UC a p * (e * (2 * (v.re * ((z t).re - (c2 p).re) - v.im * (-(z t).im + (c2 p).im)) * 3))) = UC a p * e * (6 * (v.re * ((c2 p).re - (z t).re) + v.im * ((c2 p).im - (z t).im))) -/ ring)
lemma di_eq (p q) : di p q = ‖c2 q - c2 p‖ := rfl
lemma orb_mul (a b p q u) : UC a p * gs (1 / 3) ‖u - c2 p‖ * (UC b q * gs (1 / 3) ‖u - c2 q‖) = ov a b p q * (6 / π * gs (1 / 6) ‖u - cc (io p + io q)‖) := by
  rw [mul_mul_mul_comm, gs_mul (by norm_num) (by norm_num), ov, di_eq]
  --> ⊢ UC a p * UC b q * (gs (1 / 3 + 1 / 3) ‖c2 q - c2 p‖ * gs (1 / 3 * (1 / 3) / (1 / 3 + 1 / 3)) ‖u - ((1 / 3 / (1 / 3 + 1 / 3)) • c2 p + (1 / 3 / (1 / 3 + 1 / 3)) • c2 q)‖) = UC a p * UC b q * gau (2 / 3) ‖c2 q - c2 p‖ * (π / 6) * …
  have a : (io p + io q) % 17 = p % 9 + q % 9 ∧ (io p + io q) / 17 = p / 9 + q / 9 := by unfold io; /-> ⊢ (p % 9 + 17 * (p / 9) + (q % 9 + 17 * (q / 9))) % 17 = p % 9 + q % 9 ∧ (p % 9 + 17 * (p / 9) + (q % 9 + 17 * (q / 9))) / 17 = p / 9 + q / 9 -/ omega
  --> ⊢ UC a✝ p * UC b q * … = UC a✝ p * UC b q * gau (2 / 3) ‖c2 q - c2 p‖ * (π / 6) * …
  rw [show cc (io p + io q) = (1 / 2 : ℝ) • c2 p + (1 / 2 : ℝ) • c2 q by rw [cc, a.1, a.2]; /-> ⊢ { re := cen (p % 9 + q % 9), im := cen (p / 9 + q / 9) } = (1 / 2) • c2 p + (1 / 2) • c2 q -/ apply Complex.ext <;> simp [c2, cen] <;> ring]
  --> ⊢ … = … * (6 / π * gs (1 / 6) ‖u - ((1 / 2) • c2 p + (1 / 2) • c2 q)‖)
  norm_num [show gau = gs from rfl]; /-> ⊢ UC a✝ p * UC b q * (gs (2 / 3) ‖c2 q - c2 p‖ * gs (1 / 6) ‖u - (1 / 2 * c2 p + 1 / 2 * c2 q)‖) = UC a✝ p * UC b q * gs (2 / 3) ‖c2 q - c2 p‖ * (π / 6) * (6 / π * gs (1 / 6) ‖u - (1 / 2 * c2 p + 1 / 2 * c2 q)‖) -/ field_simp
lemma orb_int {f g : ℂ → ℝ} (h : ∀ c, HI (fun u => gs (1 / 6) ‖u - c‖ * f u) (π / 6 * g c)) (a b) :
    HI (fun u => f u * (orb a u * orb b u)) (∑ n ∈ range 289, DD a b n * g (cc n)) := by
  refine (HI.sum (range 81) fun p _ => HI.sum (range 81) fun q _ => (h (cc (io p + io q))).mul (ov a b p q * (6 / π))).cg (fun u => ?_) ?_
  --> u : ℂ
  --> ⊢ f u * (orb a u * orb b u) = ∑ i ∈ range 81, ∑ i_1 ∈ range 81, ov a b i i_1 * (6 / π) * (gs (1 / 6) ‖u - cc (io i + io i_1)‖ * f u)
  · rw [orb, orb, sum_mul_sum]; simp only [orb_mul, mul_sum]; congr! 2; /-> a✝¹ : x✝¹ ∈ range 81;  a✝ : x✝ ∈ range 81  ⊢ f u * (ov a b x✝¹ x✝ * (6 / π * gs (1 / 6) ‖u - cc (io x✝¹ + io x✝)‖)) = ov a b x✝¹ x✝ * (6 / π) * (gs (1 / 6) ‖u - cc (io x✝¹ + io x✝)‖ * f u) -/ ring
  --> ⊢ ∑ n ∈ range 289, DD a b n * g (cc n) = ∑ i ∈ range 81, ∑ i_1 ∈ range 81, ov a b i i_1 * (6 / π) * (π / 6 * g (cc (io i + io i_1)))
  · simp only [DD, sum_mul]; rw [← sum_comm_cycle]; congr! 2 with p hp q hq
    --> p : ℕ;  hp : p ∈ range 81;  q : ℕ;  hq : q ∈ range 81
    --> ⊢ ∑ z ∈ range 289, (if io p + io q = z then ov a b p q else 0) * g (cc z) = ov a b p q * (6 / π) * (π / 6 * g (cc (io p + io q)))
    simp only [ite_mul, zero_mul, sum_ite_eq, mem_range] at hp hq ⊢
    --> hp : p < 81;  hq : q < 81  ⊢ (if io p + io q < 289 then ov a b p q * g (cc (io p + io q)) else 0) = …
    rw [if_pos (by unfold io; omega)]; /-> ⊢ ov a b p q * g (cc (io p + io q)) = ov a b p q * (6 / π) * (π / 6 * g (cc (io p + io q))) -/ field_simp
lemma int_S (a b) : HI (fun u => orb a u * orb b u) (SM a b) := by
  simpa [SM] using orb_int (f := 1) (g := 1) (fun c => HI.cg ⟨gs_ig (s := 1 / 6) (by norm_num) c, gs_int (by norm_num) c⟩ (by simp) (by simp; ring)) a b
lemma int_gs {s} (p : 0 < s) (z a b) : HI (fun u => gs s ‖u - z‖ * (orb a u * orb b u)) (∑ n ∈ range 289, DD a b n * (s / (1 / 6 + s) * gs (1 / 6 + s) ‖z - cc n‖)) :=
  orb_int (g := fun c => s / (1 / 6 + s) * gs (1 / 6 + s) ‖z - c‖) (fun c => ⟨gs_ig2 (by norm_num) p _ _, by rw [gs_conv (by norm_num) p]; ring⟩) a b
def YY (u : ℂ) : ℝ := ∑ k ∈ range 4, Real.exp (12 * dot (I ^ k) u)
lemma int_Y (a b) : HI (fun u => YY u * (orb a u * orb b u)) (YM a b) := by
  refine (orb_int (g := fun c => ∑ k ∈ range 4, Real.exp (6 + 12 * dot (I ^ k) c)) (fun c => ?_) a b).cg (fun _ => rfl) (sum_congr rfl fun n _ => by simp [sum_range_succ, dot, cc, sub_eq_add_neg])
  --> c : ℂ
  --> ⊢ HI (fun u => gs (1 / 6) ‖u - c‖ * YY u) (π / 6 * ∑ k ∈ range 4, rexp (6 + 12 * dot (I ^ k) c))
  simp only [YY, mul_sum]; refine .sum _ fun k _ => ?_
  --> k : ℕ;  x✝ : k ∈ range 4
  --> ⊢ HI (fun u => gs (1 / 6) ‖u - c‖ * rexp (12 * dot (I ^ k) u)) (π / 6 * rexp (6 + 12 * dot (I ^ k) c))
  refine (HI.mul ⟨gs_ig (s := 1 / 6) (by norm_num) (c + I ^ k), gs_int (by norm_num) _⟩ (Real.exp (6 + 12 * dot (I ^ k) c))).cg (fun u => ?_) (by ring)
  --> u : ℂ
  --> ⊢ gs (1 / 6) ‖u - c‖ * rexp (12 * dot (I ^ k) u) = rexp (6 + 12 * dot (I ^ k) c) * gs (1 / 6) ‖u - (c + I ^ k)‖
  have : ‖I ^ k‖ ^ 2 = 1 := by simp
  simp only [gs, ← Real.exp_add]; cs at this ⊢; congr 1; /-> this : (I ^ k).re ^ 2 + (I ^ k).im ^ 2 = 1  ⊢ -((u.re - c.re) ^ 2 + (u.im - c.im) ^ 2) / (1 / 6) + 12 * ((I ^ k).re * u.re + (I ^ k).im * u.im) = 6 + 12 * ((I ^ k).re * c.re + (I ^ k).im * c.im) + -((u.re - (c.re + (I ^ k).re)) ^ 2 + (u.im - (c.im + (I ^ k).im)) ^ 2) / (1 / 6) -/ linear_combination 6 * this
lemma gauss2 (a b : ℝ) : HI (fun x : ℝ => Real.exp (-6 * x ^ 2) * ((x - a) * (x - b))) ((1 / 12 + a * b) * √(π / 6)) := by
  have i (n : ℕ) : Integrable fun x : ℝ => x ^ n * Real.exp (-6 * x ^ 2) := by
    simpa using integrable_rpow_mul_exp_neg_mul_sq (b := 6) (s := n) (by norm_num) (by linarith [n.cast_nonneg (α := ℝ)])
  have j := ((i 2).add ((i 1).const_mul (-a - b))).add ((i 0).const_mul (-1 / 12))
  --> j : Integrable (((fun x => x ^ 2 * rexp (-6 * x ^ 2)) + fun x => (-a - b) * (x ^ 1 * rexp (-6 * x ^ 2))) + fun x => -1 / 12 * (x ^ 0 * rexp (-6 * x ^ 2))) volume
  refine (HI.add ⟨j, integral_eq_zero_of_hasDerivAt_of_integrable (fun x => ?_) j (((i 1).const_mul (-1 / 12)).add ((i 0).const_mul ((a + b) / 12)))⟩
    (.mul ⟨integrable_exp_neg_mul_sq (by norm_num), integral_gaussian 6⟩ (1 / 12 + a * b))).cg (fun x => by simp; ring) (by simp)
  --> x : ℝ
  --> ⊢ HasDerivAt ((fun x => -1 / 12 * (x ^ 1 * rexp (-6 * x ^ 2))) + fun x => (a + b) / 12 * (x ^ 0 * rexp (-6 * x ^ 2))) ((((fun x => x ^ 2 * rexp (-6 * x ^ 2)) + fun x => (-a - b) * (x ^ 1 * rexp (-6 * x ^ 2))) + fun x => -1 / 12 * (x ^ 0 * rexp (-6 * x ^ 2))) x) x
  have d (n) := (hasDerivAt_pow n x).fun_mul ((hasDerivAt_pow 2 x).const_mul (-6)).exp
  --> d : ∀ (n : ℕ), HasDerivAt (fun i => i ^ n * rexp (-6 * i ^ 2)) (↑n * x ^ (n - 1) * rexp (-6 * x ^ 2) + x ^ n * (rexp (-6 * x ^ 2) * (-6 * (↑2 * x ^ (2 - 1))))) x
  exact (((d 1).const_mul _).add ((d 0).const_mul _)).congr_deriv (by simp; /-> ⊢ -1 / 12 * (rexp (-(6 * x ^ 2)) + -(x * (rexp (-(6 * x ^ 2)) * (6 * (2 * x))))) + -((a + b) / 12 * (rexp (-(6 * x ^ 2)) * (6 * (2 * x)))) = x ^ 2 * rexp (-(6 * x ^ 2)) + (-a - b) * (x * rexp (-(6 * x ^ 2))) + -1 / 12 * rexp (-(6 * x ^ 2)) -/ ring)
lemma gauss3 (k : Fin 2) (a b c : ℂ) : HI (fun u => gs (1 / 6) ‖u - c‖ * (dot (ek k) (a - u) * dot (ek k) (b - u))) (π / 6 * (1 / 12 + dot (ek k) (a - c) * dot (ek k) (b - c))) := by
  have p {f g : ℝ → ℝ} {a b} (h : HI f a) (k : HI g b) : HI (fun z : ℂ => f (z - c).re * g (z - c).im) (a * b) :=
    ⟨(Complex.volume_preserving_equiv_real_prod.integrable_comp_of_integrable (h.1.mul_prod k.1)).comp_sub_right c, by
      --> f g : ℝ → ℝ;  a b : ℝ;  h : HI f a;  k : HI g b  ⊢ ∫ (x : ℂ), f (x - c).re * g (x - c).im = a * b
      rw [integral_sub_right_eq_self (fun z : ℂ => f z.re * g z.im), ← h.2, ← k.2, ← integral_prod_mul]
      --> ⊢ ∫ (x : ℂ), f x.re * g x.im ∂volume = ∫ (z : ℝ × ℝ), f z.1 * g z.2 ∂volume.prod volume
      exact Complex.volume_preserving_equiv_real_prod.integral_comp' fun p => f p.1 * g p.2⟩
  have g := HI.mk (integrable_exp_neg_mul_sq (by norm_num)) (integral_gaussian 6)
  --> g : HI (fun x => rexp (-6 * x ^ 2)) √(π / 6)
  have h := gauss2 (dot (ek k) (a - c)) (dot (ek k) (b - c))
  --> h : HI (fun x => rexp (-6 * x ^ 2) * ((x - dot (ek k) (a - c)) * (x - dot (ek k) (b - c)))) ((1 / 12 + dot (ek k) (a - c) * dot (ek k) (b - c)) * √(π / 6))
  rw [← Real.sq_sqrt (x := π / 6) (by positivity)]
  --> ⊢ HI … (√(π / 6) ^ 2 * …)
  fin_cases k <;> [refine (p h g).cg (fun u => ?_) (by ring); refine (p g h).cg (fun u => ?_) (by ring)]
  --> h : HI (fun x => rexp (-6 * x ^ 2) * ((x - dot (ek ((fun i => i) ⟨0, ⋯⟩)) (a - c)) * (x - dot (ek ((fun i => i) ⟨0, ⋯⟩)) (b - c)))) ((1 / 12 + dot (ek ((fun i => i) ⟨0, ⋯⟩)) (a - c) * dot (ek ((fun i => i) ⟨0, ⋯⟩)) (b - c)) * √(π / 6))
  --> u : ℂ
  --> ⊢ gs (1 / 6) ‖u - c‖ * (dot (ek ((fun i => i) ⟨0, ⋯⟩)) (a - u) * dot (ek ((fun i => i) ⟨0, ⋯⟩)) (b - u)) = rexp (-6 * (u - c).re ^ 2) * (((u - c).re - dot (ek ((fun i => i) ⟨0, ⋯⟩)) (a - c)) * ((u - c).re - dot (ek ((fun i => i) ⟨0, ⋯⟩)) (b - c))) * rexp (-6 * (u - c).im ^ 2)
  all_goals rw [show gs (1 / 6) ‖u - c‖ = Real.exp (-6 * (u - c).re ^ 2) * Real.exp (-6 * (u - c).im ^ 2) by rw [gs, ← Real.exp_add, nsq]; congr 1; ring]; simp [ek, dot]; ring
def TM (k : Fin 2) (a b : ℕ) : ℝ := ∑ p ∈ range 81, ∑ q ∈ range 81, ov a b p q * (3 - 9 * dot (ek k) (c2 q - c2 p) ^ 2)
lemma int_T (k a b) : HI (fun u => orb1 (ek k) a u * orb1 (ek k) b u) (TM k a b) := by
  simp only [orb1, sum_mul_sum]
  --> ⊢ HI (fun u => ∑ i ∈ range 81, ∑ j ∈ range 81, UC a i * gs (1 / 3) ‖u - c2 i‖ * (6 * dot (ek k) (c2 i - u)) * (UC b j * gs (1 / 3) ‖u - c2 j‖ * (6 * dot (ek k) (c2 j - u)))) (TM k a b)
  refine .sum _ fun p _ => .sum _ fun q _ => ((gauss3 k (c2 p) (c2 q) (cc (io p + io q))).mul (ov a b p q * 216 / π)).cg (fun u => by rw [mul_mul_mul_comm, orb_mul]; ring) ?_
  --> p : ℕ;  x✝¹ : p ∈ range 81;  q : ℕ;  x✝ : q ∈ range 81
  --> ⊢ ov a b p q * (3 - 9 * dot (ek k) (c2 q - c2 p) ^ 2) = ov a b p q * 216 / π * (π / 6 * (1 / 12 + dot (ek k) (c2 p - cc (io p + io q)) * dot (ek k) (c2 q - cc (io p + io q))))
  have a : (io p + io q) % 17 = p % 9 + q % 9 ∧ (io p + io q) / 17 = p / 9 + q / 9 := by unfold io; omega
  --> ⊢ ov a✝ b p q * … = ov a✝ b p q * 216 / π * …
  rw [cc, a.1, a.2]; cs; simp only [c2, cen]; push_cast; field_simp; ring
def PM (a b : ℕ) : ℝ := HM a b - 12.03201 * ∑ k, TM k a b
lemma int_P (a b) : HI (fun u => -46.2 * pat u * (orb a u * orb b u)) (PM a b) := by
  refine ((HI.sum (range 3) fun j _ => orb_int (g := fun c => Real.exp (-‖K3 j‖ ^ 2 * (1 / 6) / 4) * Real.cos (dot (K3 j) c)) (fun c => (gs_cos (by norm_num) (K3 j) c).cg (fun _ => rfl) (by ring)) a b).mul (-15.4)).cg (fun u => by rw [← sum_mul, pat_eq]; ring) ?_
  --> ⊢ PM a b = -15.4 * ∑ i ∈ range 3, ∑ n ∈ range 289, DD a b n * (rexp (-‖K3 i‖ ^ 2 * (1 / 6) / 4) * Real.cos (dot (K3 i) (cc n)))
  rw [PM, HM, show ∑ k, TM k a b = ∑ p ∈ range 81, ∑ q ∈ range 81, ov a b p q * (6 - 9 * di p q ^ 2) by
    simp only [Fin.sum_univ_two, TM, ← sum_add_distrib]; congr! 2; simp [di_eq, nsq, dot, ek]; ring, sub_sub_cancel_left, neg_mul]; /-> ⊢ -(15.4 * ∑ j ∈ range 3, ∑ n ∈ range 289, DD a b n * (rexp (-hyp (k3 j 0) (k3 j 1) ^ 2 * (1 / 6) / 4) * Real.cos (k3 j 0 * cen (n % 17) + k3 j 1 * cen (n / 17)))) = -(15.4 * …) -/ rfl
def dd (p q : ℝ) : ℂ := ⟨2.46 * √3 * (p + q / 2), 3.69 * q⟩
lemma dd_sq (p q) : ‖dd p q‖ ^ 2 = 18.1548 * (p ^ 2 + p * q + q ^ 2) := by simp only [nsq, dd, mul_pow, s3sq]; /-> ⊢ 2.46 ^ 2 * 3 * (p + q / 2) ^ 2 + 3.69 ^ 2 * q ^ 2 = 18.1548 * (p ^ 2 + p * q + q ^ 2) -/ ring
lemma pat_dd (x) (p q : ℤ) : pat (x - dd p q) = pat x := by
  rw [pat_eq, pat_eq, show dd p q = lat (2 * p + q) (q - p) by apply Complex.ext <;> simp only [dd, lat] <;> ring]; congr! 2 with j
  --> j : ℕ;  a✝ : j ∈ range 3
  --> ⊢ Real.cos (dot (K3 j) (x - lat (2 * ↑p + ↑q) (↑q - ↑p))) = Real.cos (dot (K3 j) x)
  rw [dot_sub, dot3, th3]; generalize (j + 1) % 2 = a, (j + 1) / 2 = b
  --> a b : ℕ
  --> ⊢ Real.cos (dot (K3 j) x - 2 * π * (↑a * (2 * ↑p + ↑q) + ↑b * (↑q - ↑p))) = Real.cos (dot (K3 j) x)
  rw [← Real.cos_sub_int_mul_two_pi (dot _ _) (a * (2 * p + q) + b * (q - p))]; congr 1; push_cast; /-> ⊢ dot (K3 j) x - … = dot (K3 j) x - (↑a * (2 * ↑p + ↑q) + ↑b * (↑q - ↑p)) * (2 * π) -/ ring
lemma YY_nn (u) : 0 ≤ YY u := by unfold YY; /-> ⊢ 0 ≤ ∑ k ∈ range 4, rexp (12 * dot (I ^ k) u) -/ positivity
lemma YY_lt {u m} (h : YY u ≤ Real.exp (12 * m)) : |u.re| ≤ m ∧ |u.im| ≤ m := by
  have a (k) (e : k < 4) := (single_le_sum (f := fun k => Real.exp (12 * dot (I ^ k) u)) (fun _ _ => by positivity) (mem_range.2 e)).trans h
  --> a : ∀ k < 4, rexp (12 * dot (I ^ k) u) ≤ rexp (12 * m)
  have a0 := a 0; have a1 := a 1; have a2 := a 2; have a3 := a 3
  --> a0 : 0 < 4 → rexp (12 * dot (I ^ 0) u) ≤ rexp (12 * m)
  --> a1 : 1 < 4 → rexp (12 * dot (I ^ 1) u) ≤ rexp (12 * m)
  --> a2 : 2 < 4 → rexp (12 * dot (I ^ 2) u) ≤ rexp (12 * m)
  --> a3 : 3 < 4 → rexp (12 * dot (I ^ 3) u) ≤ rexp (12 * m)
  simp [dot] at a0 a1 a2 a3; simp only [abs_le]; /-> a0 : u.re ≤ m;  a1 : u.im ≤ m;  a2 : -(12 * u.re) ≤ 12 * m;  a3 : -(12 * u.im) ≤ 12 * m  ⊢ (-m ≤ u.re ∧ u.re ≤ m) ∧ -m ≤ u.im ∧ u.im ≤ m -/ refine ⟨⟨?_, ?_⟩, ?_, ?_⟩ <;> linarith
lemma far_pair {d : ℂ} (h : 24 ≤ ‖d‖) (u v : ℂ) (k : pair ‖d + (v - u)‖ ≤ 1e10) : ‖d‖ ^ 6 * pair ‖d + (v - u)‖ + 1 ≤ 5e-11 * (YY u + YY v) := by
  have a := YY_nn u; have b := YY_nn v
  --> a : 0 ≤ YY u;  b : 0 ≤ YY v
  rcases le_total (YY u + YY v) (Real.exp (12 * (‖d‖ / 4))) with e | e
  --> e : YY u + YY v ≤ rexp (12 * (‖d‖ / 4))
  · have f (u) (e : YY u ≤ Real.exp (12 * (‖d‖ / 4))) : ‖u‖ ≤ 0.355 * ‖d‖ := by
      apply le_of_sq_le_sq _ (by positivity); grw [nsq, ← sq_abs u.re, ← sq_abs u.im, (YY_lt e).1, (YY_lt e).2]; /-> ⊢ (‖d‖ / 4) ^ 2 + (‖d‖ / 4) ^ 2 ≤ (0.355 * ‖d‖) ^ 2 -/ nlinarith only
    have r := abs_norm_sub_norm_le (d + (v - u)) d
    --> r : |‖d + (v - u)‖ - ‖d‖| ≤ ‖d + (v - u) - d‖
    grw [add_sub_cancel_left, norm_sub_le v u, f u (by linarith), f v (by linarith), abs_le] at r
    --> r : -(0.355 * ‖d‖ + 0.355 * ‖d‖) ≤ ‖d + (v - u)‖ - ‖d‖ ∧ ‖d + (v - u)‖ - ‖d‖ ≤ 0.355 * ‖d‖ + 0.355 * ‖d‖
    generalize ‖d + (v - u)‖ = t at *
    --> t : ℝ;  k : pair t ≤ 1e10
    --> r : -(0.355 * ‖d‖ + 0.355 * ‖d‖) ≤ t - ‖d‖ ∧ t - ‖d‖ ≤ 0.355 * ‖d‖ + 0.355 * ‖d‖
    --> ⊢ ‖d‖ ^ 6 * pair t + 1 ≤ 5e-11 * (YY u + YY v)
    have p := (far (r := t) (by linarith)).2.1
    --> p : pair t * t ^ 6 ≤ -10000
    have q : t ^ 6 ≤ (2 * ‖d‖) ^ 6 := by gcongr <;> linarith
    have : pair t ≤ 0 := by nlinarith only [p, show 0 ≤ t ^ 6 by positivity]
    nlinarith only [p, q, this, a, b]
  --> e : rexp (12 * (‖d‖ / 4)) ≤ YY u + YY v
  · have : 24 ^ 6 ≤ ‖d‖ ^ 6 := by gcongr
    have p : 24 ^ 66 * ‖d‖ ^ 6 ≤ ‖d‖ ^ 66 * ‖d‖ ^ 6 := by gcongr
    grw [← e, k, ← Real.pow_div_factorial_le_exp _ (by positivity) 72]; norm_num [Nat.factorial]; linarith only [this, p]
end Z
end

/-! ## The energy of the trial state -/
set_option autoImplicit false
set_option maxHeartbeats 1000000
noncomputable section
namespace Z
open Finset MeasureTheory ComplexConjugate
open Complex (I normSq)
open Function (update)
open scoped ContDiff Real
open Numerics
variable {N n : ℕ} {f : (ℕ → Mx) → ℝ}
def ex (X : Cfg N) (l : ℕ) : ℂ := if h : l < N then X ⟨l, h⟩ else 0
@[simp] lemma ex_val (X : Cfg N) (i : Fin N) : ex X i = X i := by simp [ex]
def sP (n i : ℕ) : ℤ := (i % (6 * n) / 6 : ℕ) - 3 * (i / (6 * n) : ℕ)
def sQ (n i : ℕ) : ℤ := (6 * (i / (6 * n)) + i % 6 : ℕ)
def st (n i : ℕ) : ℂ := dd (sP n i) (sQ n i)
def G1 (u : ℂ) : Mx := fun a b => orb a u * orb b u
def GX (n : ℕ) (X : Cfg N) (l : ℕ) : Mx := G1 (ex X l - st n l)
def eu (a b : ℕ) : Mx := fun c d => (if c = a then 1 else 0) * if d = b then 1 else 0
lemma ML.int (h : ML N f) {F : ℕ → ℂ → Mx} {O : ℕ → Mx} (c : ℕ → ℂ) (k : ∀ l a b, HI (F l · a b) (O l a b)) : HI (fun X : Cfg N => f fun l => F l (ex X l - c l)) (f O) := by
  induction h with
  --> ⊢ HI (fun X => (fun x => 0) fun l => F l (ex X l - c l)) ((fun x => 0) O)
  | zero => exact ⟨integrable_zero _ _ _, by simp⟩
  --> a✝¹ : ML N f✝;  a✝ : ML N g✝;  a : HI (fun X => f✝ fun l => F l (ex X l - c l)) (f✝ O)
  --> b : HI (fun X => g✝ fun l => F l (ex X l - c l)) (g✝ O)
  --> ⊢ HI (fun X => (fun O => f✝ O + g✝ O) fun l => F l (ex X l - c l)) ((fun O => f✝ O + g✝ O) O)
  | add _ _ a b => exact a.add b
  | mode d a b =>
    --> d : ℝ;  a b : ℕ → Fin nd1
    --> ⊢ HI (fun X => (fun O => d * ∏ i ∈ range N, O i ↑(a i) ↑(b i)) fun l => F l (ex X l - c l)) ((fun O => d * ∏ i ∈ range N, O i ↑(a i) ↑(b i)) O)
    simp only [prod_range, ex_val]
    --> ⊢ HI (fun X => d * ∏ x, F (↑x) (X x - c ↑x) ↑(a ↑x) ↑(b ↑x)) (d * ∏ i, O ↑i ↑(a ↑i) ↑(b ↑i))
    refine .mul ⟨Integrable.fintype_prod fun i : Fin N => (k i (a i) (b i)).1.comp_sub_right (c i), (integral_fintype_prod_volume_eq_prod fun (i : Fin N) u => F i (u - c i) (a i) (b i)).trans ?_⟩ _
    --> ⊢ ∏ i, ∫ (x : ℂ), F (↑i) (x - c ↑i) ↑(a ↑i) ↑(b ↑i) = ∏ i, O ↑i ↑(a ↑i) ↑(b ↑i)
    exact prod_congr rfl fun i _ => (integral_sub_right_eq_self (F i · (a i) (b i)) _).trans (k _ _ _).2
lemma ML.lin (h : ML N f) (i : Fin N) (O A) : f (update O i A) = ∑ a ∈ range nd1, ∑ b ∈ range nd1, A a b * f (update O i (eu a b)) := by
  induction h with
  --> ⊢ (fun x => 0) (update O (↑i) A) = ∑ a ∈ range nd1, ∑ b ∈ range nd1, A a b * (fun x => 0) (update O (↑i) (eu a b))
  | zero => simp
  --> a✝¹ : ML N f✝;  a✝ : ML N g✝
  --> a : f✝ (update O (↑i) A) = ∑ a ∈ range nd1, ∑ b ∈ range nd1, A a b * f✝ (update O (↑i) (eu a b))
  --> b : g✝ (update O (↑i) A) = ∑ a ∈ range nd1, ∑ b ∈ range nd1, A a b * g✝ (update O (↑i) (eu a b))
  --> ⊢ (fun O => f✝ O + g✝ O) (update O (↑i) A) = ∑ a ∈ range nd1, ∑ b ∈ range nd1, A a b * (fun O => f✝ O + g✝ O) (update O (↑i) (eu a b))
  | add _ _ a b => simp only [mul_add, sum_add_distrib, ← a, ← b]
  | mode d a b =>
    --> d : ℝ;  a b : ℕ → Fin nd1
    --> ⊢ (fun O => d * ∏ i ∈ range N, O i ↑(a i) ↑(b i)) (update O (↑i) A) = ∑ a_1 ∈ range nd1, ∑ b_1 ∈ range nd1, A a_1 b_1 * (fun O => d * ∏ i ∈ range N, O i ↑(a i) ↑(b i)) (update O (↑i) (eu a_1 b_1))
    have e (A) : ∏ l ∈ range N, update O i A l (a l) (b l) = A (a i) (b i) * ∏ l ∈ (range N).erase i, O l (a l) (b l) := by
      rw [← mul_prod_erase _ _ (mem_range.2 i.2), Function.update_self]; congr! 2 with l e; /-> l : ℕ;  e : l ∈ (range N).erase ↑i  ⊢ update O (↑i) A l ↑(a l) ↑(b l) = O l ↑(a l) ↑(b l) -/ simp [ne_of_mem_erase e]
    simp [e, eu]; /-> ⊢ d * (A ↑(a ↑i) ↑(b ↑i) * ∏ l ∈ (range N).erase ↑i, O l ↑(a l) ↑(b l)) = A ↑(a ↑i) ↑(b ↑i) * (d * ∏ l ∈ (range N).erase ↑i, O l ↑(a l) ↑(b l)) -/ ring
lemma ML.smul (h : ML N f) (i : Fin N) (O A) (c : ℝ) : f (update O i (c • A)) = c * f (update O i A) := by
  rw [h.lin i O A, h.lin i O (c • A)]; /-> ⊢ ∑ a ∈ range nd1, ∑ b ∈ range nd1, (c • A) a b * f (update O (↑i) (eu a b)) = c * ∑ a ∈ range nd1, ∑ b ∈ range nd1, A a b * f (update O (↑i) (eu a b)) -/ simp [mul_sum, mul_assoc]
lemma ML.cd (h : ML N f) : ContDiff ℝ ∞ fun X : Cfg N => f (GX n X) := by
  induction h with
  --> ⊢ ContDiff ℝ ∞ fun X => (fun x => 0) (GX n X)
  | zero => exact contDiff_const
  --> a✝¹ : ML N f✝;  a✝ : ML N g✝;  a : ContDiff ℝ ∞ fun X => f✝ (GX n X)
  --> b : ContDiff ℝ ∞ fun X => g✝ (GX n X)  ⊢ ContDiff ℝ ∞ fun X => (fun O => f✝ O + g✝ O) (GX n X)
  | add _ _ a b => exact a.add b
  --> d : ℝ;  a b : ℕ → Fin nd1
  --> ⊢ ContDiff ℝ ∞ fun X => (fun O => d * ∏ i ∈ range N, O i ↑(a i) ↑(b i)) (GX n X)
  | mode d a b => have := cd_orb; simp only [prod_range, GX, G1, ex_val]; /-> this : ∀ (a : ℕ), ContDiff ℝ ∞ (orb a)  ⊢ ContDiff ℝ ∞ fun X => d * ∏ x, orb (↑(a ↑x)) (X x - st n ↑x) * orb (↑(b ↑x)) (X x - st n ↑x) -/ exact contDiff_const.mul (contDiff_prod fun _ _ => by fun_prop)
lemma ML.der (h : ML N f) (i : Fin N) (X : Cfg N) (v) : let u := X i - st n i
    fderiv ℝ (fun X : Cfg N => f (GX n X)) X (Pi.single i v) = ∑ a ∈ range nd1, ∑ b ∈ range nd1, (orb1 v a u * orb b u + orb a u * orb1 v b u) * f (update (GX n X) i (eu a b)) := by
  intro u; rw [← dr_up (da h.cd X)]; refine dr_eq (da (h.cd.comp (cd_up X i)) _) ?_
  --> u : ℂ  ⊢ HasDerivAt (fun t => f (GX n (update X i (X i + ↑t * v)))) (∑ a ∈ range nd1, …) 0
  have e (z) : GX n (update X i z) = update (GX n X) i (G1 (z - st n i)) := by
    ext1 l; by_cases e : l = i; /-> l : ℕ;  e : l = ↑i  ⊢ GX n (update X i z) l = update (GX n X) (↑i) (G1 (z - st n ↑i)) l -/ simp [e, GX]
    --> l : ℕ;  e : ¬l = ↑i  ⊢ GX n (update X i z) l = update (GX n X) (↑i) (G1 (z - st n ↑i)) l
    simp [GX, ex, e, Function.update_apply, Fin.ext_iff]
  simp only [e, h.lin i _ (G1 _)]
  --> ⊢ HasDerivAt (fun t => ∑ a ∈ range nd1, ∑ b ∈ range nd1, G1 (X i + ↑t * v - st n ↑i) a b * f (update (GX n X) (↑i) (eu a b))) … 0
  have d (a) := hd_orb a ((hd_line (X i) v 0).sub_const (st n i))
  --> d : ∀ (a : ℕ), HasDerivAt (fun t => orb a (X i + ↑t * v - st n ↑i)) (orb1 v a (X i + ↑0 * v - st n ↑i)) 0
  exact .fun_sum fun a _ => .fun_sum fun b _ => .mul_const (((d a).mul (d b)).congr_deriv (by simp [u])) _
def Pd (n : ℕ) (X : Cfg N) : ℝ := tr (RO n (GX n X) N)
def Td (n : ℕ) (i : Fin N) (k : Fin 2) (X : Cfg N) : ℝ := tr (RO n (update (GX n X) i fun a b => orb1 (ek k) a (X i - st n i) * orb1 (ek k) b (X i - st n i)) N)
variable (U : FactsU)
include U
lemma pos_RO {O : ℕ → Mx} (h : ∀ l, KP (O l)) : 0 ≤ tr (RO n O N) := by
  simpa using (kp_RO U (α := Unit) (O := fun _ _ => O) (fun l => (KP.psd (fun x => by simpa only [mul_right_comm _ (O _ _ _), id] using (h l).2 _ (range nd1) id x) (h l).1).pull Prod.snd) n N).2 Unit univ id 1
lemma dp (n N) : DP (@Pd N n) (Td n) := by
  have m := ml_RO U n N
  --> m : ML N fun O => tr (RO n O N)
  refine ⟨m.cd, fun X => pos_RO U fun _ => KP.one _, fun i k X p q => ?_⟩
  --> i : Fin N;  k : Fin 2;  X : Cfg N;  p q : ℝ
  --> ⊢ 0 ≤ p ^ 2 * Td n i k X + p * q * (fderiv ℝ (Pd n) X) (Pi.single i (ek k)) + q ^ 2 * Pd n X
  refine (pos_RO U (n := n) (N := N) (O := update (GX n X) i fun a b => (p * orb1 (ek k) a (X i - st n i) + q * orb a (X i - st n i)) * (p * orb1 (ek k) b (X i - st n i) + q * orb b (X i - st n i))) fun l => ?_).trans_eq ?_
  --> l : ℕ
  --> ⊢ KP (update (GX n X) (↑i) (fun a b => (p * orb1 (ek k) a (X i - st n ↑i) + q * orb a (X i - st n ↑i)) * (p * orb1 (ek k) b (X i - st n ↑i) + q * orb b (X i - st n ↑i))) l)
  · rw [Function.update_apply]; /-> ⊢ KP (if l = ↑i then fun a b => … else GX n X l) -/ split_ifs <;> exact KP.one _
  --> ⊢ tr (RO n (update (GX n X) ↑i fun a b => (p * orb1 (ek k) a (X i - st n ↑i) + q * orb a (X i - st n ↑i)) * (p * orb1 (ek k) b (X i - st n ↑i) + q * orb b (X i - st n ↑i))) N) = …
  have e := m.lin i (GX n X) (GX n X i); rw [Function.update_eq_self] at e
  --> e : tr (RO n (GX n X) N) = ∑ a ∈ range nd1, ∑ b ∈ range nd1, GX n X (↑i) a b * tr (RO n (update (GX n X) (↑i) (eu a b)) N)
  unfold Pd Td; rw [m.der, e, m.lin i _ fun a b => (_ + _) * _, m.lin i _ fun a b => orb1 _ _ _ * _]
  simp only [mul_sum, ← sum_add_distrib]; congr! 2; rw [GX, G1, ex_val]; /-> a✝¹ : x✝¹ ∈ range nd1;  a✝ : x✝ ∈ range nd1  ⊢ (long) -/ ring
lemma int_one (n) (i : Fin N) {F : ℂ → Mx} {A} (h : ∀ a b, HI (F · a b) (A a b)) : HI (fun X : Cfg N => tr (RO n (update (GX n X) i (F (X i - st n i))) N)) (ev (i % 6) A) := by
  refine ((ml_RO U n N).int (F := update (fun _ => G1) i F) (st n) fun l a b => ?_).cg (fun X => ?_) (RO_one U i.2 A).symm
  --> l a b : ℕ  ⊢ HI (fun x => update (fun x => G1) (↑i) F l x a b) (update (fun x => SM) (↑i) A l a b)
  · simp only [Function.update_apply]; split_ifs; /-> h✝ : l = ↑i  ⊢ HI (fun x => F x a b) (A a b) -/ exacts [h a b, int_S a b]
  --> X : Cfg N  ⊢ … = tr (RO n (fun l => update (fun x => G1) (↑i) F l (ex X l - st n l)) N)
  · congr 2; ext1 l; /-> l : ℕ  ⊢ update (GX n X) (↑i) (F (X i - st n ↑i)) l = update (fun x => G1) (↑i) F l (ex X l - st n l) -/ by_cases e : l = i <;> simp [e, GX]
lemma int_f (n) (i : Fin N) {g : ℂ → ℝ} {A} (h : ∀ a b, HI (fun u => g u * (orb a u * orb b u)) (A a b)) : HI (fun X : Cfg N => g (X i - st n i) * Pd n X) (ev (i % 6) A) :=
  (int_one U n i (F := fun u => g u • G1 u) h).cg (fun X => by rw [(ml_RO U n N).smul, Function.update_eq_self_iff.2 (by simp [GX]), Pd]) rfl
lemma int_1 (n N) : HI (@Pd N n) 1 := ((ml_RO U n N).int (F := fun _ => G1) (st n) fun _ => int_S).cg (fun _ => rfl) (by rw [RO_S U fun _ _ => rfl, tr_rho U])
def R2 (n N i j : ℕ) (V : ℕ → ℕ → Mx) : ℝ := ∑ c ∈ range nd1, ∑ d ∈ range nd1, ∑ a ∈ range nd1, ∑ b ∈ range nd1, tr (RO n (O2 i j (eu a b) (eu c d)) N) * V a b c d
lemma R2_eq {i j : Fin N} (h : i.1 ≠ j) (A B) : tr (RO n (O2 i j A B) N) = R2 n N i j fun a b c d => A a b * B c d := by
  rw [O2, (ml_RO U n N).lin, R2]; congr! 2
  --> a✝¹ : x✝¹ ∈ range nd1;  a✝ : x✝ ∈ range nd1
  --> ⊢ B x✝¹ x✝ * tr (RO n (update (update (fun x => SM) (↑i) A) (↑j) (eu x✝¹ x✝)) N) = ∑ a ∈ range nd1, ∑ b ∈ range nd1, tr (RO n (O2 (↑i) (↑j) (eu a b) (eu x✝¹ x✝)) N) * (A a b * B x✝¹ x✝)
  simp only [O2, Function.update_comm h]; rw [(ml_RO U n N).lin i _ A]; simp only [mul_sum]; congr! 2; /-> a✝³ : x✝³ ∈ range nd1;  a✝² : x✝² ∈ range nd1  ⊢ B x✝³ x✝² * (A x✝¹ x✝ * tr (RO n (update (update (fun x => SM) (↑j) (eu x✝³ x✝²)) (↑i) (eu x✝¹ x✝)) N)) = tr (RO n (update (update (fun x => SM) (↑j) (eu x✝³ x✝²)) (↑i) (eu x✝¹ x✝)) N) * (A x✝¹ x✝ * B x✝³ x✝²) -/ ring
lemma int_g2 (n) {i j : Fin N} (h : i.1 ≠ j) {s} (p : 0 < s) : HI (fun X : Cfg N => gs s ‖X j - X i‖ * Pd n X)
    (R2 n N i j fun a b c d => ∑ x ∈ range 289, ∑ y ∈ range 289, DD a b x * DD c d y * (s / (s + 1 / 3) * gs (s + 1 / 3) ‖st n j + cc y - (st n i + cc x)‖)) := by
  have m := ml_RO U n N
  --> m : ML N fun O => tr (RO n O N)
  have q := half_pos p
  --> q : 0 < s / 2
  let F (X : Cfg N) (z : ℂ) := Pd n X * (gs (s / 2) ‖z - X i‖ * gs (s / 2) ‖z - X j‖)
  have cv (a b : ℂ) : ∫ z, gs (s / 2) ‖z - a‖ * gs (s / 2) ‖z - b‖ = gs s ‖b - a‖ * (π * s / 4) := by rw [gs_conv q q, add_halves]; field_simp; /-> ⊢ gs s ‖b - a‖ * 4 = gs s ‖b - a‖ * 2 ^ 2 -/ ring
  have i1 : Integrable fun X : Cfg N => Pd n X * gs s ‖X j - X i‖ := (int_1 U n N).1.mul_bdd (c := 1) (by unfold gs; fun_prop) (.of_forall fun X => by simp [gs, neg_div]; /-> X : Cfg N  ⊢ 0 ≤ ‖X j - X i‖ ^ 2 / s -/ positivity)
  have c : Continuous (@Pd N n) := m.cd.continuous
  have sw := integral_integral_swap (f := F) (μ := volume) (ν := volume) ((integrable_prod_iff (by unfold F gs; fun_prop)).2 ⟨.of_forall fun X => (gs_ig2 q q (X i) (X j)).const_mul (Pd n X), by
    --> ⊢ Integrable (fun x => ∫ (y : ℂ), ‖Function.uncurry F (x, y)‖) volume
    simpa only [Function.uncurry_apply_pair, F, norm_mul, Real.norm_of_nonneg (gs_pos _ _).le, integral_const_mul, cv, mul_assoc] using i1.norm.mul_const (π * s / 4)⟩)
  --> sw : ∫ (x : Cfg N) (y : ℂ), F x y = ∫ (y : ℂ) (x : Cfg N), F x y
  have e (z) : ∫ X, F X z = _ := ((m.int (F := update (update (fun _ => G1) i fun u => gs (s / 2) ‖u - (z - st n i)‖ • G1 u) j fun u => gs (s / 2) ‖u - (z - st n j)‖ • G1 u)
    (O := let A (i a b) := ∑ x ∈ range 289, DD a b x * (s / 2 / (1 / 6 + s / 2) * gs (1 / 6 + s / 2) ‖z - st n i - cc x‖); O2 i j (A i) (A j)) (st n) fun l a b => by
      --> z : ℂ;  l a b : ℕ
      --> ⊢ HI (fun x => update (update (fun x => G1) ↑i fun u => gs (s / 2) ‖u - (z - st n ↑i)‖ • G1 u) (↑j) (fun u => gs (s / 2) ‖u - (z - st n ↑j)‖ • G1 u) l x a b) ((let A := fun i a b => ∑ x ∈ range 289, DD a b x * (s / 2 / (1 / 6 + s / 2) * gs (1 / 6 + s / 2) ‖z - st n i - cc x‖); O2 (↑i) (↑j) (A ↑i) (A ↑j)) l a b)
      simp only [O2, Function.update_apply]; split_ifs; exacts [int_gs q _ a b, int_gs q _ a b, int_S a b]).cg (g := (F · z)) (fun X => by
      --> z : ℂ;  X : Cfg N
      --> ⊢ F X z = tr (RO n (fun l => update (update (fun x => G1) ↑i fun u => gs (s / 2) ‖u - (z - st n ↑i)‖ • G1 u) (↑j) (fun u => gs (s / 2) ‖u - (z - st n ↑j)‖ • G1 u) l (ex X l - st n l)) N)
      trans tr (RO n (update (update (GX n X) i (gs (s / 2) ‖z - X i‖ • GX n X i)) j (gs (s / 2) ‖z - X j‖ • GX n X j)) N)
      --> ⊢ F X z = tr (RO n (update (update (GX n X) (↑i) (gs (s / 2) ‖z - X i‖ • GX n X ↑i)) (↑j) (gs (s / 2) ‖z - X j‖ • GX n X ↑j)) N)
      · rw [m.smul, Function.update_comm h, m.smul]; simp [F, Pd]; /-> ⊢ tr (RO n (GX n X) N) * (gs (s / 2) ‖z - X i‖ * gs (s / 2) ‖z - X j‖) = gs (s / 2) ‖z - X j‖ * (gs (s / 2) ‖z - X i‖ * tr (RO n (GX n X) N)) -/ ring
      --> ⊢ tr (RO n (update (update (GX n X) (↑i) (gs (s / 2) ‖z - X i‖ • GX n X ↑i)) (↑j) (gs (s / 2) ‖z - X j‖ • GX n X ↑j)) N) = …
      · congr 2; ext1 l; simp only [Function.update_apply]; split_ifs <;> subst_vars <;> simp [GX, norm_sub_rev z]) rfl).2.trans (R2_eq U h _ _)
  --> e : ∀ (z : ℂ), ∫ (X : Cfg N), F X z = R2 n N ↑i ↑j fun a b c d => (fun i a b => ∑ x ∈ range 289, DD a b x * (s / 2 / (1 / 6 + s / 2) * gs (1 / 6 + s / 2) ‖z - st n i - cc x‖)) (↑i) a b * (fun i a b => ∑ x ∈ range 289, DD a b x * (s / 2 / (1 / 6 + s / 2) * gs (1 / 6 + s / 2) ‖z - st n i - cc x‖)) (↑j) c d
  have q2 : 0 < 1 / 6 + s / 2 := by positivity
  simp only [e, R2, sum_mul_sum, sub_sub] at sw; simp only [F, integral_const_mul, cv, ← mul_assoc (Pd _ _) _ (π * s / 4), integral_mul_const] at sw
  --> sw : (∫ (a : Cfg N), Pd n a * gs s ‖a j - a i‖) * (π * s / 4) = ∫ (y : ℂ), ∑ x ∈ range nd1, ∑ x_1 ∈ range nd1, ∑ x_2 ∈ range nd1, ∑ x_3 ∈ range nd1, tr (RO n (O2 (↑i) (↑j) (eu x_2 x_3) (eu x x_1)) N) * ∑ i_1 ∈ range 289, ∑ j_1 ∈ range 289, DD x_2 x_3 i_1 * (s / 2 / (1 / 6 + s / 2) * gs (1 / 6 + s / 2) ‖y - (st n ↑i + cc i_1)‖) * (DD x x_1 j_1 * (s / 2 / (1 / 6 + s / 2) * gs (1 / 6 + s / 2) ‖y - (st n ↑j + cc j_1)‖))
  refine HI.cg ⟨i1, mul_right_cancel₀ (by positivity) (sw.trans (HI.e ?_))⟩ (fun _ => mul_comm _ _) rfl
  --> ⊢ HI (fun y => ∑ x ∈ range nd1, ∑ x_1 ∈ range nd1, ∑ x_2 ∈ range nd1, ∑ x_3 ∈ range nd1, tr (RO n (O2 (↑i) (↑j) (eu x_2 x_3) (eu x x_1)) N) * ∑ i_1 ∈ range 289, ∑ j_1 ∈ range 289, DD x_2 x_3 i_1 * (s / 2 / (1 / 6 + s / 2) * gs (1 / 6 + s / 2) ‖y - (st n ↑i + cc i_1)‖) * (DD x x_1 j_1 * (s / 2 / (1 / 6 + s / 2) * gs (1 / 6 + s / 2) ‖y - (st n ↑j + cc j_1)‖))) (… * (π * s / 4))
  simp only [R2, sum_mul, mul_assoc (tr _)]
  --> ⊢ HI … (∑ x ∈ range nd1, ∑ x_1 ∈ range nd1, ∑ x_2 ∈ range nd1, ∑ x_3 ∈ range nd1, tr (RO n (O2 (↑i) (↑j) (eu x_2 x_3) (eu x x_1)) N) * ∑ x_4 ∈ range 289, ∑ i_1 ∈ range 289, DD x_2 x_3 x_4 * DD x x_1 i_1 * (s / (s + 1 / 3) * gs (s + 1 / 3) ‖st n ↑j + cc i_1 - (st n ↑i + cc x_4)‖) * (π * s / 4))
  refine .sum _ fun c _ => .sum _ fun d _ => .sum _ fun a _ => .sum _ fun b _ => .mul (.sum _ fun x _ => .sum _ fun y _ => ?_) _
  --> c : ℕ;  x✝⁵ : c ∈ range nd1;  d : ℕ;  x✝⁴ : d ∈ range nd1;  a : ℕ;  x✝³ : a ∈ range nd1;  b : ℕ
  --> x✝² : b ∈ range nd1;  x : ℕ;  x✝¹ : x ∈ range 289;  y : ℕ;  x✝ : y ∈ range 289
  --> ⊢ HI (fun y_1 => DD a b x * (s / 2 / (1 / 6 + s / 2) * gs (1 / 6 + s / 2) ‖y_1 - (st n ↑i + cc x)‖) * (DD c d y * (s / 2 / (1 / 6 + s / 2) * gs (1 / 6 + s / 2) ‖y_1 - (st n ↑j + cc y)‖))) (DD a b x * DD c d y * (s / (s + 1 / 3) * gs (s + 1 / 3) ‖st n ↑j + cc y - (st n ↑i + cc x)‖) * (π * s / 4))
  refine (HI.mul ⟨gs_ig2 q2 q2 (st n i + cc x) (st n j + cc y), gs_conv q2 q2 _ _⟩ (DD a b x * DD c d y * (s / 2 / (1 / 6 + s / 2)) ^ 2)).cg (fun _ => by ring) ?_
  --> ⊢ … * (π * s / 4) = DD a b x * DD c d y * (s / 2 / (1 / 6 + s / 2)) ^ 2 * (gs (1 / 6 + s / 2 + (1 / 6 + s / 2)) ‖st n ↑j + cc y - (st n ↑i + cc x)‖ * (π * ((1 / 6 + s / 2) * (1 / 6 + s / 2) / (1 / 6 + s / 2 + (1 / 6 + s / 2)))))
  rw [show 1 / 6 + s / 2 + (1 / 6 + s / 2) = s + 1 / 3 by ring]; generalize gs _ _ = g; field_simp; /-> g : ℝ  ⊢ DD a b x * DD c d y * g * 2 ^ 2 = DD a b x * DD c d y * g * 4 -/ ring
lemma R2_nn {i j : ℕ} {V : ℕ → ℕ → Mx} (h : psd (nd1 * nd1) fun x y => V (x / nd1) (y / nd1) (x % nd1) (y % nd1)) : 0 ≤ R2 n N i j V := by
  have k (g : ℕ → ℕ) : KP fun x y : ℕ × ℕ => cut nd1 (eu (g x.1) (g y.1)) x.2 y.2 :=
    (KP.one fun x : ℕ × ℕ => if x.2 < nd1 then if x.2 = g x.1 then 1 else 0 else 0).cg fun x y => (ite_zero_mul_ite_zero _ _ _ _).symm
  refine ((kp_RO U (O := fun x y : ℕ => O2 i j (eu (x / nd1) (y / nd1)) (eu (x % nd1) (y % nd1))) (fun l => ?_) n N).pair h).trans_eq ?_
  --> l : ℕ
  --> ⊢ KP fun x y => cut nd1 (O2 i j (eu (x.1 / nd1) (y.1 / nd1)) (eu (x.1 % nd1) (y.1 % nd1)) l) x.2 y.2
  · simp only [O2, Function.update_apply]; split_ifs; /-> h✝ : l = j  ⊢ KP fun x y => cut nd1 (eu (x.1 % nd1) (y.1 % nd1)) x.2 y.2 -/ exacts [k (· % nd1), k (· / nd1), (KP.psd U.1.2.1 SM_sy).pull Prod.snd]
  --> ⊢ ∑ i_1 ∈ range (nd1 * nd1), ∑ j_1 ∈ range (nd1 * nd1), V (i_1 / nd1) (j_1 / nd1) (i_1 % nd1) (j_1 % nd1) * tr (RO n (O2 i j (eu (i_1 / nd1) (j_1 / nd1)) (eu (i_1 % nd1) (j_1 % nd1))) N) = R2 n N i j V
  have e (F : Mx) : ∑ c ∈ range nd1, ∑ a ∈ range nd1, F a c = ∑ x ∈ range (nd1 * nd1), F (x / nd1) (x % nd1) := by
    simp only [sum_range]; /-> ⊢ ∑ i, ∑ i_1, F ↑i_1 ↑i = ∑ i, F (↑i / nd1) (↑i % nd1) -/ exact (Fintype.sum_prod_type_right fun p : Fin nd1 × Fin nd1 => F p.1 p.2).symm.trans (finProdFinEquiv.symm.sum_comp _).symm
  rw [R2]; conv_rhs => enter [2, c]; rw [sum_comm]; simp only [e]
  --> ⊢ … = ∑ c ∈ range nd1, ∑ x ∈ range nd1, ∑ x_1 ∈ range (nd1 * nd1), tr (RO n (O2 i j (eu x (x_1 / nd1)) (eu c (x_1 % nd1))) N) * V x (x_1 / nd1) c (x_1 % nd1)
  rw [e]; /-> ⊢ … = ∑ x ∈ range (nd1 * nd1), ∑ x_1 ∈ range (nd1 * nd1), tr (RO n (O2 i j (eu (x / nd1) (x_1 / nd1)) (eu (x % nd1) (x_1 % nd1))) N) * V (x / nd1) (x_1 / nd1) (x % nd1) (x_1 % nd1) -/ simp only [mul_comm (tr _)]
omit U in
lemma site_dec (p : 0 < n) (i : ℕ) : 6 * (n * (i / (6 * n))) + i % (6 * n) = i ∧ i % (6 * n) < 6 * n := ⟨by rw [← mul_assoc, Nat.div_add_mod], Nat.mod_lt _ (by omega)⟩
structure Maj : Prop where
  p : ∀ k < 40, 0 < GG k
  le : ∀ x y : ℂ, pair ‖y - x‖ ≤ ∑ k ∈ range 40, GC k * gs (GG k) ‖y - x‖
def PE (n : ℕ) (i j : Fin N) : ℝ := ∫ X : Cfg N, pair ‖X j - X i‖ * Pd n X
omit U in
lemma pair_bd : ∃ C, 0 ≤ C ∧ ∀ z : ℂ, |pair ‖z‖| ≤ C := pair_om.imp fun C ⟨p, h⟩ => ⟨p, fun z => by
  --> ⊢ |pair ‖z‖| ≤ C
  have := h ‖z‖ (norm_nonneg _)
  --> this : |pair ‖z‖| * (1 + ‖z‖) ≤ C * om ‖z‖
  have o : om ‖z‖ ≤ 1 := by grw [om, ← sq_nonneg ‖z‖]; /-> ⊢ 1 / (10000 + 0) ^ 2 ≤ 1 -/ norm_num
  nlinarith [abs_nonneg (pair ‖z‖), norm_nonneg z]⟩
lemma int_PE (n) (i j : Fin N) : HI (fun X : Cfg N => pair ‖X j - X i‖ * Pd n X) (PE n i j) :=
  let ⟨_, _, h⟩ := pair_bd; ⟨(int_1 U n N).1.bdd_mul (cont_pair (by fun_prop)).aestronglyMeasurable (.of_forall fun _ => h _), rfl⟩
omit U in
lemma st_sub (n i j) : st n j - st n i = dd (sP n j - sP n i : ℤ) (sQ n j - sQ n i : ℤ) := by apply Complex.ext <;> simp [st, dd] <;> ring
lemma PE_near (M : Maj) (n0 : 0 < n) {i j : Fin N} {p q : ℕ} (p7 : p < 7) (q13 : q < 13) (a : act p q = 1) (hp : sP n j - sP n i = p) (hq : sQ n j - sQ n i = q - 6) : PE n i j ≤ EP (i % 6) p q := by
  have a1 := (of_ite a).1
  --> a1 : 0 < p ∨ 6 < q
  have ne : i.1 ≠ j := fun e => by rw [e] at hp hq; /-> hp : sP n ↑j - sP n ↑j = ↑p;  hq : sQ n ↑j - sQ n ↑j = ↑q - 6;  e : ↑i = ↑j  ⊢ False -/ omega
  refine ((int_PE U n i j).le (.sum (range 40) fun k e => (int_g2 U n ne (M.p k (mem_range.1 e))).mul (GC k)) fun X => by
    --> X : Cfg N
    --> ⊢ pair ‖X j - X i‖ * Pd n X ≤ ∑ i_1 ∈ range 40, GC i_1 * (gs (GG i_1) ‖X j - X i‖ * Pd n X)
    simpa only [sum_mul, mul_assoc] using mul_le_mul_of_nonneg_right (M.le _ _) ((dp U n N).nn X)).trans ?_
  --> ⊢ (∑ i_1 ∈ range 40, GC i_1 * R2 n N ↑i ↑j fun a b c d => ∑ x ∈ range 289, ∑ y ∈ range 289, DD a b x * DD c d y * (GG i_1 / (GG i_1 + 1 / 3) * gs (GG i_1 + 1 / 3) ‖st n ↑j + cc y - (st n ↑i + cc x)‖)) ≤ EP (↑i % 6) p q
  have e := st_sub n i j; rw [hp, hq, sub_eq_iff_eq_add] at e
  --> e : st n ↑j = dd ↑↑p ↑(↑q - 6) + st n ↑i
  have w (x y) : WG p q (y % 17 + 16 - x % 17) (y / 17 + 16 - x / 17) = ∑ k ∈ range 40, GC k * (GG k / (GG k + 1 / 3) * gs (GG k + 1 / 3) ‖st n j + cc y - (st n i + cc x)‖) ∨ ¬x < 289 := by
    refine or_not_of_imp fun h => sum_congr rfl fun k _ => ?_
    --> h : x < 289;  k : ℕ;  x✝ : k ∈ range 40
    --> ⊢ GC k * (GG k / (GG k + 1 / 3) * gau (GG k + 1 / 3) (hyp (2.46 * s3 * (↑p + (↑q - 6) / 2) + 0.225 * ↑(y % 17 + 16 - x % 17) - 3.6) (3.69 * (↑q - 6) + 0.225 * ↑(y / 17 + 16 - x / 17) - 3.6))) = …
    change _ * (_ * gs _ ‖(⟨_, _⟩ : ℂ)‖) = _; congr 4
    --> ⊢ { re := … - 3.6, im := … - 3.6 } = st n ↑j + cc y - (st n ↑i + cc x)
    rw [e, Nat.cast_sub (by omega), Nat.cast_sub (by omega)]; /-> ⊢ { re := 2.46 * s3 * (↑p + (↑q - 6) / 2) + 0.225 * (↑(y % 17 + 16) - ↑(x % 17)) - 3.6, im := 3.69 * (↑q - 6) + 0.225 * (↑(y / 17 + 16) - ↑(x / 17)) - 3.6 } = dd ↑↑p ↑(↑q - 6) + st n ↑i + cc y - (st n ↑i + cc x) -/ apply Complex.ext <;> simp [dd, cc, cen, s3] <;> ring
  trans R2 n N i j fun a b c d => RR p q 0 a b * SM c d + SM a b * RR p q 1 c d + ∑ e ∈ range (NC 0), if CP e 0 = p ∧ CP e 1 = q then CH e 0 a b * CH e 1 c d else 0
  --> ⊢ … ≤ R2 n N ↑i ↑j fun a b c d => RR p q 0 a b * SM c d + SM a b * RR p q 1 c d + ∑ e ∈ range (NC 0), if CP e 0 = p ∧ CP e 1 = q then CH e 0 a b * CH e 1 c d else 0
  · refine sub_nonneg.1 ((R2_nn U (n := n) (N := N) (i := i) (j := j) ((U.2.2.2.1 p p7 q q13).resolve_left (by omega))).trans_eq ?_)
    --> ⊢ R2 n N (↑i) (↑j) (res p q) = (R2 n N ↑i ↑j …) - ∑ i_1 ∈ range 40, GC i_1 * R2 n N ↑i ↑j fun a b c d => ∑ x ∈ range 289, ∑ y ∈ range 289, DD a b x * DD c d y * (GG i_1 / (GG i_1 + 1 / 3) * gs (GG i_1 + 1 / 3) ‖st n ↑j + cc y - (st n ↑i + cc x)‖)
    have l (s : Finset ℕ) (V : ℕ → ℕ → ℕ → Mx) : ∑ k ∈ s, GC k * R2 n N i j (V k) = R2 n N i j fun a b c d => ∑ k ∈ s, GC k * V k a b c d := by
      simp only [R2, mul_sum]; iterate 4 rw [sum_comm]; congr! 1
      --> a✝³ : x✝³ ∈ range nd1;  a✝² : x✝² ∈ range nd1;  a✝¹ : x✝¹ ∈ range nd1;  a✝ : x✝ ∈ range nd1
      --> ⊢ ∑ x ∈ s, GC x * (tr (RO n (O2 (↑i) (↑j) (eu x✝¹ x✝) (eu x✝³ x✝²)) N) * V x x✝¹ x✝ x✝³ x✝²) = ∑ i_1 ∈ s, tr (RO n (O2 (↑i) (↑j) (eu x✝¹ x✝) (eu x✝³ x✝²)) N) * (GC i_1 * V i_1 x✝¹ x✝ x✝³ x✝²)
      congr! 1; /-> a✝⁴ : x✝⁴ ∈ range nd1;  a✝ : x✝ ∈ s  ⊢ GC x✝ * (tr (RO n (O2 (↑i) (↑j) (eu x✝² x✝¹) (eu x✝⁴ x✝³)) N) * V x✝ x✝² x✝¹ x✝⁴ x✝³) = tr (RO n (O2 (↑i) (↑j) (eu x✝² x✝¹) (eu x✝⁴ x✝³)) N) * (GC x✝ * V x✝ x✝² x✝¹ x✝⁴ x✝³) -/ ring
    rw [l]; simp only [R2, ← sum_sub_distrib, ← mul_sub, res]
    refine sum_congr rfl fun c _ => sum_congr rfl fun d _ => sum_congr rfl fun a' _ => sum_congr rfl fun b _ => congrArg (_ * ·) (sub_right_inj.2 ?_)
    --> c : ℕ;  x✝³ : c ∈ range nd1;  d : ℕ;  x✝² : d ∈ range nd1;  a' : ℕ;  x✝¹ : a' ∈ range nd1;  b : ℕ
    --> x✝ : b ∈ range nd1
    --> ⊢ ∑ n ∈ range 289, DD a' b n * WD p q (min c d) (max c d) n = ∑ k ∈ range 40, GC k * ∑ x ∈ range 289, ∑ y ∈ range 289, DD a' b x * DD c d y * (GG k / (GG k + 1 / 3) * gs (GG k + 1 / 3) ‖st n ↑j + cc y - (st n ↑i + cc x)‖)
    simp only [mul_sum _ _ (GC _)]; rw [sum_comm]; refine sum_congr rfl fun x hx => ?_
    --> x : ℕ;  hx : x ∈ range 289
    --> ⊢ DD a' b x * WD p q (min c d) (max c d) x = ∑ x_1 ∈ range 40, ∑ i_1 ∈ range 289, GC x_1 * (DD a' b x * DD c d i_1 * (GG x_1 / (GG x_1 + 1 / 3) * gs (GG x_1 + 1 / 3) ‖st n ↑j + cc i_1 - (st n ↑i + cc x)‖))
    rw [sum_comm, WD, if_pos ⟨a, min_le_max⟩, mul_sum, show DD (min c d) (max c d) = DD c d by rcases le_total c d with h | h <;> simp [h, DD_sy d c]]; congr! 1 with y
    --> y : ℕ;  a✝ : y ∈ range 289
    --> ⊢ DD a' b x * (DD c d y * WG p q (y % 17 + 16 - x % 17) (y / 17 + 16 - x / 17)) = ∑ x_1 ∈ range 40, GC x_1 * (DD a' b x * DD c d y * (GG x_1 / (GG x_1 + 1 / 3) * gs (GG x_1 + 1 / 3) ‖st n ↑j + cc y - (st n ↑i + cc x)‖))
    simp only [(w x y).resolve_right (by simpa using hx), mul_sum]; congr! 1; /-> a✝ : x✝ ∈ range 40  ⊢ DD a' b x * (DD c d y * (GC x✝ * (GG x✝ / (GG x✝ + 1 / 3) * gs (GG x✝ + 1 / 3) ‖st n ↑j + cc y - (st n ↑i + cc x)‖))) = GC x✝ * (DD a' b x * DD c d y * (GG x✝ / (GG x✝ + 1 / 3) * gs (GG x✝ + 1 / 3) ‖st n ↑j + cc y - (st n ↑i + cc x)‖)) -/ ring
  --> ⊢ (R2 n N ↑i ↑j fun a b c d => RR p q 0 a b * SM c d + SM a b * RR p q 1 c d + ∑ e ∈ range (NC 0), if CP e 0 = p ∧ CP e 1 = q then CH e 0 a b * CH e 1 c d else 0) ≤ EP (↑i % 6) p q
  trans tr (RO n (O2 i j (RR p q 0) SM) N) + tr (RO n (O2 i j SM (RR p q 1)) N) + ∑ e ∈ range (NC 0), if CP e 0 = p ∧ CP e 1 = q then tr (RO n (O2 i j (CH e 0) (CH e 1)) N) else 0
  --> ⊢ … ≤ tr (RO n (O2 (↑i) (↑j) (RR p q 0) SM) N) + tr (RO n (O2 (↑i) (↑j) SM (RR p q 1)) N) + ∑ e ∈ range (NC 0), if CP e 0 = p ∧ CP e 1 = q then tr (RO n (O2 (↑i) (↑j) (CH e 0) (CH e 1)) N) else 0
  · simp only [R2_eq U ne, ← sum_filter]; generalize filter (fun e => CP e 0 = p ∧ CP e 1 = q) (range (NC 0)) = S
    --> S : Finset ℕ
    --> ⊢ (R2 n N ↑i ↑j fun a b c d => … + ∑ a_1 ∈ S, CH a_1 0 a b * CH a_1 1 c d) ≤ ((R2 n N ↑i ↑j fun a b c d => RR p q 0 a b * SM c d) + R2 n N ↑i ↑j fun a b c d => SM a b * RR p q 1 c d) + ∑ a ∈ S, R2 n N ↑i ↑j fun a_1 b c d => CH a 0 a_1 b * CH a 1 c d
    simp only [R2, mul_add, sum_add_distrib, mul_sum, sum_comm (s := S), le_refl]
  --> ⊢ (tr (RO n (O2 (↑i) (↑j) (RR p q 0) SM) N) + tr (RO n (O2 (↑i) (↑j) SM (RR p q 1)) N) + ∑ e ∈ range (NC 0), if CP e 0 = p ∧ CP e 1 = q then tr (RO n (O2 (↑i) (↑j) (CH e 0) (CH e 1)) N) else 0) ≤ EP (↑i % 6) p q
  have di := site_dec n0 i; have dj := site_dec n0 j
  --> di : 6 * (n * (↑i / (6 * n))) + ↑i % (6 * n) = ↑i ∧ ↑i % (6 * n) < 6 * n
  --> dj : 6 * (n * (↑j / (6 * n))) + ↑j % (6 * n) = ↑j ∧ ↑j % (6 * n) < 6 * n
  simp only [sP, sQ] at hp hq
  --> hp : ↑(↑j % (6 * n) / 6) - 3 * ↑(↑j / (6 * n)) - (↑(↑i % (6 * n) / 6) - 3 * ↑(↑i / (6 * n))) = ↑p
  --> hq : ↑(6 * (↑j / (6 * n)) + ↑j % 6) - ↑(6 * (↑i / (6 * n)) + ↑i % 6) = ↑q - 6
  have k : (i % 6 + q) % 6 = j % 6 := by omega
  rw [EP, if_pos a, k]; refine add_le_add_three (le_of_eq ?_) (le_of_eq ?_) (sum_le_sum fun c hc => le_of_eq (ite_congr rfl (fun h => ?_) fun _ => rfl))
  --> ⊢ tr (RO n (O2 (↑i) (↑j) (RR p q 0) SM) N) = evR (↑i % 6) p q 0
  · rw [O2, Function.update_eq_self_iff.2 (by simp [ne.symm])]; /-> ⊢ tr (RO n (update (fun x => SM) (↑i) (RR p q 0)) N) = evR (↑i % 6) p q 0 -/ exact RO_one U i.2 _
  --> ⊢ tr (RO n (O2 (↑i) (↑j) SM (RR p q 1)) N) = evR (↑j % 6) p q 1
  · rw [O2, Function.update_eq_self i.1 fun _ => SM]; /-> ⊢ tr (RO n (update (fun x => SM) (↑j) (RR p q 1)) N) = evR (↑j % 6) p q 1 -/ exact RO_one U j.2 _
  --> c : ℕ;  hc : c ∈ range (NC 0);  h : CP c 0 = p ∧ CP c 1 = q
  --> ⊢ tr (RO n (O2 (↑i) (↑j) (CH c 0) (CH c 1)) N) = if (↑i % 6 + q) / 6 = 1 then ∑ r ∈ range nx, XE c (↑i % 6) r r else evC (↑i % 6) c 0 * evC (↑j % 6) c 1
  rcases ne.lt_or_gt with o | o
  --> o : ↑i < ↑j
  · rw [RO_two U o j.2]; refine if_ctx_congr (by omega) (fun z => ?_) fun _ => rfl
    --> z : (↑i % 6 + q) / 6 = 1
    --> ⊢ tr (EE (↑j % 6) (CH c 1) (XX (↑i % 6) (CH c 0) (↑j - ↑i - 1))) = ∑ r ∈ range nx, XE c (↑i % 6) r r
    rw [show j.1 - i - 1 = LC c by have : j / (6 * n) = i / (6 * n) := (by omega); rw [this] at dj; rw [LC]; omega, ← XL_eq _ _ (U.2.2.1 c (mem_range.1 hc)), ← k, ← h.2]; /-> ⊢ tr (EE ((↑i % 6 + CP c 1) % 6) (CH c 1) (XL c (↑i % 6))) = ∑ r ∈ range nx, XE c (↑i % 6) r r -/ rfl
  --> o : ↑j < ↑i
  · rw [O2, Function.update_comm ne, ← O2, RO_two U o i.2, mul_comm (ev _ _)]
    --> ⊢ (if ↑i / (6 * n) = ↑j / (6 * n) then tr (EE (↑i % 6) (CH c 0) (XX (↑j % 6) (CH c 1) (↑i - ↑j - 1))) else ev (↑i % 6) (CH c 0) * ev (↑j % 6) (CH c 1)) = …
    have : i / (6 * n) ≠ j / (6 * n) := fun e => by rw [e] at di; /-> di : 6 * (n * (↑j / (6 * n))) + ↑i % (6 * n) = ↑i ∧ ↑i % (6 * n) < 6 * n;  e : ↑i / (6 * n) = ↑j / (6 * n)  ⊢ False -/ omega
    rw [if_neg this, if_neg (by omega)]; /-> ⊢ ev (↑i % 6) (CH c 0) * ev (↑j % 6) (CH c 1) = evC (↑i % 6) c 0 * evC (↑j % 6) c 1 -/ rfl
lemma ev_Y (i) : ev (i % 6) YM ≤ 10000000000 := (U.2.2.2.2.2.1 _ (by omega)).2
lemma PE_far (M : Maj) {i j : Fin N} (h : 24 ≤ ‖st n j - st n i‖) : PE n i j ≤ 0 := by
  have := (((int_PE U n i j).mul (‖st n j - st n i‖ ^ 6)).add (int_1 U n N)).le (((int_f U n i int_Y).add (int_f U n j int_Y)).mul 5e-11) fun X => by
    --> X : Cfg N
    --> ⊢ ‖st n ↑j - st n ↑i‖ ^ 6 * (pair ‖X j - X i‖ * Pd n X) + Pd n X ≤ 5e-11 * (YY (X i - st n ↑i) * Pd n X + YY (X j - st n ↑j) * Pd n X)
    have a := far_pair h (X i - st n i) (X j - st n j)
    --> a : pair ‖st n ↑j - st n ↑i + (X j - st n ↑j - (X i - st n ↑i))‖ ≤ 1e10 → ‖st n ↑j - st n ↑i‖ ^ 6 * pair ‖st n ↑j - st n ↑i + (X j - st n ↑j - (X i - st n ↑i))‖ + 1 ≤ 5e-11 * (YY (X i - st n ↑i) + YY (X j - st n ↑j))
    rw [show st n j - st n i + (X j - st n j - (X i - st n i)) = X j - X i by ring] at a
    --> a : pair ‖X j - X i‖ ≤ 1e10 → ‖st n ↑j - st n ↑i‖ ^ 6 * pair ‖X j - X i‖ + 1 ≤ …
    have := (dp U n N).nn X
    --> this : 0 ≤ Pd n X
    linear_combination Pd n X * a ((M.le _ _).trans (le_trans (sum_le_sum fun k e => by
      --> k : ℕ;  e : k ∈ range 40  ⊢ GC k * gs (GG k) ‖X j - X i‖ ≤ |GC k|
      have := M.p k (mem_range.1 e)
      --> this : 0 < GG k
      exact (mul_le_mul (le_abs_self _) (show gs (GG k) ‖X j - X i‖ ≤ 1 by simp [gs, neg_div]; positivity) (gs_pos _ _).le (abs_nonneg _)).trans_eq (mul_one _)) (U.2.2.2.2.2.2.1.trans (by norm_num))))
  --> this : ‖st n ↑j - st n ↑i‖ ^ 6 * PE n i j + 1 ≤ 5e-11 * (ev (↑i % 6) YM + ev (↑j % 6) YM)
  exact nonpos_of_mul_nonpos_right (a := ‖st n j - st n i‖ ^ 6) (by linarith [ev_Y U i, ev_Y U j]) (by positivity)
def FE (n i j : ℕ) : ℝ := ∑ x ∈ range 7 ×ˢ range 13, if sP n j - sP n i = x.1 ∧ sQ n j - sQ n i = x.2 - 6 then EP (i % 6) x.1 x.2 else 0
lemma EP_np (i) {x} (h : x ∈ range 7 ×ˢ range 13) {p : Prop} [Decidable p] : (if p then EP (i % 6) x.1 x.2 else 0) ≤ 0 := by
  simp only [mem_product, mem_range] at h; /-> h : x.1 < 7 ∧ x.2 < 13 -/ exact ite_nonpos (U.2.2.2.2.1 _ (by omega) _ h.1 _ h.2) le_rfl
omit U in
lemma sum_le_one {ι} {s : Finset ι} {f : ι → ℝ} (h : ∀ i ∈ s, f i ≤ 0) (a) (e : a ∈ s) : ∑ i ∈ s, f i ≤ f a := single_le_sum (N := ℝᵒᵈ) h e
lemma PE_le (M : Maj) (n0 : 0 < n) (i j : Fin N) (ne : j ≠ i) : PE n i j + PE n j i ≤ 2 * FE n i j + 2 * FE n j i := by
  wlog o : 0 < sP n j - sP n i ∨ sP n j - sP n i = 0 ∧ 0 < sQ n j - sQ n i generalizing i j
  --> this : ∀ (i j : Fin N), j ≠ i → 0 < sP n ↑j - sP n ↑i ∨ sP n ↑j - sP n ↑i = 0 ∧ 0 < sQ n ↑j - sQ n ↑i → PE n i j + PE n j i ≤ 2 * FE n ↑i ↑j + 2 * FE n ↑j ↑i
  --> o : ¬(0 < sP n ↑j - sP n ↑i ∨ sP n ↑j - sP n ↑i = 0 ∧ 0 < sQ n ↑j - sQ n ↑i)
  · have di := site_dec n0 i; have dj := site_dec n0 j
    --> di : 6 * (n * (↑i / (6 * n))) + ↑i % (6 * n) = ↑i ∧ ↑i % (6 * n) < 6 * n
    --> dj : 6 * (n * (↑j / (6 * n))) + ↑j % (6 * n) = ↑j ∧ ↑j % (6 * n) < 6 * n
    have k : ¬(sP n j = sP n i ∧ sQ n j = sQ n i) := fun h => by
      --> h : sP n ↑j = sP n ↑i ∧ sQ n ↑j = sQ n ↑i  ⊢ False
      simp only [sP, sQ] at h; rw [show j / (6 * n) = i / (6 * n) by omega] at dj; /-> dj : 6 * (n * (↑i / (6 * n))) + ↑j % (6 * n) = ↑j ∧ ↑j % (6 * n) < 6 * n;  h : ↑(↑j % (6 * n) / 6) - 3 * ↑(↑j / (6 * n)) = ↑(↑i % (6 * n) / 6) - 3 * ↑(↑i / (6 * n)) ∧ ↑(6 * (↑j / (6 * n)) + ↑j % 6) = ↑(6 * (↑i / (6 * n)) + ↑i % 6) -/ omega
    linarith [this j i ne.symm (by omega)]
  --> o : 0 < sP n ↑j - sP n ↑i ∨ sP n ↑j - sP n ↑i = 0 ∧ 0 < sQ n ↑j - sQ n ↑i
  have np (i j) : FE n i j ≤ 0 := sum_nonpos fun _ h => EP_np U i h
  have z0 : FE n j i = 0 := sum_eq_zero fun x _ => ite_eq_right_iff.2 fun e => if_neg fun a => by have := (of_ite a).1; /-> x : ℕ × ℕ;  x✝ : x ∈ range 7 ×ˢ range 13;  e : sP n ↑i - sP n ↑j = ↑x.1 ∧ sQ n ↑i - sQ n ↑j = ↑x.2 - 6;  a : act x.1 x.2 = 1;  this : 0 < x.1 ∨ 6 < x.2  ⊢ False -/ omega
  suffices z : PE n i j ≤ FE n i j by linarith only [z, z0, show PE n j i = PE n i j by simp only [PE, norm_sub_rev]]
  have e := dd_sq (sP n j - sP n i : ℤ) (sQ n j - sQ n i : ℤ); rw [← st_sub] at e
  --> e : ‖st n ↑j - st n ↑i‖ ^ 2 = 18.1548 * (↑(sP n ↑j - sP n ↑i) ^ 2 + ↑(sP n ↑j - sP n ↑i) * ↑(sQ n ↑j - sQ n ↑i) + ↑(sQ n ↑j - sQ n ↑i) ^ 2)
  generalize hp : sP n j - sP n i = p at o e; generalize hq : sQ n j - sQ n i = q at o e
  --> p : ℤ;  hp : sP n ↑j - sP n ↑i = p;  q : ℤ;  hq : sQ n ↑j - sQ n ↑i = q;  o : 0 < p ∨ p = 0 ∧ 0 < q
  --> e : ‖st n ↑j - st n ↑i‖ ^ 2 = 18.1548 * (↑p ^ 2 + ↑p * ↑q + ↑q ^ 2)
  rcases le_or_gt 32 (p ^ 2 + p * q + q ^ 2) with h | h
  --> h : 32 ≤ p ^ 2 + p * q + q ^ 2
  · refine (PE_far U M (le_of_sq_le_sq (by rify at h; linarith) (norm_nonneg _))).trans (sum_nonneg fun x _ => ?_)
    --> x : ℕ × ℕ;  x✝ : x ∈ range 7 ×ˢ range 13
    --> ⊢ 0 ≤ if sP n ↑j - sP n ↑i = ↑x.1 ∧ sQ n ↑j - sQ n ↑i = ↑x.2 - 6 then EP (↑i % 6) x.1 x.2 else 0
    split_ifs with k; swap; /-> k : ¬(sP n ↑j - sP n ↑i = ↑x.1 ∧ sQ n ↑j - sQ n ↑i = ↑x.2 - 6)  ⊢ 0 ≤ 0 -/ rfl
    --> k : sP n ↑j - sP n ↑i = ↑x.1 ∧ sQ n ↑j - sQ n ↑i = ↑x.2 - 6  ⊢ 0 ≤ EP (↑i % 6) x.1 x.2
    rw [EP, if_neg fun a => ?_]
    --> a : act x.1 x.2 = 1  ⊢ False
    have := (of_ite a).2; rw [← hp, ← hq, k.1, k.2] at h; /-> h : 32 ≤ ↑x.1 ^ 2 + ↑x.1 * (↑x.2 - 6) + (↑x.2 - 6) ^ 2;  this : x.1 * x.1 + x.1 * x.2 + x.2 * x.2 + 4 < 6 * x.1 + 12 * x.2 -/ linarith
  --> h : p ^ 2 + p * q + q ^ 2 < 32
  have b : p < 7 ∧ q < 7 ∧ -7 < q := by refine ⟨?_, ?_, ?_⟩ <;> nlinarith only [h, sq_nonneg (p + 2 * q), sq_nonneg (q + 2 * p)]
  lift p to ℕ using (by omega)
  --> p : ℕ;  hp : sP n ↑j - sP n ↑i = ↑p;  o : 0 < ↑p ∨ ↑p = 0 ∧ 0 < q
  --> e : ‖st n ↑j - st n ↑i‖ ^ 2 = 18.1548 * (↑↑p ^ 2 + ↑↑p * ↑q + ↑q ^ 2)
  --> h : ↑p ^ 2 + ↑p * q + q ^ 2 < 32;  b : ↑p < 7 ∧ q < 7 ∧ -7 < q
  obtain ⟨q, rfl⟩ : ∃ k : ℕ, q = k - 6 := ⟨(q + 6).toNat, by omega⟩
  refine (PE_near U M n0 (by omega) (by omega) (if_pos ⟨by omega, by linarith only [h]⟩) hp hq).trans ?_
  --> ⊢ EP (↑i % 6) p q ≤ FE n ↑i ↑j
  rw [FE, sum_eq_single_of_mem (p, q) (by simp only [mem_product, mem_range]; omega) fun x _ k => if_neg (by simp only [ne_eq, Prod.ext_iff] at k; omega), if_pos ⟨hp, hq⟩]
lemma FE_sum (n0 : 10 ≤ n) (i) : ∑ j : Fin N, FE n i j ≤ EK (i % 6) + 1000 * ((if i < 6 * n ∨ N < i + 12 * n then 1 else 0) + if i % (6 * n) < 18 ∨ 6 * n < i % (6 * n) + 61 then 1 else 0) := by
  by_cases h : ¬(i < 6 * n ∨ N < i + 12 * n) ∧ ¬(i % (6 * n) < 18 ∨ 6 * n < i % (6 * n) + 61)
  swap
  --> h : ¬(¬(i < 6 * n ∨ N < i + 12 * n) ∧ ¬(i % (6 * n) < 18 ∨ 6 * n < i % (6 * n) + 61))
  · refine (sum_nonpos fun _ _ => sum_nonpos fun _ h => EP_np U i h).trans ?_
    --> ⊢ 0 ≤ EK (i % 6) + 1000 * ((if i < 6 * n ∨ N < i + 12 * n then 1 else 0) + if i % (6 * n) < 18 ∨ 6 * n < i % (6 * n) + 61 then 1 else 0)
    have := (U.2.2.2.2.2.1 (i % 6) (by omega)).1
    --> this : -1000 ≤ EK (i % 6)
    split_ifs <;> first | linarith | omega
  --> h : ¬(i < 6 * n ∨ N < i + 12 * n) ∧ ¬(i % (6 * n) < 18 ∨ 6 * n < i % (6 * n) + 61)
  rw [if_neg h.1, if_neg h.2, EK, ← sum_product']; simp only [FE, add_zero, mul_zero]; rw [sum_comm]
  --> ⊢ (∑ y ∈ range 7 ×ˢ range 13, ∑ x, if sP n ↑x - sP n i = ↑y.1 ∧ sQ n ↑x - sQ n i = ↑y.2 - 6 then EP (i % 6) y.1 y.2 else 0) ≤ ∑ x ∈ range 7 ×ˢ range 13, EP (i % 6) x.1 x.2
  refine sum_le_sum fun ⟨p, q⟩ e => ?_
  --> x✝ : ℕ × ℕ;  p q : ℕ;  e : (p, q) ∈ range 7 ×ˢ range 13
  --> ⊢ (∑ x, if sP n ↑x - sP n i = ↑(p, q).1 ∧ sQ n ↑x - sQ n i = ↑(p, q).2 - 6 then EP (i % 6) (p, q).1 (p, q).2 else 0) ≤ EP (i % 6) (p, q).1 (p, q).2
  suffices ∃ j < N, sP n j - sP n i = p ∧ sQ n j - sQ n i = q - 6 from
    let ⟨j, a, b⟩ := this; (sum_le_one (fun _ _ => EP_np U i e) ⟨j, a⟩ (mem_univ _)).trans_eq (if_pos b)
  --> ⊢ ∃ j < N, sP n j - sP n i = ↑p ∧ sQ n j - sQ n i = ↑q - 6
  simp only [mem_product, mem_range] at e
  --> e : p < 7 ∧ q < 13
  have di := site_dec (n := n) (by omega) i
  --> di : 6 * (n * (i / (6 * n))) + i % (6 * n) = i ∧ i % (6 * n) < 6 * n
  simp only [sP, sQ]; generalize i / (6 * n) = s, i % (6 * n) = t at *
  --> s t : ℕ;  h : ¬(i < 6 * n ∨ N < i + 12 * n) ∧ ¬(t < 18 ∨ 6 * n < t + 61)
  --> di : 6 * (n * s) + t = i ∧ t < 6 * n
  --> ⊢ ∃ j < N, ↑(j % (6 * n) / 6) - 3 * ↑(j / (6 * n)) - (↑(t / 6) - 3 * ↑s) = ↑p ∧ ↑(6 * (j / (6 * n)) + j % 6) - ↑(6 * s + i % 6) = ↑q - 6
  obtain _ | s := s; /-> di : 6 * (n * 0) + t = i ∧ t < 6 * n  ⊢ ∃ j < N, … - (↑(t / 6) - 3 * ↑0) = ↑p ∧ ↑(6 * (j / (6 * n)) + j % 6) - ↑(6 * 0 + i % 6) = ↑q - 6 -/ omega
  --> di : 6 * (n * (s + 1)) + t = i ∧ t < 6 * n
  --> ⊢ ∃ j < N, … - (↑(t / 6) - 3 * ↑(s + 1)) = ↑p ∧ ↑(6 * (j / (6 * n)) + j % 6) - ↑(6 * (s + 1) + i % 6) = ↑q - 6
  obtain ⟨d, hd⟩ : ∃ d, d = (i % 6 + q) / 6 := ⟨_, rfl⟩
  obtain ⟨u, hu⟩ : ∃ u, u = 6 * (t / 6 + p + 3 * d - 3) + (i + q) % 6 := ⟨_, rfl⟩
  have : u < 6 * n := by omega
  use u + 6 * n * (s + d)
  --> ⊢ u + 6 * n * (s + d) < N ∧ ↑((u + 6 * n * (s + d)) % (6 * n) / 6) - 3 * ↑((u + 6 * n * (s + d)) / (6 * n)) - (↑(t / 6) - 3 * ↑(s + 1)) = ↑p ∧ ↑(6 * ((u + 6 * n * (s + d)) / (6 * n)) + (u + 6 * n * (s + d)) % 6) - ↑(6 * (s + 1) + i % 6) = ↑q - 6
  rw [Nat.add_mul_mod_self_left, Nat.add_mul_div_left _ _ (by omega), Nat.mod_eq_of_lt this, Nat.div_eq_of_lt this, mul_assoc]
  --> ⊢ u + 6 * (n * (s + d)) < N ∧ ↑(u / 6) - 3 * ↑(0 + (s + d)) - (↑(t / 6) - 3 * ↑(s + 1)) = ↑p ∧ ↑(6 * (0 + (s + d)) + (u + 6 * (n * (s + d))) % 6) - ↑(6 * (s + 1) + i % 6) = ↑q - 6
  have : n * d ≤ n * 2 := Nat.mul_le_mul_left _ (by omega)
  simp only [mul_add n] at di ⊢; /-> di : 6 * (n * s + n * 1) + t = i ∧ t < 6 * n  ⊢ u + 6 * (n * s + n * d) < N ∧ … ∧ ↑(6 * (0 + (s + d)) + (u + 6 * (n * s + n * d)) % 6) - ↑(6 * (s + 1) + i % 6) = ↑q - 6 -/ omega
omit U in
lemma edge (N a b : ℕ) : ∑ i ∈ range N, (if i < a ∨ N < i + b then 1 else 0 : ℝ) ≤ a + b := by
  rw [sum_boole]; norm_cast
  --> ⊢ #({x ∈ range N | x < a ∨ N < x + b}) ≤ a + b
  refine (card_le_card (t := range a ∪ Ico (N - b) N) fun i => by simp; omega).trans ((card_union_le _ _).trans (by simp; /-> ⊢ N ≤ b + (N - b) -/ omega))
omit U in
lemma sum_mod (f : ℕ → ℝ) (m k) : ∑ i ∈ range (m * k), f (i % m) = k * ∑ i ∈ range m, f i := by
  induction k with
  | zero => simp
  | succ k ih => simp [Nat.mul_succ, sum_range_add, ih, add_mul]; exact sum_congr rfl fun i e => by rw [Nat.mod_eq_of_lt (mem_range.1 e)]
lemma total (M : Maj) : ∃ C : ℝ, ∀ n ≥ 10, ∑ i : Fin (2 * n ^ 2), ev (i % 6) HM + S2 (@PE (2 * n ^ 2) n) / 2 ≤ 2 * n ^ 2 * (Eup - 0.00001) + 97000 * n + C := by
  let f (k) := ev k HM + EK k - (Eup - 0.00001)
  have z : ∑ k ∈ range 6, f k = 0 := by simp [f, Eup, ev]; /-> ⊢ ∑ k ∈ range 6, (∑ a ∈ range nd1, ∑ b ∈ range nd1, HM a b * rdm k a b + EK k) - 6 * ((∑ k ∈ range 6, (∑ a ∈ range nd1, ∑ b ∈ range nd1, HM a b * rdm k a b + EK k)) / 6) = 0 -/ ring
  refine ⟨∑ k ∈ range 6, |∑ i ∈ range k, f (i % 6)|, fun n h => ?_⟩
  --> n : ℕ;  h : n ≥ 10
  --> ⊢ ∑ i, ev (↑i % 6) HM + S2 (PE n) / 2 ≤ … + ∑ k ∈ range 6, |∑ i ∈ range k, f (i % 6)|
  have a (N) : ∑ i ∈ range N, f (i % 6) ≤ ∑ k ∈ range 6, |∑ i ∈ range k, f (i % 6)| := by
    grw [← le_abs_sum (k := N % 6) _ (by omega), ← le_abs_self]
    --> ⊢ ∑ i ∈ range N, f (i % 6) ≤ ∑ i ∈ range (N % 6), f (i % 6)
    conv_lhs => rw [← Nat.div_add_mod N 6, sum_range_add, sum_mod, z]
    --> ⊢ ↑(N / 6) * 0 + ∑ x ∈ range (N % 6), f ((6 * (N / 6) + x) % 6) ≤ ∑ i ∈ range (N % 6), f (i % 6)
    simp
  have b := edge (2 * n ^ 2) (6 * n) (12 * n)
  --> b : (∑ i ∈ range (2 * n ^ 2), if i < 6 * n ∨ 2 * n ^ 2 < i + 12 * n then 1 else 0) ≤ ↑(6 * n) + ↑(12 * n)
  have c := (sum_le_sum_of_subset_of_nonneg (range_mono (show 2 * n ^ 2 ≤ 6 * n * n by nlinarith)) fun _ _ _ => by positivity).trans_eq (sum_mod (fun i => if i < 18 ∨ 6 * n < i + 61 then 1 else 0) (6 * n) n)
  --> c : (∑ i ∈ range (2 * n ^ 2), if i % (6 * n) < 18 ∨ 6 * n < i % (6 * n) + 61 then 1 else 0) ≤ ↑n * ∑ i ∈ range (6 * n), if i < 18 ∨ 6 * n < i + 61 then 1 else 0
  grw [edge] at c
  --> c : (∑ i ∈ range (2 * n ^ 2), if i % (6 * n) < 18 ∨ 6 * n < i % (6 * n) + 61 then 1 else 0) ≤ ↑n * (↑18 + ↑61)
  have d := sum_le_sum (s := range (2 * n ^ 2)) fun i _ => FE_sum U (N := 2 * n ^ 2) h i
  --> d : ∑ i ∈ range (2 * n ^ 2), ∑ j, FE n i ↑j ≤ ∑ i ∈ range (2 * n ^ 2), (EK (i % 6) + 1000 * ((if i < 6 * n ∨ 2 * n ^ 2 < i + 12 * n then 1 else 0) + if i % (6 * n) < 18 ∨ 6 * n < i % (6 * n) + 61 then 1 else 0))
  grw [S2_le2 (PE_le U M (by omega)), S2_mul, S2_eq, show ∑ i : Fin (2 * n ^ 2), FE n i i = 0 from sum_eq_zero fun i _ => sum_eq_zero fun x _ => ite_eq_right_iff.2 fun e => if_neg fun a => by have := (of_ite a).1; /-> i : Fin (2 * n ^ 2);  x✝¹ : i ∈ univ;  x : ℕ × ℕ;  x✝ : x ∈ range 7 ×ˢ range 13;  e : sP n ↑i - sP n ↑i = ↑x.1 ∧ sQ n ↑i - sQ n ↑i = ↑x.2 - 6;  a : act x.1 x.2 = 1;  this : 0 < x.1 ∨ 6 < x.2  ⊢ False -/ omega]
  --> ⊢ ∑ i, ev (↑i % 6) HM + 2 * (∑ i, ∑ j, FE n ↑i ↑j - 0) / 2 ≤ …
  specialize a (2 * n ^ 2); generalize ∑ k ∈ range 6, |∑ i ∈ range k, f (i % 6)| = C at *
  --> C : ℝ;  a : ∑ i ∈ range (2 * n ^ 2), f (i % 6) ≤ C
  --> ⊢ ∑ i, ev (↑i % 6) HM + 2 * (∑ i, ∑ j, FE n ↑i ↑j - 0) / 2 ≤ 2 * ↑n ^ 2 * (Eup - 1e-5) + 97000 * ↑n + C
  simp only [f, sum_add_distrib, sum_sub_distrib, ← mul_sum, sum_const, card_range, nsmul_eq_mul] at a d
  --> a : ∑ x ∈ range (2 * n ^ 2), ev (x % 6) HM + ∑ x ∈ range (2 * n ^ 2), EK (x % 6) - (↑(2 * n ^ 2) * Eup - ↑(2 * n ^ 2) * 1e-5) ≤ C
  --> d : … ≤ ∑ x ∈ range (2 * n ^ 2), EK (x % 6) + 1000 * ((∑ x ∈ range (2 * n ^ 2), if x < 6 * n ∨ 2 * n ^ 2 < x + 12 * n then 1 else 0) + ∑ x ∈ range (2 * n ^ 2), if x % (6 * n) < 18 ∨ 6 * n < x % (6 * n) + 61 then 1 else 0)
  rw [← sum_range fun i => ev (i % 6) HM, ← sum_range fun i => ∑ j : Fin _, FE n i j]
  --> ⊢ ∑ i ∈ range (2 * n ^ 2), ev (i % 6) HM + 2 * (∑ i ∈ range (2 * n ^ 2), ∑ j, FE n i ↑j - 0) / 2 ≤ …
  push_cast at a b c; /-> c : (∑ i ∈ range (2 * n ^ 2), if i % (6 * n) < 18 ∨ 6 * n < i % (6 * n) + 61 then 1 else 0) ≤ ↑n * (18 + 61);  a : … - (2 * ↑n ^ 2 * Eup - 2 * ↑n ^ 2 * 1e-5) ≤ C;  b : (∑ i ∈ range (2 * n ^ 2), if i < 6 * n ∨ 2 * n ^ 2 < i + 12 * n then 1 else 0) ≤ 6 * ↑n + 12 * ↑n -/ linarith only [a, b, c, d]
omit U in
lemma Bx_compact (n m) : IsCompact (Bx n m) := isCompact_Icc.reProdIm isCompact_Icc
theorem trial (M : Maj) : ∃ C : ℝ, ∀ n k : ℕ, C ≤ n → (n : ℝ) ^ 7 ≤ Real.exp (12 * (2 * k - 12)) → ¬Low (2 * n ^ 2) (Bx n (2 * k)) (2 * n ^ 2 * Eup) := by
  obtain ⟨A, ha⟩ := total U M
  --> A : ℝ
  --> ha : ∀ n ≥ 10, ∑ i, ev (↑i % 6) HM + S2 (PE n) / 2 ≤ 2 * ↑n ^ 2 * (Eup - 1e-5) + 97000 * ↑n + A
  obtain ⟨B, B0, hb⟩ := pair_bd
  --> B : ℝ;  B0 : 0 ≤ B;  hb : ∀ (z : ℂ), |pair ‖z‖| ≤ B
  obtain ⟨C, C0, hc⟩ := low_cut
  --> C : ℝ;  C0 : 0 ≤ C
  refine ⟨1e12 * (100 + B + C) + |A|, fun n k hn hk l => ?_⟩
  --> n k : ℕ;  hn : 1e12 * (100 + B + C) + |A| ≤ ↑n;  hk : ↑n ^ 7 ≤ rexp (12 * (2 * ↑k - 12))
  --> l : Low (2 * n ^ 2) (Bx n (2 * ↑k)) (2 * ↑n ^ 2 * Eup)  ⊢ False
  have A0 := abs_nonneg A
  --> A0 : 0 ≤ |A|
  have n1 : 1e12 ≤ (n : ℝ) := by linarith
  have n0 : 10 ≤ n := by rify; /-> ⊢ 10 ≤ ↑n -/ linarith
  let e : ℝ := 2 / n ^ 7
  have e0 : 0 < e := by positivity
  have cY : ContDiff ℝ ∞ fun X : Cfg (2 * n ^ 2) => e * ∑ i, YY (X i - st n i) := by unfold YY; /-> ⊢ ContDiff ℝ ∞ fun X => e * ∑ i, ∑ k ∈ range 4, rexp (12 * dot (I ^ k) (X i - st n ↑i)) -/ fun_prop
  have := hc (M := (B + 47) * (2 * n ^ 2) ^ 2) l (Bx_compact _ _) (dp U n _) cY (fun X => by unfold YY; positivity) (fun X i v => ?_) (fun X h i => ?_) (fun X => ?_) (by positivity)
    (.sum _ fun i _ => .sum _ fun v _ => int_one U n i (F := fun u a b => orb1 (ek v) a u * orb1 (ek v) b u) (int_T v))
    (((HI.sum univ fun i _ => int_f U n i int_Y).mul e).cg (fun X => by rw [mul_assoc, sum_mul]) rfl)
    ((((HI.sum univ fun i _ => HI.sum (univ.erase i) fun j _ => int_PE U n i j).mul 0.5).add (HI.sum univ fun i _ => int_f U n i int_P)).add ((int_1 U n _).mul (-(2 * n ^ 2 * Eup))))
    (fun X => by simp only [st, pat_dd, ← sum_mul, ← mul_sum, VV, S2]; /-> X : Cfg (2 * n ^ 2)  ⊢ ((∑ x, ∑ x_1 ∈ univ.erase x, pair ‖X x_1 - X x‖) / 2 - 46.2 * ∑ i, pat (X i) - 2 * ↑n ^ 2 * Eup) * Pd n X ≤ 0.5 * ((∑ i, ∑ i_1 ∈ univ.erase i, pair ‖X i_1 - X i‖) * Pd n X) + (-46.2 * ∑ i, pat (X i)) * Pd n X + -(2 * ↑n ^ 2 * Eup) * Pd n X -/ linarith only)
  --> this : 0 ≤ 12.03201 * ∑ i, ∑ i_1, ev (↑i % 6) (TM i_1) + (0.5 * ∑ i, ∑ i_1 ∈ univ.erase i, PE n i i_1 + ∑ i, ev (↑i % 6) PM + -(2 * ↑n ^ 2 * Eup) * 1) + (C * ↑(2 * n ^ 2) + (B + 47) * (2 * ↑n ^ 2) ^ 2) * (e * ∑ i, ev (↑i % 6) YM)
  · have p (k) : ev k PM = ev k HM - 12.03201 * ∑ v, ev k (TM v) := by simp only [ev, PM, Fin.sum_univ_two, sub_mul, mul_assoc, add_mul, sum_sub_distrib, ← mul_sum, sum_add_distrib]
    grw [sum_le_sum fun (i : Fin _) _ => ev_Y U i, ← S2] at this
    --> this : 0 ≤ … + (0.5 * S2 (PE n) + ∑ i, ev (↑i % 6) PM + -(2 * ↑n ^ 2 * Eup) * 1) + … * (e * ∑ i, 10000000000)
    simp only [p, sum_sub_distrib, ← mul_sum, sum_const, card_fin, nsmul_eq_mul] at this; push_cast at this
    --> this : 0 ≤ … + (0.5 * S2 (PE n) + (∑ x, ev (↑x % 6) HM - 12.03201 * ∑ i, ∑ i_1, ev (↑i % 6) (TM i_1)) + -(2 * ↑n ^ 2 * Eup) * 1) + (C * (2 * ↑n ^ 2) + (B + 47) * (2 * ↑n ^ 2) ^ 2) * (e * (2 * ↑n ^ 2 * 10000000000))
    have q : (C * (2 * n ^ 2) + (B + 47) * (2 * n ^ 2) ^ 2) * (e * (2 * n ^ 2 * 10000000000)) ≤ 1 := by
      have : (1 : ℝ) ≤ n ^ 2 := by nlinarith only [n1]
      simp only [e]; field_simp; /-> ⊢ 2 ^ 3 * (C + 2 * ↑n ^ 2 * (B + 47)) * 10000000000 ≤ ↑n ^ 3 -/ nlinarith only [this, hn, A0, B0, C0]
    nlinarith only [this, q, ha n n0, n1, show A ≤ n by linarith [le_abs_self A]]
  --> X : Cfg (2 * n ^ 2);  i : Fin (2 * n ^ 2);  v : Fin 2
  --> ⊢ |(fderiv ℝ (fun X => e * ∑ i, YY (X i - st n ↑i)) X) (Pi.single i (ek v))| ≤ 12 * (e * ∑ i, YY (X i - st n ↑i))
  · set w : Cfg (2 * n ^ 2) := Pi.single i (ek v)
    --> ⊢ |(fderiv ℝ (fun X => e * ∑ i, YY (X i - st n ↑i)) X) w| ≤ 12 * (e * ∑ i, YY (X i - st n ↑i))
    have w1 (j) : ‖w j‖ ≤ 1 := by simp only [w, Pi.single_apply, ek]; /-> ⊢ ‖if j = i then if v = 0 then 1 else I else 0‖ ≤ 1 -/ split_ifs <;> simp
    rw [← (da cY X).lineDeriv_eq_fderiv, lineDeriv]
    --> ⊢ |deriv (fun t => e * ∑ i, YY ((X + t • w) i - st n ↑i)) 0| ≤ 12 * (e * ∑ i, YY (X i - st n ↑i))
    simp only [Pi.add_apply, Pi.smul_apply, Complex.real_smul, add_sub_right_comm, YY]
    --> ⊢ |deriv (fun t => e * ∑ i, ∑ x ∈ range 4, rexp (12 * dot (I ^ x) (X i - st n ↑i + ↑t * w i))) 0| ≤ 12 * (e * ∑ i, ∑ k ∈ range 4, rexp (12 * dot (I ^ k) (X i - st n ↑i)))
    rw [((HasDerivAt.fun_sum fun j _ => HasDerivAt.fun_sum fun m _ => ((hd_dot _ _ _ 0).const_mul 12).exp).const_mul e).deriv, abs_mul, abs_of_pos e0, mul_left_comm]
    --> ⊢ e * |∑ i, ∑ i_1 ∈ range 4, rexp (12 * dot (I ^ i_1) (X i - st n ↑i + ↑0 * w i)) * (12 * dot (I ^ i_1) (w i))| ≤ e * (12 * …)
    gcongr; simp only [mul_sum]; refine norm_sum_le_of_le (E := ℝ) _ fun j _ => abs_sum_le fun m _ => ?_
    --> j : Fin (2 * n ^ 2);  x✝¹ : j ∈ univ;  m : ℕ;  x✝ : m < 4
    --> ⊢ |rexp (12 * dot (I ^ m) (X j - st n ↑j + ↑0 * w j)) * (12 * dot (I ^ m) (w j))| ≤ 12 * rexp (12 * dot (I ^ m) (X j - st n ↑j))
    grw [abs_mul, abs_mul, dot_le, w1]; /-> ⊢ |…| * (|12| * (‖I ^ m‖ * 1)) ≤ … -/ simp [mul_comm]
  --> X : Cfg (2 * n ^ 2);  h : e * ∑ i, YY (X i - st n ↑i) < 2;  i : Fin (2 * n ^ 2)
  --> ⊢ X i ∈ Bx n (2 * ↑k)
  · grw [← single_le_sum (fun _ _ => YY_nn _) (mem_univ i)] at h
    --> h : e * YY (X i - st n ↑i) < 2
    obtain ⟨a, b⟩ := YY_lt (u := X i - st n i) (le_trans (by simp only [e] at h; field_simp at h; exact h.le) hk)
    --> a : |(X i - st n ↑i).re| ≤ 2 * ↑k - 12;  b : |(X i - st n ↑i).im| ≤ 2 * ↑k - 12
    have di := site_dec (n := n) (by omega) i
    --> di : 6 * (n * (↑i / (6 * n))) + ↑i % (6 * n) = ↑i ∧ ↑i % (6 * n) < 6 * n
    have : 3 * (i / (6 * n)) < n := by nlinarith only [di.1, i.2, n0, Nat.zero_le (i % (6 * n))]
    have c : 0 ≤ sQ n i ∧ sQ n i ≤ 2 * n + 3 ∧ 0 ≤ 2 * sP n i + sQ n i ∧ 2 * sP n i + sQ n i ≤ 2 * n + 3 := by simp only [sP, sQ]; /-> ⊢ 0 ≤ ↑(6 * (↑i / (6 * n)) + ↑i % 6) ∧ ↑(6 * (↑i / (6 * n)) + ↑i % 6) ≤ 2 * ↑n + 3 ∧ 0 ≤ 2 * (↑(↑i % (6 * n) / 6) - 3 * ↑(↑i / (6 * n))) + ↑(6 * (↑i / (6 * n)) + ↑i % 6) ∧ 2 * (↑(↑i % (6 * n) / 6) - 3 * ↑(↑i / (6 * n))) + ↑(6 * (↑i / (6 * n)) + ↑i % 6) ≤ 2 * ↑n + 3 -/ omega
    rify at c; obtain ⟨c1, c2, c3, c4⟩ := c
    --> c1 : 0 ≤ ↑(sQ n ↑i);  c2 : ↑(sQ n ↑i) ≤ 2 * ↑n + 3;  c3 : 0 ≤ 2 * ↑(sP n ↑i) + ↑(sQ n ↑i)
    --> c4 : 2 * ↑(sP n ↑i) + ↑(sQ n ↑i) ≤ 2 * ↑n + 3
    simp only [abs_le, st, dd, Complex.sub_re, Complex.sub_im] at a b
    --> a : -(2 * ↑k - 12) ≤ (X i).re - 2.46 * √3 * (↑(sP n ↑i) + ↑(sQ n ↑i) / 2) ∧ (X i).re - 2.46 * √3 * (↑(sP n ↑i) + ↑(sQ n ↑i) / 2) ≤ 2 * ↑k - 12
    --> b : -(2 * ↑k - 12) ≤ (X i).im - 3.69 * ↑(sQ n ↑i) ∧ (X i).im - 3.69 * ↑(sQ n ↑i) ≤ 2 * ↑k - 12
    refine ⟨⟨?_, ?_⟩, ?_, ?_⟩
    --> ⊢ -(2 * ↑k) ≤ (X i).re
    iterate 2 nlinarith only [a.1, a.2, c3, c4, s3b.1, s3b.2]
    --> ⊢ -(2 * ↑k) ≤ (X i).im
    linarith only [b, c1]; /-> ⊢ (X i).im ≤ √3 * (2.46 * √3 * ↑n) + 2 * ↑k -/ linear_combination b.2 + 3.69 * c2 - 2.46 * n * s3sq
  --> X : Cfg (2 * n ^ 2)  ⊢ 2 * ↑n ^ 2 * Eup - VV X ≤ (B + 47) * (2 * ↑n ^ 2) ^ 2
  · have a := S2_le (N := 2 * n ^ 2) fun i j _ => (abs_le.1 (hb (X j - X i))).1
    --> a : (S2 fun i j => -B) ≤ S2 fun i j => pair ‖X j - X i‖
    have b := sum_le_sum (s := univ) fun i _ => (pat_le (X i)).2
    --> b : ∑ i, pat (X i) ≤ ∑ i, 1
    have : (1 : ℝ) ≤ n ^ 2 := by nlinarith only [n1]
    grw [VV, ← a, b, U.2.2.2.2.2.2.2.1, S2_eq]; simp; generalize (n : ℝ) ^ 2 = m at *
    --> m : ℝ;  l : Low (2 * n ^ 2) (Bx n (2 * ↑k)) (2 * m * Eup);  this : 1 ≤ m
    --> ⊢ -(2 * m) ≤ (B + 47) * (2 * m) ^ 2 + ((-(2 * m * (2 * m * B)) + 2 * m * B) / 2 - 46.2 * (2 * m))
    nlinarith only [this, B0, mul_nonneg B0 (sq_nonneg m)]
end Z
end

/-! ## Translation to the statement of the problem -/
set_option autoImplicit false
set_option maxHeartbeats 1000000
noncomputable section
namespace Z
open Finset MeasureTheory ComplexConjugate
open Complex (I normSq)
open Function (update)
open scoped ContDiff Real
variable {N n : ℕ}
def toS (N : ℕ) : Cfg N ≃L[ℝ] (Fin N → Space) := .piCongrRight fun _ => Complex.orthonormalBasisOneI.repr.toContinuousLinearEquiv
lemma toS_ap (X : Cfg N) (i) : toS N X i = Complex.orthonormalBasisOneI.repr (X i) := rfl
lemma toS_int (f : (Fin N → Space) → ℝ) : ∫ x, f x = ∫ X, f (toS N X) :=
  ((volume_preserving_pi fun _ : Fin N => Complex.orthonormalBasisOneI.repr.measurePreserving).integral_comp (toS N).toHomeomorph.measurableEmbedding f).symm
lemma st_iff (ψ : (Fin N → Space) → ℝ) : IsState N (2.46 * √3 * n) ψ ↔ St (Bx n 0) (ψ ∘ toS N) := by
  have b (X) : toS N X ∈ _root_.box N (2.46 * √3 * n) ↔ ∀ i, X i ∈ Bx n 0 := by simp [_root_.box, Bx, toS_ap]
  constructor
  --> ⊢ IsState N (2.46 * √3 * ↑n) ψ → St (Bx n 0) (ψ ∘ ⇑(toS N))
  · rintro ⟨c, s, y, o⟩
    --> c : ContDiff ℝ ∞ ψ;  s : Function.support ψ ⊆ _root_.box N (2.46 * √3 * ↑n)
    --> y : ∀ (i j : Fin N) (x : Fin N → Space), ψ (x ∘ ⇑(Equiv.swap i j)) = ψ x
    --> o : ∫ (x : Fin N → Space), ψ x ^ 2 = 1
    have s (X) (h : (ψ ∘ toS N) X ≠ 0) := (b X).1 (s h)
    --> s : ∀ (X : Cfg N), (ψ ∘ ⇑(toS N)) X ≠ 0 → ∀ (i : Fin N), X i ∈ Bx n 0
    exact ⟨⟨c.comp (toS N).contDiff, cs_of (isCompact_Icc.reProdIm isCompact_Icc) s, (toS_int _).symm.trans o⟩, s, fun i j X => y i j (toS N X)⟩
  --> ⊢ St (Bx n 0) (ψ ∘ ⇑(toS N)) → IsState N (2.46 * √3 * ↑n) ψ
  · exact fun h => ⟨(toS N).contDiff_comp_iff.1 h.cd, (toS N).surjective.forall.2 fun X e => (b X).2 (h.sp X e), fun i j => (toS N).surjective.forall.2 (h.sy i j), (toS_int _).trans h.one⟩
lemma en_eq {ψ : (Fin N → Space) → ℝ} (s : IsState N (2.46 * √3 * n) ψ) : energy potential ψ = Ev (ψ ∘ toS N) HO ∧ ∫ x, (∑ i, pattern (x i)) * ψ x ^ 2 = Ev (ψ ∘ toS N) PO := by
  have h := (st_iff ψ).1 s
  --> h : St (Bx n 0) (ψ ∘ ⇑(toS N))
  have p (X : Cfg N) (i) : pattern (toS N X i) = pat (X i) := rfl
  rw [Ev_eq h.cd (by simp [HO]), Ev_eq h.cd (by simp [PO]), energy, kinetic, toS_int, toS_int, toS_int]
  --> ⊢ (12.032 * ∫ (X : Cfg N), ∑ i, ∑ k, (fderiv ℝ ψ ((toS N) X)) (Pi.single i (EuclideanSpace.single k 1)) ^ 2) + ∫ (X : Cfg N), potential ((toS N) X) * ψ ((toS N) X) ^ 2 = ∫ (X : Cfg N), den HO X (gr (ψ ∘ ⇑(toS N)) X) ((ψ ∘ ⇑(toS N)) X) ∧ ∫ (X : Cfg N), (∑ i, pattern ((toS N) X i)) * ψ ((toS N) X) ^ 2 = ∫ (X : Cfg N), den PO X (gr (ψ ∘ ⇑(toS N)) X) ((ψ ∘ ⇑(toS N)) X)
  refine ⟨?_, by simp [den, PO, S2, p, sum_mul]⟩
  --> ⊢ (12.032 * ∫ (X : Cfg N), ∑ i, ∑ k, (fderiv ℝ ψ ((toS N) X)) (Pi.single i (EuclideanSpace.single k 1)) ^ 2) + ∫ (X : Cfg N), potential ((toS N) X) * ψ ((toS N) X) ^ 2 = ∫ (X : Cfg N), den HO X (gr (ψ ∘ ⇑(toS N)) X) ((ψ ∘ ⇑(toS N)) X)
  have v (X : Cfg N) : potential (toS N X) = VV X := by
    simp only [potential, VV, p]; simp only [toS_ap, ← map_sub, LinearIsometryEquiv.norm_map, S2, ← compl_singleton]
    --> ⊢ ∑ x, ∑ x_1 < x, pair ‖X x - X x_1‖ - 6 * 7.7 * ∑ x, pat (X x) = (∑ x, ∑ x_1 ∈ {x}ᶜ, pair ‖X x_1 - X x‖) / 2 - 46.2 * ∑ x, pat (X x)
    rw [← sum_sum_Ioi_add_eq_sum_sum_off_diag fun j i => pair ‖X j - X i‖, sum_comm' (t := fun i : Fin N => Iio i) (t' := univ) (s' := Ioi) (by simp)]
    --> ⊢ ∑ y, ∑ x > y, pair ‖X x - X y‖ - 6 * 7.7 * ∑ x, pat (X x) = (∑ i, ∑ j > i, (pair ‖X j - X i‖ + pair ‖X i - X j‖)) / 2 - 46.2 * ∑ x, pat (X x)
    simp only [sum_add_distrib]; rw [show ∑ i, ∑ j ∈ Ioi i, pair ‖X i - X j‖ = ∑ i, ∑ j ∈ Ioi i, pair ‖X j - X i‖ by congr! 3; exact norm_sub_rev _ _]; /-> ⊢ … = (∑ x, ∑ x_1 > x, pair ‖X x_1 - X x‖ + ∑ i, ∑ j > i, pair ‖X j - X i‖) / 2 - 46.2 * ∑ x, pat (X x) -/ ring
  have d (X i k) : fderiv ℝ ψ (toS N X) (Pi.single i (EuclideanSpace.single k 1)) = fderiv ℝ (ψ ∘ toS N) X (Pi.single i (ek k)) := by
    rw [(toS N).comp_right_fderiv]; refine congrArg (fderiv ℝ ψ (toS N X)) ?_
    --> ⊢ Pi.single i (EuclideanSpace.single k 1) = ↑↑(toS N) (Pi.single i (ek k))
    ext j l; /-> j : Fin N;  l : Fin 2  ⊢ (Pi.single i (EuclideanSpace.single k 1) j).ofLp l = (↑↑(toS N) (Pi.single i (ek k)) j).ofLp l -/ by_cases e : j = i <;> fin_cases k <;> fin_cases l <;> simp [toS_ap, Pi.single_apply, e, ek]
  simp only [denH h.cd, v, d]
  --> ⊢ (12.032 * ∫ (X : Cfg N), ∑ x, ∑ x_1, (fderiv ℝ (ψ ∘ ⇑(toS N)) X) (Pi.single x (ek x_1)) ^ 2) + ∫ (X : Cfg N), VV X * ψ ((toS N) X) ^ 2 = ∫ (X : Cfg N), 12.032 * ∑ i, ∑ k, (fderiv ℝ (ψ ∘ ⇑(toS N)) X) (Pi.single i (ek k)) ^ 2 + VV X * (ψ ∘ ⇑(toS N)) X ^ 2
  refine (HI.add (.mul ⟨?_, rfl⟩ _) ⟨?_, rfl⟩).2.symm
  --> ⊢ Integrable (fun X => ∑ x, ∑ x_1, (fderiv ℝ (ψ ∘ ⇑(toS N)) X) (Pi.single x (ek x_1)) ^ 2) volume
  · exact integrable_finsetSum _ fun i _ => integrable_finsetSum _ fun k _ => by
      --> i : Fin N;  x✝¹ : i ∈ univ;  k : Fin 2;  x✝ : k ∈ univ
      --> ⊢ Integrable (fun X => (fderiv ℝ (ψ ∘ ⇑(toS N)) X) (Pi.single i (ek k)) ^ 2) volume
      have c : Continuous fun X => fderiv ℝ (ψ ∘ toS N) X (Pi.single i (ek k)) := (h.cd.continuous_fderiv (by simp)).clm_apply continuous_const
      exact MemLp.integrable_sq (c.memLp_of_hasCompactSupport (μ := volume) (p := 2) (h.cs.fderiv_apply ℝ (Pi.single i (ek k))))
  --> ⊢ Integrable (fun X => VV X * ψ ((toS N) X) ^ 2) volume
  · change Integrable fun X => VV X * (ψ ∘ toS N) X ^ 2
    generalize ψ ∘ toS N = φ at h
    --> φ : Cfg N → ℝ;  h : St (Bx n 0) φ  ⊢ Integrable (fun X => VV X * φ X ^ 2) volume
    have := h.cd.continuous
    --> this : Continuous φ
    exact Continuous.integrable_of_hasCompactSupport (by fun_prop) (h.cs.mono fun X e z => e (by simp [z]))
/-- At large sizes there are states, their energy is bounded below, and those of nearly least energy have a mean pattern in `[a, b]`. -/
def Good (a b : ℝ) : Prop := ∃ ε : ℝ, 0 < ε ∧ ∀ᶠ n : ℕ in Filter.atTop, (∃ E, Low (2 * n ^ 2) (Bx n 0) E) ∧ (∃ φ : Cfg (2 * n ^ 2) → ℝ, St (Bx n 0) φ) ∧
  ∀ ψ : Cfg (2 * n ^ 2) → ℝ, St (Bx n 0) ψ → Low (2 * n ^ 2) (Bx n 0) (Ev ψ HO - ε * n ^ 2) → 2 * n ^ 2 * a ≤ Ev ψ PO ∧ Ev ψ PO < 2 * n ^ 2 * b
theorem Good.claim {a b} (h : Good a b) : Claim a ∧ ¬Claim b := by
  obtain ⟨ε, e0, h⟩ := h
  --> ε : ℝ;  e0 : 0 < ε
  --> h : ∀ᶠ (n : ℕ) in Filter.atTop, (∃ E, Low (2 * n ^ 2) (Bx n 0) E) ∧ (∃ φ, St (Bx n 0) φ) ∧ ∀ (ψ : Cfg (2 * n ^ 2) → ℝ), St (Bx n 0) ψ → Low (2 * n ^ 2) (Bx n 0) (Ev ψ HO - ε * ↑n ^ 2) → 2 * ↑n ^ 2 * a ≤ Ev ψ PO ∧ Ev ψ PO < 2 * ↑n ^ 2 * b
  have su {N} (φ : Cfg N → ℝ) : ∃ ψ, φ = ψ ∘ toS N := ⟨φ ∘ (toS N).symm, by ext; /-> N : ℕ;  φ : Cfg N → ℝ;  x✝ : Cfg N  ⊢ φ x✝ = ((φ ∘ ⇑(toS N).symm) ∘ ⇑(toS N)) x✝ -/ simp⟩
  refine ⟨⟨ε, e0, h.mono fun n h ψ s k => ?_⟩, fun ⟨δ, d0, k⟩ => ?_⟩
  --> n : ℕ
  --> h : (∃ E, Low (2 * n ^ 2) (Bx n 0) E) ∧ (∃ φ, St (Bx n 0) φ) ∧ ∀ (ψ : Cfg (2 * n ^ 2) → ℝ), St (Bx n 0) ψ → Low (2 * n ^ 2) (Bx n 0) (Ev ψ HO - ε * ↑n ^ 2) → 2 * ↑n ^ 2 * a ≤ Ev ψ PO ∧ Ev ψ PO < 2 * ↑n ^ 2 * b
  --> ψ : (Fin (2 * n ^ 2) → Space) → ℝ;  s : IsState (2 * n ^ 2) (2.46 * √3 * ↑n) ψ
  --> k : ∀ (φ : (Fin (2 * n ^ 2) → Space) → ℝ), IsState (2 * n ^ 2) (2.46 * √3 * ↑n) φ → energy potential ψ ≤ energy potential φ + ε * ↑n ^ 2
  --> ⊢ 2 * ↑n ^ 2 * a ≤ ∫ (x : Fin (2 * n ^ 2) → Space), (∑ i, pattern (x i)) * ψ x ^ 2
  · rw [(en_eq s).2]; refine (h.2.2 _ ((st_iff _).1 s) fun φ t => ?_).1
    --> φ : Cfg (2 * n ^ 2) → ℝ;  t : St (Bx n 0) φ  ⊢ Ev (ψ ∘ ⇑(toS (2 * n ^ 2))) HO - ε * ↑n ^ 2 ≤ Ev φ HO
    obtain ⟨φ, rfl⟩ := su φ; rw [← st_iff] at t
    --> φ : (Fin (2 * n ^ 2) → Space) → ℝ;  t : IsState (2 * n ^ 2) (2.46 * √3 * ↑n) φ
    --> ⊢ Ev (ψ ∘ ⇑(toS (2 * n ^ 2))) HO - ε * ↑n ^ 2 ≤ Ev (φ ∘ ⇑(toS (2 * n ^ 2))) HO
    linarith [k φ t, (en_eq s).1, (en_eq t).1]
  --> x✝ : Claim b;  δ : ℝ;  d0 : 0 < δ
  --> k : ∀ᶠ (n : ℕ) in Filter.atTop, ∀ (ψ : (Fin (2 * n ^ 2) → Space) → ℝ), IsState (2 * n ^ 2) (2.46 * √3 * ↑n) ψ → (∀ (φ : (Fin (2 * n ^ 2) → Space) → ℝ), IsState (2 * n ^ 2) (2.46 * √3 * ↑n) φ → energy potential ψ ≤ energy potential φ + δ * ↑n ^ 2) → 2 * ↑n ^ 2 * b ≤ ∫ (x : Fin (2 * n ^ 2) → Space), (∑ i, pattern (x i)) * ψ x ^ 2
  --> ⊢ False
  obtain ⟨n, ⟨⟨E, l⟩, ne, h⟩, k, n0⟩ := (h.and (k.and (Filter.eventually_gt_atTop 0))).exists
  --> n : ℕ;  E : ℝ;  l : Low (2 * n ^ 2) (Bx n 0) E;  ne : ∃ φ, St (Bx n 0) φ
  --> h : ∀ (ψ : Cfg (2 * n ^ 2) → ℝ), St (Bx n 0) ψ → Low (2 * n ^ 2) (Bx n 0) (Ev ψ HO - ε * ↑n ^ 2) → 2 * ↑n ^ 2 * a ≤ Ev ψ PO ∧ Ev ψ PO < 2 * ↑n ^ 2 * b
  --> k : ∀ (ψ : (Fin (2 * n ^ 2) → Space) → ℝ), IsState (2 * n ^ 2) (2.46 * √3 * ↑n) ψ → (∀ (φ : (Fin (2 * n ^ 2) → Space) → ℝ), IsState (2 * n ^ 2) (2.46 * √3 * ↑n) φ → energy potential ψ ≤ energy potential φ + δ * ↑n ^ 2) → 2 * ↑n ^ 2 * b ≤ ∫ (x : Fin (2 * n ^ 2) → Space), (∑ i, pattern (x i)) * ψ x ^ 2
  --> n0 : 0 < n
  obtain ⟨_, ⟨ψ, s, rfl⟩, e⟩ := Real.lt_sInf_add_pos (Set.Nonempty.image (s := {φ | St (Bx n 0) φ}) (Ev · HO) ne) (ε := min (ε * n ^ 2) (δ * n ^ 2)) (by positivity)
  --> ψ : Cfg (2 * n ^ 2) → ℝ;  s : ψ ∈ {φ | St (Bx n 0) φ}
  --> e : (fun x => Ev x HO) ψ < sInf ((fun x => Ev x HO) '' {φ | St (Bx n 0) φ}) + min (ε * ↑n ^ 2) (δ * ↑n ^ 2)
  have m (φ : Cfg (2 * n ^ 2) → ℝ) (t : St (Bx n 0) φ) : Ev ψ HO ≤ Ev φ HO + min (ε * n ^ 2) (δ * n ^ 2) :=
    e.le.trans (add_le_add (csInf_le ⟨E, Set.forall_mem_image.2 l⟩ ⟨φ, t, rfl⟩) le_rfl)
  refine (h ψ s fun φ t => by grw [m φ t, min_le_left]; simp).2.not_ge ?_
  --> ⊢ 2 * ↑n ^ 2 * b ≤ Ev ψ PO
  obtain ⟨ψ, rfl⟩ := su ψ; replace s := (st_iff _).2 s
  --> ψ : (Fin (2 * n ^ 2) → Space) → ℝ;  e : (fun x => Ev x HO) (ψ ∘ ⇑(toS (2 * n ^ 2))) < …
  --> m : ∀ (φ : Cfg (2 * n ^ 2) → ℝ), St (Bx n 0) φ → Ev (ψ ∘ ⇑(toS (2 * n ^ 2))) HO ≤ …
  --> s : IsState (2 * n ^ 2) (2.46 * √3 * ↑n) ψ  ⊢ 2 * ↑n ^ 2 * b ≤ Ev (ψ ∘ ⇑(toS (2 * n ^ 2))) PO
  rw [← (en_eq s).2]; /-> ⊢ 2 * ↑n ^ 2 * b ≤ ∫ (x : Fin (2 * n ^ 2) → Space), (∑ i, pattern (x i)) * ψ x ^ 2 -/ exact k ψ s fun φ t => by grw [(en_eq s).1, (en_eq t).1, m _ ((st_iff _).1 t), min_le_right]
end Z
end

/-! ## The conclusion -/
set_option autoImplicit false
set_option maxHeartbeats 1000000
noncomputable section
namespace Z
open Finset MeasureTheory ComplexConjugate
open Complex (I normSq)
open Function (update)
open scoped ContDiff Real
open Numerics
theorem good (T : FactsT) (G : FactsG) (H : FactsO) (R : FactsR) (U : FactsU) {a b : ℝ} (p0 : par 0 1 < 0) (p1 : 0 < par 1 1)
    (h0 : par 0 1 * b + 0.000001 ≤ par 0 2 - par 0 0 * Eup) (h1 : par 1 1 * a + 0.000001 ≤ par 1 2 - par 1 0 * Eup) : Good a b := by
  obtain ⟨c, hc⟩ := enlarge (stable R) (ε := 1e-22) (by norm_num)
  --> c : ℕ
  --> hc : ∀ (N n k : ℕ), 1 ≤ k → c * k ≤ n → ∀ (ψ : Cfg N → ℝ), St (Bx n (2 * ↑k)) ψ → Ev ψ HO ≤ 0 → ∃ φ, St (Bx n 0) φ ∧ Ev φ HO ≤ Ev ψ HO + 1e-22 * ↑N
  obtain ⟨C, hC⟩ := trial U ⟨fun k e => (R.2.2.2.2.2.2.1 k e).1, gauss_maj R⟩
  --> C : ℝ
  --> hC : ∀ (n k : ℕ), C ≤ ↑n → ↑n ^ 7 ≤ rexp (12 * (2 * ↑k - 12)) → ¬Low (2 * n ^ 2) (Bx n (2 * ↑k)) (2 * ↑n ^ 2 * Eup)
  have g : ∀ᶠ k : ℕ in Filter.atTop, 12 ≤ k ∧ (2 * (c + 1) * k : ℝ) ^ 7 ≤ Real.exp (12 * (2 * k - 12)) := by
    filter_upwards [Filter.eventually_ge_atTop 12, tendsto_natCast_atTop_atTop.eventually ((Real.tendsto_exp_div_pow_atTop 7).eventually_ge_atTop ((2 * (c + 1)) ^ 7))] with k a b
    --> h0 : par 0 1 * b✝ + 1e-6 ≤ par 0 2 - par 0 0 * Eup
    --> h1 : par 1 1 * a✝ + 1e-6 ≤ par 1 2 - par 1 0 * Eup;  k : ℕ;  a : 12 ≤ k
    --> b : (2 * (↑c + 1)) ^ 7 ≤ rexp ↑k / ↑k ^ 7
    refine ⟨a, ?_⟩; grw [mul_pow, b, div_mul_cancel₀ _ (by positivity)]; gcongr; rify at a; /-> a : 12 ≤ ↑k  ⊢ ↑k ≤ 12 * (2 * ↑k - 12) -/ linarith
  refine ⟨1e-22, by norm_num, ?_⟩
  --> ⊢ ∀ᶠ (n : ℕ) in Filter.atTop, (∃ E, Low (2 * n ^ 2) (Bx n 0) E) ∧ (∃ φ, St (Bx n 0) φ) ∧ ∀ (ψ : Cfg (2 * n ^ 2) → ℝ), St (Bx n 0) ψ → Low (2 * n ^ 2) (Bx n 0) (Ev ψ HO - 1e-22 * ↑n ^ 2) → 2 * ↑n ^ 2 * a ≤ Ev ψ PO ∧ Ev ψ PO < 2 * ↑n ^ 2 * b
  filter_upwards [(Nat.tendsto_div_const_atTop c.succ_ne_zero).eventually g, tendsto_natCast_atTop_atTop.eventually_ge_atTop C] with n ⟨k1, k2⟩ nC
  --> n : ℕ;  k1 : 12 ≤ n / c.succ
  --> k2 : (2 * (↑c + 1) * ↑(n / c.succ)) ^ 7 ≤ rexp (12 * (2 * ↑(n / c.succ) - 12));  nC : C ≤ ↑n
  have d1 := Nat.div_mul_le_self n (c + 1); have d2 := @Nat.lt_div_mul_add n (c + 1) (by omega)
  --> d1 : n / (c + 1) * (c + 1) ≤ n;  d2 : n < n / (c + 1) * (c + 1) + (c + 1)
  simp only [Nat.succ_eq_add_one] at k1 k2; generalize n / (c + 1) = k at *
  --> k : ℕ;  k1 : 12 ≤ k;  k2 : (2 * (↑c + 1) * ↑k) ^ 7 ≤ rexp (12 * (2 * ↑k - 12));  d1 : k * (c + 1) ≤ n
  --> d2 : n < k * (c + 1) + (c + 1)
  have n0 : 0 < n := by nlinarith only [d1, k1]
  have n2 : (0 : ℝ) < n ^ 2 := by positivity
  have eu := mul_lt_mul_of_pos_left U.2.2.2.2.2.2.2.1 n2
  --> eu : ↑n ^ 2 * Eup < ↑n ^ 2 * -1
  specialize hC n k nC (le_trans (by gcongr; norm_cast; nlinarith only [d2, k1]) k2)
  --> hC : ¬Low (2 * n ^ 2) (Bx n (2 * ↑k)) (2 * ↑n ^ 2 * Eup)
  specialize hc (2 * n ^ 2) n k (by omega) (by linarith); push_cast at hc
  --> hc : ∀ (ψ : Cfg (2 * n ^ 2) → ℝ), St (Bx n (2 * ↑k)) ψ → Ev ψ HO ≤ 0 → ∃ φ, St (Bx n 0) φ ∧ Ev φ HO ≤ Ev ψ HO + 1e-22 * (2 * ↑n ^ 2)
  simp only [Low, not_forall, not_le] at hC
  --> hC : ∃ x, ∃ (_ : St (Bx n (2 * ↑k)) x), Ev x HO < 2 * ↑n ^ 2 * Eup
  obtain ⟨φ, f1, f2⟩ := hC
  --> φ : Cfg (2 * n ^ 2) → ℝ;  f1 : St (Bx n (2 * ↑k)) φ;  f2 : Ev φ HO < 2 * ↑n ^ 2 * Eup
  obtain ⟨χ, c1, c2⟩ := hc φ f1 (by linarith)
  --> χ : Cfg (2 * n ^ 2) → ℝ;  c1 : St (Bx n 0) χ;  c2 : Ev χ HO ≤ Ev φ HO + 1e-22 * (2 * ↑n ^ 2)
  refine ⟨?_, ⟨χ, c1⟩, fun ψ s l => ?_⟩
  --> ⊢ ∃ E, Low (2 * n ^ 2) (Bx n 0) E
  · obtain ⟨A, h⟩ := stable R
    --> A : ℝ;  h : Pos (HO + A • UO + -0.5 • NO)
    refine ⟨-A * (2 * n ^ 2 : ℕ), fun ψ s => ?_⟩
    --> ψ : Cfg (2 * n ^ 2) → ℝ;  s : St (Bx n 0) ψ  ⊢ -A * ↑(2 * n ^ 2) ≤ Ev ψ HO
    have := h _ ψ s.1
    --> this : 0 ≤ Ev ψ (HO + A • UO + -0.5 • NO)
    rw [s.add (okH.add (okU.smul _)) (okN.smul _), s.add okH (okU.smul _), Ev_smul, Ev_smul, s.U] at this
    --> this : 0 ≤ Ev ψ HO + A * ↑(2 * n ^ 2) + -0.5 * Ev ψ NO
    linarith [EvN ψ]
  --> ψ : Cfg (2 * n ^ 2) → ℝ;  s : St (Bx n 0) ψ;  l : Low (2 * n ^ 2) (Bx n 0) (Ev ψ HO - 1e-22 * ↑n ^ 2)
  have e : Ev ψ HO ≤ 2 * n ^ 2 * Eup + 3e-22 * n ^ 2 := by linarith [l χ c1]
  have f {g δ} (h : Sm g δ) (d : δ ≤ 0.25) (b : ∀ x, ‖g x‖ ≤ 20) : Ev ψ HO - 3e-22 * n ^ 2 ≤ Ev ψ (FO g) := by
    obtain ⟨φ, t, q⟩ := flow (K' := Bx n (2 * k)) h d s fun x ⟨⟨a1, a2⟩, a3, a4⟩ => by
      --> x : ℂ;  x✝ : x ∈ Bx n 0;  a1 : -0 ≤ x.re;  a2 : x.re ≤ 2.46 * √3 * ↑n + 0;  a3 : -0 ≤ x.im
      --> a4 : x.im ≤ √3 * (2.46 * √3 * ↑n) + 0  ⊢ x + g x ∈ Bx n (2 * ↑k)
      rify at k1
      --> k1 : 12 ≤ ↑k
      refine ⟨⟨?_, ?_⟩, ?_, ?_⟩ <;> cs <;> linarith only [a1, a2, a3, a4, k1, abs_le.1 ((Complex.abs_re_le_norm _).trans (b x)), abs_le.1 ((Complex.abs_im_le_norm _).trans (b x))]
    --> f1 : St (Bx n (2 * ↑k)) φ✝;  f2 : Ev φ✝ HO < 2 * ↑n ^ 2 * Eup
    --> c2 : Ev χ HO ≤ Ev φ✝ HO + 1e-22 * (2 * ↑n ^ 2);  t : St (Bx n (2 * ↑k)) φ;  q : Ev φ HO = Ev ψ (FO g)
    rcases le_total 0 (Ev φ HO) with z | z; /-> z : 0 ≤ Ev φ HO -/ linarith
    --> z : Ev φ HO ≤ 0
    obtain ⟨χ, c1, c2⟩ := hc φ t z
    --> c1✝ : St (Bx n 0) χ✝;  c2✝ : Ev χ✝ HO ≤ Ev φ✝ HO + 1e-22 * (2 * ↑n ^ 2)
    --> c2 : Ev χ HO ≤ Ev φ HO + 1e-22 * (2 * ↑n ^ 2)
    linarith [l χ c1]
  have m : Ev ψ HO - 3e-22 * n ^ 2 ≤ Ev ψ MO := by
    have o (a) := okF (ga_sm a) le_rfl
    --> o : ∀ (a : ℂ), Ok (FO (ga a))
    rw [MO, Ev_smul, (s.sum (fun _ => .sum _ fun _ => o _) _).2]
    --> ⊢ Ev ψ HO - 3e-22 * ↑n ^ 2 ≤ 1 / 961 * ∑ s ∈ range 31, Ev ψ (∑ i ∈ range 31, FO (ga (lat (↑s / 31) (↑i / 31))))
    refine le_trans (le_of_eq ?_) (mul_le_mul_of_nonneg_left (sum_le_sum fun i hi => (sum_le_sum fun j hj => f (ga_sm _) le_rfl fun x => ?_).trans (s.sum (fun _ => o _) _).2.ge) (by norm_num))
    --> ⊢ Ev ψ HO - 3e-22 * ↑n ^ 2 = 1 / 961 * ∑ i ∈ range 31, ∑ i ∈ range 31, (Ev ψ HO - 3e-22 * ↑n ^ 2)
    · simp; /-> ⊢ Ev ψ HO - 3e-22 * ↑n ^ 2 = 961⁻¹ * (31 * (31 * Ev ψ HO) - 31 * (31 * (3e-22 * ↑n ^ 2))) -/ ring
    --> i : ℕ;  hi : i ∈ range 31;  j : ℕ;  hj : j ∈ range 31;  x : ℂ
    --> ⊢ ‖ga (lat (↑i / 31) (↑j / 31)) x‖ ≤ 20
    · have : ‖lat (i / 31) (j / 31)‖ ≤ 5 := le_of_sq_le_sq (by rw [lat_sq]; (repeat grw [(mem_range.1 hi).le]); (repeat grw [(mem_range.1 hj).le]); norm_num) (by norm_num)
      grw [ga, norm_add_le, this, GP_ok.2.2]; /-> ⊢ 5 + 475e-4 ≤ 20 -/ norm_num
  have key (t) (t2 : t < 2) : 2 * n ^ 2 * (par t 2 - par t 0 * Eup - 0.000001) < par t 1 * Ev ψ PO := by
    obtain ⟨a, b⟩ := gV_ok R t2
    --> h0 : par 0 1 * b✝ + 1e-6 ≤ par 0 2 - par 0 0 * Eup
    --> h1 : par 1 1 * a✝ + 1e-6 ≤ par 1 2 - par 1 0 * Eup;  a : Sm (gV t) 1e-12
    --> b : ∀ (x : ℂ), ‖gV t x‖ ≤ 1e-14
    have v := f a (by norm_num) fun x => (b x).trans (by norm_num)
    --> v : Ev ψ HO - 3e-22 * ↑n ^ 2 ≤ Ev ψ (FO (gV t))
    have := pos_OO T G H R t2 _ ψ s.1
    --> this : 0 ≤ Ev ψ (OO t)
    have o0 := okH.smul (par t 0 + 1e14 + theta t); have o1 := (okF a (by norm_num)).smul (-1e14); have o2 := okM.smul (-theta t)
    --> o0 : Ok ((par t 0 + 1e14 + theta t) • HO);  o1 : Ok (-1e14 • FO (gV t));  o2 : Ok (-theta t • MO)
    rw [OO, s.add (((o0.add o1).add o2).add (okP.smul _)) (okU.smul _), s.add ((o0.add o1).add o2) (okP.smul _), s.add (o0.add o1) o2, s.add o0 o1] at this
    --> this : 0 ≤ Ev ψ ((par t 0 + 1e14 + theta t) • HO) + Ev ψ (-1e14 • FO (gV t)) + Ev ψ (-theta t • MO) + Ev ψ (par t 1 • PO) + Ev ψ (-par t 2 • UO)
    simp only [Ev_smul, s.U] at this; push_cast at this
    --> this : 0 ≤ (par t 0 + 1e14 + theta t) * Ev ψ HO + -1e14 * Ev ψ (FO (gV t)) + -theta t * Ev ψ MO + par t 1 * Ev ψ PO + -par t 2 * (2 * ↑n ^ 2)
    obtain ⟨e0, e1, t1, -⟩ := R.2.2.2.1 t t2
    --> e0 : 0 ≤ par t 0;  e1 : par t 0 ≤ 1;  t1 : theta t ≤ 100
    linarith only [this, v, n2, mul_le_mul_of_nonneg_left e e0, mul_le_mul_of_nonneg_left m (show 0 ≤ theta t by unfold theta; positivity), mul_le_mul_of_nonneg_left (add_le_add e1 t1) n2.le]
  exact ⟨le_of_mul_le_mul_left (by nlinarith only [key 1 (by omega), h1, n2]) p1, (mul_lt_mul_left_of_neg p0).1 (by nlinarith only [key 0 (by omega), h0, n2])⟩
end Z
end

theorem main : Facts → Claim (0.0103740) ∧ ¬Claim (0.5318230) :=
  fun h => by
  --> ⊢ Claim 103740e-7 ∧ ¬Claim 0.5318230
  obtain ⟨t0, t1, g0, g1, g2, g3, g5, g6, g7, g8, o0, o1, o2, o3, o4, r0, r1, r2, r3, r4, r5, r6, r7, r8, u0, u1, u2, u3, u4, u5, u6, u7, t2, g4, p, a, b, -⟩ := h
  --> t0 : Numerics.TA 0 ≤ 0.7 ∧ Numerics.TT 0 ≤ 0 ∧ 1 ≤ Numerics.TT (Numerics.sz 0 + 1)
  --> t1 : ∀ s < 2, ∀ m < Numerics.nM, ∀ k < Numerics.rk s m, 0 ≤ Numerics.TA (Numerics.nA s + 1) ∧ Numerics.sw (4 * Numerics.hid s m k + 1) 0 (Numerics.jj (Numerics.TA (Numerics.nA s + 1))) (331 - Numerics.jj (Numerics.TA (Numerics.nA s + 1))) = 0
  --> g0 : ∀ s < 2, Numerics.NL s ≤ 64 ∧ Numerics.nT s ≤ 60 ∧ 0 < Numerics.nT s
  --> g1 : ∀ e < 12, 40 ≤ Numerics.NG e ∧ Numerics.NG e % 2 = 0 ∧ 5e-2 ≤ Numerics.rmin e - 26 / ↑(Numerics.NG e) ∧ Numerics.live e 330 = 0
  --> g2 : ∀ s < 2, ∀ a < Numerics.NG (6 * s), ∀ b < Numerics.NG (6 * s), ∀ k < Numerics.NL s, Numerics.LN s a b k ≤ 8388608
  --> g3 : ∀ s < 2, ∀ c < 17, ∀ d < 17, ∀ k < Numerics.NL s, ∑ l ∈ Finset.range (Numerics.NL s), |Numerics.CC s c d k l| ≤ 63
  --> g5 : Numerics.GI 0 0 = 12 ∧ Numerics.GI 0 1 = 12
  --> g6 : ∀ s < 2, Numerics.nT s % 2 = 1 ∧ ∀ t < Numerics.nT s / 2, ∀ p < 2, Numerics.GI (2 * t + 1) p + Numerics.GI (2 * (t + 1)) p = 24
  --> g7 : ∀ e < 12, ∀ a < Numerics.NG e, ∀ b < Numerics.NG e, ∀ k < Numerics.nT (e / 6) / 2 + 1, Numerics.okx (Numerics.XP (Numerics.ad 96 e a b + k)) (Numerics.XN e a b (2 * k)) (Numerics.XN e a b (2 * k + 1)) = 1
  --> o0 : ∀ t < Numerics.nT 2, ∀ p < 2, Numerics.GI t p ≤ 24
  --> o1 : ∀ s < 2, ∀ t < Numerics.nT s, ∀ p < 2, 6 ≤ Numerics.GI t p ∧ Numerics.GI t p ≤ 18
  --> o2 : ∀ s < 2, ∀ a < Numerics.NG (6 * s), ∀ b < Numerics.NG (6 * s), ∑ k ∈ Finset.range (Numerics.NL s), Numerics.lv s a b k * ∑ l ∈ Finset.range (Numerics.NL s), Numerics.lv s a b l * Numerics.CC s 8 8 k l ≤ ∑ i ∈ Finset.range 3, Numerics.fw i * ∑ j ∈ Finset.range 3, Numerics.fw j * Numerics.QV s (a + i) (b + j)
  --> o3 : ∀ s < 2, ∀ i < 801, ∀ j < 801, Numerics.psd 3 fun a b => Numerics.D2 s a b i j - if a = b then (∑ c ∈ Finset.range 3, ∑ d ∈ Finset.range 2, (Numerics.DE s a c d + Numerics.DE s c a d)) / 10240000 else 0
  --> o4 : Numerics.psd 3 fun a b => (if a ≠ b then 0 else if a = 2 then -Numerics.par 1 5 else Numerics.par 1 4) - (∑ i ∈ Finset.range 31, ∑ j ∈ Finset.range 31, Numerics.KM a b i j) / 961
  --> r0 : Numerics.RG 0 ≤ 0 ∧ 1000 ≤ Numerics.RG (Numerics.sz 2 + 1)
  --> r1 : ∀ i < Numerics.sz 2 + 1, 0 ≤ Numerics.rlo i ∧ (0 < Numerics.rlo i ∨ Numerics.rhi i < 5e-2) ∧ (0.45 < Numerics.rlo i ∨ Numerics.VT i 1 ≤ 0) ∧ (Numerics.rhi i < 0.45 ∨ 0.4 ≤ Numerics.rlo i) ∧ (Numerics.rhi i < 0.7 ∨ 0.65 ≤ Numerics.rlo i)
  --> r2 : ∀ i < Numerics.sz 2 + 1, Numerics.WI i 0 + Numerics.WI i 1 ≤ Numerics.sz 2 ∧ (1000 < Numerics.RG i ∨ Numerics.RG (Numerics.WI i 0) ≤ max (0.86 * Numerics.rlo i) (Numerics.rlo i - 95e-3) ∧ Numerics.rhi i + Numerics.reach i ≤ Numerics.RG (Numerics.WI i 0 + Numerics.WI i 1 + 1))
  --> r3 : ∀ s < 2, 0 ≤ Numerics.par s 0 ∧ Numerics.par s 0 ≤ 1 ∧ Numerics.theta s ≤ 100 ∧ 12.032 ≤ Numerics.par 1 4 ∧ Numerics.GL s 0 ≤ 1 ∧ Numerics.GL s 1 ≤ 100 ∧ Numerics.GL s 2 ≤ 100
  --> r4 : ∀ s < 2, ∀ i < Numerics.sz 2 + 1, (0.45 < Numerics.rlo i ∨ 0 ≤ Numerics.slack s i 0) ∧ (Numerics.rhi i < 0.45 ∨ 0 ≤ Numerics.slack s i 1) ∧ (Numerics.rhi i < 0.7 ∨ 0 ≤ Numerics.slack s i 2 ∧ 0 ≤ Numerics.slack s i 3 ∧ ∀ l < 3, Numerics.sa (Numerics.aid s (l + 3)) i ≤ 1.02 * Numerics.gau (2 * 4 ^ l) (Numerics.rhi i))
  --> r5 : ∀ i < Numerics.sz 2 + 1, Numerics.qq 2 (Numerics.rlo i) (Numerics.rhi i) + 0.5 * Numerics.omg (Numerics.rlo i) ≤ Numerics.vlo i
  --> r6 : ∀ k < 40, 0 < Numerics.GG k ∧ Numerics.GG k ≤ Numerics.GG 0
  --> r7 : 0 ≤ Numerics.GC 0 * Numerics.gau (Numerics.GG 0) 60 - ∑ k ∈ Finset.range 39, |Numerics.GC (k + 1)| * Numerics.gau (Numerics.GG (k + 1)) 60
  --> r8 : ∀ i < Numerics.sz 2 + 1, 60 < Numerics.rlo i ∨ Numerics.VT i 3 + Numerics.dev i 0 * Numerics.VT i 4 ≤ Numerics.gmaj (Numerics.rlo i) (Numerics.rhi i ^ 2 - Numerics.rlo i ^ 2)
  --> u0 : Numerics.SM 0 0 ≠ 0 ∧ (Numerics.psd Numerics.nd1 fun a b => Numerics.SM a b) ∧ 0 < Numerics.nd1
  --> u1 : ∀ k < 6, Numerics.RT k ≠ 0 ∧ Numerics.DR k ≠ 0 ∧ (Numerics.psd Numerics.nx fun l m => Numerics.DT k l m) ∧ (Numerics.psd Numerics.nx fun l m => Numerics.SG k l m) ∧ Numerics.psd Numerics.nx fun l m => Numerics.rho k l m
  --> u2 : ∀ c < Numerics.NC 0, Numerics.LC c < 12
  --> u3 : ∀ p < 7, ∀ q < 13, Numerics.act p q ≠ 1 ∨ Numerics.psd (Numerics.nd1 * Numerics.nd1) fun i j => Numerics.res p q (i / Numerics.nd1) (j / Numerics.nd1) (i % Numerics.nd1) (j % Numerics.nd1)
  --> u4 : ∀ k < 6, ∀ p < 7, ∀ q < 13, Numerics.EP k p q ≤ 0
  --> u5 : ∀ k < 6, -1000 ≤ Numerics.EK k ∧ ∑ a ∈ Finset.range Numerics.nd1, ∑ b ∈ Finset.range Numerics.nd1, Numerics.YM a b * Numerics.rdm k a b ≤ 10000000000
  --> u6 : ∑ k ∈ Finset.range 40, |Numerics.GC k| ≤ 10000000000;  u7 : Numerics.Eup < -1
  --> t2 : ∀ s < 2, ∀ i < Numerics.nA s + 1, ∀ j < Numerics.nA s + 1, ∀ k < Numerics.sz 0 + 1, Numerics.TA (j + 1) < Numerics.TA i ∨ Numerics.cell s (Numerics.TA i) (Numerics.TA j) (Numerics.TT k) (Numerics.TA (i + 1)) (Numerics.TA (j + 1)) (Numerics.TT (k + 1)) (Numerics.MU s i j k) = 1
  --> g4 : ∀ s < 2, ∀ k < 6, ∀ j < Numerics.NG (6 * s + k) / 2, ∀ i < Numerics.NG (6 * s + k) / 2, k < 2 ∧ 4 * i + 4 ≤ Numerics.NG (6 * s + k) ∨ Numerics.tile (6 * s + k) (32 * i) (32 * j) = 1
  --> p : Numerics.par 0 1 < 0 ∧ 0 < Numerics.par 1 1 ∧ (Numerics.par 1 2 - Numerics.par 1 0 * Numerics.Eup) / Numerics.par 1 1 < (Numerics.par 0 2 - Numerics.par 0 0 * Numerics.Eup) / Numerics.par 0 1
  --> a : Numerics.par 0 1 * 0.5318230 + 1e-6 ≤ Numerics.par 0 2 - Numerics.par 0 0 * Numerics.Eup
  --> b : Numerics.par 1 1 * 103740e-7 + 1e-6 ≤ Numerics.par 1 2 - Numerics.par 1 0 * Numerics.Eup
  exact (Z.good ⟨t0, t1, t2, trivial⟩ ⟨g0, g1, g2, g3, g4, g5, g6, g7, g8, trivial⟩ ⟨o0, o1, o2, o3, o4, trivial⟩ ⟨r0, r1, r2, r3, r4, r5, r6, r7, r8, trivial⟩ ⟨u0, u1, u2, u3, u4, u5, u6, u7, trivial⟩ p.1 p.2.1 a b).claim
```
